# The jellium model of sodium: bounds proved in Lean

## Problem

I want rigorous lower and upper bounds on the ground-state energy of the jellium model of sodium metal, in hartree per electron. There is one electron for each cube of side 6.448 bohr, so the Wigner–Seitz radius is 4 bohr. The electrons are nonrelativistic, have spin 1/2 and repel as 1/r, and a rigid, uniform positive background makes the system neutral. The energy includes the background's own. The n³ electrons move in all of space, and the background fills n × n × n cells, in the limit of large n.

## Result

The exact value is between -0.09582208 and -0.057936. The bounds differ by 40% of the size of the lower one.

## The claim in Lean 4

```lean
import Mathlib

open MeasureTheory

abbrev Space := EuclideanSpace ℝ (Fin 3)

/-- `ψ` is a normalised state of `N` electrons, of which the first `up` have spin up. -/
def IsState (N up : ℕ) (ψ : (Fin N → Space) → ℝ) : Prop :=
  ContDiff ℝ (⊤ : ℕ∞) ψ ∧ HasCompactSupport ψ ∧
    (∀ i j : Fin N, i ≠ j → (i.val < up ↔ j.val < up) → ∀ x, ψ (x ∘ Equiv.swap i j) = -ψ x) ∧
    ∫ x, ψ x ^ 2 = 1

noncomputable def kinetic {N : ℕ} (ψ : (Fin N → Space) → ℝ) : ℝ :=
  1 / 2 * ∫ x, ∑ i, ∑ k, fderiv ℝ ψ x (Pi.single i (EuclideanSpace.single k 1)) ^ 2

/-- The mean energy of `ψ`, if particles at `x` have the potential energy `V x`. -/
noncomputable def energy {N : ℕ} (V ψ : (Fin N → Space) → ℝ) : ℝ :=
  kinetic ψ + ∫ x, V x * ψ x ^ 2

/-- The edges of a cell, which has one electron and a unit of uniform positive charge. -/
noncomputable def edge : Fin 3 → Space :=
  ![!₂[6.448, 0, 0], !₂[0, 6.448, 0], !₂[0, 0, 6.448]]

/-- The electric potential at `r` of the positive charge in `n` cells along each edge. -/
noncomputable def background (n : ℕ) (r : Space) : ℝ :=
  ∫ t in Set.Icc (0 : Fin 3 → ℝ) (fun _ => n), 1 / ‖r - ∑ k, t k • edge k‖

/-- The Coulomb energy of electrons at `x` and of that positive charge. -/
noncomputable def coulomb {N : ℕ} (n : ℕ) (x : Fin N → Space) : ℝ :=
  (∑ i, ∑ j ∈ Finset.Iio i, 1 / ‖x i - x j‖) - (∑ i, background n (x i)) +
    (∫ t in Set.Icc (0 : Fin 3 → ℝ) (fun _ => n), background n (∑ k, t k • edge k)) / 2

/-- At every large enough size, every state's energy per electron is at least `bound`. -/
def Claim (bound : ℝ) : Prop :=
  ∀ᶠ n : ℕ in Filter.atTop, ∀ ψ, IsState (n ^ 3) (n ^ 3 / 2) ψ →
    n ^ 3 * bound ≤ energy (coulomb n) ψ
```

## Numerical facts

These assertions were checked in ball arithmetic. The proof assumes them, as the proposition `Facts` about exact real numbers, with their definitions in the namespace `Numerics`. A body of `...` stands for an array in the certificate.

```python
bits = 320
# ---------- Lower bound. Lengths are in bohr, and momenta in cycles per bohr. ----------
def nR() -> Nat: ...
def nD() -> Nat: ...
def nG() -> Nat: ...
def ya() -> Real: ...
def bA() -> Real: ...
def bB() -> Real: ...
def chem() -> Real: ...
def kap() -> Real: ...
def cf(a: Nat, n: Nat) -> Real: ...
def idv(a: Nat) -> Real: ...
def mean(a: Nat, b: Nat) -> Real: ...
def gw(j: Nat) -> Real: ...
def Graw(c: Nat, j: Nat, a: Nat, b: Nat, x: Nat, y: Nat) -> Real: ...
def nI(f: Nat) -> Nat: ...
def sI(f: Nat, i: Nat) -> Real: ...
def nM() -> Nat: ...
def nT() -> Nat: ...
def nS() -> Nat: ...
# The nR + 1 filters are polynomials in exp(-pi ya k^2). Only the last has a constant term.
@table(nD() + 1, nD() + 1)
def cheb(n: Nat, m: Nat) -> Real:
    return (real(1) if m == 1 else real(0)) if n == 0 else (real(2) if m == 2 else -1 if m == 1 else real(0)) if n == 1 else 4 * cheb(n - 1, m - 1) - 2 * cheb(n - 1, m) - cheb(n - 2, m)
def Fn(a: Nat, m: Nat) -> Real:
    return real(0) if m == 0 else sum(cf(a, n) * cheb(n, m) for n in range(nD()))
@table(nR() + 1, nD() + 1)
def Fc(a: Nat, m: Nat) -> Real:
    return Fn(a, m) if a < nR() else ((real(1) if m == 0 else real(0)) - sum(idv(b) * Fn(b, m) for b in range(nR()))) / idv(nR())
n2 = 2 * (nD() + 1)
@table(nR() + 1, nR() + 1, n2)
def FF(a: Nat, b: Nat, n: Nat) -> Real:
    return sum(Fc(a, i) * Fc(b, j) if i + j == n else real(0) for i in range(nD() + 1) for j in range(nD() + 1))
# Term j = 0 is the contact term.
def Gs(c: Nat, j: Nat, a: Nat, b: Nat, x: Nat, y: Nat) -> Real:
    return real(0) if j == 0 and nR() <= max(a, x) else Graw(0, j, a, b, x, y) + Graw(0, j, x, y, a, b) if j == 0 and nR() <= max(b, y) else Graw(c, j, a, b, x, y) + Graw(c, j, x, y, a, b)
def e4(a: Nat, b: Nat, x: Nat, y: Nat) -> Real:
    return idv(a) * idv(b) * (idv(x) * idv(y))
@table(nR() + 1, nR() + 1)
def lv(x: Nat, y: Nat) -> Real:
    return sum(mean(a, b) * (sum(Gs(0, j, a, b, x, y) for j in range(nG() + 1)) + 0.5 * e4(a, b, x, y) * (bB() - bA())) for a in range(nR() + 1) for b in range(nR() + 1))
dim = (nR() + 1) * (nR() + 1)
# Families 0 and 1: charge and spin matrices at each q^2. Families 2 and 3: like and unlike pairs at each r^2.
def Gp(f: Nat, j: Nat, a: Nat, b: Nat, x: Nat, y: Nat) -> Real:
    return Gs(0, j, x, a, b, y) + (5 - 2 * real(f)) * Gs(1, j, x, a, b, y)
def Mf(f: Nat, j: Nat, a: Nat, b: Nat, x: Nat, y: Nat) -> Real:
    return Gs(f, j, a, b, x, y) if f < 2 else -Gp(f, nG() - j, a, b, x, y) / sqrt(gw(nG() - j)) ** 3 if j < nG() else real(0)
@table(4, nG() + 1)
def rate(f: Nat, j: Nat) -> Real:
    return pi * gw(j) if f < 2 else pi / gw(nG() - j) if j < nG() else pi / gw(1) + 1
@table(4, dim, dim, nG() + 1)
def Mt(f: Nat, u: Nat, v: Nat, j: Nat) -> Real:
    return Mf(f, j, u // (nR() + 1), u % (nR() + 1), v // (nR() + 1), v % (nR() + 1))
@table(dim, dim)
def Et(u: Nat, v: Nat) -> Real:
    return e4(u // (nR() + 1), u % (nR() + 1), v // (nR() + 1), v % (nR() + 1))
def scal(f: Nat, s: Real) -> Real:
    return 0.5 * ((exp(-(pi * bA() * s)) - exp(-(pi * bB() * s))) / (pi * s)) if f == 0 else real(0) if f == 1 else 0.5 * (1 / sqrt(s) - 2 / sqrt(bA()) * boys(0, pi * s / bA()))
def tay(a: Real, s: Real, h: Real, i: Nat) -> Real:
    return exp(-(a * s)) * ((-(a * h)) ** i / factorial(i))
@table(4, nI(0), 6, nG() + 1)
def Tt(f: Nat, i: Nat, k: Nat, j: Nat) -> Real:
    return tay(rate(f, j), sI(f, i), sI(f, i + 1) - sI(f, i), k)
@table(4, nI(0), 3, nG() + 1)
def Bt(f: Nat, i: Nat, k: Nat, j: Nat) -> Real:
    return Tt(f, i, 0, j) + k / 2 * Tt(f, i, 1, j) + (k // 2) * Tt(f, i, 2, j)
@table(4, dim, dim, nG() + 1)
def Ms(f: Nat, u: Nat, v: Nat, j: Nat) -> Real:
    return Mt(f, u, v, j) + Mt(f, v, u, j)
def Co(f: Nat, i: Nat, k: Nat, u: Nat, v: Nat) -> Real:
    return sum(Mt(f, u, v, j) * Tt(f, i, k, j) for j in range(nG() + 1))
@table(4, nI(0))
def St(f: Nat, i: Nat) -> Real:
    return scal(f, sI(f, i + 1))
@table(4, nI(0), dim)
def wt(f: Nat, i: Nat, u: Nat) -> Real:
    return sqrt(abs(Co(f, i, 0, u, u))) + 0.000000000001
@table(4, nI(0), dim)
def slack(f: Nat, i: Nat, u: Nat) -> Real:
    return sum((sum(abs(sum(Ms(f, u, v, j) * Tt(f, i, 3 + k, j) for j in range(nG() + 1))) for k in range(1)) + sum(abs(Ms(f, u, v, j) * Tt(f, i, 4, j)) for j in range(nG() + 1))) * (wt(f, i, u) / wt(f, i, v)) / 2 for v in range(dim))
def bern(f: Nat, i: Nat, k: Nat, u: Nat, v: Nat) -> Real:
    return sum(Mt(f, u, v, j) * Bt(f, i, k, j) for j in range(nG() + 1)) + St(f, i) * Et(u, v) - (slack(f, i, u) if u == v else real(0))
def cont(f: Nat, a: Nat, b: Nat, x: Nat, y: Nat) -> Real:
    return (1 + (5 - 2 * real(f))) * kap() * ((real(1) if a == x and b == y else real(0)) + (real(1) if b == x and a == y else real(0))) - Gp(f, 0, a, b, x, y)
# For unlike spins, the rows of the last filter vanish identically. Put the identity there.
def contPad(f: Nat, a: Nat, b: Nat, x: Nat, y: Nat) -> Real:
    return cont(f, a, b, x, y) + (real(1) if f == 3 and nR() <= max(a, b) and a == x and b == y else real(0))
assert 0 < ya() and 0 < bA() and bA() < bB() and idv(nR()) != 0 and gw(0) == 0 and 0 < nS() and 0 < nM() and all(0 < gw(j + 1) for j in range(nG()))
assert all(sI(f, 0) == 0 for f in range(5))
assert all(rate(f, j) < rate(f, j + 1) and 0 <= rate(f, j) for f in range(4) for j in range(nG())) and all(0 <= rate(f, nG()) for f in range(4))
assert all(psd(dim, lambda u, v: contPad(f + 2, u // (nR() + 1), u % (nR() + 1), v // (nR() + 1), v % (nR() + 1))) for f in range(2))
assert all(psd(dim, lambda u, v: sum(Mt(f, u, v, j) * exp(-(rate(f, j) * sI(f, nI(f)))) for j in range(m + 1)) + (real(1) if f < 2 and m == 0 and nR() <= u // (nR() + 1) and u == v else real(0))) for f in range(4) for m in range(nG() + 1))
assert all(psd(dim, lambda u, v: bern(f, i, k, u, v)) for f in range(4) for i in range(nI(f)) for k in range(3))
# The one-body remainder is the sum over b and y of FF(b, y) times HH(b, y), both sums of exponentials of k^2.
@table(nR() + 1, nR() + 1, nG() + 1, n2)
def HH(b: Nat, y: Nat, j: Nat, n: Nat) -> Real:
    return -2 * lv(b, y) if j == 0 and n == 0 else sum(Gs(c, j, a, b, x, y) * FF(a, x, n) for c in range(2) for a in range(nR() + 1) for x in range(nR() + 1)) / sqrt(gw(j) + n * ya()) ** 3
def hr(j: Nat, n: Nat) -> Real:
    return real(0) if j == 0 else pi * (gw(j) * (n * ya()) / (gw(j) + n * ya()))
def fr(n: Nat) -> Real:
    return pi * (n * ya())
def pauliCell(s: Real, h: Real) -> Real:
    @table(nM() + nT() + 1, nG() + 1, n2)
    def T(k: Nat, j: Nat, n: Nat) -> Real:
        return tay(hr(j, n), s, h, k)
    @table(nR() + 1, nR() + 1, nM() + nT())
    def A(b: Nat, y: Nat, k: Nat) -> Real:
        return sum(FF(b, y, n) * tay(fr(n), s, h, k) for n in range(n2))
    @table(nR() + 1, nR() + 1, nM() + nT())
    def B(b: Nat, y: Nat, k: Nat) -> Real:
        return sum(HH(b, y, j, n) * T(k, j, n) for j in range(nG() + 1) for n in range(n2))
    def eA(b: Nat, y: Nat) -> Real:
        return sum(abs(A(b, y, nM() + k)) for k in range(nT())) + sum(abs(FF(b, y, n) * tay(fr(n), s, h, nM() + nT())) for n in range(n2))
    def eB(b: Nat, y: Nat) -> Real:
        return sum(abs(B(b, y, nM() + k)) for k in range(nT())) + sum(abs(HH(b, y, j, n) * T(nM() + nT(), j, n)) for j in range(nG() + 1) for n in range(n2))
    err = sum(eA(b, y) * (sum(abs(B(b, y, k)) for k in range(nM())) + eB(b, y)) + sum(abs(A(b, y, k)) for k in range(nM())) * eB(b, y) for b in range(nR() + 1) for y in range(nR() + 1))
    @table(2 * nM())
    def P(n: Nat) -> Real:
        return sum(A(b, y, i) * B(b, y, j) if i + j == n else real(0) for b in range(nR() + 1) for y in range(nR() + 1) for i in range(nM()) for j in range(nM())) - (2 * pi ** 2 * h if n == 1 else real(0))
    base = chem() + err - 2 * pi ** 2 * s + sum(abs(P(n)) * (n / nS()) for n in range(2 * nM()))
    return sum(max(4 * pi / 3 * (sqrt(s + h * ((real(l) + 1) / nS())) ** 3 - sqrt(s + h * (l / nS())) ** 3), 0) * max(base + sum(P(n) * (l / nS()) ** n for n in range(2 * nM())), 0) for l in range(nS()))
sEnd = sI(4, nI(4))
assert chem() + sum(sum(abs(FF(b, y, n)) * exp(-(fr(n) * sEnd)) for n in range(n2)) * (abs(sum(HH(b, y, 0, n) for n in range(n2))) + sum(abs(HH(b, y, j + 1, n)) * exp(-(hr(j + 1, n) * sEnd)) for j in range(nG()) for n in range(n2))) for b in range(nR() + 1) for y in range(nR() + 1)) < 2 * pi ** 2 * sEnd
pauliSum = sum(pauliCell(sI(4, i), sI(4, i + 1) - sI(4, i)) for i in range(nI(4)))
elo = chem() - (2 * pauliSum + sum(lv(x, y) * mean(x, y) for x in range(nR() + 1) for y in range(nR() + 1))) / (1 / 6.448 ** 3) - 1 / 6.448 ** 3 * bB() / 2 - 1 / sqrt(bA())
# ---------- Upper bound. Momenta are in units of kF. ----------
def nb() -> Nat: ...
def rb(i: Nat) -> Real: ...
def nj() -> Nat: ...
def uc(j: Nat) -> Real: ...
def ur(j: Nat) -> Real: ...
def om(m: Nat, i: Nat) -> Real: ...
def mua(m: Nat, i: Nat) -> Real: ...
def mub(m: Nat, i: Nat) -> Real: ...
def qcut() -> Real: ...
def dlt() -> Real: ...
def tht() -> Real: ...
et = 0.00000000000000000001
klo = 0.0763605
khi = 0.07636051
EF = 1.0000001 * 2 * pi ** 2 * khi ** 2
cvh = 4 / 3 * khi
cvl = 4 / 3 * klo * 0.9999999
gam = cvh * (1.0001 + 1.53 * (dlt() / qcut())) / (2 - tht())
def lns(p: Real, d: Real) -> Real:
    return (4 * p + d) * max(2 * p - d, 0) ** 2 / 16
def shi(b: Real) -> Real:
    return abs((1 + 2 * et) ** 3 - lns(1 - 2 * et, b))
def slo(a: Real) -> Real:
    return max((1 - 2 * et) ** 3 - lns(1 + 2 * et, a), 0)
def uhi(a: Real) -> Real:
    return abs(sum(abs(uc(j)) * lns(ur(j) + 2 * et, a) for j in range(nj())))
def ulo(b: Real) -> Real:
    return max(sum(abs(uc(j)) * lns(ur(j) - 2 * et, b) for j in range(nj())), 0)
def shell(a: Real, b: Real) -> Real:
    return abs((b + et) ** 3 - max(a - et, 0) ** 3)
def core(a: Real, b: Real) -> Real:
    return (b - 2 * et) ** 3 - (a + 2 * et) ** 3
def annul(a: Real, b: Real) -> Real:
    return (b + et) ** 2 - max(a - et, 0) ** 2
@table(nb())
def tvol(i: Nat) -> Real:
    return shell(rb(i), rb(i + 1))
@table(nb())
def tring(i: Nat) -> Real:
    return annul(rb(i), rb(i + 1))
@table(nb(), nb(), nb())
def tW(i: Nat, j: Nat, l: Nat) -> Real:
    return abs((min(tvol(j), tvol(l)) if i == 0 else min(min(tvol(j), tvol(l)), 0.375 * tring(j) * tring(l) / rb(i))) if rb(i) <= rb(j + 1) + rb(l + 1) and rb(j) <= rb(i + 1) + rb(l + 1) and rb(l) <= rb(i + 1) + rb(j + 1) else real(0))
@table(nb())
def tS(i: Nat) -> Real:
    return shi(rb(i + 1))
@table(nb())
def tL(i: Nat) -> Real:
    return slo(rb(i))
@table(nb())
def tU(i: Nat) -> Real:
    return uhi(rb(i))
@table(nb())
def t4S(i: Nat) -> Real:
    return sqrt(sqrt(tS(i)))
def tV(i: Nat) -> Real:
    return abs(cvh / max(rb(i), qcut()) ** 2)
@table(nb())
def tPh(i: Nat) -> Real:
    return abs(tV(i) * (1 - 2 * ulo(rb(i + 1)) * tL(i)))
@table(nb())
def tPs(i: Nat) -> Real:
    return abs(tU(i) * (cvh * (2.11 + 2 * tS(i))))
def tF(i: Nat) -> Real:
    return real(1) if rb(i) <= 1 + et else real(0)
def tQ(i: Nat) -> Real:
    return real(1) if 1 - et <= rb(i + 1) else real(0)
def tE(i: Nat) -> Real:
    return gam / (max(max(rb(i) ** 2 - 1, 1 - rb(i + 1) ** 2), 0) + dlt())
def eo(m: Nat, i: Nat) -> Real:
    return exp(om(m, i))
# The eleven fourth moments: row weight, first kernel, middle, second kernel, column weight.
def qw(m: Nat, i: Nat) -> Real:
    return 1 / eo(m, i) if m < 5 else eo(0, i) + 3.12 * cvh if m == 5 else eo(1, i) + eo(2, i) + eo(3, i) + eo(4, i) if m == 6 else tE(i)
@table(11, nb())
def qA(m: Nat, i: Nat) -> Real:
    return abs(qw(m, i) * (tF(i) if m == 0 or m == 5 or 9 <= m else tQ(i)))
@table(11, nb())
def qf(m: Nat, i: Nat) -> Real:
    return abs(tPh(i) + tPs(i) if m == 0 else tPs(i) if m == 2 else tPh(i) if m == 3 else tU(i))
@table(11, nb())
def qc(m: Nat, i: Nat) -> Real:
    return abs(tF(i) if m == 1 or m == 3 or m == 6 or m == 8 or m == 9 else tQ(i))
@table(11, nb())
def qh(m: Nat, i: Nat) -> Real:
    return qf(2 if m == 1 else 3 if m == 4 else 1, i)
@table(11, nb())
def qB(m: Nat, i: Nat) -> Real:
    return abs(tF(i) if m < 6 or m == 7 or m == 10 else tQ(i))
@table(11, 7, nb())
def kern(m: Nat, t: Nat, l: Nat) -> Real:
    return exp(mua(m, l)) ** 2 if t == 0 else exp(mub(m, l)) ** 2 if t == 1 else qf(m, l) * qh(m, l) * tS(l) if t == 2 else qf(m, l) ** 2 * tS(l) if t == 3 else qh(m, l) ** 2 * tS(l) if t == 4 else qf(m, l) ** 2 * sqrt(tS(l)) / exp(mua(m, l)) if t == 5 else qh(m, l) ** 2 * sqrt(tS(l)) / exp(mub(m, l))
def row(m: Nat, t: Nat, i: Nat, j: Nat) -> Real:
    return sum(tW(i, j, l) * kern(m, t, l) for l in range(nb()))
@table(11, 3, nb())
def mid(m: Nat, t: Nat, i: Nat) -> Real:
    return sum(qc(m, j) * row(m, t, i, j) for j in range(nb()))
def fourth(m: Nat) -> Real:
    return sum(tvol(i) * (qA(m, i) * qB(m, i) * mid(m, 2, i) ** 2 + (2 * (qc(m, i) ** 2 * sum(qA(m, j) * row(m, 3, i, j) for j in range(nb())) * sum(qB(m, j) * row(m, 4, i, j) for j in range(nb()))) + qc(m, i) * sum(qA(m, j) * sqrt(mid(m, 0, j)) * row(m, 5, i, j) for j in range(nb())) * sum(qB(m, j) * sqrt(mid(m, 1, j)) * row(m, 6, i, j) for j in range(nb())))) for i in range(nb()))
def tk(i: Nat, j: Nat, l: Nat) -> Real:
    return abs(min(tS(j) + tS(l) - tL(i), min(tS(j) + tS(i) - tL(l), tS(l) + tS(i) - tL(j))))
def lad(i: Nat, j: Nat, l: Nat) -> Real:
    k = tk(i, j, l)
    return tU(j) * tU(l) * (tPh(i) * k + tPs(i) * abs(min(tS(j) + tS(l) - tL(i), min(tS(j), tS(l))))) * k
ladder = sum(tvol(i) * sum(tW(i, j, l) * lad(i, j, l) for j in range(nb()) for l in range(nb())) for i in range(nb()))
hartree = sum(tvol(i) * (tV(i) * (2 * (2 * sum(tW(i, j, l) * ((tU(j) * tU(l) * tk(i, j, l)) ** 2 * (tS(j) * tS(l))) for j in range(nb()) for l in range(nb())) + sum(tW(i, j, l) * (tU(j) * tU(l) * tk(i, j, l) * (t4S(j) * t4S(l))) for j in range(nb()) for l in range(nb())) ** 2))) for i in range(nb()))
corr = show(ladder) + (fourth(0) + fourth(5) + (fourth(1) + fourth(2) + fourth(3) + fourth(4) + fourth(6)) / 4) + (show(hartree) / tht() + (fourth(7) + fourth(8) + fourth(9) + fourth(10))) / 4
# The main terms use a much finer grid.
def nfine() -> Nat: ...
@table(nfine() + 1)
def rf(i: Nat) -> Real:
    return 0.0000001 * (exp(i / 100000) - 1)
def cost(a: Real, b: Real) -> Real:
    return abs(2 * EF * b ** 2 * ((real(1) if a <= 1 + et else real(0)) + 1.0000001 * uhi(a) ** 2 * shi(b)) + 0.00000000000001 * uhi(a) ** 2 * shi(b))
def gain(a: Real, b: Real) -> Real:
    return cvl / b ** 2 * (max(lns(1 - 2 * et, b), 0) + 2 * ulo(b) * slo(a) ** 2 * max(1 - uhi(a) * shi(b), 0)) + 2 * ulo(b) ** 2 * slo(a) ** 3 * (cvl / (b + 2.001) ** 2) if qcut() <= a and b <= 20 else real(0)
lead = sum(shell(rf(i), rf(i + 1)) * cost(rf(i), rf(i + 1)) for i in range(nfine())) - sum(core(rf(i), rf(i + 1)) * gain(rf(i), rf(i + 1)) for i in range(nfine()))
tnorm = sum(abs(uc(j)) * ((ur(j) + 2 * et) ** 3 * sqrt((ur(j) + 1.001 + 2 * et) ** 3 * (1 + 2 * et) ** 3)) for j in range(nj()))
infra = (40 * qcut() + 2.03 * tnorm ** 2) * (cvh * (3.1 * qcut() + 0.000000001))
assert 0.0000001 < qcut() and qcut() < 1 and 0.000000000001 < dlt() and 0 < tht() and tht() < 2
assert all(0.001 < ur(j) and ur(j) < 2.6 for j in range(nj()))
assert rb(0) == 0 and 50 < rb(nb()) and all(rb(i) + 4 * et <= rb(i + 1) for i in range(nb()))
assert rf(0) == 0 and 50 < rf(nfine()) and all(rf(i) + 4 * et <= rf(i + 1) for i in range(nfine()))
assert all(2 * tU(i) * tS(i) <= 1 for i in range(nb()))
eup = (show(lead) + show(infra) + show(corr)) / 2
assert -0.09582208 < show(elo) and show(eup) < -0.057936
```

The certificate's arrays, by value or by size: nR = 4; nD = 48; nG = 13; ya = 8.734389821573833; bA = 27.294968192418228; bB = 40000.0; chem = 149.29819718859488; kap = 10000.0; cf: 4 × 48; idv = [1.0003631410499625, 0.2966018846336776, -0.026713639155026905, -0.010770418818305138, 0.10200414168072902]; mean: 5 × 5; gw: 14; Graw: 2 × 14 × 5 × 5 × 5 × 5; nI = [24000, 24000, 24000, 24000, 296]; sI: 5 × 24001; nM = 12; nT = 88; nS = 3000; nb = 450; rb: 451; nj = 14; uc: 14; ur = [0.06, 0.1, 0.15, 0.22, 0.3, 0.4, 0.5, 0.65, 0.8, 1.0, 1.2, 1.5, 1.9, 2.5]; om: 5 × 450; mua: 11 × 450; mub: 11 × 450; qcut = 2.5e-05; dlt = 1.25e-06; tht = 0.21053917236228212; nfine = 2004000.

The calls to `show` printed:

```text
[0.0001068441411536039168440834 +/- 4.49e-29]
[0.003476947116490451240551575 +/- 3.29e-28]
[0.009124693429238326886893000 +/- 2.46e-28]
[0.0002162398236296541331507183 +/- 1.22e-29]
[-0.1252138208838576653212319 +/- 4.04e-26]
[-0.09582207760055254939494323 +/- 2.41e-27]
[-0.05793644381549484215059411 +/- 9.21e-28]
```

## Proof

Comments that start with `-->` or `/->` are Lean's own output: what is new in the first goal and its hypotheses before the next tactic, apart from very long entries. In them, … is a subterm that hasn't changed since that goal or hypothesis was last shown.

```lean
set_option autoImplicit false

/-! ## Base -/
noncomputable section
open MeasureTheory Real Finset ComplexConjugate
open scoped RealInnerProductSpace SchwartzMap
namespace Jel
abbrev Cfg (N : ℕ) := Fin N → Space
section
variable {X Y E K : Type*} [MeasurableSpace X] [MeasurableSpace Y] [NormedAddCommGroup E] [NormedCommRing K] {μ : Measure X}
@[fun_prop] structure Bd (f : X → E) : Prop where
  m : StronglyMeasurable f
  b : ∃ C, ∀ x, ‖f x‖ ≤ C
@[fun_prop] lemma Bd.const (c : E) : Bd fun _ : X => c := ⟨stronglyMeasurable_const, _, fun _ => le_rfl⟩
@[fun_prop] lemma Bd.comp {f : Y → E} {g : X → Y} (hf : Bd f) (hg : Measurable g) : Bd fun x => f (g x) :=
  ⟨hf.m.comp_measurable hg, hf.b.imp fun _ h _ => h _⟩
@[fun_prop] lemma Bd.add {f g : X → E} (hf : Bd f) (hg : Bd g) : Bd fun x => f x + g x := by
  obtain ⟨a, A, h⟩ := hf; obtain ⟨b, B, k⟩ := hg
  --> a : StronglyMeasurable f;  A : ℝ;  h : ∀ (x : X), ‖f x‖ ≤ A;  b : StronglyMeasurable g;  B : ℝ
  --> k : ∀ (x : X), ‖g x‖ ≤ B
  exact ⟨a.add b, _, fun x => norm_add_le_of_le (h x) (k x)⟩
@[fun_prop] lemma Bd.sub {f g : X → E} (hf : Bd f) (hg : Bd g) : Bd fun x => f x - g x := …  -- left out, as it's much like another proof
@[fun_prop] lemma Bd.mul {f g : X → K} (hf : Bd f) (hg : Bd g) : Bd fun x => f x * g x := by
  obtain ⟨a, A, h⟩ := hf; obtain ⟨b, B, k⟩ := hg
  --> a : StronglyMeasurable f;  A : ℝ;  h : ∀ (x : X), ‖f x‖ ≤ A;  b : StronglyMeasurable g;  B : ℝ
  --> k : ∀ (x : X), ‖g x‖ ≤ B
  exact ⟨a.mul b, _, fun x => norm_mul_le_of_le (h x) (k x)⟩
@[fun_prop] lemma Bd.pow {f : X → K} (hf : Bd f) (n : ℕ) : Bd fun x => f x ^ n := by
  induction n with
  --> ⊢ Bd fun x => f x ^ 0
  | zero => simp; /-> ⊢ Bd fun x => 1 -/ fun_prop
  --> h : Bd fun x => f x ^ n  ⊢ Bd fun x => f x ^ (n + 1)
  | succ n h => simpa [pow_succ] using h.mul hf
@[fun_prop] lemma Bd.sum {ι : Type*} (s : Finset ι) {f : ι → X → E} (hf : ∀ i, Bd (f i)) : Bd fun x => ∑ i ∈ s, f i x := by
  classical
  induction s using Finset.induction with
  --> ⊢ Bd fun x => ∑ i ∈ ∅, f i x
  | empty => simp; /-> ⊢ Bd fun x => 0 -/ fun_prop
  --> a : ι;  h : a ∉ s;  k : Bd fun x => ∑ i ∈ s, f i x  ⊢ Bd fun x => ∑ i ∈ insert a s, f i x
  | insert a s h k => simpa [h] using (hf a).add k
@[fun_prop] lemma Bd.norm {f : X → E} (hf : Bd f) : Bd fun x => ‖f x‖ := ⟨hf.m.norm, by simpa using hf.b⟩
@[fun_prop] lemma Bd.ofReal {f : X → ℝ} (hf : Bd f) : Bd fun x => (f x : ℂ) :=
  ⟨Complex.continuous_ofReal.comp_stronglyMeasurable hf.m, by simpa using hf.b⟩
@[fun_prop] lemma Bd.star {f : X → ℂ} (hf : Bd f) : Bd fun x => star (f x) :=
  ⟨continuous_star.comp_stronglyMeasurable hf.m, by simpa using hf.b⟩
@[fun_prop] lemma Bd.re {f : X → ℂ} (hf : Bd f) : Bd fun x => (f x).re :=
  ⟨Complex.continuous_re.comp_stronglyMeasurable hf.m, hf.b.imp fun _ h x => (Complex.abs_re_le_norm _).trans (h x)⟩
lemma imul {f g : X → K} (hf : Integrable f μ) (hg : Bd g := by fun_prop) : Integrable (fun x => f x * g x) μ :=
  hg.b.elim fun _ h => hf.mul_bdd hg.m.aestronglyMeasurable (.of_forall h)
lemma muli {f g : X → K} (hf : Integrable f μ) (hg : Bd g := by fun_prop) : Integrable (fun x => g x * f x) μ := by
  simpa only [mul_comm] using imul hf hg
lemma Bd.int [IsFiniteMeasure μ] {f : X → E} (hf : Bd f) : Integrable f μ :=
  hf.b.elim fun C h => .of_bound hf.m.aestronglyMeasurable C (.of_forall h)
lemma icong {f g : X → E} (hf : Integrable f μ) (h : ∀ x, f x = g x) : Integrable g μ := hf.congr (.of_forall h)
lemma istar {f : X → ℂ} (hf : Integrable f μ) : Integrable (fun x => star (f x)) μ :=
  Complex.conjCLE.toContinuousLinearMap.integrable_comp hf
lemma iofR {f : X → ℝ} (hf : Integrable f μ) : Integrable (fun x => (f x : ℂ)) μ := hf.ofReal
lemma iinner {f g : X → ℂ} (hf : Integrable f μ) (hg : Bd g := by fun_prop) : Integrable (fun x => ⟪f x, g x⟫) μ :=
  (muli (istar hf) hg).re
variable [NormedSpace ℝ E]
lemma ieq {f g : X → E} (h : ∀ x, f x = g x) : ∫ x, f x ∂μ = ∫ x, g x ∂μ := by simp only [h]
/-- `f` is integrable with integral `a`. -/
structure HI (μ : Measure X) (f : X → E) (a : E) : Prop where
  i : Integrable f μ
  e : ∫ x, f x ∂μ = a
variable {f g : X → E} {a b : E}
lemma hi (h : Integrable f μ) : HI μ f (∫ x, f x ∂μ) := ⟨h, rfl⟩
lemma HI.add (h : HI μ f a) (k : HI μ g b) : HI μ (fun x => f x + g x) (a + b) :=
  ⟨h.i.add k.i, by rw [integral_add h.i k.i, h.e, k.e]⟩
lemma HI.sub (h : HI μ f a) (k : HI μ g b) : HI μ (fun x => f x - g x) (a - b) :=
  ⟨h.i.sub k.i, by rw [integral_sub h.i k.i, h.e, k.e]⟩
lemma HI.sum {ι : Type*} (s : Finset ι) {f : ι → X → E} {a : ι → E} (h : ∀ i ∈ s, HI μ (f i) (a i)) :
    HI μ (fun x => ∑ i ∈ s, f i x) (∑ i ∈ s, a i) := …  -- left out, as it's much like another proof
lemma HI.su {ι : Type*} [Fintype ι] {f : ι → X → E} {a : ι → E} (h : ∀ i, HI μ (f i) (a i)) :
    HI μ (fun x => ∑ i, f i x) (∑ i, a i) := .sum _ fun i _ => h i
lemma HI.cg (h : HI μ f a) (k : ∀ x, f x = g x) : HI μ g a := funext k ▸ h
lemma HI.to (h : HI μ f a) (k : a = b) : HI μ f b := k ▸ h
lemma HI.uq (h : HI μ f a) (k : HI μ f b) : a = b := h.e.symm.trans k.e
lemma HI.cm {K : Type*} [RCLike K] {f : X → K} {a : K} (h : HI μ f a) (c : K) : HI μ (fun x => c * f x) (c * a) :=
  ⟨h.i.const_mul c, by rw [integral_const_mul, h.e]⟩
lemma HI.mc {K : Type*} [RCLike K] {f : X → K} {a : K} (h : HI μ f a) (c : K) : HI μ (fun x => f x * c) (a * c) :=
  ⟨h.i.mul_const c, by rw [integral_mul_const, h.e]⟩
lemma HI.le {f g : X → ℝ} {a b : ℝ} (h : HI μ f a) (k : HI μ g b) (l : ∀ x, f x ≤ g x) : a ≤ b :=
  h.e ▸ k.e ▸ integral_mono h.i k.i l
lemma HI.nn {f : X → ℝ} {a : ℝ} (h : HI μ f a) (l : ∀ x, 0 ≤ f x) : 0 ≤ a := h.e ▸ integral_nonneg l
lemma HI.nle {g : X → ℝ} {b : ℝ} (k : HI μ g b) (l : ∀ x, ‖f x‖ ≤ g x) : ‖∫ x, f x ∂μ‖ ≤ b :=
  k.e ▸ norm_integral_le_of_norm_le k.i (.of_forall l)
lemma HI.re {f : X → ℂ} {a : ℂ} (h : HI μ f a) : HI μ (fun x => (f x).re) a.re :=
  ⟨h.i.re, h.e ▸ integral_re h.i⟩
lemma HI.star {f : X → ℂ} {a : ℂ} (h : HI μ f a) : HI μ (fun x => star (f x)) (star a) :=
  ⟨istar h.i, h.e ▸ integral_conj⟩
lemma HI.ofR {f : X → ℝ} {a : ℝ} (h : HI μ f a) : HI μ (fun x => (f x : ℂ)) a :=
  ⟨h.i.ofReal, h.e ▸ integral_ofReal⟩
lemma HI.inner {f : X → ℂ} {a : ℂ} (h : HI μ f a) (c : ℂ) : HI μ (fun x => ⟪c, f x⟫) ⟪c, a⟫ := (h.mc (conj c)).re
lemma HI.mp {ν : Measure Y} {T : Y → X} (h : HI μ f a) (m : MeasurePreserving T ν μ) : HI ν (fun y => f (T y)) a := …  -- left out, as it's much like another proof
lemma HI.fst {ν : Measure Y} [SFinite μ] [SFinite ν] {F : X × Y → E} (h : HI (μ.prod ν) F a) : HI μ (fun x => ∫ y, F (x, y) ∂ν) a :=
  ⟨h.i.integral_prod_left, by rw [← h.e, integral_prod _ h.i]⟩
lemma HI.snd {ν : Measure Y} [SFinite μ] [SFinite ν] {F : X × Y → E} (h : HI (μ.prod ν) F a) : HI ν (fun y => ∫ x, F (x, y) ∂μ) a :=
  ⟨h.i.integral_prod_right, by rw [← h.e, integral_prod_symm _ h.i]⟩
end
lemma sbd {X : Type*} [NormedAddCommGroup X] [NormedSpace ℝ X] [MeasurableSpace X] [OpensMeasurableSpace X] (f : 𝓢(X, ℂ)) : Bd f :=
  ⟨f.continuous.stronglyMeasurable, _, f.norm_le_seminorm ℝ⟩
lemma seq {ι M : Type*} [AddCommMonoid M] {s : Finset ι} {f g : ι → M} (h : ∀ i, f i = g i) : ∑ i ∈ s, f i = ∑ i ∈ s, g i := by simp only [h]
lemma sle {ι : Type*} {s : Finset ι} {f g : ι → ℝ} (h : ∀ i, f i ≤ g i) : ∑ i ∈ s, f i ≤ ∑ i ∈ s, g i := sum_le_sum fun i _ => h i
macro "sring" : tactic => `(tactic| ((repeat (with_reducible_and_instances refine seq fun _ => ?_)); ring))

def ex (t : ℝ) : ℂ := Complex.exp ((2 * π * t : ℝ) * Complex.I)
@[simp] lemma ex_norm (t) : ‖ex t‖ = 1 := Complex.norm_exp_ofReal_mul_I _
@[simp] lemma ex_zero : ex 0 = 1 := by simp [ex]
lemma ex_add (s t) : ex (s + t) = ex s * ex t := by simp [ex, ← Complex.exp_add]; ring_nf
lemma ex_neg (t) : ex (-t) = conj (ex t) := by simp [ex, ← Complex.exp_conj, map_ofNat]
lemma ex_sub (s t) : ex (s - t) = ex s * conj (ex t) := by rw [sub_eq_add_neg, ex_add, ex_neg]
@[fun_prop] lemma ex_cont : Continuous ex := by unfold ex; fun_prop
@[fun_prop] lemma ex_bd : Bd ex := ⟨ex_cont.stronglyMeasurable, 1, by simp⟩

def ga (b : ℝ) (q : Space) : ℝ := exp (-(π * b * ‖q‖ ^ 2))
def gi (b : ℝ) (r : Space) : ℝ := (√b ^ 3)⁻¹ * ga b⁻¹ r
lemma ga_pos (b q) : 0 < ga b q := exp_pos _
lemma gi_nn (b q) : 0 ≤ gi b q := by unfold gi ga; /-> ⊢ 0 ≤ (√b ^ 3)⁻¹ * rexp (-(π * b⁻¹ * ‖q‖ ^ 2)) -/ positivity
lemma ga_le {b} (h : 0 ≤ b) (q) : ga b q ≤ 1 := by simp [ga]; /-> ⊢ 0 ≤ π * b * ‖q‖ ^ 2 -/ positivity
@[fun_prop] lemma ga_cont (b) : Continuous (ga b) := by unfold ga; /-> ⊢ Continuous fun q => rexp (-(π * b * ‖q‖ ^ 2)) -/ fun_prop
lemma ga_bd {b} (h : 0 ≤ b) : Bd (ga b) := ⟨(ga_cont b).stronglyMeasurable, 1, fun q => by rw [norm_of_nonneg (ga_pos b q).le]; /-> ⊢ ga b q ≤ 1 -/ exact ga_le h q⟩
lemma ga_add (a b q) : ga (a + b) q = ga a q * ga b q := by simp [ga, ← exp_add]; /-> ⊢ -(π * (a + b) * ‖q‖ ^ 2) = -(π * a * ‖q‖ ^ 2) + -(π * b * ‖q‖ ^ 2) -/ ring
/-- A Fourier pair. -/
def FP (w W : Space → ℝ) : Prop := ∀ r, HI volume (fun q => w q * ex ⟪q, r⟫) (W r)
variable {w W v V : Space → ℝ}
lemma FP.hi (h : FP w W) : HI volume w (W 0) := by simpa using (h 0).re
lemma FP.bd (h : FP w W) : Bd W := by
  refine ⟨Continuous.stronglyMeasurable ?_, ∫ q, ‖w q‖, fun r => ?_⟩
  --> ⊢ Continuous W
  · have : Continuous fun r => ∫ q, w q * ex ⟪q, r⟫ :=
      continuous_of_dominated (fun r => (h r).i.1) (fun r => .of_forall (by simp)) h.hi.i.norm (.of_forall fun q => by fun_prop)
    simp only [fun r => (h r).e] at this
    --> this : Continuous fun r => ↑(W r)
    exact Complex.continuous_re.comp this
  --> r : Space  ⊢ ‖W r‖ ≤ ∫ (q : Space), ‖w q‖
  · rw [← Complex.norm_real, ← (h r).e]; /-> ⊢ ‖∫ (x : Space), ↑(w x) * ex ⟪x, r⟫‖ ≤ ∫ (q : Space), ‖w q‖ -/ exact (Jel.hi h.hi.i.norm).nle (by simp)
lemma FP.add (h : FP w W) (k : FP v V) : FP (fun q => w q + v q) (fun q => W q + V q) := fun r => by
  --> ⊢ HI volume (fun q => ↑((fun q => w q + v q) q) * ex ⟪q, r⟫) ↑((fun q => W q + V q) r)
  simpa [add_mul] using (h r).add (k r)
lemma FP.cm (h : FP w W) (c : ℝ) : FP (fun q => c * w q) (fun q => c * W q) := fun r => by
  --> ⊢ HI volume (fun q => ↑((fun q => c * w q) q) * ex ⟪q, r⟫) ↑((fun q => c * W q) r)
  simpa [mul_assoc] using (h r).cm (c : ℂ)
lemma FP.sum {ι : Type*} (s : Finset ι) {w W : ι → Space → ℝ} (h : ∀ i ∈ s, FP (w i) (W i)) : FP (fun q => ∑ i ∈ s, w i q) (fun q => ∑ i ∈ s, W i q) := fun r => by
  --> ⊢ HI volume (fun q => ↑((fun q => ∑ i ∈ s, w i q) q) * ex ⟪q, r⟫) ↑((fun q => ∑ i ∈ s, W i q) r)
  simpa [sum_mul] using HI.sum s fun i k => h i k r
lemma sqrt3 {b : ℝ} (h : 0 ≤ b) : b ^ (3 / 2 : ℝ) = √b ^ 3 := by
  rw [sqrt_eq_rpow, ← rpow_natCast, ← rpow_mul h]; norm_num
lemma ga_fp {b} (h : 0 < b) : FP (ga b) (gi b) := fun r => by
  --> ⊢ HI volume (fun q => ↑(ga b q) * ex ⟪q, r⟫) ↑(gi b r)
  have hb : 0 < ((π * b : ℝ) : ℂ).re := by simp; /-> ⊢ 0 < π * b -/ positivity
  have b0 : (b : ℂ) ≠ 0 := by simp [h.ne']
  have p0 : (π : ℂ) ≠ 0 := by simp
  refine (HI.cg ⟨GaussianFourier.integrable_cexp_neg_mul_sq_norm_add hb (2 * π * Complex.I) r,
    GaussianFourier.integral_cexp_neg_mul_sq_norm_add hb _ r⟩ fun q => ?_).to ?_
  --> q : Space
  --> ⊢ Complex.exp (-↑(π * b) * ↑‖q‖ ^ 2 + 2 * ↑π * Complex.I * ↑⟪r, q⟫) = ↑(ga b q) * ex ⟪q, r⟫
  · simp [ga, ex, ← Complex.exp_add, real_inner_comm]; /-> ⊢ Complex.exp (-(↑π * ↑b * ↑‖q‖ ^ 2) + 2 * ↑π * Complex.I * ↑⟪r, q⟫) = Complex.exp (-(↑π * ↑b * ↑‖q‖ ^ 2) + 2 * ↑π * ↑⟪r, q⟫ * Complex.I) -/ ring_nf
  --> ⊢ (↑π / ↑(π * b)) ^ (↑(Module.finrank ℝ Space) / 2) * Complex.exp ((2 * ↑π * Complex.I) ^ 2 * ↑‖r‖ ^ 2 / (4 * ↑(π * b))) = ↑(gi b r)
  · rw [gi, Complex.ofReal_mul _ (ga _ _), ← sqrt3 h.le, ← inv_rpow h.le, Complex.ofReal_cpow (by positivity), ga]
    --> ⊢ … = ↑b⁻¹ ^ ↑(3 / 2) * ↑(rexp (-(π * b⁻¹ * ‖r‖ ^ 2)))
    push_cast; congr 2
    --> ⊢ ↑π / (↑π * ↑b) = (↑b)⁻¹
    · field_simp
    --> ⊢ ↑(Module.finrank ℝ Space) / 2 = 3 / 2
    · simp
    --> ⊢ (2 * ↑π * Complex.I) ^ 2 * ↑‖r‖ ^ 2 / (4 * (↑π * ↑b)) = -(↑π * (↑b)⁻¹ * ↑‖r‖ ^ 2)
    · field_simp; simp; /-> ⊢ 2 ^ 2 * ↑‖r‖ ^ 2 = ↑‖r‖ ^ 2 * 4 -/ ring
lemma gi_fp {b} (h : 0 < b) : FP (gi b) (ga b) := by
  have := (ga_fp (inv_pos.2 h)).cm (√b ^ 3)⁻¹
  --> this : FP (fun q => (√b ^ 3)⁻¹ * ga b⁻¹ q) fun q => (√b ^ 3)⁻¹ * gi b⁻¹ q
  have k : √b ^ 3 ≠ 0 := by positivity
  simp only [gi, sqrt_inv, inv_pow, inv_inv, inv_mul_cancel_left₀ k] at this
  --> this : FP (fun q => (√b ^ 3)⁻¹ * ga b⁻¹ q) fun q => ga b q
  exact this
lemma FP.int {S : Set ℝ} (hS : MeasurableSet S) {w W : ℝ → Space → ℝ} (h : ∀ b ∈ S, FP (w b) (W b))
    (m : Measurable fun p : ℝ × Space => w p.1 p.2) (n : ∀ b q, 0 ≤ w b q) (i : IntegrableOn (W · 0) S) :
    FP (fun q => ∫ b in S, w b q) (fun q => ∫ b in S, W b q) := fun r => by
  --> ⊢ HI volume (fun q => ↑((fun q => ∫ (b : ℝ) in S, w b q) q) * ex ⟪q, r⟫) ↑((fun q => ∫ (b : ℝ) in S, W b q) r)
  have : Integrable (fun p : ℝ × Space => w p.1 p.2) ((volume.restrict S).prod volume) := by
    refine (integrable_prod_iff m.aestronglyMeasurable).2 ⟨ae_restrict_of_forall_mem hS fun b k => (h b k).hi.i, i.congr_fun (fun b k => ?_) hS⟩
    --> b : ℝ;  k : b ∈ S  ⊢ (fun x => W x 0) b = ∫ (y : Space), ‖w (b, y).1 (b, y).2‖ ∂volume
    simp [abs_of_nonneg (n _ _), (h b k).hi.e]
  have k := Jel.hi (imul (g := fun p => ex ⟪p.2, r⟫) (iofR this))
  --> k : HI ((volume.restrict S).prod volume) (fun x => ↑(w x.1 x.2) * ex ⟪x.2, r⟫) (∫ (x : ℝ × Space), ↑(w x.1 x.2) * ex ⟪x.2, r⟫ ∂(volume.restrict S).prod volume)
  refine (k.snd.cg fun q => ?_).to ?_
  --> q : Space
  --> ⊢ ∫ (x : ℝ) in S, ↑(w (x, q).1 (x, q).2) * ex ⟪(x, q).2, r⟫ = ↑((fun q => ∫ (b : ℝ) in S, w b q) q) * ex ⟪q, r⟫
  · simp [integral_mul_const, integral_complex_ofReal]
  --> ⊢ ∫ (x : ℝ × Space), ↑(w x.1 x.2) * ex ⟪x.2, r⟫ ∂(volume.restrict S).prod volume = …
  · rw [← k.fst.e, ← integral_complex_ofReal]; /-> ⊢ ∫ (x : ℝ) in S, ∫ (y : Space), ↑(w (x, y).1 (x, y).2) * ex ⟪(x, y).2, r⟫ = ∫ (x : ℝ) in S, ↑(W x r) -/ exact setIntegral_congr_fun hS fun b k => (h b k r).e
def lr (B : ℝ) (r : Space) : ℝ := ∫ b in Set.Ioi B, gi b r
def lh (B : ℝ) (r : Space) : ℝ := ∫ b in Set.Ioi B, ga b r
def mr (A B : ℝ) (r : Space) : ℝ := ∫ b in Set.Ioc A B, gi b r
def mh (A B : ℝ) (r : Space) : ℝ := ∫ b in Set.Ioc A B, ga b r
lemma lr_nn (B r) : 0 ≤ lr B r := integral_nonneg fun _ => gi_nn ..
lemma mr_nn (A B r) : 0 ≤ mr A B r := integral_nonneg fun _ => gi_nn ..
lemma lh_nn (B r) : 0 ≤ lh B r := integral_nonneg fun _ => (ga_pos ..).le
lemma mh_nn (A B r) : 0 ≤ mh A B r := integral_nonneg fun _ => (ga_pos ..).le
variable {A B : ℝ}
lemma gi0 (h : 0 < B) : HI (volume.restrict (Set.Ioi B)) (gi · 0) (2 / √B) := by
  have e : Set.EqOn (fun b : ℝ => b ^ (-(3 / 2) : ℝ)) (gi · 0) (Set.Ioi B) := fun b k => by
    --> b : ℝ;  k : b ∈ Set.Ioi B  ⊢ (fun b => b ^ (-(3 / 2))) b = (fun x => gi x 0) b
    simp [gi, ga, rpow_neg (h.trans k).le, sqrt3 (h.trans k).le]
  refine ⟨(integrableOn_Ioi_rpow_of_lt (by norm_num) h).congr_fun e measurableSet_Ioi, ?_⟩
  --> ⊢ ∫ (x : ℝ) in Set.Ioi B, gi x 0 = 2 / √B
  rw [← setIntegral_congr_fun measurableSet_Ioi e, integral_Ioi_rpow_of_lt (by norm_num) h, sqrt_eq_rpow]
  --> ⊢ -B ^ (-(3 / 2) + 1) / (-(3 / 2) + 1) = 2 / B ^ (1 / 2)
  norm_num [rpow_neg h.le]; /-> ⊢ (B ^ (1 / 2))⁻¹ / (1 / 2) = 2 / B ^ (1 / 2) -/ ring
lemma gi_int (h : 0 < B) (r) : IntegrableOn (gi · r) (Set.Ioi B) := by
  refine (gi0 h).i.mono' (Measurable.aestronglyMeasurable (by unfold gi ga; fun_prop)) (ae_restrict_of_forall_mem measurableSet_Ioi fun b k => ?_)
  --> b : ℝ;  k : b ∈ Set.Ioi B  ⊢ ‖gi b r‖ ≤ gi b 0
  have := h.trans k
  --> this : 0 < b
  rw [norm_of_nonneg (gi_nn ..)]; unfold gi ga; gcongr; /-> ⊢ ‖0‖ ≤ ‖r‖ -/ simp
lemma lh_fp (h : 0 < B) : FP (lh B) (lr B) :=
  FP.int measurableSet_Ioi (fun _ k => ga_fp (h.trans k)) (by unfold ga; fun_prop) (fun _ _ => (ga_pos ..).le) (gi0 h).i
lemma mh_fp (h : 0 < A) : FP (mh A B) (mr A B) :=
  FP.int measurableSet_Ioc (fun _ k => ga_fp (h.trans k.1)) (by unfold ga; fun_prop) (fun _ _ => (ga_pos ..).le) ((gi_int h 0).mono_set fun _ k => k.1)
lemma ga_on (q) : IntegrableOn (ga · q) (Set.Ioc A B) := Continuous.integrableOn_Ioc (by unfold ga; /-> ⊢ Continuous fun x => rexp (-(π * x * ‖q‖ ^ 2)) -/ fun_prop)
lemma mr_fp : FP (mr 0 B) (mh 0 B) :=
  FP.int measurableSet_Ioc (fun _ k => gi_fp k.1) (by unfold gi ga; fun_prop) gi_nn (ga_on 0)
lemma mh0 (h : A ≤ B) : mh A B 0 = B - A := by simp [mh, ga, h]
lemma mh_cont : Continuous (mh A B) := by
  unfold mh; simp only [← integral_Icc_eq_integral_Ioc]
  --> ⊢ Continuous fun r => ∫ (b : ℝ) in Set.Icc A B, ga b r
  exact continuous_parametric_integral_of_continuous (by unfold ga; fun_prop) isCompact_Icc
lemma mh_anti (h : 0 ≤ A) {p q : Space} (l : ‖p‖ ≤ ‖q‖) : mh A B q ≤ mh A B p :=
  setIntegral_mono_on (ga_on _) (ga_on _) measurableSet_Ioc fun b k => by have := h.trans k.1.le; unfold ga; /-> this : 0 ≤ b  ⊢ rexp (-(π * b * ‖q‖ ^ 2)) ≤ rexp (-(π * b * ‖p‖ ^ 2)) -/ gcongr
lemma mh_bd (h : 0 ≤ A) : Bd (mh A B) := ⟨mh_cont.stronglyMeasurable, mh A B 0, fun q => by
  --> ⊢ ‖mh A B q‖ ≤ mh A B 0
  rw [norm_of_nonneg (mh_nn ..)]; /-> ⊢ mh A B q ≤ mh A B 0 -/ exact mh_anti h (by simp)⟩
lemma lh_hi (B) {q : Space} (h : q ≠ 0) : HI (volume.restrict (Set.Ioi B)) (ga · q) (ga B q / (π * ‖q‖ ^ 2)) := by
  have : -(π * ‖q‖ ^ 2) < 0 := by simp; /-> ⊢ 0 < π * ‖q‖ ^ 2 -/ positivity
  refine (HI.cg ⟨integrableOn_exp_mul_Ioi this B, integral_exp_mul_Ioi this B⟩ fun b => ?_).to ?_ <;> unfold ga <;> ring_nf
lemma isplit {f : ℝ → ℝ} (h : A ≤ B) (i : IntegrableOn f (Set.Ioi A)) : ∫ b in Set.Ioi A, f b = (∫ b in Set.Ioc A B, f b) + ∫ b in Set.Ioi B, f b := by
  rw [← Set.Ioc_union_Ioi_eq_Ioi h] at i ⊢
  --> i : IntegrableOn f (Set.Ioc A B ∪ Set.Ioi B) volume
  --> ⊢ ∫ (b : ℝ) in Set.Ioc A B ∪ Set.Ioi B, f b = (∫ (b : ℝ) in Set.Ioc A B, f b) + ∫ (b : ℝ) in Set.Ioi B, f b
  exact setIntegral_union Set.Ioc_disjoint_Ioi_same measurableSet_Ioi i.left_of_union i.right_of_union
lemma mh_eq (l : A ≤ B) {q : Space} (h : q ≠ 0) : mh A B q = (ga A q - ga B q) / (π * ‖q‖ ^ 2) := by
  rw [sub_div, ← (lh_hi A h).e, ← (lh_hi B h).e, isplit l (lh_hi A h).i, mh]; /-> ⊢ ∫ (b : ℝ) in Set.Ioc A B, ga b q = ((∫ (b : ℝ) in Set.Ioc A B, ga b q) + ∫ (b : ℝ) in Set.Ioi B, ga b q) - ∫ (x : ℝ) in Set.Ioi B, ga x q -/ ring
lemma gi_sub {t : ℝ} (h : 0 < t) (r) : 2 / t ^ 3 * gi (t ^ 2)⁻¹ r = 2 * exp (-(π * ‖r‖ ^ 2) * t ^ 2) := by
  simp [gi, ga, sqrt_sq h.le]; /-> ⊢ 2 / t ^ 3 * (t ^ 3 * rexp (-(π * t ^ 2 * ‖r‖ ^ 2))) = 2 * rexp (-(π * ‖r‖ ^ 2 * t ^ 2)) -/ field_simp
lemma lr0 {r : Space} (h : r ≠ 0) : lr 0 r = 1 / ‖r‖ := by
  have := norm_pos_iff.2 h
  --> this : 0 < ‖r‖
  rw [lr, ← integral_comp_rpow_Ioi _ (p := -2) (by norm_num), setIntegral_congr_fun (g := fun t => 2 * exp (-(π * ‖r‖ ^ 2) * t ^ 2)) measurableSet_Ioi]
  --> ⊢ ∫ (x : ℝ) in Set.Ioi 0, 2 * rexp (-(π * ‖r‖ ^ 2) * x ^ 2) ∂volume = 1 / ‖r‖
  · rw [integral_const_mul, integral_gaussian_Ioi, div_mul_cancel_left₀ pi_ne_zero]; simp; /-> ⊢ 2 * (‖r‖⁻¹ / 2) = ‖r‖⁻¹ -/ ring
  --> ⊢ Set.EqOn (fun x => (|(-2)| * x ^ (-2 - 1)) • gi (x ^ (-2)) r) (fun t => 2 * rexp (-(π * ‖r‖ ^ 2) * t ^ 2)) (Set.Ioi 0)
  · intro t k; simp only [← gi_sub k]; /-> t : ℝ;  k : t ∈ Set.Ioi 0  ⊢ (|(-2)| * t ^ (-2 - 1)) • gi (t ^ (-2)) r = 2 / t ^ 3 * gi (t ^ 2)⁻¹ r -/ norm_num [div_eq_mul_inv]
lemma gi_int0 {r : Space} (h : r ≠ 0) : IntegrableOn (gi · r) (Set.Ioi 0) :=
  Integrable.of_integral_ne_zero (by rw [← lr, lr0 h]; /-> ⊢ 1 / ‖r‖ ≠ 0 -/ simpa)
lemma coul_split (l : 0 ≤ B) {r : Space} (h : r ≠ 0) : 1 / ‖r‖ = mr 0 B r + lr B r := by
  rw [← lr0 h]; /-> ⊢ lr 0 r = mr 0 B r + lr B r -/ exact isplit l (gi_int0 h)
lemma lr_split (h : 0 < A) (l : A ≤ B) (r) : lr A r = mr A B r + lr B r := isplit l (gi_int h r)
lemma mr_hi (h : 0 ≤ B) : HI volume (mr 0 B) B := mr_fp.hi.to (by simp [mh0 h])
lemma ae_ne {N} {i j : Fin N} (h : i ≠ j) : ∀ᵐ x : Cfg N, x i - x j ≠ 0 := …  -- left out, as it's proved elsewhere
end Jel
end

/-! ## Bg -/
noncomputable section
open MeasureTheory Real Finset ComplexConjugate Filter Topology
open scoped RealInnerProductSpace SchwartzMap
namespace Jel
variable {w W f g : Space → ℝ} {B L a b : ℝ} {n N : ℕ}
lemma HI.subl {E : Type*} [NormedAddCommGroup E] [NormedSpace ℝ E] {f : Space → E} {a} (h : HI volume f a) (x) : HI volume (fun y => f (x - y)) a :=
  h.mp (Measure.measurePreserving_sub_left _ x)
lemma HI.addl {E : Type*} [NormedAddCommGroup E] [NormedSpace ℝ E] {f : Space → E} {a} (h : HI volume f a) (x) : HI volume (fun y => f (x + y)) a :=
  h.mp (measurePreserving_add_left _ x)
lemma HI.subr {E : Type*} [NormedAddCommGroup E] [NormedSpace ℝ E] {f : Space → E} {a} (h : HI volume f a) (x) : HI volume (fun y => f (y - x)) a :=
  h.mp (measurePreserving_sub_right _ x)
lemma HI.scale {E : Type*} [NormedAddCommGroup E] [NormedSpace ℝ E] {f : Space → E} {a} (h : HI volume f a) (l : 0 < L) : HI volume (fun y => L ^ 3 • f (L • y)) a :=
  ⟨(h.i.comp_smul l.ne').smul (L ^ 3), by
    --> ⊢ ∫ (x : Space), L ^ 3 • f (L • x) = a
    rw [integral_smul, Measure.integral_comp_smul_of_nonneg volume f L (hR := l.le), h.e]; /-> ⊢ L ^ 3 • (L ^ Module.finrank ℝ Space)⁻¹ • a = a -/ simp [l.ne']⟩
def cube : Set Space := WithLp.ofLp ⁻¹' Set.Icc 0 1
lemma cube_c : IsCompact cube := (PiLp.homeomorph 2 _).isCompact_preimage.2 isCompact_Icc
lemma cube_v : volume cube = 1 := by
  rw [cube, (PiLp.volume_preserving_ofLp _).measure_preimage measurableSet_Icc.nullMeasurableSet]; simp [volume_Icc_pi]
def cb : Space → ℝ := cube.indicator fun _ => 1
@[fun_prop] lemma cb_bd : Bd cb := ⟨stronglyMeasurable_const.indicator cube_c.measurableSet, 1, fun x => by unfold cb Set.indicator; /-> ⊢ ‖if x ∈ cube then (fun x => 1) x else 0‖ ≤ 1 -/ split_ifs <;> simp⟩
lemma cb_nn (x) : 0 ≤ cb x := by unfold cb Set.indicator; /-> ⊢ 0 ≤ if x ∈ cube then (fun x => 1) x else 0 -/ split_ifs <;> simp
lemma cb_le (x) : cb x ≤ 1 := by unfold cb Set.indicator; /-> ⊢ (if x ∈ cube then (fun x => 1) x else 0) ≤ 1 -/ split_ifs <;> simp
lemma cb_hi : HI volume cb 1 := ⟨(integrableOn_const (by simp [cube_v])).integrable_indicator cube_c.measurableSet, by
  --> ⊢ ∫ (x : Space), cb x = 1
  simp [cb, integral_indicator cube_c.measurableSet, Measure.real, cube_v]⟩
/-- The uniform probability density on the box of side `L`. -/
def nu (L : ℝ) (y : Space) : ℝ := L⁻¹ ^ 3 * cb (L⁻¹ • y)
@[fun_prop] lemma nu_bd : Bd (nu L) := (Bd.const _).mul (cb_bd.comp (by fun_prop))
lemma nu_hi (l : 0 < L) : HI volume (nu L) 1 := cb_hi.scale (inv_pos.2 l)
lemma nu_nn (l : 0 < L) (y) : 0 ≤ nu L y := mul_nonneg (by positivity) (cb_nn _)
lemma nu_le (l : 0 < L) (y) : nu L y ≤ L⁻¹ ^ 3 := mul_le_of_le_one_right (by positivity) (cb_le _)
def len (n : ℕ) : ℝ := 6.448 * n
def rho : ℝ := 1 / 6.448 ^ 3
lemma rho_pos : 0 < rho := by norm_num [rho]
lemma len_pos (h : 0 < n) : 0 < len n := by unfold len; /-> ⊢ 0 < 6.448 * ↑n -/ positivity
lemma len_top : Tendsto len atTop atTop := tendsto_natCast_atTop_atTop.const_mul_atTop (by norm_num)
lemma len3 (n : ℕ) : (n : ℝ) ^ 3 = rho * len n ^ 3 := by unfold len rho; /-> ⊢ ↑n ^ 3 = 1 / 6.448 ^ 3 * (6.448 * ↑n) ^ 3 -/ ring
lemma box_int (h : 0 < n) (f : Space → ℝ) : ∫ t in Set.Icc (0 : Fin 3 → ℝ) (fun _ => n), f (∑ k, t k • edge k) = n ^ 3 * ∫ y, nu (len n) y * f y := by
  have e (t : Fin 3 → ℝ) : ∑ k, t k • edge k = (6.448 : ℝ) • WithLp.toLp 2 t := by
    ext i; /-> i : Fin 3  ⊢ (∑ k, t k • edge k).ofLp i = (6.448 • WithLp.toLp 2 t).ofLp i -/ fin_cases i <;> simp [edge, Fin.sum_univ_three, mul_comm]
  have n0 : (0 : ℝ) < n := by positivity
  have := Measure.integral_comp_smul_of_nonneg volume (fun y => nu (len n) y * f y) 6.448 (hR := by norm_num)
  --> this : ∫ (x : Space), nu (len n) (6.448 • x) * f (6.448 • x) = (6.448 ^ Module.finrank ℝ Space)⁻¹ • ∫ (x : Space), nu (len n) x * f x
  rw [eq_inv_smul_iff₀ (by norm_num)] at this
  --> this : 6.448 ^ Module.finrank ℝ Space • … = ∫ (x : Space), nu (len n) x * f x
  rw [← this, ← integral_smul, ← integral_const_mul, ← integral_indicator measurableSet_Icc, ← (PiLp.volume_preserving_toLp _).integral_comp (MeasurableEquiv.toLp 2 _).measurableEmbedding]
  --> ⊢ ∫ (x : Fin 3 → ℝ), (Set.Icc 0 fun x => ↑n).indicator (fun t => f (∑ k, t k • edge k)) x = ∫ (x : Fin 3 → ℝ), ↑n ^ 3 * 6.448 ^ Module.finrank ℝ Space • (nu (len n) (6.448 • WithLp.toLp 2 x) * f (6.448 • WithLp.toLp 2 x)) ∂volume
  refine ieq fun t => ?_
  --> t : Fin 3 → ℝ
  --> ⊢ (Set.Icc 0 fun x => ↑n).indicator (fun t => f (∑ k, t k • edge k)) t = ↑n ^ 3 * 6.448 ^ Module.finrank ℝ Space • (nu (len n) (6.448 • WithLp.toLp 2 t) * f (6.448 • WithLp.toLp 2 t))
  have k : (len n)⁻¹ • (6.448 : ℝ) • WithLp.toLp 2 t ∈ cube ↔ t ∈ Set.Icc (0 : Fin 3 → ℝ) (fun _ => n) := by
    rw [smul_smul, show (len n)⁻¹ * 6.448 = (n : ℝ)⁻¹ by unfold len; /-> ⊢ (6.448 * ↑n)⁻¹ * 6.448 = (↑n)⁻¹ -/ field_simp]
    --> ⊢ (↑n)⁻¹ • WithLp.toLp 2 t ∈ cube ↔ t ∈ Set.Icc 0 fun x => ↑n
    simp [cube, Pi.le_def, inv_mul_le_iff₀ n0, h]
  --> k : (len n)⁻¹ • 6.448 • WithLp.toLp 2 t ∈ cube ↔ t ∈ Set.Icc 0 fun x => ↑n
  by_cases m : t ∈ Set.Icc (0 : Fin 3 → ℝ) (fun _ => n)
  --> m : t ∈ Set.Icc 0 fun x => ↑n
  · rw [nu, cb, Set.indicator_of_mem m, Set.indicator_of_mem (k.2 m), e]; simp [len]; /-> ⊢ f (6.448 • WithLp.toLp 2 t) = ↑n ^ 3 * (6.448 ^ 3 * (((↑n)⁻¹ * 6.448⁻¹) ^ 3 * f (6.448 • WithLp.toLp 2 t))) -/ field_simp
  --> m : t ∉ Set.Icc 0 fun x => ↑n
  · rw [nu, cb, Set.indicator_of_notMem m, Set.indicator_of_notMem (mt k.1 m)]; /-> ⊢ 0 = ↑n ^ 3 * 6.448 ^ Module.finrank ℝ Space • ((len n)⁻¹ ^ 3 * 0 * f (6.448 • WithLp.toLp 2 t)) -/ simp
def pot (w f : Space → ℝ) (x : Space) : ℝ := ∫ y, f y * w (x - y)
def DD (w g f : Space → ℝ) : ℝ := ∫ x, g x * pot w f x
@[fun_prop] lemma mr_m (A B) : Measurable (mr A B) :=
  (StronglyMeasurable.integral_prod_right (f := fun r b => gi b r) (Measurable.stronglyMeasurable (by unfold gi ga; fun_prop))).measurable
lemma pot_m (m : Measurable w) (k : Bd f) : StronglyMeasurable (pot w f) :=
  have := k.m.measurable
  StronglyMeasurable.integral_prod_right (Measurable.stronglyMeasurable (by fun_prop))
lemma pot_le (h : 0 ≤ B) (k : ∀ y, ‖f y‖ ≤ a) (x) : ‖pot (mr 0 B) f x‖ ≤ a * B :=
  (((mr_hi h).subl x).cm a).nle fun _ => norm_mul_le_of_le (k _) (norm_of_nonneg (mr_nn ..)).le
lemma pot_s (h : 0 ≤ B) (k : Bd f) : Bd (pot (mr 0 B) f) := ⟨pot_m (mr_m _ _) k, k.b.elim fun _ l => ⟨_, pot_le h l⟩⟩
lemma pot_l (m : Bd w) (k : Bd f) (i : Integrable f) : Bd (pot w f) := ⟨pot_m m.m.measurable k, m.b.elim fun C l =>
  ⟨_, fun _ => ((hi i.norm).mc C).nle fun _ => norm_mul_le_of_le le_rfl (l _)⟩⟩
def off (u : Fin N → Fin N → ℝ) : ℝ := ∑ i, ∑ j ∈ univ.erase i, u i j
def JE (L : ℝ) (w : Space → ℝ) (x : Cfg N) : ℝ := off (fun i j => w (x i - x j)) / 2 - N * ∑ i, pot w (nu L) (x i) + N ^ 2 / 2 * DD w (nu L) (nu L)
lemma off_eq (u : Fin N → Fin N → ℝ) (h : ∀ i j, u i j = u j i) : ∑ i, ∑ j ∈ Iio i, u i j = off u / 2 := by
  have k : ∑ i, ∑ j ∈ Ioi i, u i j = ∑ i, ∑ j ∈ Iio i, u i j := (sum_comm' (by simp)).trans (seq fun _ => seq fun _ => h ..)
  have (i : Fin N) : ∑ j ∈ univ.erase i, u i j = ∑ j ∈ Ioi i, u i j + ∑ j ∈ Iio i, u i j := by
    rw [← sum_union (disjoint_Ioi_Iio i)]; congr 1; ext j; /-> j : Fin N  ⊢ j ∈ univ.erase i ↔ j ∈ Ioi i ∪ Iio i -/ simp [eq_comm]
  simp only [off, this, sum_add_distrib, k]; /-> ⊢ ∑ i, ∑ j < i, u i j = (∑ i, ∑ j < i, u i j + ∑ i, ∑ j < i, u i j) / 2 -/ ring
lemma coul_eq (h : 0 < n) (l : 0 < B) (x : Cfg (n ^ 3)) : coulomb n x = JE (len n) (mr 0 B) x + JE (len n) (lr B) x +
    off (fun i j => 1 / ‖x i - x j‖ - (mr 0 B (x i - x j) + lr B (x i - x j))) / 2 := by
  have i := (nu_hi (len_pos h)).i
  --> i : Integrable (nu (len n)) volume
  have b := (lh_fp l).bd
  --> b : Bd (lr B)
  have e (r) : background n r = n ^ 3 * (pot (mr 0 B) (nu (len n)) r + pot (lr B) (nu (len n)) r) := by
    rw [background, box_int h fun y => 1 / ‖r - y‖, pot, pot, ← integral_add (muli ((mr_hi l.le).subl r).i) (imul i)]
    --> ⊢ ↑n ^ 3 * ∫ (y : Space), nu (len n) y * (1 / ‖r - y‖) = ↑n ^ 3 * ∫ (a : Space), nu (len n) a * mr 0 B (r - a) + nu (len n) a * lr B (r - a)
    congr 1; refine integral_congr_ae ?_
    --> ⊢ (fun y => nu (len n) y * (1 / ‖r - y‖)) =ᵐ[volume] fun a => …
    filter_upwards [Measure.ae_ne volume r] with y k
    --> y : Space;  k : y ≠ r
    --> ⊢ nu (len n) y * (1 / ‖r - y‖) = nu (len n) y * mr 0 B (r - y) + nu (len n) y * lr B (r - y)
    rw [coul_split l.le (sub_ne_zero.2 k.symm), mul_add]
  rw [coulomb, off_eq _ fun i j => by rw [norm_sub_rev], box_int h,
    ((((hi (imul i (pot_s l.le (nu_bd (L := len n))))).add (hi (imul i (pot_l b nu_bd i)))).cm ((n : ℝ) ^ 3)).cg fun y => by rw [e]; ring).e]
  --> ⊢ (off fun i j => 1 / ‖x i - x j‖) / 2 - ∑ i, background n (x i) + ↑n ^ 3 * (↑n ^ 3 * ((∫ (x : Space), nu (len n) x * pot (mr 0 B) (nu (len n)) x) + ∫ (x : Space), nu (len n) x * pot (lr B) (nu (len n)) x)) / 2 = …
  simp only [JE, DD, off, e, sum_add_distrib, sum_sub_distrib, ← mul_sum]; push_cast; ring
lemma ae_all : ∀ᵐ x : Cfg N, ∀ i, ∀ j ∈ univ.erase i, x i - x j ≠ 0 :=
  eventually_all.2 fun _ => (eventually_all_finset _).2 fun _ h => ae_ne (ne_of_mem_erase h).symm
lemma coul_ae (h : 0 < n) (l : 0 < B) : ∀ᵐ x : Cfg (n ^ 3), coulomb n x = JE (len n) (mr 0 B) x + JE (len n) (lr B) x := by
  filter_upwards [ae_all] with x k
  --> x : Cfg (n ^ 3);  k : ∀ (i j : Fin (n ^ 3)), j ∈ univ.erase i → x i - x j ≠ 0
  rw [coul_eq h l, off, sum_eq_zero fun i _ => sum_eq_zero fun j m => by rw [coul_split l.le (k i j m), sub_self]]; /-> ⊢ JE (len n) (mr 0 B) x + JE (len n) (lr B) x + 0 / 2 = JE (len n) (mr 0 B) x + JE (len n) (lr B) x -/ simp
lemma invol_mp {X : Type*} [NormedAddCommGroup X] [NormedSpace ℝ X] [MeasurableSpace X] [BorelSpace X] [FiniteDimensional ℝ X]
    (μ : Measure X) [μ.IsAddHaarMeasure] (T : X → X) (l : IsLinearMap ℝ T) (h : ∀ x, T (T x) = x) : MeasurePreserving T μ μ := by
  let S := l.mk'
  have : LinearMap.det S * LinearMap.det S = 1 := by rw [← map_mul, show S * S = 1 from LinearMap.ext h, map_one]
  refine ⟨S.continuous_of_finiteDimensional.measurable, (Measure.map_linearMap_addHaar_eq_smul_addHaar μ (left_ne_zero_of_mul_eq_one this)).trans ?_⟩
  rcases mul_self_eq_one_iff.1 this with k | k <;> simp [k]
instance : (volume : Measure (Cfg N)).IsAddHaarMeasure := Measure.pi.isAddHaarMeasure _
instance : ((volume : Measure (Cfg N)).prod (volume : Measure Space)).IsAddHaarMeasure := Measure.prod.instIsAddHaarMeasure _ _
lemma HI.prod {X Y : Type*} [MeasurableSpace X] [MeasurableSpace Y] {μ : Measure X} {ν : Measure Y} [SFinite μ] [SFinite ν] {f : X → ℝ} {g : Y → ℝ}
    (h : HI μ f a) (k : HI ν g b) : HI (μ.prod ν) (fun p => f p.1 * g p.2) (a * b) := ⟨h.i.mul_prod k.i, by rw [integral_prod_mul, h.e, k.e]⟩
lemma upd_mp (i : Fin N) : MeasurePreserving (fun p : Cfg N × Space => (Function.update p.1 i p.2, p.1 i)) (volume.prod volume) (volume.prod volume) :=
  invol_mp _ _ ⟨by simp [Function.update_add], by simp [Function.update_smul]⟩ (by simp)
lemma swap_mp (i j : Fin N) : MeasurePreserving (fun k : Cfg N => k ∘ Equiv.swap i j) :=
  invol_mp _ _ ⟨fun _ _ => rfl, fun _ _ => rfl⟩ fun k => by ext1; simp
lemma pair_int {p : Cfg N → ℝ} (c : Continuous p) (s : HasCompactSupport p) {i j : Fin N} (h : j ≠ i) (l : 0 ≤ B) :
    Integrable fun x => mr 0 B (x i - x j) * p x := by
  obtain ⟨R, R0, hR⟩ := s.exists_pos_le_norm
  --> R : ℝ;  R0 : 0 < R;  hR : ∀ (x : Cfg N), R ≤ ‖x‖ → p x = 0
  let u : Cfg N → ℝ := (Metric.ball 0 R).indicator fun _ => 1
  have iu : Integrable u := (integrableOn_const measure_ball_lt_top.ne).integrable_indicator measurableSet_ball
  have m : MeasurePreserving (fun p : Cfg N × Space => (p.1, p.2 - p.1 j)) (volume.prod volume) (volume.prod volume) :=
    (MeasurePreserving.id volume).skew_product (g := fun (k : Cfg N) y => y - k j) (by fun_prop) (.of_forall fun k => (measurePreserving_sub_right _ _).map_eq)
  have := (((hi (iu.mul_prod (mr_hi l).i)).mp m).mp (upd_mp i)).i.prod_left_ae
  --> this : ∀ᵐ (y : Space), Integrable (fun x => u ((Function.update (x, y).1 i (x, y).2, (x, y).1 i).1, (Function.update (x, y).1 i (x, y).2, (x, y).1 i).2 - (Function.update (x, y).1 i (x, y).2, (x, y).1 i).1 j).1 * mr 0 B ((Function.update (x, y).1 i (x, y).2, (x, y).1 i).1, (Function.update (x, y).1 i (x, y).2, (x, y).1 i).2 - (Function.update (x, y).1 i (x, y).2, (x, y).1 i).1 j).2) volume
  obtain ⟨y, hy, k⟩ := Measure.exists_mem_of_measure_ne_zero_of_ae (Metric.measure_ball_pos volume (0 : Space) R0).ne' (ae_restrict_of_ae this)
  --> y : Space;  hy : y ∈ Metric.ball 0 R
  --> k : Integrable (fun x => u ((Function.update (x, y).1 i (x, y).2, (x, y).1 i).1, (Function.update (x, y).1 i (x, y).2, (x, y).1 i).2 - (Function.update (x, y).1 i (x, y).2, (x, y).1 i).1 j).1 * mr 0 B ((Function.update (x, y).1 i (x, y).2, (x, y).1 i).1, (Function.update (x, y).1 i (x, y).2, (x, y).1 i).2 - (Function.update (x, y).1 i (x, y).2, (x, y).1 i).1 j).2) volume
  refine icong (imul k ⟨c.stronglyMeasurable, s.exists_bound_of_continuous c⟩) fun x => ?_
  --> x : Cfg N
  --> ⊢ u ((Function.update (x, y).1 i (x, y).2, (x, y).1 i).1, (Function.update (x, y).1 i (x, y).2, (x, y).1 i).2 - (Function.update (x, y).1 i (x, y).2, (x, y).1 i).1 j).1 * mr 0 B ((Function.update (x, y).1 i (x, y).2, (x, y).1 i).1, (Function.update (x, y).1 i (x, y).2, (x, y).1 i).2 - (Function.update (x, y).1 i (x, y).2, (x, y).1 i).1 j).2 * p x = mr 0 B (x i - x j) * p x
  rcases le_or_gt R ‖x‖ with k | k
  --> k : R ≤ ‖x‖
  · simp [hR x k]
  --> k : ‖x‖ < R
  · have : ‖Function.update x i y‖ < R := by
      rw [pi_norm_lt_iff R0] at k ⊢; intro a; rw [Function.update_apply]; split_ifs
      --> k : ∀ (i : Fin N), ‖x i‖ < R;  a : Fin N;  h✝ : a = i  ⊢ ‖y‖ < R
      exacts [by simpa using hy, k a]
    simp [u, this, h]
lemma JE_hi {p : Cfg N → ℝ} (ip : HI volume p a) (b : Bd (pot w (nu L))) (h : ∀ i j : Fin N, j ≠ i → Integrable fun x => w (x i - x j) * p x) :
    HI volume (fun x => JE L w x * p x) (off (fun i j => ∫ x, w (x i - x j) * p x) / 2 - N * (∑ i, ∫ x, pot w (nu L) (x i) * p x) + N ^ 2 / 2 * DD w (nu L) (nu L) * a) := by
  refine ((((HI.su fun i => HI.sum _ fun j k => hi (h i j (ne_of_mem_erase k))).mc 2⁻¹).sub ((HI.su fun i => hi (muli ip.i (b.comp (measurable_pi_apply i)))).cm _)).add (ip.cm _)).cg fun x => ?_
  --> x : Cfg N
  --> ⊢ (∑ i, ∑ i_1 ∈ univ.erase i, w (x i - x i_1) * p x) * 2⁻¹ - ↑N * ∑ i, pot w (nu L) (x i) * p x + ↑N ^ 2 / 2 * DD w (nu L) (nu L) * p x = JE L w x * p x
  simp only [JE, off, ← sum_mul]; /-> ⊢ (∑ i, ∑ i_1 ∈ univ.erase i, w (x i - x i_1)) * p x * 2⁻¹ - ↑N * ((∑ i, pot w (nu L) (x i)) * p x) + … = ((∑ x_1, ∑ x_2 ∈ univ.erase x_1, w (x x_1 - x x_2)) / 2 - ↑N * ∑ i, pot w (nu L) (x i) + ↑N ^ 2 / 2 * DD w (nu L) (nu L)) * p x -/ ring
lemma coul_int (h : 0 < n) {p : Cfg (n ^ 3) → ℝ} (c : Continuous p) (s : HasCompactSupport p) : Integrable fun x => coulomb n x * p x := by
  have ip : Integrable p := c.integrable_of_hasCompactSupport s
  have b := (lh_fp one_pos).bd
  --> b : Bd (lr 1)
  refine ((JE_hi (L := len n) (hi ip) (pot_s zero_le_one nu_bd) fun i j k => pair_int c s k zero_le_one).add
    (JE_hi (hi ip) (pot_l b nu_bd (nu_hi (len_pos h)).i) fun i j _ => muli ip (b.comp (by fun_prop)))).i.congr ?_
  --> ⊢ (fun x => JE (len n) (mr 0 1) x * p x + JE (len n) (lr 1) x * p x) =ᵐ[volume] fun x => coulomb n x * p x
  filter_upwards [coul_ae h one_pos] with x k
  --> x : Cfg (n ^ 3);  k : coulomb n x = JE (len n) (mr 0 1) x + JE (len n) (lr 1) x
  --> ⊢ JE (len n) (mr 0 1) x * p x + JE (len n) (lr 1) x * p x = coulomb n x * p x
  rw [k, add_mul]
def AC (f : Space → ℝ) (r : Space) : ℝ := ∫ x, f x * f (x - r)
lemma DD_AC (iw : Integrable w) (i : Integrable f) (b : Bd f) : HI volume (fun r => w r * AC f r) (DD w f f) := by
  have k := hi (imul (g := fun p => f (p.1 - p.2)) (i.mul_prod iw))
  --> k : HI (volume.prod volume) (fun x => f x.1 * w x.2 * f (x.1 - x.2)) (∫ (x : Space × Space), f x.1 * w x.2 * f (x.1 - x.2) ∂volume.prod volume)
  refine (k.snd.cg fun r => ?_).to (k.fst.e.symm.trans (ieq fun x => ?_))
  --> r : Space  ⊢ ∫ (x : Space), f (x, r).1 * w (x, r).2 * f ((x, r).1 - (x, r).2) = w r * AC f r
  · rw [AC, ← integral_const_mul]; /-> ⊢ ∫ (x : Space), f (x, r).1 * w (x, r).2 * f ((x, r).1 - (x, r).2) = ∫ (a : Space), w r * (f a * f (a - r)) -/ exact ieq fun x => by ring
  --> x : Space  ⊢ ∫ (y : Space), f (x, y).1 * w (x, y).2 * f ((x, y).1 - (x, y).2) = f x * pot w f x
  · rw [pot, ← integral_const_mul, ← integral_sub_left_eq_self _ _ x]; /-> ⊢ ∫ (x_1 : Space), f (x, x - x_1).1 * w (x, x - x_1).2 * f ((x, x - x_1).1 - (x, x - x_1).2) ∂volume = ∫ (a : Space), f x * (f a * w (x - a)) -/ exact ieq fun y => by simp; /-> y : Space  ⊢ f x * w (x - y) * f y = f x * (f y * w (x - y)) -/ ring
lemma AC_le (h : HI volume f 1) (n : ∀ x, 0 ≤ f x) (l : ∀ x, f x ≤ a) (r) : ‖AC f r‖ ≤ a :=
  ((h.mc a).to (one_mul a)).nle fun x => norm_mul_le_of_le (norm_of_nonneg (n x)).le (by rw [norm_of_nonneg (n _)]; /-> ⊢ f (x - r) ≤ a -/ apply l)
lemma DD_lim (l : 0 ≤ B) : Tendsto (fun L => L ^ 3 * DD (mr 0 B) (nu L) (nu L)) atTop (𝓝 B) := by
  have e {L : ℝ} (h : 0 < L) : HI volume (fun r => mr 0 B r * AC cb (L⁻¹ • r)) (L ^ 3 * DD (mr 0 B) (nu L) (nu L)) := by
    refine ((DD_AC (mr_hi l).i (nu_hi h).i nu_bd).cm _).cg fun r => ?_
    --> r : Space  ⊢ L ^ 3 * (mr 0 B r * AC (nu L) r) = mr 0 B r * AC cb (L⁻¹ • r)
    rw [mul_left_comm, AC, AC, ← ((hi (imul (g := fun x => cb (x - L⁻¹ • r)) cb_hi.i)).scale (inv_pos.2 h)).e, ← integral_const_mul]
    --> ⊢ mr 0 B r * ∫ (a : Space), L ^ 3 * (nu L a * nu L (a - r)) = mr 0 B r * ∫ (x : Space), L⁻¹ ^ 3 • (cb (L⁻¹ • x) * cb (L⁻¹ • x - L⁻¹ • r))
    congr 1; refine ieq fun x => ?_
    --> x : Space  ⊢ L ^ 3 * (nu L x * nu L (x - r)) = L⁻¹ ^ 3 • (cb (L⁻¹ • x) * cb (L⁻¹ • x - L⁻¹ • r))
    simp only [nu, smul_sub, smul_eq_mul]; /-> ⊢ L ^ 3 * (L⁻¹ ^ 3 * cb (L⁻¹ • x) * (L⁻¹ ^ 3 * cb (L⁻¹ • x - L⁻¹ • r))) = L⁻¹ ^ 3 * … -/ field_simp
  have c : ∀ᵐ x : Space, ContinuousAt cb x := by
    have : Convex ℝ cube := (convex_Icc _ _).linear_preimage (WithLp.linearEquiv 2 ℝ _).toLinearMap
    filter_upwards [measure_eq_zero_iff_ae_notMem.1 (this.addHaar_frontier volume)] with x h
    --> x : Space;  h : x ∉ frontier cube
    exact continuousOn_const.continuousAt_indicator h
  have a (r : Space) : Tendsto (fun L : ℝ => AC cb (L⁻¹ • r)) atTop (𝓝 1) := by
    rw [← cb_hi.e]
    --> ⊢ Tendsto (fun L => AC cb (L⁻¹ • r)) atTop (𝓝 (∫ (x : Space), cb x))
    refine tendsto_integral_filter_of_dominated_convergence cb (.of_forall fun L => (imul cb_hi.i).1) (.of_forall fun L => .of_forall fun x => ?_) cb_hi.i (c.mono fun x h => ?_)
    --> L : ℝ;  x : Space  ⊢ ‖cb x * cb (x - L⁻¹ • r)‖ ≤ cb x
    · unfold cb Set.indicator; /-> ⊢ ‖(if x ∈ cube then (fun x => 1) x else 0) * if x - L⁻¹ • r ∈ cube then (fun x => 1) (x - L⁻¹ • r) else 0‖ ≤ if x ∈ cube then (fun x => 1) x else 0 -/ split_ifs <;> simp
    --> x : Space;  h : ContinuousAt cb x  ⊢ Tendsto (fun n => cb x * cb (x - n⁻¹ • r)) atTop (𝓝 (cb x))
    · have t : Tendsto (fun L : ℝ => x - L⁻¹ • r) atTop (𝓝 x) := by simpa using ((tendsto_inv_atTop_zero (𝕜 := ℝ)).smul_const r).const_sub x
      have := (h.tendsto.comp t).const_mul (cb x)
      --> this : Tendsto (fun x_1 => cb x * (cb ∘ fun L => x - L⁻¹ • r) x_1) atTop (𝓝 (cb x * cb x))
      rwa [show cb x * cb x = cb x by unfold cb Set.indicator; split_ifs <;> simp] at this
  refine Tendsto.congr' ((eventually_gt_atTop 0).mono fun L h => (e h).e) ?_
  --> ⊢ Tendsto (fun L => ∫ (x : Space), mr 0 B x * AC cb (L⁻¹ • x)) atTop (𝓝 B)
  conv => enter [3]; rw [← (mr_hi l).e]
  --> ⊢ Tendsto (fun L => ∫ (x : Space), mr 0 B x * AC cb (L⁻¹ • x)) atTop (𝓝 (∫ (x : Space), mr 0 B x))
  refine tendsto_integral_filter_of_dominated_convergence _ ((eventually_gt_atTop 0).mono fun L h => (e h).i.1) (.of_forall fun L => .of_forall fun x => ?_) ((mr_hi l).mc 1).i (.of_forall fun r => by simpa using (a r).const_mul (mr 0 B r))
  --> L : ℝ;  x : Space  ⊢ ‖mr 0 B x * AC cb (L⁻¹ • x)‖ ≤ mr 0 B x * 1
  exact norm_mul_le_of_le (norm_of_nonneg (mr_nn ..)).le (AC_le cb_hi cb_nn cb_le _)
def ft (f : Space → ℝ) (q : Space) : ℂ := ∫ y, f y * ex ⟪q, y⟫
lemma ft_le (h : HI volume f a) (n : ∀ x, 0 ≤ f x) (q) : ‖ft f q‖ ≤ a := h.nle fun x => by simp [abs_of_nonneg (n x)]
lemma ft_bd (i : Integrable f) : Bd (ft f) := ⟨Continuous.stronglyMeasurable <|
  continuous_of_dominated (fun r => (imul (iofR i)).1) (fun r => .of_forall (by simp)) i.norm (.of_forall fun q => by fun_prop), _, fun q => (hi i.norm).nle (by simp)⟩
lemma ft_fub {u : Space → ℂ} (iu : Integrable u) (i : Integrable f) : HI volume (fun q => u q * ft f q) (∫ y, f y * ∫ q, u q * ex ⟪q, y⟫) := by
  have k := hi (imul (g := fun p => ex ⟪p.1, p.2⟫) (iu.mul_prod (iofR i)))
  --> k : HI (volume.prod volume) (fun x => u x.1 * ↑(f x.2) * ex ⟪x.1, x.2⟫) (∫ (x : Space × Space), u x.1 * ↑(f x.2) * ex ⟪x.1, x.2⟫ ∂volume.prod volume)
  refine (k.fst.cg fun r => ?_).to (k.snd.e.symm.trans (ieq fun x => ?_)) <;> simp only [ft, ← integral_const_mul] <;> exact ieq fun x => by ring
lemma FP.pot (h : FP w W) (i : Integrable f) (x) : HI volume (fun q => w q * star (ft f q) * ex ⟪q, x⟫) (pot W f x) := by
  refine ((ft_fub (h x).star.i i).star.cg fun q => by simp; ring).to ?_
  --> ⊢ star (∫ (y : Space), ↑(f y) * ∫ (q : Space), star (↑(w q) * ex ⟪q, x⟫) * ex ⟪q, y⟫) = ↑(Jel.pot W f x)
  rw [Jel.pot, ← integral_complex_ofReal, Complex.star_def, ← integral_conj]
  --> ⊢ ∫ (x_1 : Space), (starRingEnd ℂ) (↑(f x_1) * ∫ (q : Space), (starRingEnd ℂ) (↑(w q) * ex ⟪q, x⟫) * ex ⟪q, x_1⟫) = ∫ (x_1 : Space), ↑(f x_1 * W (x - x_1))
  refine ieq fun y => ?_
  --> y : Space  ⊢ (starRingEnd ℂ) (↑(f y) * ∫ (q : Space), … * ex ⟪q, y⟫) = ↑(f y * W (x - y))
  rw [((h (x - y)).star.cg fun q => by simp [inner_sub_right, ex_sub, mul_assoc]).e]; /-> ⊢ (starRingEnd ℂ) (↑(f y) * star ↑(W (x - y))) = ↑(f y * W (x - y)) -/ simp
def SF (L : ℝ) (x : Cfg N) (q : Space) : ℂ := ∑ i, ex ⟪q, x i⟫ - N * ft (nu L) q
lemma FP.JE (h : FP w W) (l : 0 < L) (x : Cfg N) : HI volume (fun q => w q * ‖SF L x q‖ ^ 2) (2 * JE L W x + N * W 0) := by
  have i := (nu_hi l).i
  --> i : Integrable (nu L) volume
  have c := ft_fub (imul h.hi.ofR.i (ft_bd i).star) i
  --> c : HI volume (fun q => ↑(w q) * star (ft (nu L) q) * ft (nu L) q) (∫ (y : Space), ↑(nu L y) * ∫ (q : Space), ↑(w q) * star (ft (nu L) q) * ex ⟪q, y⟫)
  simp only [fun x => (h.pot i x).e, ← Complex.ofReal_mul, integral_complex_ofReal] at c
  --> c : HI volume (fun q => ↑(w q) * star (ft (nu L) q) * ft (nu L) q) ↑(∫ (x : Space), nu L x * Jel.pot W (nu L) x)
  refine ((((HI.su fun i => HI.su fun j => h (x i - x j)).re.sub ((HI.su fun j => h.pot i (x j)).re.cm (2 * (N : ℝ)))).add (c.re.cm ((N : ℝ) ^ 2))).cg fun q => ?_).to ?_
  --> q : Space
  --> ⊢ (∑ i, ∑ i_1, ↑(w q) * ex ⟪q, x i - x i_1⟫).re - 2 * ↑N * (∑ i, ↑(w q) * star (ft (nu L) q) * ex ⟪q, x i⟫).re + ↑N ^ 2 * (↑(w q) * star (ft (nu L) q) * ft (nu L) q).re = w q * ‖SF L x q‖ ^ 2
  · simp only [inner_sub_right, ex_sub, ← mul_sum, ← sum_mul, ← map_sum, SF, Complex.sq_norm, Complex.normSq_apply]
    --> ⊢ (↑(w q) * ((∑ x_1, ex ⟪q, x x_1⟫) * (starRingEnd ℂ) (∑ x_1, ex ⟪q, x x_1⟫))).re - 2 * ↑N * (↑(w q) * star (ft (nu L) q) * ∑ i, ex ⟪q, x i⟫).re + … = w q * ((∑ i, ex ⟪q, x i⟫ - ↑N * ft (nu L) q).re * (∑ i, ex ⟪q, x i⟫ - ↑N * ft (nu L) q).re + (∑ i, ex ⟪q, x i⟫ - ↑N * ft (nu L) q).im * (∑ i, ex ⟪q, x i⟫ - ↑N * ft (nu L) q).im)
    generalize ∑ i, ex ⟪q, x i⟫ = z
    --> z : ℂ
    --> ⊢ (↑(w q) * (z * (starRingEnd ℂ) z)).re - 2 * ↑N * (↑(w q) * star (ft (nu L) q) * z).re + … = w q * ((z - ↑N * ft (nu L) q).re * (z - ↑N * ft (nu L) q).re + (z - ↑N * ft (nu L) q).im * (z - ↑N * ft (nu L) q).im)
    simp; /-> ⊢ w q * (z.re * z.re + z.im * z.im) - 2 * ↑N * (w q * (ft (nu L) q).re * z.re + w q * (ft (nu L) q).im * z.im) + ↑N ^ 2 * (w q * (ft (nu L) q).re * (ft (nu L) q).re + w q * (ft (nu L) q).im * (ft (nu L) q).im) = w q * ((z.re - ↑N * (ft (nu L) q).re) * (z.re - ↑N * (ft (nu L) q).re) + (z.im - ↑N * (ft (nu L) q).im) * (z.im - ↑N * (ft (nu L) q).im)) -/ ring
  --> ⊢ (∑ i, ∑ i_1, ↑(W (x i - x i_1))).re - 2 * ↑N * (∑ i, ↑(Jel.pot W (nu L) (x i))).re + ↑N ^ 2 * (↑(∫ (x : Space), nu L x * Jel.pot W (nu L) x)).re = 2 * Jel.JE L W x + ↑N * W 0
  · simp [Jel.JE, off, DD]; /-> ⊢ ∑ x_1, ∑ x_2, W (x x_1 - x x_2) - 2 * ↑N * ∑ x_1, Jel.pot W (nu L) (x x_1) + ↑N ^ 2 * ∫ (x : Space), nu L x * Jel.pot W (nu L) x = 2 * ((∑ x_1, ∑ x_2, W (x x_1 - x x_2) - ↑N * W 0) / 2 - ↑N * ∑ x_1, Jel.pot W (nu L) (x x_1) + ↑N ^ 2 / 2 * ∫ (x : Space), nu L x * Jel.pot W (nu L) x) + ↑N * W 0 -/ ring
end Jel
end

/-! ## Pauli -/
noncomputable section
open MeasureTheory Real Finset ComplexConjugate Filter Topology
open scoped RealInnerProductSpace SchwartzMap Matrix
namespace Jel
variable {N : ℕ} {φ : Space → ℂ} {F G H : Cfg N → ℂ}
def Pr (φ : Space → ℂ) (i : Fin N) (G : Cfg N → ℂ) (k : Cfg N) : ℂ := ∫ y, star (φ y) * (φ (k i) * G (Function.update k i y))
def cv (φ : Space → ℂ) (i : Fin N) (G : Cfg N → ℂ) (k : Cfg N) : ℂ := ∫ q, star (φ q) * G (k + Pi.single i q)
@[fun_prop] lemma single_c (i : Fin N) : Continuous fun q : Space => (Pi.single i q : Cfg N) := continuous_single (A := fun _ => Space) i
lemma bd_int {X : Type*} [MeasurableSpace X] {Φ : X → Space → ℂ} (iφ : Integrable φ) (b : Bd φ) (h : Bd fun p : X × Space => Φ p.1 p.2) : Bd fun k => ∫ y, star (φ y) * Φ k y :=
  ⟨StronglyMeasurable.integral_prod_right ((b.star.comp measurable_snd).mul h).m, h.b.elim fun C l =>
    ⟨_, fun k => ((hi (istar iφ).norm).mc C).nle fun y => norm_mul_le_of_le le_rfl (l (k, y))⟩⟩
lemma Pr_bd (iφ : Integrable φ) (b : Bd φ) (h : Bd G) (i) : Bd (Pr φ i G) := bd_int iφ b (by fun_prop)
lemma cv_bd (iφ : Integrable φ) (b : Bd φ) (h : Bd G) (i) : Bd (cv φ i G) := bd_int iφ b (h.comp (by fun_prop))
lemma Pr_int (iφ : Integrable φ) (b : Bd φ) (h : Integrable G) (i) : Integrable (Pr φ i G) :=
  icong ((hi (imul (g := fun p => star (φ (p.1 i))) (h.mul_prod iφ))).mp (upd_mp i)).fst.i fun k => ieq fun y => by simp; /-> ⊢ G (Function.update k i y) * φ (k i) * (starRingEnd ℂ) (φ y) = (starRingEnd ℂ) (φ y) * (φ (k i) * G (Function.update k i y)) -/ ring
lemma Pr_adj (iφ : Integrable φ) (b : Bd φ) (h : Integrable G) (c : Bd H) (i) : HI volume (fun k => ⟪Pr φ i G k, H k⟫) (∫ k, ⟪G k, Pr φ i H k⟫) := by
  have k := hi (imul (g := fun p => φ (p.1 i) * H (Function.update p.1 i p.2)) ((istar h).mul_prod (istar iφ)))
  --> k : HI (volume.prod volume) (fun x => star (G x.1) * star (φ x.2) * (φ (x.1 i) * H (Function.update x.1 i x.2))) (∫ (x : Cfg N × Space), star (G x.1) * star (φ x.2) * (φ (x.1 i) * H (Function.update x.1 i x.2)) ∂volume.prod volume)
  refine ((k.mp (upd_mp i)).fst.re.cg fun x => ?_).to (k.fst.re.cg fun x => ?_).e.symm <;>
    simp only [Complex.inner, Pr, ← integral_conj, ← integral_const_mul, ← integral_mul_const] <;> exact congrArg _ (ieq fun y => by simp; ring)
lemma Pr_Pr {m} (h : HI volume (‖φ ·‖ ^ 2) m) (i k) : Pr φ i (Pr φ i G) k = m • Pr φ i G k := by
  refine ((h.ofR.mc (Pr φ i G k)).cg fun y => ?_).e
  --> y : Space  ⊢ ↑(‖φ y‖ ^ 2) * Pr φ i G k = star (φ y) * (φ (k i) * Pr φ i G (Function.update k i y))
  simp only [Pr, ← integral_const_mul]; /-> ⊢ ∫ (a : Space), ↑(‖φ y‖ ^ 2) * (star (φ a) * (φ (k i) * G (Function.update k i a))) = ∫ (a : Space), star (φ y) * (φ (k i) * (star (φ a) * (φ (Function.update k i y i) * G (Function.update (Function.update k i y) i a)))) -/ exact ieq fun z => by simp [← Complex.mul_conj']; /-> z : Space  ⊢ φ y * (starRingEnd ℂ) (φ y) * ((starRingEnd ℂ) (φ z) * (φ (k i) * G (Function.update k i z))) = (starRingEnd ℂ) (φ y) * (φ (k i) * ((starRingEnd ℂ) (φ z) * (φ y * G (Function.update k i z)))) -/ ring
lemma Pr_zero {i j} (n : i ≠ j) (h : ∀ k, F (k ∘ Equiv.swap i j) = -F k) (k) : Pr φ i (Pr φ j F) k = 0 ∨ ¬(Integrable φ ∧ Bd F) := by
  refine or_not_of_imp fun ⟨iφ, b⟩ => ?_
  --> x✝ : Integrable φ volume ∧ Bd F;  iφ : Integrable φ volume;  b : Bd F  ⊢ Pr φ i (Pr φ j F) k = 0
  have := hi (imul (g := fun p => φ (k i) * φ (k j) * F (Function.update (Function.update k i p.1) j p.2)) ((istar iφ).mul_prod (istar iφ)))
  --> this : HI (volume.prod volume) (fun x => star (φ x.1) * star (φ x.2) * (φ (k i) * φ (k j) * F (Function.update (Function.update k i x.1) j x.2))) (∫ (x : Space × Space), star (φ x.1) * star (φ x.2) * (φ (k i) * φ (k j) * F (Function.update (Function.update k i x.1) j x.2)) ∂volume.prod volume)
  refine self_eq_neg.1 (((this.fst.cg fun y => ?_).e.trans this.snd.e.symm).trans ?_) <;> simp only [Pr, ← integral_const_mul, ← integral_neg]
  --> y : Space
  --> ⊢ ∫ (y_1 : Space), star (φ y) * star (φ y_1) * (φ (k i) * φ (k j) * F (Function.update (Function.update k i y) j y_1)) = ∫ (a : Space), star (φ y) * (φ (k i) * (star (φ a) * (φ (Function.update k i y j) * F (Function.update (Function.update k i y) j a))))
  · exact ieq fun z => by simp [n.symm]; /-> z : Space  ⊢ (starRingEnd ℂ) (φ y) * (starRingEnd ℂ) (φ z) * (φ (k i) * φ (k j) * F (Function.update (Function.update k i y) j z)) = (starRingEnd ℂ) (φ y) * (φ (k i) * ((starRingEnd ℂ) (φ z) * (φ (k j) * F (Function.update (Function.update k i y) j z)))) -/ ring
  --> ⊢ ∫ (x : Space) (x_1 : Space), star (φ x_1) * star (φ x) * (φ (k i) * φ (k j) * F (Function.update (Function.update k i x_1) j x)) = ∫ (a : Space) (a_1 : Space), -(star (φ a) * (φ (k i) * (star (φ a_1) * (φ (Function.update k i a j) * F (Function.update (Function.update k i a) j a_1)))))
  · refine ieq fun y => ieq fun z => ?_
    --> y z : Space
    --> ⊢ star (φ z) * star (φ y) * (φ (k i) * φ (k j) * F (Function.update (Function.update k i z) j y)) = -(star (φ y) * (φ (k i) * (star (φ z) * (φ (Function.update k i y j) * F (Function.update (Function.update k i y) j z)))))
    rw [show Function.update (Function.update k i z) j y = Function.update (Function.update k i y) j z ∘ Equiv.swap i j by
      funext a; simp only [Function.comp, Function.update_apply]; grind, h]
    --> ⊢ star (φ z) * star (φ y) * (φ (k i) * φ (k j) * -…) = -(star (φ y) * (φ (k i) * (star (φ z) * (φ (Function.update k i y j) * F (Function.update (Function.update k i y) j z)))))
    simp [n.symm]; /-> ⊢ (starRingEnd ℂ) (φ z) * (starRingEnd ℂ) (φ y) * (φ (k i) * φ (k j) * …) = (starRingEnd ℂ) (φ y) * (φ (k i) * ((starRingEnd ℂ) (φ z) * (φ (k j) * …))) -/ ring
lemma pauli1 {m} (iφ : Integrable φ) (b : Bd φ) (h : HI volume (‖φ ·‖ ^ 2) m) (m0 : 0 < m) (iF : Integrable F) (bF : Bd F) (n : HI volume (‖F ·‖ ^ 2) 1)
    (S : Finset (Fin N)) (a : ∀ i ∈ S, ∀ j ∈ S, i ≠ j → ∀ k, F (k ∘ Equiv.swap i j) = -F k) : ∑ i ∈ S, ∫ k, ⟪F k, Pr φ i F k⟫ ≤ m := by
  have h1 (i) (s : i ∈ S) : HI volume (fun k => ∑ j ∈ S, ⟪Pr φ i F k, Pr φ j F k⟫) (m * ∫ k, ⟪F k, Pr φ i F k⟫) := by
    refine (HI.sum S fun j _ => Pr_adj iφ b iF (Pr_bd iφ b bF j) i).to ?_
    --> ⊢ ∑ i_1 ∈ S, ∫ (k : Cfg N), ⟪F k, Pr φ i (Pr φ i_1 F) k⟫ = m * ∫ (k : Cfg N), ⟪F k, Pr φ i F k⟫
    rw [sum_eq_single_of_mem i s fun j t n => by simp [fun k => (Pr_zero (φ := φ) n.symm (a i s j t n.symm) k).resolve_right (by tauto)]]
    --> ⊢ ∫ (k : Cfg N), ⟪F k, Pr φ i (Pr φ i F) k⟫ = m * ∫ (k : Cfg N), ⟪F k, Pr φ i F k⟫
    simp only [Pr_Pr h, real_inner_smul_right, integral_const_mul]
  have := (((n.cm (m ^ 2)).sub ((HI.sum S fun i _ => hi (iinner iF (Pr_bd iφ b bF i))).cm (2 * m))).add (HI.sum S h1)).nn fun k => by
    --> k : Cfg N
    --> ⊢ 0 ≤ m ^ 2 * ‖F k‖ ^ 2 - 2 * m * ∑ i ∈ S, ⟪F k, Pr φ i F k⟫ + ∑ i ∈ S, ∑ j ∈ S, ⟪Pr φ i F k, Pr φ j F k⟫
    simp only [← inner_sum, ← sum_inner, real_inner_self_eq_norm_sq]
    --> ⊢ 0 ≤ m ^ 2 * ‖F k‖ ^ 2 - 2 * m * ⟪F k, ∑ i ∈ S, Pr φ i F k⟫ + ‖∑ i ∈ S, Pr φ i F k‖ ^ 2
    have := sq_nonneg ‖m • F k - ∑ i ∈ S, Pr φ i F k‖
    --> this : 0 ≤ ‖m • F k - ∑ i ∈ S, Pr φ i F k‖ ^ 2
    rw [norm_sub_sq_real, real_inner_smul_left, norm_smul, norm_of_nonneg m0.le] at this; /-> this : 0 ≤ (m * ‖F k‖) ^ 2 - 2 * (m * ⟪F k, ∑ i ∈ S, Pr φ i F k⟫) + ‖∑ i ∈ S, Pr φ i F k‖ ^ 2 -/ linarith
  --> this : 0 ≤ (m ^ 2 * 1 - 2 * m * ∑ i ∈ S, ∫ (x : Cfg N), ⟪F x, Pr φ i F x⟫) + ∑ i ∈ S, m * ∫ (k : Cfg N), ⟪F k, Pr φ i F k⟫
  rw [← mul_sum] at this; /-> this : 0 ≤ … + m * ∑ i ∈ S, ∫ (k : Cfg N), ⟪F k, Pr φ i F k⟫ -/ nlinarith
def Anti (up : ℕ) (F : Cfg N → ℂ) : Prop := ∀ i j : Fin N, i ≠ j → (i.val < up ↔ j.val < up) → ∀ k, F (k ∘ Equiv.swap i j) = -F k
lemma shear2 (i : Fin N) : MeasurePreserving (fun p : Cfg N × Space => (p.1, p.1 i - p.2)) (volume.prod volume) (volume.prod volume) :=
  invol_mp _ _ ⟨fun _ _ => by simp; abel, by simp [smul_sub]⟩ (by simp)
lemma shear1 (i : Fin N) : MeasurePreserving (fun p : Cfg N × Space => (p.1 + Pi.single i p.2, p.2)) (volume.prod volume) (volume.prod volume) :=
  Measure.measurePreserving_swap.comp (((MeasurePreserving.id volume).skew_product (g := fun q (k : Cfg N) => k + Pi.single i q) (by fun_prop) (.of_forall fun k => (measurePreserving_add_right _ _).map_eq)).comp Measure.measurePreserving_swap)
lemma pauli {m up e} {η : Space → ℝ} (iφ : Integrable φ) (b : Bd φ) (h : HI volume (‖φ ·‖ ^ 2) m) (m0 : 0 < m) (iF : Integrable F) (bF : Bd F) (n : HI volume (‖F ·‖ ^ 2) 1)
    (a : Anti up F) (iη : HI volume η e) (η0 : ∀ p, 0 ≤ η p) : ∑ i, ∫ k, η (k i) * ‖cv φ i F k‖ ^ 2 ≤ e * (2 * m) := by
  have e1 (i k) : cv φ i F k = ∫ y, star (φ (y - k i)) * F (Function.update k i y) := by
    rw [cv, ← integral_sub_right_eq_self _ (k i)]; refine ieq fun y => ?_
    --> y : Space
    --> ⊢ star (φ (y - k i)) * F (k + Pi.single i (y - k i)) = star (φ (y - k i)) * F (Function.update k i y)
    congr 2; funext j; /-> j : Fin N  ⊢ (k + Pi.single i (y - k i)) j = Function.update k i y j -/ by_cases h : j = i <;> simp [h]
  have h1 (i) : HI volume (fun p => η p * ∫ k, ⟪F k, Pr (fun y => φ (y - p)) i F k⟫) (∫ k, η (k i) * ‖cv φ i F k‖ ^ 2) := by
    have := cv_bd iφ b bF i
    --> this : Bd (cv φ i F)
    have k := hi (imul (g := fun p => φ (p.1 i - p.2) * cv φ i F (Function.update p.1 i p.2)) ((istar iF).mul_prod iη.ofR.i))
    --> k : HI (volume.prod volume) (fun x => star (F x.1) * ↑(η x.2) * (φ (x.1 i - x.2) * cv φ i F (Function.update x.1 i x.2))) (∫ (x : Cfg N × Space), star (F x.1) * ↑(η x.2) * (φ (x.1 i - x.2) * cv φ i F (Function.update x.1 i x.2)) ∂volume.prod volume)
    refine (k.re.snd.cg fun p => ?_).to ((k.mp (upd_mp i)).fst.re.cg fun x => ?_).e.symm
    --> p : Space
    --> ⊢ ∫ (x : Cfg N), (star (F (x, p).1) * ↑(η (x, p).2) * (φ ((x, p).1 i - (x, p).2) * cv φ i F (Function.update (x, p).1 i (x, p).2))).re = …
    · rw [← integral_const_mul]; refine ieq fun x => ?_
      --> x : Cfg N  ⊢ … = η p * ⟪F x, Pr (fun y => φ (y - p)) i F x⟫
      simp only [Complex.inner, ← Complex.re_ofReal_mul, e1, Pr, ← integral_const_mul, ← integral_mul_const]
      --> ⊢ (∫ (a : Space), star (F x) * ↑(η p) * (φ (x i - p) * (star (φ (a - Function.update x i p i)) * F (Function.update (Function.update x i p) i a)))).re = (∫ (a : Space), ↑(η p) * (star (φ (a - p)) * (φ (x i - p) * F (Function.update x i a)) * (starRingEnd ℂ) (F x))).re
      exact congrArg _ (ieq fun y => by simp; /-> y : Space  ⊢ (starRingEnd ℂ) (F x) * ↑(η p) * (φ (x i - p) * ((starRingEnd ℂ) (φ (y - p)) * F (Function.update x i y))) = ↑(η p) * ((starRingEnd ℂ) (φ (y - p)) * (φ (x i - p) * F (Function.update x i y)) * (starRingEnd ℂ) (F x)) -/ ring)
    --> x : Cfg N
    --> ⊢ (∫ (y : Space), star (F (Function.update (x, y).1 i (x, y).2, (x, y).1 i).1) * ↑(η (Function.update (x, y).1 i (x, y).2, (x, y).1 i).2) * (φ ((Function.update (x, y).1 i (x, y).2, (x, y).1 i).1 i - (Function.update (x, y).1 i (x, y).2, (x, y).1 i).2) * cv φ i F (Function.update (Function.update (x, y).1 i (x, y).2, (x, y).1 i).1 i (Function.update (x, y).1 i (x, y).2, (x, y).1 i).2))).re = η (x i) * ‖cv φ i F x‖ ^ 2
    · rw [← Complex.ofReal_re (η _ * _)]; push_cast
      --> ⊢ (∫ (y : Space), star (F (Function.update x i y)) * ↑(η (x i)) * (φ (Function.update x i y i - x i) * cv φ i F (Function.update (Function.update x i y) i (x i)))).re = (↑(η (x i)) * ↑‖cv φ i F x‖ ^ 2).re
      rw [← Complex.mul_conj', congrArg conj (e1 i x)]
      --> ⊢ … = (↑(η (x i)) * (cv φ i F x * (starRingEnd ℂ) (∫ (y : Space), star (φ (y - x i)) * F (Function.update x i y)))).re
      simp only [← integral_conj, ← integral_const_mul]
      --> ⊢ … = (∫ (a : Space), ↑(η (x i)) * (cv φ i F x * (starRingEnd ℂ) (star (φ (a - x i)) * F (Function.update x i a)))).re
      exact congrArg _ (ieq fun y => by simp; /-> y : Space  ⊢ (starRingEnd ℂ) (F (Function.update x i y)) * ↑(η (x i)) * (φ (y - x i) * cv φ i F x) = ↑(η (x i)) * (cv φ i F x * (φ (y - x i) * (starRingEnd ℂ) (F (Function.update x i y)))) -/ ring)
  refine (HI.su h1).le (iη.mc _) fun p => ?_
  --> p : Space  ⊢ ∑ i, η p * ∫ (k : Cfg N), ⟪F k, Pr (fun y => φ (y - p)) i F k⟫ ≤ η p * (2 * m)
  rw [← mul_sum, ← sum_filter_add_sum_filter_not _ (fun i : Fin N => i.val < up), two_mul]
  --> ⊢ η p * ((∑ x with ↑x < up, ∫ (k : Cfg N), ⟪F k, Pr (fun y => φ (y - p)) x F k⟫) + ∑ x with ¬↑x < up, ∫ (k : Cfg N), ⟪F k, Pr (fun y => φ (y - p)) x F k⟫) ≤ η p * (m + m)
  refine mul_le_mul_of_nonneg_left (add_le_add ?_ ?_) (η0 p) <;>
    exact pauli1 ((hi iφ).subr p).i (by fun_prop) (h.subr p) m0 iF bF n _ fun i s j t n => a i j n (by simp at s t; omega)

def dot (k x : Cfg N) : ℝ := ∑ i, ⟪k i, x i⟫
@[fun_prop] lemma dot_m {X : Type*} [MeasurableSpace X] {f g : X → Cfg N} (h : Measurable f) (k : Measurable g) : Measurable fun x => dot (f x) (g x) := by unfold dot; /-> ⊢ Measurable fun x => ∑ i, ⟪f x i, g x i⟫ -/ fun_prop
lemma dot_add (k v x : Cfg N) : dot (k + v) x = dot k x + dot v x := by simp [dot, inner_add_left, sum_add_distrib]
lemma dot_sub (k v x : Cfg N) : dot (k - v) x = dot k x - dot v x := by simp [dot, inner_sub_left]
lemma dot_comm (k x : Cfg N) : dot k x = dot x k := by simp [dot, real_inner_comm]
lemma dot_single (i q) (x : Cfg N) : dot (Pi.single i q) x = ⟪q, x i⟫ := by rw [dot, sum_eq_single i] <;> simp +contextual
abbrev Sw (N : ℕ) := 𝓢(Cfg N, ℂ)
def eL (N) : PiLp 2 (fun _ : Fin N => Space) ≃L[ℝ] Cfg N := PiLp.continuousLinearEquiv 2 ℝ _
open SchwartzMap FourierTransform in
def Pos (f : Sw N) : Sw N := compCLMOfContinuousLinearEquiv ℝ (eL N).symm (𝓕⁻ (compCLMOfContinuousLinearEquiv ℝ (eL N) f))
open SchwartzMap FourierTransform in
def Mom (f : Sw N) : Sw N := compCLMOfContinuousLinearEquiv ℝ (eL N).symm (𝓕 (compCLMOfContinuousLinearEquiv ℝ (eL N) f))
open SchwartzMap in
lemma eL_c (f : 𝓢(_, ℂ)) : compCLMOfContinuousLinearEquiv ℝ (eL N) (compCLMOfContinuousLinearEquiv ℝ (eL N).symm f) = f := rfl
@[simp] lemma Pos_Mom (f : Sw N) : Pos (Mom f) = f := by simp [Pos, Mom, eL_c]; /-> ⊢ (SchwartzMap.compCLMOfContinuousLinearEquiv ℝ (eL N).symm) ((SchwartzMap.compCLMOfContinuousLinearEquiv ℝ (eL N)) f) = f -/ rfl
@[simp] lemma Mom_Pos (f : Sw N) : Mom (Pos f) = f := by simp [Pos, Mom, eL_c]; rfl
lemma Pos_sum {ι : Type*} [Fintype ι] (c : ι → ℝ) (f : ι → Sw N) : Pos (∑ i, c i • f i) = ∑ i, c i • Pos (f i) := by simp [Pos]
lemma Pos_eq (N) : ∃ c : ℝ, (∀ (f : Sw N) x, Pos f x = c * ∫ k, f k * ex (dot k x)) ∧ ∀ (f : Sw N) k, Mom f k = c * ∫ x, f x * ex (-dot k x) := by
  have h := Measure.isAddLeftInvariant_eq_smul (volume.map (eL N)) volume
  --> h : Measure.map (⇑(eL N)) volume = (Measure.map (⇑(eL N)) volume).addHaarScalarFactor volume • volume
  have k (f : _ → ℂ) : ∫ x, f x = (Measure.addHaarScalarFactor (volume.map (eL N)) volume : ℝ) * ∫ x, f ((eL N).symm x) := by
    refine ((eL N).toHomeomorph.measurableEmbedding.integral_map fun x => f ((eL N).symm x)).symm.trans ?_
    --> ⊢ ∫ (y : Cfg N), f ((eL N).symm y) ∂Measure.map (⇑(eL N).toHomeomorph) volume = …
    exact (congrArg (integral · _) h).trans (integral_smul_nnreal_measure _ _)
  refine ⟨Measure.addHaarScalarFactor (volume.map (eL N)) volume, fun f x => ?_, fun f x => ?_⟩ <;>
    simp only [Pos, Mom, SchwartzMap.compCLMOfContinuousLinearEquiv_apply, Function.comp, SchwartzMap.fourierInv_coe, SchwartzMap.fourier_coe, fourier_eq', fourierInv_eq', k] <;>
    refine congrArg _ (ieq fun y => (mul_comm _ _).trans ?_)
  --> f : Sw N;  x y : Cfg N
  --> ⊢ f ((eL N) ((eL N).symm y)) * Complex.exp (↑(2 * π * ⟪(eL N).symm y, (eL N).symm x⟫) * Complex.I) = f y * ex (dot y x)
  · rfl
  --> f : Sw N;  x y : Cfg N
  --> ⊢ f ((eL N) ((eL N).symm y)) * Complex.exp (↑(-2 * π * ⟪(eL N).symm y, (eL N).symm x⟫) * Complex.I) = f y * ex (-dot x y)
  · rw [dot_comm, ex, mul_neg, ← neg_mul, ← neg_mul]; /-> ⊢ … = f y * Complex.exp (↑(-2 * π * dot y x) * Complex.I) -/ rfl
lemma parse (f g : Sw N) (v) : ∫ k, star (f k) * g (k + v) = ∫ x, star (Pos f x) * Pos g x * ex (-dot v x) := by
  obtain ⟨c, p, m⟩ := Pos_eq N
  --> c : ℝ;  p : ∀ (f : Sw N) (x : Cfg N), (Pos f) x = ↑c * ∫ (k : Cfg N), f k * ex (dot k x)
  --> m : ∀ (f : Sw N) (k : Cfg N), (Mom f) k = ↑c * ∫ (x : Cfg N), f x * ex (-dot k x)
  have k := hi (imul (g := fun p => c * ex (-dot (p.1 + v) p.2)) ((istar (μ := volume) f.integrable).mul_prod ((Pos g).integrable (μ := volume))))
  --> k : HI (volume.prod volume) (fun x => star (f x.1) * (Pos g) x.2 * (↑c * ex (-dot (x.1 + v) x.2))) (∫ (x : Cfg N × Cfg N), star (f x.1) * (Pos g) x.2 * (↑c * ex (-dot (x.1 + v) x.2)) ∂volume.prod volume)
  refine (k.fst.cg fun k => ?_).e.trans (k.snd.cg fun x => ?_).e.symm
  --> k : Cfg N
  --> ⊢ ∫ (y : Cfg N), star (f (k, y).1) * (Pos g) (k, y).2 * (↑c * ex (-dot ((k, y).1 + v) (k, y).2)) = star (f k) * g (k + v)
  · conv_rhs => rw [← Mom_Pos g, m]
    --> ⊢ … = star (f k) * (↑c * ∫ (x : Cfg N), (Pos g) x * ex (-dot (k + v) x))
    simp only [← integral_const_mul]; /-> ⊢ ∫ (y : Cfg N), star (f k) * (Pos g) y * (↑c * ex (-dot (k + v) y)) = ∫ (a : Cfg N), star (f k) * (↑c * ((Pos g) a * ex (-dot (k + v) a))) -/ exact ieq fun _ => by ring
  --> x : Cfg N
  --> ⊢ ∫ (x_1 : Cfg N), star (f (x_1, x).1) * (Pos g) (x_1, x).2 * (↑c * ex (-dot ((x_1, x).1 + v) (x_1, x).2)) = …
  · simp only [p f, Complex.star_def, ← integral_conj, ← integral_const_mul, ← integral_mul_const]; /-> ⊢ ∫ (x_1 : Cfg N), (starRingEnd ℂ) (f x_1) * (Pos g) x * (↑c * ex (-dot (x_1 + v) x)) = ∫ (a : Cfg N), (starRingEnd ℂ) (↑c * (f a * ex (dot a x))) * (Pos g) x * ex (-dot v x) -/ exact ieq fun _ => by simp [dot_add, ex_add, ex_neg]; /-> ⊢ (starRingEnd ℂ) (f x✝) * (Pos g) x * (↑c * ((starRingEnd ℂ) (ex (dot v x)) * (starRingEnd ℂ) (ex (dot x✝ x)))) = ↑c * ((starRingEnd ℂ) (f x✝) * (starRingEnd ℂ) (ex (dot x✝ x))) * (Pos g) x * (starRingEnd ℂ) (ex (dot v x)) -/ ring
lemma sq_int {X : Type*} [MeasurableSpace X] {μ : Measure X} {f : X → ℂ} (i : Integrable f μ) (b : Bd f) : Integrable (‖f ·‖ ^ 2) μ := icong (iinner i b) fun _ => real_inner_self_eq_norm_sq _
lemma ssq (f : Sw N) : Integrable (‖f ·‖ ^ 2) := sq_int f.integrable (sbd f)
lemma planch (f : Sw N) : HI volume (‖Mom f ·‖ ^ 2) (∫ x, ‖f x‖ ^ 2) := ⟨ssq _, by
  --> ⊢ ∫ (x : Cfg N), ‖(Mom f) x‖ ^ 2 = ∫ (x : Cfg N), ‖f x‖ ^ 2
  have := parse (Mom f) (Mom f) 0
  --> this : ∫ (k : Cfg N), star ((Mom f) k) * (Mom f) (k + 0) = ∫ (x : Cfg N), star ((Pos (Mom f)) x) * (Pos (Mom f)) x * ex (-dot 0 x)
  simpa [dot, Complex.conj_mul', -Complex.ofReal_pow, ← Complex.ofReal_pow, integral_complex_ofReal] using this⟩
lemma Mom_anti {up} {f : Sw N} (h : Anti up f) : Anti up (Mom f) := fun i j n s k => by
  --> ⊢ (Mom f) (k ∘ ⇑(Equiv.swap i j)) = -(Mom f) k
  obtain ⟨c, p, m⟩ := Pos_eq N
  --> c : ℝ;  p : ∀ (f : Sw N) (x : Cfg N), (Pos f) x = ↑c * ∫ (k : Cfg N), f k * ex (dot k x)
  --> m : ∀ (f : Sw N) (k : Cfg N), (Mom f) k = ↑c * ∫ (x : Cfg N), f x * ex (-dot k x)
  rw [m, m, ← mul_neg, ← integral_neg, ← ((hi (imul (g := fun x => ex (-dot (k ∘ Equiv.swap i j) x)) f.integrable)).mp (swap_mp i j)).e]
  --> ⊢ ↑c * ∫ (x : Cfg N), f (x ∘ ⇑(Equiv.swap i j)) * ex (-dot (k ∘ ⇑(Equiv.swap i j)) (x ∘ ⇑(Equiv.swap i j))) ∂volume = ↑c * ∫ (a : Cfg N), -(f a * ex (-dot k a))
  refine congrArg _ (ieq fun x => ?_)
  --> x : Cfg N
  --> ⊢ f (x ∘ ⇑(Equiv.swap i j)) * ex (-dot (k ∘ ⇑(Equiv.swap i j)) (x ∘ ⇑(Equiv.swap i j))) = -(f x * ex (-dot k x))
  rw [h i j n s, neg_mul]; congr 4; /-> ⊢ dot (k ∘ ⇑(Equiv.swap i j)) (x ∘ ⇑(Equiv.swap i j)) = dot k x -/ exact Equiv.sum_comp (Equiv.swap i j) fun i => ⟪k i, x i⟫
open SchwartzMap LineDeriv in
lemma Mom_d (f : Sw N) (v k : Cfg N) : Mom (∂_{v} f) k = 2 * π * Complex.I * (dot k v * Mom f k) := by
  have := lineDerivOp_compCLMOfContinuousLinearEquiv ℝ ((eL N).symm v) (eL N) f
  --> this : ∂_{(eL N).symm v} ((compCLMOfContinuousLinearEquiv ℝ (eL N)) f) = (compCLMOfContinuousLinearEquiv ℝ (eL N)) (∂_{(eL N) ((eL N).symm v)} f)
  rw [ContinuousLinearEquiv.apply_symm_apply] at this
  --> this : … = … (∂_{v} f)
  rw [Mom, ← this, fourier_lineDerivOp_eq]
  --> ⊢ ((compCLMOfContinuousLinearEquiv ℝ (eL N).symm) ((2 * ↑π * Complex.I) • (smulLeftCLM ℂ fun x => ⟪x, (eL N).symm v⟫) (FourierTransform.fourier ((compCLMOfContinuousLinearEquiv ℝ (eL N)) f)))) k = …
  simp only [compCLMOfContinuousLinearEquiv_apply, Function.comp, SchwartzMap.smul_apply]
  --> ⊢ (2 * ↑π * Complex.I) • (… …) ((eL N).symm k) = …
  rw [smulLeftCLM_apply_apply (by fun_prop)]; /-> ⊢ (2 * ↑π * Complex.I) • ⟪(eL N).symm k, (eL N).symm v⟫ • … ((eL N).symm k) = … -/ rfl
open LineDeriv in
lemma state_sw {up ψ} (h : IsState N up ψ) : ∃ f : Sw N, (∀ x, f x = ψ x) ∧ Anti up f ∧ HI volume (fun k => ∑ i, 2 * π ^ 2 * ‖k i‖ ^ 2 * ‖Mom f k‖ ^ 2) (kinetic ψ) := by
  let f : Sw N := (h.2.1.comp_left Complex.ofReal_zero).toSchwartzMap (Complex.ofRealCLM.contDiff.comp h.1)
  have e (x) : f x = ψ x := rfl
  have d (v x : Cfg N) : (∂_{v} f : Sw N) x = fderiv ℝ ψ x v :=
    congrArg (· v) (Complex.ofRealCLM.hasFDerivAt.comp x (h.1.differentiable (by simp) x).hasFDerivAt).fderiv
  --> d : ∀ (v x : Cfg N), (∂_{v} f) x = ↑((fderiv ℝ ψ x) v)
  refine ⟨f, e, fun i j n s x => by simp [e, h.2.2.1 i j n s], ?_⟩
  --> ⊢ HI volume (fun k => ∑ i, 2 * π ^ 2 * ‖k i‖ ^ 2 * ‖(Mom f) k‖ ^ 2) (kinetic ψ)
  let g (i : Fin N) (a : Fin 3) : Sw N := ∂_{(Pi.single i (EuclideanSpace.single a 1) : Cfg N)} f
  refine (((HI.su fun i => HI.su fun a => planch (g i a)).cm (1 / 2)).cg fun k => ?_).to (congrArg _ ((HI.su fun i => HI.su fun a => hi (ssq (g i a))).cg fun x => by simp [g, d]).e.symm)
  --> k : Cfg N
  --> ⊢ 1 / 2 * ∑ i, ∑ i_1, ‖(Mom (g i i_1)) k‖ ^ 2 = ∑ i, 2 * π ^ 2 * ‖k i‖ ^ 2 * ‖(Mom f) k‖ ^ 2
  simp only [g, Mom_d, dot_comm k, dot_single, EuclideanSpace.norm_sq_eq, mul_sum, sum_mul]
  --> ⊢ ∑ x, ∑ i, 1 / 2 * ‖2 * ↑π * Complex.I * (↑⟪EuclideanSpace.single i 1, k x⟫ * (Mom f) k)‖ ^ 2 = ∑ x, ∑ i, 2 * π ^ 2 * ‖(k x).ofLp i‖ ^ 2 * ‖(Mom f) k‖ ^ 2
  exact seq fun i => seq fun a => by simp [mul_pow, EuclideanSpace.inner_single_left]; /-> i : Fin N;  a : Fin 3  ⊢ 2⁻¹ * (2 ^ 2 * π ^ 2 * ((k i).ofLp a ^ 2 * ‖(Mom f) k‖ ^ 2)) = 2 * π ^ 2 * (k i).ofLp a ^ 2 * ‖(Mom f) k‖ ^ 2 -/ ring
def fl (α : Space → ℝ) (i : Fin N) (f : Sw N) : Sw N := SchwartzMap.smulLeftCLM ℂ (fun k : Cfg N => α (k i)) f
lemma fl_ap {α : Space → ℝ} (h : α.HasTemperateGrowth) (i) (f : Sw N) (k) : fl α i f k = α (k i) • f k :=
  SchwartzMap.smulLeftCLM_apply_apply (h.comp (ContinuousLinearMap.proj i : Cfg N →L[ℝ] Space).hasTemperateGrowth) _ _
lemma cv_eq {θ : Space → ℝ} (iφ : Integrable φ) (t : θ.HasTemperateGrowth) (h : ∀ x, ∫ q, φ q * ex ⟪q, x⟫ = θ x) (i) (f : Sw N) : cv φ i (Mom f) = Mom (fl θ i f) := by
  obtain ⟨c, p, m⟩ := Pos_eq N
  --> c : ℝ;  p : ∀ (f : Sw N) (x : Cfg N), (Pos f) x = ↑c * ∫ (k : Cfg N), f k * ex (dot k x)
  --> m : ∀ (f : Sw N) (k : Cfg N), (Mom f) k = ↑c * ∫ (x : Cfg N), f x * ex (-dot k x)
  funext v
  --> v : Cfg N  ⊢ cv φ i (⇑(Mom f)) v = (Mom (fl θ i f)) v
  have k := hi (imul (g := fun p => c * (ex (-dot v p.2) * ex (-⟪p.1, p.2 i⟫))) ((istar iφ).mul_prod (f.integrable (μ := volume))))
  --> k : HI (volume.prod volume) (fun x => star (φ x.1) * f x.2 * (↑c * (ex (-dot v x.2) * ex (-⟪x.1, x.2 i⟫)))) (∫ (x : Space × Cfg N), star (φ x.1) * f x.2 * (↑c * (ex (-dot v x.2) * ex (-⟪x.1, x.2 i⟫))) ∂volume.prod volume)
  simp only [cv, m, ← integral_const_mul]
  --> ⊢ ∫ (q : Space) (a : Cfg N), star (φ q) * (↑c * (f a * ex (-dot (v + Pi.single i q) a))) = ∫ (a : Cfg N), ↑c * ((fl θ i f) a * ex (-dot v a))
  refine (k.fst.cg fun k => ieq fun x => ?_).e.trans (k.snd.cg fun x => ?_).e.symm
  --> k : Space;  x : Cfg N
  --> ⊢ star (φ (k, x).1) * f (k, x).2 * (↑c * (ex (-dot v (k, x).2) * ex (-⟪(k, x).1, (k, x).2 i⟫))) = star (φ k) * (↑c * (f x * ex (-dot (v + Pi.single i k) x)))
  · simp [dot_add, dot_single, ex_add]; /-> ⊢ (starRingEnd ℂ) (φ k) * f x * (↑c * (ex (-dot v x) * ex (-⟪k, x i⟫))) = (starRingEnd ℂ) (φ k) * (↑c * (f x * (ex (-⟪k, x i⟫) * ex (-dot v x)))) -/ ring
  --> x : Cfg N
  --> ⊢ ∫ (x_1 : Space), star (φ (x_1, x).1) * f (x_1, x).2 * (↑c * (ex (-dot v (x_1, x).2) * ex (-⟪(x_1, x).1, (x_1, x).2 i⟫))) = ↑c * ((fl θ i f) x * ex (-dot v x))
  · rw [fl_ap t, Complex.real_smul, ← Complex.conj_ofReal (θ _), ← h]
    --> ⊢ … = ↑c * ((starRingEnd ℂ) (∫ (q : Space), φ q * ex ⟪q, x i⟫) * f x * ex (-dot v x))
    simp only [← integral_conj, ← integral_const_mul, ← integral_mul_const]; /-> ⊢ ∫ (x_1 : Space), star (φ x_1) * f x * (↑c * (ex (-dot v x) * ex (-⟪x_1, x i⟫))) = ∫ (a : Space), ↑c * ((starRingEnd ℂ) (φ a * ex ⟪a, x i⟫) * f x * ex (-dot v x)) -/ exact ieq fun _ => by simp [ex_neg]; /-> x✝ : Space  ⊢ (starRingEnd ℂ) (φ x✝) * f x * (↑c * ((starRingEnd ℂ) (ex (dot v x)) * (starRingEnd ℂ) (ex ⟪x✝, x i⟫))) = ↑c * ((starRingEnd ℂ) (φ x✝) * (starRingEnd ℂ) (ex ⟪x✝, x i⟫) * f x * (starRingEnd ℂ) (ex (dot v x))) -/ ring
def Cor (i j : Fin N) (f g : Sw N) (p : Cfg N × Space) : ℂ := star (f p.1) * g (p.1 + (Pi.single j p.2 - Pi.single i p.2))
lemma Cor_int {i j : Fin N} (n : j ≠ i) (f g) : Integrable (Cor i j f g) (volume.prod volume) := by
  obtain ⟨C, h⟩ : ∃ C, ∀ x, (1 + ‖x‖) ^ 4 * ‖iteratedFDeriv ℝ 0 g x‖ ≤ C := ⟨_, g.one_add_le_sup_seminorm_apply (𝕜 := ℝ) (m := (4, 0)) le_rfl le_rfl⟩
  have i1 := integrable_one_add_norm (μ := volume) (E := Space) (r := 4) (by norm_num)
  --> i1 : Integrable (fun x => (1 + ‖x‖) ^ (-4)) volume
  refine ((hi ((f.integrable (μ := volume)).norm.mul_prod (i1.mul_const C))).mp (shear2 i)).i.mono' (Continuous.aestronglyMeasurable (by unfold Cor; fun_prop)) (.of_forall fun p => ?_)
  --> p : Cfg N × Space
  --> ⊢ ‖Cor i j f g p‖ ≤ ‖f (p.1, p.1 i - p.2).1‖ * ((1 + ‖(p.1, p.1 i - p.2).2‖) ^ (-4) * C)
  refine norm_mul_le_of_le (by simp) ?_
  --> ⊢ ‖g (p.1 + (Pi.single j p.2 - Pi.single i p.2))‖ ≤ (1 + ‖(p.1, p.1 i - p.2).2‖) ^ (-4) * C
  rw [rpow_neg (by positivity), le_inv_mul_iff₀ (by positivity)]
  --> ⊢ (1 + ‖(p.1, p.1 i - p.2).2‖) ^ 4 * ‖g (p.1 + (Pi.single j p.2 - Pi.single i p.2))‖ ≤ C
  refine le_trans ?_ (h (p.1 + (Pi.single j p.2 - Pi.single i p.2)))
  --> ⊢ … ≤ (1 + ‖p.1 + (Pi.single j p.2 - Pi.single i p.2)‖) ^ 4 * ‖iteratedFDeriv ℝ 0 (⇑g) (p.1 + (Pi.single j p.2 - Pi.single i p.2))‖
  rw [norm_iteratedFDeriv_zero, rpow_ofNat]; gcongr
  --> ⊢ ‖(p.1, p.1 i - p.2).2‖ ≤ ‖p.1 + (Pi.single j p.2 - Pi.single i p.2)‖
  exact le_trans (by simp [n, sub_eq_add_neg]) (norm_le_pi_norm _ i)
def Bf (i j : Fin N) (w : Space → ℝ) (f g : Sw N) : ℝ := ∫ p, w p.2 * (Cor i j f g p).re ∂volume.prod volume
lemma Bf_hi {i j : Fin N} (n : j ≠ i) {w} (b : Bd w) (f g) : HI (volume.prod volume) (fun p => w p.2 * (Cor i j f g p).re) (Bf i j w f g) :=
  hi (muli (hi (Cor_int n f g)).re.i)
lemma Bf_pos (i j : Fin N) {w W} (h : FP w W) (f g) : HI volume (fun x => W (x i - x j) * ⟪Pos f x, Pos g x⟫) (Bf i j w f g) := by
  have k := hi (imul (g := fun p => Pos g p.1 * ex ⟪p.2, p.1 i - p.1 j⟫) ((istar (μ := volume) (Pos f).integrable).mul_prod h.hi.ofR.i) (((sbd _).comp measurable_fst).mul (by fun_prop)))
  --> k : HI (volume.prod volume) (fun x => star ((Pos f) x.1) * ↑(w x.2) * ((Pos g) x.1 * ex ⟪x.2, x.1 i - x.1 j⟫)) (∫ (x : Cfg N × Space), star ((Pos f) x.1) * ↑(w x.2) * ((Pos g) x.1 * ex ⟪x.2, x.1 i - x.1 j⟫) ∂volume.prod volume)
  have l := hi (imul (g := fun p => g (p.1 + (Pi.single j p.2 - Pi.single i p.2))) ((istar (μ := volume) f.integrable).mul_prod h.hi.ofR.i) ((sbd g).comp (by fun_prop)))
  --> l : HI (volume.prod volume) (fun x => star (f x.1) * ↑(w x.2) * g (x.1 + (Pi.single j x.2 - Pi.single i x.2))) (∫ (x : Cfg N × Space), star (f x.1) * ↑(w x.2) * g (x.1 + (Pi.single j x.2 - Pi.single i x.2)) ∂volume.prod volume)
  refine ((k.fst.to (k.snd.uq (l.snd.cg fun q => ?_))).re.cg fun x => ?_).to (l.re.cg fun p => ?_).e.symm
  --> q : Space
  --> ⊢ ∫ (x : Cfg N), star (f (x, q).1) * ↑(w (x, q).2) * g ((x, q).1 + (Pi.single j (x, q).2 - Pi.single i (x, q).2)) = ∫ (x : Cfg N), star ((Pos f) (x, q).1) * ↑(w (x, q).2) * ((Pos g) (x, q).1 * ex ⟪(x, q).2, (x, q).1 i - (x, q).1 j⟫)
  · simp only [mul_right_comm _ (w q : ℂ), integral_mul_const, parse]
    --> ⊢ (∫ (x : Cfg N), star ((Pos f) x) * (Pos g) x * ex (-dot (Pi.single j q - Pi.single i q) x)) * ↑(w q) = (∫ (a : Cfg N), star ((Pos f) a) * ((Pos g) a * ex ⟪q, a i - a j⟫)) * ↑(w q)
    simp [dot_sub, dot_single, inner_sub_right, mul_assoc]
  --> x : Cfg N
  --> ⊢ (∫ (y : Space), star ((Pos f) (x, y).1) * ↑(w (x, y).2) * ((Pos g) (x, y).1 * ex ⟪(x, y).2, (x, y).1 i - (x, y).1 j⟫)).re = …
  · rw [(((h (x i - x j)).mc (Pos g x * conj (Pos f x))).cg fun q => by simp; ring).e, Complex.re_ofReal_mul]; /-> ⊢ W (x i - x j) * ((Pos g) x * (starRingEnd ℂ) ((Pos f) x)).re = W (x i - x j) * ⟪(Pos f) x, (Pos g) x⟫ -/ rfl
  --> p : Cfg N × Space
  --> ⊢ (star (f p.1) * ↑(w p.2) * g (p.1 + (Pi.single j p.2 - Pi.single i p.2))).re = w p.2 * (Cor i j f g p).re
  · simp [Cor]; /-> ⊢ (f p.1).re * w p.2 * (g …).re + (f p.1).im * w p.2 * (g (p.1 + (Pi.single j p.2 - Pi.single i p.2))).im = w p.2 * ((f p.1).re * (g (p.1 + (Pi.single j p.2 - Pi.single i p.2))).re + (f p.1).im * (g (p.1 + (Pi.single j p.2 - Pi.single i p.2))).im) -/ ring
lemma Bf_lim {i j : Fin N} (n : j ≠ i) (f g) : Tendsto (fun b => Bf i j (ga b) f g) (𝓝[>] 0) (𝓝 (Bf i j (fun _ => 1) f g)) := by
  refine tendsto_integral_filter_of_dominated_convergence _ (eventually_nhdsWithin_of_forall fun b h => (Bf_hi n (ga_bd (le_of_lt h)) f g).i.1)
    (eventually_nhdsWithin_of_forall fun b h => .of_forall fun p => norm_mul_le_of_le ((norm_of_nonneg (ga_pos ..).le).trans_le (ga_le (le_of_lt h) _)) le_rfl)
    ((hi (Cor_int n f g)).re.i.norm.const_mul 1) (.of_forall fun p => tendsto_nhdsWithin_of_tendsto_nhds (Continuous.tendsto' (by unfold ga; fun_prop) _ _ (by simp [ga])))
lemma Bf_swap {i j : Fin N} (n : j ≠ i) (f g g' : Sw N) (h : ∀ k, g' (k ∘ Equiv.swap i j) = -g k) : Bf i j (fun _ => 1) f g' = -1 * Bf i j (fun _ => 1) f g := by
  have m := invol_mp (volume.prod volume) (fun p : Cfg N × Space => (p.1, p.1 i - p.1 j - p.2)) ⟨fun _ _ => by simp; abel, by simp [smul_sub]⟩ (by simp)
  --> m : MeasurePreserving (fun p => (p.1, p.1 i - p.1 j - p.2)) (volume.prod volume) (volume.prod volume)
  refine ((Bf_hi n (.const 1) f g').mp m).uq (((Bf_hi n (.const 1) f g).cm _).cg fun p => ?_)
  --> p : Cfg N × Space  ⊢ -1 * (1 * (Cor i j f g p).re) = 1 * (Cor i j f g' (p.1, p.1 i - p.1 j - p.2)).re
  simp only [Cor]
  --> ⊢ -1 * (1 * (star (f p.1) * g (p.1 + (Pi.single j p.2 - Pi.single i p.2))).re) = 1 * (star (f p.1) * g' (p.1 + (Pi.single j (p.1 i - p.1 j - p.2) - Pi.single i (p.1 i - p.1 j - p.2)))).re
  rw [show p.1 + (Pi.single j (p.1 i - p.1 j - p.2) - Pi.single i (p.1 i - p.1 j - p.2)) = (p.1 + (Pi.single j p.2 - Pi.single i p.2)) ∘ Equiv.swap i j from ?_, h]
  --> ⊢ … = 1 * (star (f p.1) * -g (p.1 + (Pi.single j p.2 - Pi.single i p.2))).re
  · simp
  --> ⊢ p.1 + … = (p.1 + (Pi.single j p.2 - Pi.single i p.2)) ∘ ⇑(Equiv.swap i j)
  funext a
  --> a : Fin N  ⊢ (p.1 + …) a = (… ∘ ⇑(Equiv.swap i j)) a
  by_cases h : a = i; /-> h : a = i -/ · simp [h, n]; /-> ⊢ p.1 i + (p.2 - (p.1 i - p.1 j)) = p.1 j + p.2 -/ abel
  --> h : ¬a = i
  by_cases k : a = j; /-> k : a = j -/ · simp [k, n]; /-> ⊢ p.1 j + (p.1 i - p.1 j - p.2) = p.1 i + -p.2 -/ abel
  --> k : ¬a = j
  simp [h, k, Equiv.swap_apply_def]
end Jel
end

/-! ## Quant -/
noncomputable section
open MeasureTheory Real Finset ComplexConjugate Filter Topology
open scoped RealInnerProductSpace SchwartzMap Matrix
namespace Jel
variable {N : ℕ} {ι κ : Type*} [Fintype ι] [Fintype κ] [DecidableEq ι]
def QF (M : κ → κ → ℝ) (x : κ → ℝ) : ℝ := ∑ a, ∑ b, x a * M a b * x b
def PSD (M : κ → κ → ℝ) : Prop := ∀ x, 0 ≤ QF M x
def Bq (M : κ → κ → ℝ) : LinearMap.BilinForm ℝ (κ → ℂ) := ∑ a, ∑ b, M a b • (innerₗ ℂ).compl₁₂ (LinearMap.proj a) (LinearMap.proj b)
lemma Bq_ap (M : κ → κ → ℝ) (x y) : Bq M x y = ∑ a, ∑ b, M a b * ⟪x a, y b⟫ := by simp [Bq]
lemma PSD.c {M : κ → κ → ℝ} (h : PSD M) (x : κ → ℂ) : 0 ≤ ∑ a, ∑ b, M a b * ⟪x a, x b⟫ := by
  refine (add_nonneg (h fun a => (x a).re) (h fun a => (x a).im)).trans_eq ?_
  --> ⊢ ((QF M fun a => (x a).re) + QF M fun a => (x a).im) = ∑ a, ∑ b, M a b * ⟪x a, x b⟫
  simp [QF, ← sum_add_distrib]; /-> ⊢ ∑ x_1, ∑ x_2, ((x x_1).re * M x_1 x_2 * (x x_2).re + (x x_1).im * M x_1 x_2 * (x x_2).im) = ∑ x_1, ∑ x_2, M x_1 x_2 * ((x x_2).re * (x x_1).re + (x x_2).im * (x x_1).im) -/ sring
def rs (M : ι × ι → ι × ι → ℝ) (u v : ι × ι) : ℝ := M (v.1, u.1) (u.2, v.2)
structure CD (ι : Type*) where
  f : ι → Space → ℝ
  e : ι → ℝ
  G0 : ℕ → ι × ι → ι × ι → ℝ
  (Gf Gr : ℕ → Space → ι × ι → ι × ι → ℝ)
  (V η : Space → ℝ)
  c : ι × ι → ℝ
  (μ I κ : ℝ)
def CD.G (C : CD ι) (c q a b) := C.G0 c a b + C.Gf c q a b
def CD.D (C : CD ι) (c p q) := ∑ a, ∑ b, C.G c q a b * (C.f a.1 (p - q) * C.f b.1 (p - q)) * (C.f a.2 p * C.f b.2 p)
def CD.l (C : CD ι) (q p : Space) := ∑ a, ∑ b, C.c a * C.G 0 q a b * (C.f b.1 p * C.f b.2 (p + q))
def CD.z (C : CD ι) (q) := QF (C.G 0 q) C.c
structure CD.OK (C : CD ι) : Prop where
  tf : ∀ a, (C.f a).HasTemperateGrowth
  bf : ∀ a, Bd (C.f a)
  uf : ∀ a, UniformContinuous (C.f a)
  one : ∀ k, ∑ a, C.e a * C.f a k = 1
  fp : ∀ c a b, FP (C.Gf c · a b) (C.Gr c · a b)
  bG : ∀ c a b, Bd (C.Gf c · a b)
  cG : ∀ c a b, Continuous (C.Gf c · a b)
  iG : ∀ c a b, Integrable fun q => C.G0 c a b * C.f a.1 q
  sG : ∀ c q a b, C.G c q a b = C.G c q b a
  pG : ∀ c < 2, ∀ q, PSD (C.G c q)
  pP : ∀ s : ℝ, s = 1 ∨ s = -1 → ∀ r ≠ 0, PSD (rs fun a b => C.V r * (C.e a.1 * C.e a.2 * (C.e b.1 * C.e b.2)) - (C.Gr 0 r a b + s * C.Gr 1 r a b))
  pD : ∀ s : ℝ, s = 1 ∨ s = -1 → PSD fun u v => (1 + s) * C.κ * ((if u = v then 1 else 0) + if u.swap = v then 1 else 0) - rs (fun a b => C.G0 0 a b + s * C.G0 1 a b) u v
  bη : Bd C.η
  η0 : ∀ p, 0 ≤ C.η p
  iη : HI volume C.η C.I
  ob : ∀ p, C.μ + (∑ c ∈ range 2, ∫ q, C.D c p q) - 2 * C.l 0 p - 2 * π ^ 2 * ‖p‖ ^ 2 ≤ C.η p
variable {C : CD ι}
def CD.u (C : CD ι) (F : Sw N) (p : Cfg N × Space) (i : Fin N) (a : ι × ι) : ℂ := C.f a.1 (p.1 i) • C.f a.2 (p.1 i + p.2) • F (p.1 + Pi.single i p.2)
lemma CD.OK.diag (h : C.OK) (F : Sw N) (c i) : ∃ d, HI (volume.prod volume) (fun p => Bq (C.G c p.2) (C.u F p i) (C.u F p i)) d ∧
    HI volume (fun k => (∫ q, C.D c (k i) q) * ‖F k‖ ^ 2) d := by
  have := h.bf
  --> this : ∀ (a : ι), Bd (C.f a)
  have k : Integrable (fun p : Cfg N × Space => C.D c (p.1 i) p.2 * ‖F p.1‖ ^ 2) (volume.prod volume) := by
    simp only [CD.D, sum_mul]
    --> ⊢ Integrable (fun p => ∑ x, ∑ i_1, C.G c p.2 x i_1 * (C.f x.1 (p.1 i - p.2) * C.f i_1.1 (p.1 i - p.2)) * (C.f x.2 (p.1 i) * C.f i_1.2 (p.1 i)) * ‖F p.1‖ ^ 2) (volume.prod volume)
    refine integrable_finsetSum _ fun a _ => integrable_finsetSum _ fun b _ => ?_
    --> a : ι × ι;  x✝¹ : a ∈ univ;  b : ι × ι;  x✝ : b ∈ univ
    --> ⊢ Integrable (fun p => C.G c p.2 a b * (C.f a.1 (p.1 i - p.2) * C.f b.1 (p.1 i - p.2)) * (C.f a.2 (p.1 i) * C.f b.2 (p.1 i)) * ‖F p.1‖ ^ 2) (volume.prod volume)
    refine icong (imul (g := fun p => C.f b.1 (p.1 i - p.2) * C.f a.2 (p.1 i) * C.f b.2 (p.1 i)) (((hi ((ssq F).mul_prod (h.iG c a b))).mp (shear2 i)).add
      (hi (imul (g := fun p => C.f a.1 (p.1 i - p.2)) ((ssq F).mul_prod (h.fp c a b).hi.i)))).i) fun p => by simp only [CD.G]; /-> p : Cfg N × Space  ⊢ (‖F p.1‖ ^ 2 * (C.G0 c a b * C.f a.1 (p.1 i - p.2)) + ‖F p.1‖ ^ 2 * C.Gf c p.2 a b * C.f a.1 (p.1 i - p.2)) * (C.f b.1 (p.1 i - p.2) * C.f a.2 (p.1 i) * C.f b.2 (p.1 i)) = (C.G0 c a b + C.Gf c p.2 a b) * … * (C.f a.2 (p.1 i) * C.f b.2 (p.1 i)) * ‖F p.1‖ ^ 2 -/ ring
  refine ⟨_, ((hi k).mp (shear1 i)).cg fun p => ?_, (hi k).fst.cg fun k => by simp only [integral_mul_const]⟩
  --> p : Cfg N × Space
  --> ⊢ C.D c ((p.1 + Pi.single i p.2, p.2).1 i) (p.1 + Pi.single i p.2, p.2).2 * ‖F (p.1 + Pi.single i p.2, p.2).1‖ ^ 2 = …
  simp only [Bq_ap, CD.D, sum_mul, CD.u, real_inner_smul_left, real_inner_smul_right, real_inner_self_eq_norm_sq, Pi.add_apply, Pi.single_eq_same, add_sub_cancel_right]; /-> ⊢ ∑ x, ∑ i_1, C.G c p.2 x i_1 * (C.f x.1 (p.1 i) * C.f i_1.1 (p.1 i)) * (C.f x.2 (p.1 i + p.2) * C.f i_1.2 (p.1 i + p.2)) * ‖F (p.1 + Pi.single i p.2)‖ ^ 2 = ∑ x, ∑ x_1, C.G c p.2 x x_1 * (C.f x_1.1 (p.1 i) * (C.f x_1.2 (p.1 i + p.2) * (C.f x.1 (p.1 i) * (C.f x.2 (p.1 i + p.2) * ‖F (p.1 + Pi.single i p.2)‖ ^ 2)))) -/ sring
lemma rs_sum (M : ι × ι → ι × ι → ℝ) : ∑ a, ∑ b, rs M a b = ∑ a, ∑ b, M a b := by
  simp only [← Fintype.sum_prod_type']
  --> ⊢ ∑ x, rs M x.1 x.2 = ∑ x, M x.1 x.2
  exact Fintype.sum_equiv ⟨fun p => ((p.2.1, p.1.1), p.1.2, p.2.2), fun p => ((p.1.2, p.2.1), p.1.1, p.2.2), fun _ => rfl, fun _ => rfl⟩ _ _ fun _ => rfl
lemma CD.OK.pair (h : C.OK) (F : Sw N) {i j : Fin N} (n : j ≠ i) {s v : ℝ} (hs : s = 1 ∨ s = -1) (a : s = 1 → ∀ k, F (k ∘ Equiv.swap i j) = -F k)
    (iv : HI volume (fun x => C.V (x i - x j) * ‖Pos F x‖ ^ 2) v) :
    ∃ d, HI (volume.prod volume) (fun p => Bq (C.G 0 p.2) (C.u F p i) (C.u F p j) + s * Bq (C.G 1 p.2) (C.u F p i) (C.u F p j)) d ∧ d ≤ v := by
  obtain ⟨f, e⟩ : ∃ f : ι × ι → Sw N, ∀ u k, f u k = C.f u.1 (k i) • C.f u.2 (k j) • F k :=
    ⟨fun u => fl (C.f u.1) i (fl (C.f u.2) j F), by simp [fl_ap (h.tf _)]⟩
  let M := rs fun a b => C.G0 0 a b + s * C.G0 1 a b
  refine ⟨_, (HI.su fun u => HI.su fun v => ((Bf_hi n (.const 1) (f u) (f v)).cm (M u v)).add
    (Bf_hi n ((h.bG 0 (v.1, u.1) (u.2, v.2)).add ((Bd.const s).mul (h.bG 1 (v.1, u.1) (u.2, v.2)))) (f u) (f v))).mp (shear1 i) |>.cg fun p => ?_, ?_⟩
  --> p : Cfg N × Space
  --> ⊢ ∑ i_1, ∑ i_2, (M i_1 i_2 * (1 * (Cor i j (f i_1) (f i_2) (p.1 + Pi.single i p.2, p.2)).re) + (C.Gf 0 (p.1 + Pi.single i p.2, p.2).2 (i_2.1, i_1.1) (i_1.2, i_2.2) + s * C.Gf 1 (p.1 + Pi.single i p.2, p.2).2 (i_2.1, i_1.1) (i_1.2, i_2.2)) * (Cor i j (f i_1) (f i_2) (p.1 + Pi.single i p.2, p.2)).re) = …
  · simp only [Bq_ap, mul_sum, ← sum_add_distrib]
    --> ⊢ ∑ x, ∑ x_1, (M x x_1 * (1 * (Cor i j (f x) (f x_1) (p.1 + Pi.single i p.2, p.2)).re) + (C.Gf 0 p.2 (x_1.1, x.1) (x.2, x_1.2) + s * C.Gf 1 p.2 (x_1.1, x.1) (x.2, x_1.2)) * (Cor i j (f x) (f x_1) (p.1 + Pi.single i p.2, p.2)).re) = ∑ x, ∑ x_1, (C.G 0 p.2 x x_1 * ⟪C.u F p i x, C.u F p j x_1⟫ + s * (C.G 1 p.2 x x_1 * ⟪C.u F p i x, C.u F p j x_1⟫))
    refine Eq.trans (seq fun u => seq fun v => ?_) (rs_sum _)
    --> iv : HI volume (fun x => C.V (x i - x j) * ‖(Pos F) x‖ ^ 2) v✝;  u v : ι × ι
    --> ⊢ M u v * (1 * (Cor i j (f u) (f v) (p.1 + Pi.single i p.2, p.2)).re) + (C.Gf 0 p.2 (v.1, u.1) (u.2, v.2) + s * C.Gf 1 p.2 (v.1, u.1) (u.2, v.2)) * (Cor i j (f u) (f v) (p.1 + Pi.single i p.2, p.2)).re = rs (fun x x_1 => … + …) u v
    simp [M, rs, Cor, e, CD.u, CD.G, n]; ring
  --> ⊢ ∑ i_1, ∑ i_2, (M i_1 i_2 * Bf i j (fun x => 1) (f i_1) (f i_2) + Bf i j (fun x => C.Gf 0 x (i_2.1, i_1.1) (i_1.2, i_2.2) + s * C.Gf 1 x (i_2.1, i_1.1) (i_1.2, i_2.2)) (f i_1) (f i_2)) ≤ v
  simp only [sum_add_distrib]
  --> ⊢ ∑ x, ∑ x_1, M x x_1 * Bf i j (fun x => 1) (f x) (f x_1) + ∑ x, ∑ x_1, Bf i j (fun x_2 => C.Gf 0 x_2 (x_1.1, x.1) (x.2, x_1.2) + s * C.Gf 1 x_2 (x_1.1, x.1) (x.2, x_1.2)) (f x) (f x_1) ≤ v
  refine add_le_of_nonpos_of_le ?_ ?_
  --> ⊢ ∑ x, ∑ x_1, M x x_1 * Bf i j (fun x => 1) (f x) (f x_1) ≤ 0
  · have k {M} (m : PSD M) : 0 ≤ ∑ u, ∑ v, M u v * Bf i j (fun _ => 1) (f u) (f v) := by
      refine ge_of_tendsto (tendsto_finsetSum _ fun u _ => tendsto_finsetSum _ fun v _ => (Bf_lim n _ _).const_mul _) (eventually_nhdsWithin_of_forall fun b l => ?_)
      --> b : ℝ;  l : b ∈ Set.Ioi 0  ⊢ 0 ≤ ∑ c, ∑ c_1, M c c_1 * Bf i j (ga b) (f c) (f c_1)
      refine (HI.su fun u => HI.su fun v => (Bf_pos i j (ga_fp l) _ _).cm _).nn fun x => ?_
      --> x : Cfg N  ⊢ 0 ≤ ∑ i_1, ∑ i_2, M i_1 i_2 * (gi b (x i - x j) * ⟪(Pos (f i_1)) x, (Pos (f i_2)) x⟫)
      simp only [mul_left_comm (M _ _), ← mul_sum]; /-> ⊢ 0 ≤ gi b (x i - x j) * ∑ i, ∑ i_1, M i i_1 * ⟪(Pos (f i)) x, (Pos (f i_1)) x⟫ -/ exact mul_nonneg (gi_nn ..) (m.c _)
    --> k : ∀ {M : ι × ι → ι × ι → ℝ}, PSD M → 0 ≤ ∑ u, ∑ v, M u v * Bf i j (fun x => 1) (f u) (f v)
    have := k (h.pD s hs)
    --> this : 0 ≤ ∑ u, ∑ v, ((1 + s) * C.κ * ((if u = v then 1 else 0) + if u.swap = v then 1 else 0) - rs (fun a b => C.G0 0 a b + s * C.G0 1 a b) u v) * Bf i j (fun x => 1) (f u) (f v)
    simp only [sub_mul, sum_sub_distrib, sub_nonneg] at this
    --> this : ∑ x, ∑ x_1, rs … x x_1 * Bf i j (fun x => 1) (f x) (f x_1) ≤ ∑ x, ∑ x_1, (1 + s) * C.κ * ((if x = x_1 then 1 else 0) + if x.swap = x_1 then 1 else 0) * Bf i j (fun x => 1) (f x) (f x_1)
    refine this.trans (sum_eq_zero fun u _ => ?_).le
    --> u : ι × ι;  x✝ : u ∈ univ
    --> ⊢ ∑ x, (1 + s) * C.κ * ((if u = x then 1 else 0) + if u.swap = x then 1 else 0) * Bf i j (fun x => 1) (f u) (f x) = 0
    simp only [mul_assoc, ← mul_sum]
    --> ⊢ (1 + s) * (C.κ * ∑ i_1, ((if u = i_1 then 1 else 0) + if u.swap = i_1 then 1 else 0) * Bf i j (fun x => 1) (f u) (f i_1)) = 0
    rcases hs with hs | rfl
    --> hs : s = 1
    · have := Bf_swap n (f u) (f u) (f u.swap) fun k => by simp [e, a hs]; /-> k : Fin N → Space  ⊢ ↑(C.f u.2 (k j)) * (↑(C.f u.1 (k i)) * F k) = ↑(C.f u.1 (k i)) * (↑(C.f u.2 (k j)) * F k) -/ ring
      --> this : Bf i j (fun x => 1) (f u) (f u.swap) = -1 * Bf i j (fun x => 1) (f u) (f u)
      simp [add_mul, sum_add_distrib, this]
    --> a : -1 = 1 → ∀ (k : Fin N → Space), F (k ∘ ⇑(Equiv.swap i j)) = -F k
    --> this : ∑ x, ∑ x_1, rs (fun a b => C.G0 0 a b + -1 * C.G0 1 a b) x x_1 * Bf i j (fun x => 1) (f x) (f x_1) ≤ ∑ x, ∑ x_1, (1 + -1) * C.κ * … * Bf i j (fun x => 1) (f x) (f x_1)
    --> ⊢ (1 + -1) * … = 0
    · simp
  --> ⊢ ∑ x, ∑ x_1, Bf i j (fun x_2 => C.Gf 0 x_2 (x_1.1, x.1) (x.2, x_1.2) + s * C.Gf 1 x_2 (x_1.1, x.1) (x.2, x_1.2)) (f x) (f x_1) ≤ v
  · have k := HI.su fun u => HI.su fun v => Bf_pos i j ((h.fp 0 (v.1, u.1) (u.2, v.2)).add ((h.fp 1 (v.1, u.1) (u.2, v.2)).cm s)) (f u) (f v)
    --> k : HI volume (fun x => ∑ i_1, ∑ i_2, (C.Gr 0 (x i - x j) (i_2.1, i_1.1) (i_1.2, i_2.2) + s * C.Gr 1 (x i - x j) (i_2.1, i_1.1) (i_1.2, i_2.2)) * ⟪(Pos (f i_1)) x, (Pos (f i_2)) x⟫) (∑ i_1, ∑ i_2, Bf i j (fun q => C.Gf 0 q (i_2.1, i_1.1) (i_1.2, i_2.2) + s * C.Gf 1 q (i_2.1, i_1.1) (i_1.2, i_2.2)) (f i_1) (f i_2))
    rw [← k.e, ← iv.e]
    --> ⊢ ∫ (x : Cfg N), ∑ i_1, ∑ i_2, (C.Gr 0 (x i - x j) (i_2.1, i_1.1) (i_1.2, i_2.2) + s * C.Gr 1 (x i - x j) (i_2.1, i_1.1) (i_1.2, i_2.2)) * ⟪(Pos (f i_1)) x, (Pos (f i_2)) x⟫ ≤ ∫ (x : Cfg N), C.V (x i - x j) * ‖(Pos F) x‖ ^ 2
    refine integral_mono_ae k.i iv.i ((ae_ne n.symm).mono fun x l => ?_)
    --> x : Cfg N;  l : x i - x j ≠ 0  ⊢ (fun x => …) x ≤ (fun x => C.V (x i - x j) * ‖(Pos F) x‖ ^ 2) x
    have := (h.pP s hs _ l).c fun u => Pos (f u) x
    --> this : 0 ≤ ∑ a, ∑ b, rs (fun a b => C.V (x i - x j) * (C.e a.1 * C.e a.2 * (C.e b.1 * C.e b.2)) - (C.Gr 0 (x i - x j) a b + s * C.Gr 1 (x i - x j) a b)) a b * ⟪(Pos (f a)) x, (Pos (f b)) x⟫
    simp only [rs, sub_mul, sum_sub_distrib, sub_nonneg] at this
    --> this : ∑ x_1, ∑ x_2, (C.Gr 0 (x i - x j) (x_2.1, x_1.1) (x_1.2, x_2.2) + s * C.Gr 1 (x i - x j) (x_2.1, x_1.1) (x_1.2, x_2.2)) * ⟪(Pos (f x_1)) x, (Pos (f x_2)) x⟫ ≤ ∑ x_1, ∑ x_2, C.V (x i - x j) * (C.e x_2.1 * C.e x_1.1 * (C.e x_1.2 * C.e x_2.2)) * ⟪(Pos (f x_1)) x, (Pos (f x_2)) x⟫
    refine this.trans_eq ?_
    --> ⊢ ∑ x_1, ∑ x_2, C.V (x i - x j) * (C.e x_2.1 * C.e x_1.1 * (C.e x_1.2 * C.e x_2.2)) * ⟪(Pos (f x_1)) x, (Pos (f x_2)) x⟫ = …
    have : F = ∑ u, (C.e u.1 * C.e u.2) • f u := by
      ext1 k
      --> k : Cfg N  ⊢ F k = (∑ u, (C.e u.1 * C.e u.2) • f u) k
      simp only [SchwartzMap.sum_apply, SchwartzMap.smul_apply, e, smul_smul, ← sum_smul, mul_mul_mul_comm (C.e _), Fintype.sum_prod_type, ← mul_sum, h.one, mul_one, one_smul]
    simp only [this, Pos_sum, SchwartzMap.sum_apply, SchwartzMap.smul_apply, ← real_inner_self_eq_norm_sq, sum_inner]
    --> ⊢ … = C.V (x i - x j) * ∑ i, ⟪(C.e i.1 * C.e i.2) • (Pos (f i)) x, ∑ x_1, (C.e x_1.1 * C.e x_1.2) • (Pos (f x_1)) x⟫
    simp only [inner_sum, mul_sum, real_inner_smul_left, real_inner_smul_right]; /-> ⊢ … = ∑ x_1, ∑ i_1, C.V (x i - x j) * (C.e i_1.1 * C.e i_1.2 * (C.e x_1.1 * C.e x_1.2 * ⟪(Pos (f x_1)) x, (Pos (f i_1)) x⟫)) -/ sring
lemma CD.OK.bl (h : C.OK) : Bd fun p : Space × Space => C.l p.1 p.2 := by
  have := h.bf
  --> this : ∀ (a : ι), Bd (C.f a)
  exact .sum _ fun a => .sum _ fun b => .mul (.mul (.const _) (.add (.const _) ((h.bG 0 a b).comp measurable_fst))) (by fun_prop)
lemma CD.OK.bz (h : C.OK) : Bd C.z := .sum _ fun a => .sum _ fun b => .mul (.mul (.const _) (.add (.const _) (h.bG 0 a b))) (.const _)
lemma CD.OK.point (h : C.OK) (F : Sw N) (s : Fin N → ℝ) (hs : ∀ i, s i * s i = 1) (z : ℂ) (p : Cfg N × Space) :
    ∑ i, 2 * (C.l p.2 (p.1 i) * ⟪z, F (p.1 + Pi.single i p.2)⟫) ≤ C.z p.2 * ‖z‖ ^ 2 + ∑ i, (∑ c ∈ range 2, Bq (C.G c p.2) (C.u F p i) (C.u F p i) +
      ∑ j ∈ univ.erase i, (Bq (C.G 0 p.2) (C.u F p i) (C.u F p j) + s i * s j * Bq (C.G 1 p.2) (C.u F p i) (C.u F p j))) := by
  have k (c) (l : c < 2) (x) : 0 ≤ Bq (C.G c p.2) x x := by rw [Bq_ap]; /-> ⊢ 0 ≤ ∑ a, ∑ b, C.G c p.2 a b * ⟪x a, x b⟫ -/ exact (h.pG c l _).c x
  let Z a := C.c a • z
  have sy (x) : Bq (C.G 0 p.2) x Z = Bq (C.G 0 p.2) Z x := by
    rw [Bq_ap, Bq_ap, sum_comm]; /-> ⊢ ∑ y, ∑ x_1, C.G 0 p.2 x_1 y * ⟪x x_1, Z y⟫ = ∑ a, ∑ b, C.G 0 p.2 a b * ⟪Z a, x b⟫ -/ exact seq fun _ => seq fun _ => by rw [h.sG, real_inner_comm]
  have e1 (i) : C.l p.2 (p.1 i) * ⟪z, F (p.1 + Pi.single i p.2)⟫ = Bq (C.G 0 p.2) Z (C.u F p i) := by
    simp only [Bq_ap, CD.l, sum_mul, CD.u, Z, real_inner_smul_left, real_inner_smul_right]; /-> ⊢ ∑ x, ∑ i_1, C.c x * C.G 0 p.2 x i_1 * (C.f i_1.1 (p.1 i) * C.f i_1.2 (p.1 i + p.2)) * ⟪z, F (p.1 + Pi.single i p.2)⟫ = ∑ x, ∑ x_1, C.G 0 p.2 x x_1 * (C.f x_1.1 (p.1 i) * (C.f x_1.2 (p.1 i + p.2) * (C.c x * ⟪z, F (p.1 + Pi.single i p.2)⟫))) -/ sring
  have e2 : C.z p.2 * ‖z‖ ^ 2 = Bq (C.G 0 p.2) Z Z := by
    simp only [Bq_ap, CD.z, QF, sum_mul, Z, real_inner_smul_left, real_inner_smul_right, real_inner_self_eq_norm_sq]; /-> ⊢ ∑ x, ∑ i, C.c x * C.G 0 p.2 x i * C.c i * ‖z‖ ^ 2 = ∑ x, ∑ x_1, C.G 0 p.2 x x_1 * (C.c x_1 * (C.c x * ‖z‖ ^ 2)) -/ sring
  have k0 := k 0 (by simp) (∑ i, C.u F p i - Z)
  --> k0 : 0 ≤ ((Bq (C.G 0 p.2)) (∑ i, C.u F p i - Z)) (∑ i, C.u F p i - Z)
  have k1 := k 1 (by simp) (∑ i, s i • C.u F p i)
  --> k1 : 0 ≤ ((Bq (C.G 1 p.2)) (∑ i, s i • C.u F p i)) (∑ i, s i • C.u F p i)
  simp only [LinearMap.BilinForm.sub_left, LinearMap.BilinForm.sum_left, LinearMap.BilinForm.smul_left] at k0 k1
  --> k0 : 0 ≤ ∑ i, ((Bq (C.G 0 p.2)) (C.u F p i)) (∑ i, C.u F p i - Z) - ((Bq (C.G 0 p.2)) Z) (∑ i, C.u F p i - Z)
  --> k1 : 0 ≤ ∑ x, s x * ((Bq (C.G 1 p.2)) (C.u F p x)) (∑ i, s i • C.u F p i)
  simp only [map_sub, map_sum, map_smul, smul_eq_mul, mul_sum, ← mul_assoc, sum_sub_distrib, fun i => sy (C.u F p i)] at k0 k1
  --> k0 : 0 ≤ ∑ x, ∑ x_1, ((Bq (C.G 0 p.2)) (C.u F p x)) (C.u F p x_1) - ∑ x, ((Bq (C.G 0 p.2)) Z) (C.u F p x) - (∑ x, ((Bq (C.G 0 p.2)) Z) (C.u F p x) - ((Bq (C.G 0 p.2)) Z) Z)
  --> k1 : 0 ≤ ∑ x, ∑ x_1, s x * s x_1 * ((Bq (C.G 1 p.2)) (C.u F p x)) (C.u F p x_1)
  simp only [e1, e2, sum_erase_eq_sub (mem_univ _), hs, sum_range_succ, sum_range_zero, sum_add_distrib, sum_sub_distrib, ← mul_sum, zero_add]
  --> ⊢ 2 * ∑ i, ((Bq (C.G 0 p.2)) Z) (C.u F p i) ≤ ((Bq (C.G 0 p.2)) Z) Z + (∑ x, ((Bq (C.G 0 p.2)) (C.u F p x)) (C.u F p x) + ∑ x, ((Bq (C.G 1 p.2)) (C.u F p x)) (C.u F p x) + (∑ x, ∑ x_1, ((Bq (C.G 0 p.2)) (C.u F p x)) (C.u F p x_1) + ∑ x, ∑ x_1, s x * s x_1 * ((Bq (C.G 1 p.2)) (C.u F p x)) (C.u F p x_1) - (∑ x, ((Bq (C.G 0 p.2)) (C.u F p x)) (C.u F p x) + 1 * ∑ x, ((Bq (C.G 1 p.2)) (C.u F p x)) (C.u F p x))))
  linarith
lemma CD.OK.cross (h : C.OK) (F : Sw N) (n : HI volume (‖F ·‖ ^ 2) 1) {φ : Space → ℂ} (iφ : Integrable φ) {m : Space → ℝ} {ε} (hm : HI volume (fun q => ‖φ q‖ * m q) ε)
    (l : ∀ q p, |C.l q p - C.l 0 p| ≤ m q) (i) : ∃ a b, HI (volume.prod volume) (fun p : Cfg N × Space => C.l p.2 (p.1 i) * ⟪F p.1 * φ p.2, F (p.1 + Pi.single i p.2)⟫) a ∧
    HI volume (fun k => C.l 0 (k i) * ⟪F k, cv φ i F k⟫) b ∧ b - a ≤ ε := by
  have k := iinner (g := fun p => F (p.1 + Pi.single i p.2)) ((F.integrable (μ := volume)).mul_prod iφ) ((sbd F).comp (by fun_prop))
  --> k : Integrable (fun x => ⟪F x.1 * φ x.2, F (x.1 + Pi.single i x.2)⟫) (volume.prod volume)
  have k1 := hi (muli k (h.bl.comp (g := fun p : Cfg N × Space => (p.2, p.1 i)) (by fun_prop)))
  --> k1 : HI (volume.prod volume) (fun x => C.l (x.2, x.1 i).1 (x.2, x.1 i).2 * ⟪F x.1 * φ x.2, F (x.1 + Pi.single i x.2)⟫) (∫ (x : Cfg N × Space), C.l (x.2, x.1 i).1 (x.2, x.1 i).2 * ⟪F x.1 * φ x.2, F (x.1 + Pi.single i x.2)⟫ ∂volume.prod volume)
  have k2 := hi (muli k (h.bl.comp (g := fun p : Cfg N × Space => (0, p.1 i)) (by fun_prop)))
  --> k2 : HI (volume.prod volume) (fun x => C.l (0, x.1 i).1 (0, x.1 i).2 * ⟪F x.1 * φ x.2, F (x.1 + Pi.single i x.2)⟫) (∫ (x : Cfg N × Space), C.l (0, x.1 i).1 (0, x.1 i).2 * ⟪F x.1 * φ x.2, F (x.1 + Pi.single i x.2)⟫ ∂volume.prod volume)
  refine ⟨_, _, k1, k2.fst.cg fun k => ?_, ?_⟩
  --> k : Cfg N
  --> ⊢ ∫ (y : Space), C.l (0, (k, y).1 i).1 (0, (k, y).1 i).2 * ⟪F (k, y).1 * φ (k, y).2, F ((k, y).1 + Pi.single i (k, y).2)⟫ = C.l 0 (k i) * ⟪F k, cv φ i (⇑F) k⟫
  · refine ((((hi (imul (g := fun q => F (k + Pi.single i q)) (istar iφ) ((sbd F).comp (by fun_prop)))).inner (F k)).cm (C.l 0 (k i))).cg fun q => ?_).e
    --> q : Space
    --> ⊢ C.l 0 (k i) * ⟪F k, star (φ q) * F (k + Pi.single i q)⟫ = C.l (0, (k, q).1 i).1 (0, (k, q).1 i).2 * ⟪F (k, q).1 * φ (k, q).2, F ((k, q).1 + Pi.single i (k, q).2)⟫
    simp only [Complex.inner, Complex.star_def, map_mul]; /-> ⊢ C.l 0 (k i) * ((starRingEnd ℂ) (φ q) * F (k + Pi.single i q) * (starRingEnd ℂ) (F k)).re = C.l 0 (k i) * (F (k + Pi.single i q) * ((starRingEnd ℂ) (F k) * (starRingEnd ℂ) (φ q))).re -/ ring_nf
  --> ⊢ ∫ (x : Cfg N × Space), C.l (0, x.1 i).1 (0, x.1 i).2 * ⟪F x.1 * φ x.2, F (x.1 + Pi.single i x.2)⟫ ∂volume.prod volume - ∫ (x : Cfg N × Space), C.l (x.2, x.1 i).1 (x.2, x.1 i).2 * ⟪F x.1 * φ x.2, F (x.1 + Pi.single i x.2)⟫ ∂volume.prod volume ≤ ε
  have k3 := n.prod hm
  --> k3 : HI (volume.prod volume) (fun p => ‖F p.1‖ ^ 2 * (‖φ p.2‖ * m p.2)) (1 * ε)
  refine ((k2.sub k1).le ((k3.add (k3.mp (shear1 i))).cm 2⁻¹) fun p => ?_).trans_eq (by ring)
  --> p : Cfg N × Space
  --> ⊢ C.l (0, p.1 i).1 (0, p.1 i).2 * ⟪F p.1 * φ p.2, F (p.1 + Pi.single i p.2)⟫ - C.l (p.2, p.1 i).1 (p.2, p.1 i).2 * ⟪F p.1 * φ p.2, F (p.1 + Pi.single i p.2)⟫ ≤ 2⁻¹ * (‖F p.1‖ ^ 2 * (‖φ p.2‖ * m p.2) + ‖F (p.1 + Pi.single i p.2, p.2).1‖ ^ 2 * (‖φ (p.1 + Pi.single i p.2, p.2).2‖ * m (p.1 + Pi.single i p.2, p.2).2))
  have m0 := (abs_nonneg _).trans (l p.2 0)
  --> m0 : 0 ≤ m p.2
  dsimp only
  --> ⊢ C.l 0 (p.1 i) * … - C.l p.2 (p.1 i) * … ≤ 2⁻¹ * (‖F p.1‖ ^ 2 * (‖φ p.2‖ * m p.2) + ‖F (p.1 + Pi.single i p.2)‖ ^ 2 * (‖φ p.2‖ * m p.2))
  rw [← sub_mul]; refine (le_abs_self _).trans ?_
  --> ⊢ |(C.l 0 (p.1 i) - C.l p.2 (p.1 i)) * …| ≤ …
  grw [abs_mul, abs_sub_comm, l, abs_real_inner_le_norm, norm_mul]
  --> ⊢ m p.2 * (‖F p.1‖ * ‖φ p.2‖ * ‖F (p.1 + Pi.single i p.2)‖) ≤ …
  have : 0 ≤ m p.2 * ‖φ p.2‖ * (‖F p.1‖ - ‖F (p.1 + Pi.single i p.2)‖) ^ 2 := by positivity
  linarith
lemma CD.OK.quant (h : C.OK) (F : Sw N) {up} (an : Anti up F) (n : HI volume (‖F ·‖ ^ 2) 1) {φ : Space → ℂ} (iφ : Integrable φ) (bφ : Bd φ) {m : Space → ℝ} {ε M T δ K : ℝ}
    (hM : HI volume (‖φ ·‖ ^ 2) M) (M0 : 0 < M) (hm : HI volume (fun q => ‖φ q‖ * m q) ε) (l : ∀ q p, |C.l q p - C.l 0 p| ≤ m q)
    (hT : HI volume (fun k => ∑ i, 2 * π ^ 2 * ‖k i‖ ^ 2 * ‖F k‖ ^ 2) T) {v : Fin N → Fin N → ℝ}
    (iv : ∀ i j, j ≠ i → HI volume (fun x => C.V (x i - x j) * ‖Pos F x‖ ^ 2) (v i j)) {o : Fin N → ℝ}
    (io : ∀ i, HI volume (fun k => ‖cv φ i F k - F k‖ ^ 2) (o i)) (ic : ∀ i, Integrable (‖cv φ i F ·‖ ^ 2)) (δ0 : 0 < δ) (hK : ∀ p, (C.l 0 p + C.η p) ^ 2 ≤ δ * K) :
    N * (C.μ - δ - 2 * ε) ≤ T + off v + K * ∑ i, o i + C.I * (2 * M) + ∫ q, ‖φ q‖ ^ 2 * C.z q := by
  let s (i : Fin N) : ℝ := if i.val < up then 1 else -1
  choose d d1 d2 using h.diag F
  --> d : ℕ → Fin N → ℝ
  --> d1 : ∀ (c : ℕ) (i : Fin N), HI (volume.prod volume) (fun p => ((Bq (C.G c p.2)) (C.u F p i)) (C.u F p i)) (d c i)
  --> d2 : ∀ (c : ℕ) (i : Fin N), HI volume (fun k => (∫ (q : Space), C.D c (k i) q) * ‖F k‖ ^ 2) (d c i)
  choose a b a1 b1 ab using h.cross F n iφ hm l
  --> a b : Fin N → ℝ
  --> a1 : ∀ (i : Fin N), HI (volume.prod volume) (fun p => C.l p.2 (p.1 i) * ⟪F p.1 * φ p.2, F (p.1 + Pi.single i p.2)⟫) (a i)
  --> b1 : ∀ (i : Fin N), HI volume (fun k => C.l 0 (k i) * ⟪F k, cv φ i (⇑F) k⟫) (b i)
  --> ab : ∀ (i : Fin N), b i - a i ≤ ε
  choose! w w1 w2 using fun i j (k : j ∈ univ.erase i) => h.pair F (ne_of_mem_erase k) (s := s i * s j) (by simp only [s]; /-> i j : Fin N;  k : j ∈ univ.erase i  ⊢ ((if ↑i < up then 1 else -1) * if ↑j < up then 1 else -1) = 1 ∨ ((if ↑i < up then 1 else -1) * if ↑j < up then 1 else -1) = -1 -/ split_ifs <;> simp)
    (fun e => an i j (ne_of_mem_erase k).symm (by simp only [s] at e; split_ifs at e <;> first | omega | norm_num at e)) (iv i j (ne_of_mem_erase k))
  --> w : Fin N → Fin N → ℝ
  --> w1 : ∀ (i j : Fin N), j ∈ univ.erase i → HI (volume.prod volume) (fun p => ((Bq (C.G 0 p.2)) (C.u F p i)) (C.u F p j) + s i * s j * ((Bq (C.G 1 p.2)) (C.u F p i)) (C.u F p j)) (w i j)
  --> w2 : ∀ (i j : Fin N), j ∈ univ.erase i → w i j ≤ v i j
  have k1 := (HI.su fun i => (a1 i).cm 2).le ((n.prod (hi (imul hM.i h.bz))).add (HI.su fun i => (HI.sum (range 2) fun c _ => d1 c i).add (HI.sum _ (w1 i)))) fun p =>
    (h.point F s (fun i => by simp only [s]; split_ifs <;> simp) (F p.1 * φ p.2) p).trans_eq (by rw [norm_mul]; /-> p : Cfg N × Space  ⊢ (long) -/ ring)
  --> k1 : ∑ i, 2 * a i ≤ (1 * ∫ (x : Space), ‖φ x‖ ^ 2 * C.z x) + ∑ i, (∑ i_1 ∈ range 2, d i_1 i + ∑ i_1 ∈ univ.erase i, w i i_1)
  have k2 := pauli iφ bφ hM M0 F.integrable (sbd F) n an h.iη h.η0
  --> k2 : ∑ i, ∫ (k : Cfg N), C.η (k i) * ‖cv φ i (⇑F) k‖ ^ 2 ≤ C.I * (2 * M)
  have k3 := (HI.su fun i => ((((n.cm (C.μ - δ)).add (HI.sum (range 2) fun c _ => d2 c i)).sub ((b1 i).cm 2)).sub (hi (muli (ic i) (h.bη.comp (measurable_pi_apply i))))).sub ((io i).cm K)).le hT fun k => sle fun i => by
    --> k : Cfg N;  i : Fin N
    --> ⊢ (C.μ - δ) * ‖F k‖ ^ 2 + ∑ i_1 ∈ range 2, (∫ (q : Space), C.D i_1 (k i) q) * ‖F k‖ ^ 2 - 2 * (C.l 0 (k i) * ⟪F k, cv φ i (⇑F) k⟫) - C.η (k i) * ‖cv φ i (⇑F) k‖ ^ 2 - K * ‖cv φ i (⇑F) k - F k‖ ^ 2 ≤ 2 * π ^ 2 * ‖k i‖ ^ 2 * ‖F k‖ ^ 2
    have e1 := mul_le_mul_of_nonneg_right (h.ob (k i)) (sq_nonneg ‖F k‖)
    --> e1 : ((C.μ + ∑ c ∈ range 2, ∫ (q : Space), C.D c (k i) q) - 2 * C.l 0 (k i) - 2 * π ^ 2 * ‖k i‖ ^ 2) * ‖F k‖ ^ 2 ≤ C.η (k i) * ‖F k‖ ^ 2
    obtain ⟨z, e⟩ : ∃ z, cv φ i F k = F k + z := ⟨_, (add_sub_cancel _ _).symm⟩
    have e2 := mul_le_mul_of_nonneg_right (hK (k i)) (sq_nonneg ‖z‖)
    --> e2 : (C.l 0 (k i) + C.η (k i)) ^ 2 * ‖z‖ ^ 2 ≤ δ * K * ‖z‖ ^ 2
    have e3 := sq_nonneg ‖δ • F k + (C.l 0 (k i) + C.η (k i)) • z‖
    --> e3 : 0 ≤ ‖δ • F k + (C.l 0 (k i) + C.η (k i)) • z‖ ^ 2
    simp only [norm_add_sq_real (_ • _), norm_smul, mul_pow, Real.norm_eq_abs, sq_abs, real_inner_smul_left, real_inner_smul_right] at e3
    --> e3 : 0 ≤ δ ^ 2 * ‖F k‖ ^ 2 + 2 * ((C.l 0 (k i) + C.η (k i)) * (δ * ⟪F k, z⟫)) + (C.l 0 (k i) + C.η (k i)) ^ 2 * ‖z‖ ^ 2
    have e4 : 0 ≤ δ * ‖F k‖ ^ 2 + 2 * (C.l 0 (k i) + C.η (k i)) * ⟪F k, z⟫ + K * ‖z‖ ^ 2 := nonneg_of_mul_nonneg_right (by linarith) δ0
    rw [← sum_mul, e, add_sub_cancel_left, norm_add_sq_real, inner_add_right, real_inner_self_eq_norm_sq]
    --> ⊢ (C.μ - δ) * ‖F k‖ ^ 2 + (∑ i_1 ∈ range 2, ∫ (q : Space), C.D i_1 (k i) q) * ‖F k‖ ^ 2 - 2 * (C.l 0 (k i) * (‖F k‖ ^ 2 + ⟪F k, z⟫)) - C.η (k i) * (‖F k‖ ^ 2 + 2 * ⟪F k, z⟫ + ‖z‖ ^ 2) - K * ‖z‖ ^ 2 ≤ 2 * π ^ 2 * ‖k i‖ ^ 2 * ‖F k‖ ^ 2
    linarith [mul_nonneg (h.η0 (k i)) (sq_nonneg ‖z‖)]
  --> k3 : ∑ i, (((C.μ - δ) * 1 + ∑ i_1 ∈ range 2, d i_1 i - 2 * b i - ∫ (x : Cfg N), C.η (x i) * ‖cv φ i (⇑F) x‖ ^ 2) - K * o i) ≤ T
  have k4 := sle (s := univ) ab
  --> k4 : ∑ i, (b i - a i) ≤ ∑ i, ε
  have k5 : _ ≤ off v := sle fun i => sum_le_sum (w2 i)
  --> k5 : ∑ i, ∑ i_1 ∈ univ.erase i, w i i_1 ≤ off v
  simp only [sum_add_distrib, sum_sub_distrib, ← mul_sum, sum_const, card_univ, Fintype.card_fin, nsmul_eq_mul] at k1 k3 k4
  --> k1 : 2 * ∑ i, a i ≤ … + (∑ x, ∑ i ∈ range 2, d i x + ∑ x, ∑ i ∈ univ.erase x, w x i)
  --> k3 : ((C.μ - δ) * (↑N * 1) + ∑ x, ∑ i ∈ range 2, d i x - 2 * ∑ i, b i - ∑ x, ∫ (x_1 : Cfg N), C.η (x_1 x) * ‖cv φ x (⇑F) x_1‖ ^ 2) - K * ∑ i, o i ≤ T
  --> k4 : ∑ x, b x - ∑ x, a x ≤ ↑N * ε
  linarith
end Jel
end

/-! ## Lower -/
noncomputable section
open MeasureTheory Real Finset ComplexConjugate Filter Topology
open scoped RealInnerProductSpace SchwartzMap Matrix
namespace Jel
variable {N : ℕ} {ι : Type*} [Fintype ι] [DecidableEq ι] {C : CD ι}
lemma CD.OK.modu (h : C.OK) {a : ℝ} (a0 : 0 < a) : ∃ D, ∀ q p, |C.l q p - C.l 0 p| + |C.z q - C.z 0| ≤ a + D * ‖q‖ := by
  have bf := h.bf
  --> bf : ∀ (a : ι), Bd (C.f a)
  have cG (a b) : Continuous (C.G 0 · a b) := continuous_const.add (h.cG 0 a b)
  let L := comap (Prod.fst : Space × Space → Space) (𝓝 0)
  have t0 {g : Space → ℝ} (c : Continuous g) : Tendsto (fun p => g p.1 - g 0) L (𝓝 0) := tendsto_sub_nhds_zero_iff.2 ((c.tendsto 0).comp tendsto_comap)
  have t1 (b) : Tendsto (fun p => C.f b (p.2 + p.1) - C.f b p.2) L (𝓝 0) := by
    refine Metric.tendsto_nhds.2 fun e e0 => ?_
    --> e : ℝ;  e0 : e > 0  ⊢ ∀ᶠ (x : Space × Space) in L, dist (C.f b (x.2 + x.1) - C.f b x.2) 0 < e
    obtain ⟨d, d0, k⟩ := Metric.uniformContinuous_iff.1 (h.uf b) e e0
    --> d : ℝ;  d0 : d > 0;  k : ∀ ⦃a b_1 : Space⦄, dist a b_1 < d → dist (C.f b a) (C.f b b_1) < e
    filter_upwards [preimage_mem_comap (Metric.ball_mem_nhds _ d0)] with p m
    --> p : Space × Space;  m : p ∈ Prod.fst ⁻¹' Metric.ball 0 d
    --> ⊢ dist (C.f b (p.2 + p.1) - C.f b p.2) 0 < e
    simpa [dist_eq_norm] using @k (p.2 + p.1) p.2 (by simpa using m)
  have t2 {f} (t : Tendsto f L (𝓝 (0 : ℝ))) (g) (b : Bd g) : Tendsto (fun p => f p * g p) L (𝓝 0) := t.zero_mul_isBoundedUnder_le (isBoundedUnder_of b.b)
  have t3 : Tendsto (fun p => C.l p.1 p.2 - C.l 0 p.2) L _ := (tendsto_finsetSum univ fun a _ => tendsto_finsetSum univ fun b _ =>
    (t2 (t0 (cG a b)) (fun p => C.c a * C.f b.1 p.2 * C.f b.2 (p.2 + p.1)) (by fun_prop)).add (t2 (t1 b.2) (fun p => C.c a * C.G 0 0 a b * C.f b.1 p.2) (by fun_prop))).congr fun p => by
      --> p : Space × Space
      --> ⊢ ∑ c, ∑ c_1, ((C.G 0 p.1 c c_1 - C.G 0 0 c c_1) * (C.c c * C.f c_1.1 p.2 * C.f c_1.2 (p.2 + p.1)) + (C.f c_1.2 (p.2 + p.1) - C.f c_1.2 p.2) * (C.c c * C.G 0 0 c c_1 * C.f c_1.1 p.2)) = C.l p.1 p.2 - C.l 0 p.2
      simp only [CD.l, ← sum_sub_distrib, add_zero]; /-> ⊢ … = ∑ x, ∑ x_1, (C.c x * C.G 0 p.1 x x_1 * (C.f x_1.1 p.2 * C.f x_1.2 (p.2 + p.1)) - C.c x * C.G 0 0 x x_1 * (C.f x_1.1 p.2 * C.f x_1.2 p.2)) -/ sring
  --> t3 : Tendsto (fun p => C.l p.1 p.2 - C.l 0 p.2) L (𝓝 (∑ c, ∑ c, (0 + 0)))
  obtain ⟨d, d0, k⟩ := (Metric.nhds_basis_ball.comap _).eventually_iff.1 ((t3.abs.add (t0 (g := C.z) (by unfold CD.z QF; fun_prop)).abs).eventually_le_const (u := a) (by simpa))
  --> d : ℝ;  d0 : 0 < d
  --> k : ∀ ⦃x : Space × Space⦄, x ∈ Prod.fst ⁻¹' Metric.ball 0 d → |C.l x.1 x.2 - C.l 0 x.2| + |C.z x.1 - C.z 0| ≤ a
  obtain ⟨D, l⟩ := ((h.bl.sub (h.bl.comp (g := fun p : Space × Space => (0, p.2)) (by fun_prop))).norm.add ((h.bz.comp measurable_fst).sub (.const (C.z 0))).norm).b
  --> D : ℝ;  l : ∀ (x : Space × Space), ‖‖C.l x.1 x.2 - C.l (0, x.2).1 (0, x.2).2‖ + ‖C.z x.1 - C.z 0‖‖ ≤ D
  have D0 := (norm_nonneg _).trans (l 0)
  --> D0 : 0 ≤ D
  refine ⟨D / d, fun q p => ?_⟩
  --> q p : Space  ⊢ |C.l q p - C.l 0 p| + |C.z q - C.z 0| ≤ a + D / d * ‖q‖
  rcases lt_or_ge ‖q‖ d with m | m
  --> m : ‖q‖ < d
  · exact le_add_of_le_of_nonneg (@k (q, p) (by simpa)) (by positivity)
  --> m : d ≤ ‖q‖
  · refine le_add_of_nonneg_of_le a0.le ((le_of_abs_le (l (q, p))).trans ?_)
    --> ⊢ D ≤ D / d * ‖q‖
    grw [← m, div_mul_cancel₀ _ d0.ne']
open FourierTransform in
lemma ex_cut {e : ℝ} (e0 : 0 < e) : ∃ (θ : 𝓢(Space, ℝ)) (φ : 𝓢(Space, ℂ)) (m : ℝ), (∀ x, θ x ∈ Set.Icc 0 1) ∧ (∀ x, cb x * θ x = cb x) ∧
    (∀ x, ∫ q, φ q * ex ⟪q, x⟫ = θ x) ∧ HI volume (‖φ ·‖ ^ 2) m ∧ 0 < m ∧ m ≤ 1 + e := by
  obtain ⟨U, s, o, v⟩ := cube.exists_isOpen_lt_of_lt (μ := volume) (ENNReal.ofReal (1 + e)) (by simpa [cube_v])
  --> U : Set Space;  s : U ⊇ cube;  o : IsOpen U;  v : volume U < ENNReal.ofReal (1 + e)
  obtain ⟨R, r⟩ := cube_c.isBounded.subset_ball 0
  --> R : ℝ;  r : cube ⊆ Metric.ball 0 R
  obtain ⟨θ, d, ra, su, one⟩ := exists_contMDiff_support_eq_eq_one_iff (n := ⊤) (modelWithCornersSelf ℝ Space) (o.inter Metric.isOpen_ball) cube_c.isClosed (Set.subset_inter s r)
  --> θ : Space → ℝ;  d : ContMDiff (modelWithCornersSelf ℝ Space) (modelWithCornersSelf ℝ ℝ) (↑⊤) θ
  --> ra : Set.range θ ⊆ Set.Icc 0 1;  su : Function.support θ = U ∩ Metric.ball 0 R
  --> one : ∀ (x : Space), x ∈ cube ↔ θ x = 1
  have z (x) (h : x ∉ U ∩ Metric.ball 0 R) : θ x = 0 := Function.notMem_support.1 (su ▸ h)
  have c : HasCompactSupport θ := .intro (isCompact_closedBall 0 R) fun x h => z x fun k => h (Metric.ball_subset_closedBall k.2)
  let f : 𝓢(Space, ℂ) := (c.comp_left Complex.ofReal_zero).toSchwartzMap (Complex.ofRealCLM.contDiff.comp d.contDiff)
  have ef (x) : f x = θ x := rfl
  have i := hi (sq_int (μ := volume) f.integrable (sbd f))
  --> i : HI volume (fun x => ‖f x‖ ^ 2) (∫ (x : Space), ‖f x‖ ^ 2)
  rw [Set.range_subset_iff] at ra
  --> ra : ∀ (y : Space), θ y ∈ Set.Icc 0 1
  refine ⟨c.toSchwartzMap d.contDiff, 𝓕 f, _, ra, fun x => ?_, fun x => ?_, ⟨sq_int (𝓕 f).integrable (sbd _), f.integral_norm_sq_fourier⟩, one_pos.trans_le (cb_hi.le i fun x => ?_), ?_⟩
  --> x : Space  ⊢ cb x * (c.toSchwartzMap ⋯) x = cb x
  · change cb x * θ x = _
    --> ⊢ cb x * θ x = cb x
    by_cases h : x ∈ cube
    --> h : x ∈ cube
    exacts [by simp [(one x).1 h], by simp [cb, h]]
  --> x : Space  ⊢ ∫ (q : Space), (𝓕 f) q * ex ⟪q, x⟫ = ↑((c.toSchwartzMap ⋯) x)
  · change _ = f x
    --> ⊢ ∫ (q : Space), (𝓕 f) q * ex ⟪q, x⟫ = f x
    rw [show f x = 𝓕⁻ (𝓕 f) x by simp, SchwartzMap.fourierInv_coe, fourierInv_eq']; /-> ⊢ ∫ (q : Space), (𝓕 f) q * ex ⟪q, x⟫ = ∫ (v : Space), Complex.exp (↑(2 * π * ⟪v, x⟫) * Complex.I) • (𝓕 f) v -/ exact ieq fun _ => mul_comm _ _
  --> x : Space  ⊢ cb x ≤ ‖f x‖ ^ 2
  · by_cases h : x ∈ cube
    --> h : x ∈ cube
    exacts [by simp [ef, (one x).1 h, cb_le], by simp [cb, h]]
  --> ⊢ ∫ (x : Space), ‖f x‖ ^ 2 ≤ 1 + e
  · refine (i.le ⟨(integrableOn_const (C := 1) v.ne_top).integrable_indicator o.measurableSet, integral_indicator_one o.measurableSet⟩ fun x => ?_).trans (ENNReal.toReal_lt_of_lt_ofReal v).le
    --> x : Space  ⊢ ‖f x‖ ^ 2 ≤ U.indicator (fun x => 1) x
    by_cases h : x ∈ U
    --> h : x ∈ U
    exacts [by simp [ef, h, abs_of_nonneg (ra x).1, (ra x).2], by simp [ef, h, z]]
lemma classical_lr {B K e : ℝ} (B0 : 0 < B) (K0 : 0 ≤ K) (e0 : 0 < e) : ∃ D : ℝ, ∀ {N L} {φ : Space → ℂ} {θ : Space → ℝ} {m c}, 0 < L → Integrable φ →
    (∀ x, nu L x * θ x = nu L x) → (∀ x, ∫ q, φ q * ex ⟪q, x⟫ = θ x) → HI volume (‖φ ·‖ ^ 2) m → HI volume (fun q => ‖q‖ * ‖φ q‖) c →
    ∀ x : Cfg N, K * ∑ i, (1 - θ (x i)) ≤ JE L (lr B) x + N / √B + e * m + N * D * c := by
  obtain ⟨d, d0, k⟩ := Metric.eventually_nhds_iff.1 (((@mh_cont B (B + (K ^ 2 / e + 1))).tendsto 0).eventually_const_le (u := K ^ 2 / e) (by rw [mh0] <;> simp; /-> ⊢ 0 ≤ K ^ 2 / e + 1 -/ positivity))
  --> d : ℝ;  d0 : d > 0;  k : ∀ ⦃y : Space⦄, dist y 0 < d → K ^ 2 / e ≤ mh B (B + (K ^ 2 / e + 1)) y
  refine ⟨2 * K / d, fun {N L φ θ m c} l iφ one hθ hm hc x => ?_⟩
  --> N : ℕ;  L : ℝ;  φ : Space → ℂ;  θ : Space → ℝ;  m c : ℝ;  l : 0 < L;  iφ : Integrable φ volume
  --> one : ∀ (x : Space), nu L x * θ x = nu L x
  --> hθ : ∀ (x : Space), ∫ (q : Space), φ q * ex ⟪q, x⟫ = ↑(θ x);  hm : HI volume (fun x => ‖φ x‖ ^ 2) m
  --> hc : HI volume (fun q => ‖q‖ * ‖φ q‖) c;  x : Cfg N
  --> ⊢ K * ∑ i, (1 - θ (x i)) ≤ JE L (lr B) x + ↑N / √B + e * m + ↑N * (2 * K / d) * c
  have h1 : HI volume (fun q => φ q * SF L x q) (∑ i, (θ (x i) : ℂ) - N) := by
    refine (((HI.su fun i => hi (imul (g := fun q => ex ⟪q, x i⟫) iφ)).sub ((ft_fub iφ (nu_hi l).i).cm (N : ℂ))).cg fun q => by rw [← mul_sum, SF]; ring).to ?_
    --> ⊢ ∑ i, ∫ (x_1 : Space), φ x_1 * ex ⟪x_1, x i⟫ ∂volume - ↑N * ∫ (y : Space), ↑(nu L y) * ∫ (q : Space), φ q * ex ⟪q, y⟫ = ∑ i, ↑(θ (x i)) - ↑N
    simp only [hθ, ← Complex.ofReal_mul, one, (nu_hi l).ofR.e]; /-> ⊢ ∑ x_1, ↑(θ (x x_1)) - ↑N * ↑1 = ∑ x_1, ↑(θ (x x_1)) - ↑N -/ simp
  have h2 := h1.re.cm (-K)
  --> h2 : HI volume (fun x_1 => -K * (φ x_1 * SF L x x_1).re) (-K * (∑ i, ↑(θ (x i)) - ↑N).re)
  have h3 := ((((lh_fp B0).JE l x).cm 2⁻¹).add (hm.cm e)).add (hc.cm (N * (2 * K / d)))
  --> h3 : HI volume (fun x_1 => 2⁻¹ * (lh B x_1 * ‖SF L x x_1‖ ^ 2) + e * ‖φ x_1‖ ^ 2 + ↑N * (2 * K / d) * (‖x_1‖ * ‖φ x_1‖)) (2⁻¹ * (2 * JE L (lr B) x + ↑N * lr B 0) + e * m + ↑N * (2 * K / d) * c)
  have := integral_mono_ae h2.i h3.i ((Measure.ae_ne volume 0).mono fun q q0 => by
    --> q : Space;  q0 : q ≠ 0
    --> ⊢ (fun x_1 => -K * (φ x_1 * SF L x x_1).re) q ≤ (fun x_1 => 2⁻¹ * (lh B x_1 * ‖SF L x x_1‖ ^ 2) + e * ‖φ x_1‖ ^ 2 + ↑N * (2 * K / d) * (‖x_1‖ * ‖φ x_1‖)) q
    have a1 := mul_le_mul_of_nonneg_left ((neg_le_abs _).trans (Complex.abs_re_le_norm (φ q * SF L x q))) K0
    --> a1 : K * -(φ q * SF L x q).re ≤ K * ‖φ q * SF L x q‖
    rw [norm_mul] at a1
    --> a1 : K * -(φ q * SF L x q).re ≤ K * (‖φ q‖ * ‖SF L x q‖)
    have := lh_nn B q
    --> this : 0 ≤ lh B q
    dsimp only
    --> ⊢ -K * (φ q * SF L x q).re ≤ 2⁻¹ * (lh B q * ‖SF L x q‖ ^ 2) + e * ‖φ q‖ ^ 2 + ↑N * (2 * K / d) * (‖q‖ * ‖φ q‖)
    rcases lt_or_ge ‖q‖ d with m | m
    --> hm : HI volume (fun x => ‖φ x‖ ^ 2) m✝;  h3 : HI volume … (… + e * m✝ + ↑N * (2 * K / d) * c)
    --> m : ‖q‖ < d
    · have a2 : K ^ 2 / e ≤ lh B q := (k (y := q) (by simpa)).trans (setIntegral_mono_set (lh_hi B q0).i (.of_forall fun _ => (ga_pos ..).le) (.of_forall fun _ k => k.1))
      have a3 : K * (‖φ q‖ * ‖SF L x q‖) ≤ 2⁻¹ * (lh B q * ‖SF L x q‖ ^ 2) + e * ‖φ q‖ ^ 2 := by
        grw [← a2]; field_simp; /-> ⊢ K * ‖φ q‖ * ‖SF L x q‖ * 2 * e ≤ K ^ 2 * ‖SF L x q‖ ^ 2 + ‖φ q‖ ^ 2 * 2 * e ^ 2 -/ linarith [sq_nonneg (K * ‖SF L x q‖ - e * ‖φ q‖), sq_nonneg (e * ‖φ q‖)]
      exact le_add_of_le_of_nonneg (by linarith) (by positivity)
    --> hm : HI volume (fun x => ‖φ x‖ ^ 2) m✝;  h3 : HI volume … (… + e * m✝ + ↑N * (2 * K / d) * c)
    --> m : d ≤ ‖q‖
    · have a2 : ‖SF L x q‖ ≤ N + N * 1 := norm_sub_le_of_le ((norm_sum_le _ _).trans (by simp)) (norm_mul_le_of_le (by simp) (ft_le (nu_hi l) (nu_nn l) q))
      refine le_add_of_nonneg_of_le (by positivity) ?_
      --> ⊢ -K * (φ q * SF L x q).re ≤ ↑N * (2 * K / d) * (‖q‖ * ‖φ q‖)
      grw [a2] at a1; grw [← m]
      --> a1 : K * -(φ q * SF L x q).re ≤ K * (‖φ q‖ * (↑N + ↑N * 1))
      --> ⊢ -K * (φ q * SF L x q).re ≤ ↑N * (2 * K / d) * (d * ‖φ q‖)
      linarith [show N * (2 * K / d) * (d * ‖φ q‖) = N * 2 * K * ‖φ q‖ by field_simp])
  --> this : ∫ (x_1 : Space), -K * (φ x_1 * SF L x x_1).re ≤ ∫ (x_1 : Space), 2⁻¹ * (lh B x_1 * ‖SF L x x_1‖ ^ 2) + e * ‖φ x_1‖ ^ 2 + ↑N * (2 * K / d) * (‖x_1‖ * ‖φ x_1‖)
  rw [h2.e, h3.e, show lr B 0 = _ from (gi0 B0).e] at this
  --> this : -K * (∑ i, ↑(θ (x i)) - ↑N).re ≤ 2⁻¹ * (2 * JE L (lr B) x + ↑N * (2 / √B)) + e * m + ↑N * (2 * K / d) * c
  simp at this ⊢; /-> this : -(K * (∑ x_1, θ (x x_1) - ↑N)) ≤ 2⁻¹ * (2 * JE L (lr B) x + ↑N * (2 / √B)) + e * m + ↑N * (2 * K / d) * c  ⊢ K * (↑N - ∑ x_1, θ (x x_1)) ≤ JE L (lr B) x + ↑N / √B + e * m + ↑N * (2 * K / d) * c -/ linear_combination this
lemma CD.OK.lower (h : C.OK) {B b : ℝ} (B0 : 0 < B) (hV : ∀ r, C.V r = 2⁻¹ * mr 0 B r)
    (hb : b < C.μ - (2 * C.I + C.z 0) / rho - rho * B / 2 - 1 / √B) : Claim b := by
  have r0 := rho_pos
  --> r0 : 0 < rho
  have Z0 : 0 ≤ 2 * C.I + C.z 0 := add_nonneg (by linarith [h.iη.nn h.η0]) (h.pG 0 (by simp) 0 _)
  generalize hZ : 2 * C.I + C.z 0 = Z at *
  --> Z : ℝ;  hZ : 2 * C.I + C.z 0 = Z;  hb : b < C.μ - Z / rho - rho * B / 2 - 1 / √B;  Z0 : 0 ≤ Z
  obtain ⟨e, e0, he⟩ := exists_pos_mul_lt (sub_pos.2 hb) (2 + (Z + 1) / rho)
  --> e : ℝ;  e0 : 0 < e;  he : (2 + (Z + 1) / rho) * e < C.μ - Z / rho - rho * B / 2 - 1 / √B - b
  obtain ⟨θ, φ, m, ra, one, hθ, hm, m0, m1⟩ := ex_cut e0
  --> θ : 𝓢(Space, ℝ);  φ : 𝓢(Space, ℂ);  m : ℝ;  ra : ∀ (x : Space), θ x ∈ Set.Icc 0 1
  --> one : ∀ (x : Space), cb x * θ x = cb x;  hθ : ∀ (x : Space), ∫ (q : Space), φ q * ex ⟪q, x⟫ = ↑(θ x)
  --> hm : HI volume (fun x => ‖φ x‖ ^ 2) m;  m0 : 0 < m;  m1 : m ≤ 1 + e
  obtain ⟨K, K0, hK⟩ : ∃ K, 0 ≤ K ∧ ∀ p, (C.l 0 p + C.η p) ^ 2 ≤ e * K := by
    obtain ⟨K, k⟩ := ((h.bl.add (h.bη.comp measurable_snd)).pow 2).b
    --> K : ℝ;  k : ∀ (x : Space × Space), ‖(C.l x.1 x.2 + C.η x.2) ^ 2‖ ≤ K
    exact ⟨K / e, div_nonneg ((norm_nonneg _).trans (k 0)) e0.le, fun p => (le_of_abs_le (k (0, p))).trans_eq (by field_simp)⟩
  obtain ⟨c1, h1⟩ : ∃ c, HI volume (‖φ ·‖) c := ⟨_, hi φ.integrable.norm⟩
  obtain ⟨c2, h2⟩ : ∃ c, HI volume (fun q => ‖q‖ ^ 1 * ‖φ q‖) c := ⟨_, hi (φ.integrable_pow_mul _ 1)⟩
  obtain ⟨c3, h3⟩ := (sbd φ).b
  --> c3 : ℝ;  h3 : ∀ (x : Space), ‖φ x‖ ≤ c3
  obtain ⟨a, a0, ha⟩ := exists_pos_mul_lt e0 ((2 + c3 / rho) * c1)
  --> a : ℝ;  a0 : 0 < a;  ha : (2 + c3 / rho) * c1 * a < e
  obtain ⟨D, hD⟩ := h.modu a0
  --> D : ℝ;  hD : ∀ (q p : Space), |C.l q p - C.l 0 p| + |C.z q - C.z 0| ≤ a + D * ‖q‖
  obtain ⟨E, hE⟩ := classical_lr B0 K0 (div_pos e0 m0)
  --> E : ℝ
  --> hE : ∀ {N : ℕ} {L : ℝ} {φ : Space → ℂ} {θ : Space → ℝ} {m_1 c : ℝ}, 0 < L → Integrable φ volume → (∀ (x : Space), nu L x * θ x = nu L x) → (∀ (x : Space), ∫ (q : Space), φ q * ex ⟪q, x⟫ = ↑(θ x)) → HI volume (fun x => ‖φ x‖ ^ 2) m_1 → HI volume (fun q => ‖q‖ * ‖φ q‖) c → ∀ (x : Cfg N), K * ∑ i, (1 - θ (x i)) ≤ JE L (lr B) x + ↑N / √B + e / m * m_1 + ↑N * E * c
  have t := (((tendsto_inv_atTop_zero.const_mul (((2 + c3 / rho) * D + E) * c2)).sub ((DD_lim B0.le).const_mul (rho / 2))).comp len_top).eventually_le_const
    (u := C.μ - Z / rho - rho * B - 1 / √B - b - (1 + (Z + 1) / rho) * e - (2 + c3 / rho) * c1 * a) (by linarith)
  --> t : ∀ᶠ (a_1 : ℕ) in atTop, ((fun x => ((2 + c3 / rho) * D + E) * c2 * x⁻¹ - rho / 2 * (x ^ 3 * DD (mr 0 B) (nu x) (nu x))) ∘ len) a_1 ≤ C.μ - Z / rho - rho * B - 1 / √B - b - (1 + (Z + 1) / rho) * e - (2 + c3 / rho) * c1 * a
  filter_upwards [t, eventually_gt_atTop 0] with n t n0 ψ st
  --> n : ℕ
  --> t : ((fun x => ((2 + c3 / rho) * D + E) * c2 * x⁻¹ - rho / 2 * (x ^ 3 * DD (mr 0 B) (nu x) (nu x))) ∘ len) n ≤ C.μ - Z / rho - rho * B - 1 / √B - b - (1 + (Z + 1) / rho) * e - (2 + c3 / rho) * c1 * a
  --> n0 : 0 < n;  ψ : (Fin (n ^ 3) → Space) → ℝ;  st : IsState (n ^ 3) (n ^ 3 / 2) ψ
  --> ⊢ ↑n ^ 3 * b ≤ energy (coulomb n) ψ
  have l := len_pos n0
  --> l : 0 < len n
  have hN : ((n ^ 3 : ℕ) : ℝ) = rho * len n ^ 3 := by simpa using len3 n
  have ca := coul_ae n0 B0
  --> ca : ∀ᵐ (x : Cfg (n ^ 3)), coulomb n x = JE (len n) (mr 0 B) x + JE (len n) (lr B) x
  rw [len3]; simp only [Function.comp] at t
  --> t : ((2 + c3 / rho) * D + E) * c2 * (len n)⁻¹ - rho / 2 * (len n ^ 3 * DD (mr 0 B) (nu (len n)) (nu (len n))) ≤ …
  --> ⊢ rho * len n ^ 3 * b ≤ energy (coulomb n) ψ
  generalize len n = L at *
  --> L : ℝ;  t : ((2 + c3 / rho) * D + E) * c2 * L⁻¹ - rho / 2 * (L ^ 3 * DD (mr 0 B) (nu L) (nu L)) ≤ …
  --> l : 0 < L;  hN : ↑(n ^ 3) = rho * L ^ 3
  --> ca : ∀ᵐ (x : Cfg (n ^ 3)), coulomb n x = JE L (mr 0 B) x + JE L (lr B) x
  --> ⊢ rho * L ^ 3 * b ≤ energy (coulomb n) ψ
  obtain ⟨f, ef, an, hT⟩ := state_sw st
  --> f : Sw (n ^ 3);  ef : ∀ (x : Cfg (n ^ 3)), f x = ↑(ψ x);  an : Anti (n ^ 3 / 2) ⇑f
  --> hT : HI volume (fun k => ∑ i, 2 * π ^ 2 * ‖k i‖ ^ 2 * ‖(Mom f) k‖ ^ 2) (kinetic ψ)
  have e2 (x) : ‖f x‖ ^ 2 = ψ x ^ 2 := by simp [ef]
  have i0 : HI volume (ψ · ^ 2) 1 := ⟨icong (ssq f) e2, st.2.2.2⟩
  have cp : Continuous (ψ · ^ 2) := st.1.continuous.pow 2
  have sp : HasCompactSupport (ψ · ^ 2) := st.2.1.comp_left (g := (· ^ 2)) (by simp)
  let Φ (q : Space) := L ^ 3 • φ (L • q)
  let Θ (x : Space) := θ (L⁻¹ • x)
  have nΦ (q) : ‖Φ q‖ = L ^ 3 * ‖φ (L • q)‖ := by simp [Φ, abs_of_pos l]
  have iΦ : Integrable Φ := ((hi φ.integrable).scale l).i
  have bΦ : Bd Φ := (Bd.const ((L ^ 3 : ℝ) : ℂ)).mul ((sbd φ).comp (g := (L • ·)) (by fun_prop))
  have tΘ : Θ.HasTemperateGrowth := θ.hasTemperateGrowth.comp (L⁻¹ • ContinuousLinearMap.id ℝ Space).hasTemperateGrowth
  have hΘ (x) : ∫ q, Φ q * ex ⟪q, x⟫ = Θ x := ((HI.scale ⟨imul φ.integrable, hθ (L⁻¹ • x)⟩ l).cg fun q => by
    --> x q : Space  ⊢ L ^ 3 • (φ (L • q) * ex ⟪L • q, L⁻¹ • x⟫) = Φ q * ex ⟪q, x⟫
    simp [Φ, real_inner_smul_left, real_inner_smul_right, l.ne', mul_assoc]).e
  have H0 : HI volume (‖Φ ·‖ ^ 2) _ := ((hm.scale l).cm (L ^ 3)).cg fun q => by simp only [nΦ, smul_eq_mul]; /-> q : Space  ⊢ L ^ 3 * (L ^ 3 * ‖φ (L • q)‖ ^ 2) = (L ^ 3 * ‖φ (L • q)‖) ^ 2 -/ ring
  --> H0 : HI volume (fun x => ‖Φ x‖ ^ 2) (L ^ 3 * m)
  have H1 : HI volume (‖Φ ·‖) _ := (h1.scale l).cg fun q => (nΦ q).symm
  --> H1 : HI volume (fun x => ‖Φ x‖) c1
  have H2 : HI volume (fun q => ‖q‖ * ‖Φ q‖) _ := ((h2.scale l).cm L⁻¹).cg fun q => by simp [nΦ, norm_smul, abs_of_pos l]; /-> q : Space  ⊢ L⁻¹ * (L ^ 3 * (L * ‖q‖ * ‖φ (L • q)‖)) = ‖q‖ * (L ^ 3 * ‖φ (L • q)‖) -/ field_simp
  --> H2 : HI volume (fun q => ‖q‖ * ‖Φ q‖) (L⁻¹ * c2)
  have H3 : HI volume (fun q => ‖Φ q‖ * (a + D * ‖q‖)) _ := ((H1.cm a).add (H2.cm D)).cg fun q => by ring
  --> H3 : HI volume (fun q => ‖Φ q‖ * (a + D * ‖q‖)) (a * c1 + D * (L⁻¹ * c2))
  have iv (i j : Fin (n ^ 3)) (k : j ≠ i) := (hi (pair_int cp sp k B0.le)).cm 2⁻¹
  --> iv : ∀ (i j : Fin (n ^ 3)), j ≠ i → HI volume (fun x => 2⁻¹ * (mr 0 B (x i - x j) * ψ x ^ 2)) (2⁻¹ * ∫ (x : Cfg (n ^ 3)), mr 0 B (x i - x j) * ψ x ^ 2)
  have q1 := h.quant (Mom f) (Mom_anti an) ((planch f).to (by simp only [e2, i0.e])) iΦ bΦ H0 (by positivity) H3
    (fun q p => le_of_add_le_of_nonneg_left (hD q p) (abs_nonneg _)) hT (fun i j k => (iv i j k).cg fun x => by simp only [hV, Pos_Mom, e2, mul_assoc])
    (fun i => (planch (fl Θ i f - f)).cg fun k => by rw [cv_eq iΦ tΘ hΘ]; simp [Mom, sub_eq_add_neg]) (fun i => by rw [cv_eq iΦ tΘ hΘ]; exact ssq _) e0 hK
  --> q1 : ↑(n ^ 3) * (C.μ - e - 2 * (a * c1 + D * (L⁻¹ * c2))) ≤ ((kinetic ψ + off fun i j => 2⁻¹ * ∫ (x : Cfg (n ^ 3)), mr 0 B (x i - x j) * ψ x ^ 2) + K * ∑ i, ∫ (x : Cfg (n ^ 3)), ‖(fl Θ i f - f) x‖ ^ 2) + C.I * (2 * (L ^ 3 * m)) + ∫ (q : Space), ‖Φ q‖ ^ 2 * C.z q
  have q2 := (hi (imul H0.i h.bz)).le ((H0.mc (C.z 0)).add (H3.cm (L ^ 3 * c3))) fun q => by
    --> q : Space  ⊢ ‖Φ q‖ ^ 2 * C.z q ≤ ‖Φ q‖ ^ 2 * C.z 0 + L ^ 3 * c3 * (‖Φ q‖ * (a + D * ‖q‖))
    have k := le_of_add_le_of_nonneg_right (hD q 0) (abs_nonneg _)
    --> k : |C.z q - C.z 0| ≤ a + D * ‖q‖
    have := (abs_nonneg _).trans k
    --> this : 0 ≤ a + D * ‖q‖
    grw [← h3 (L • q), ← nΦ]
    --> ⊢ ‖Φ q‖ ^ 2 * C.z q ≤ ‖Φ q‖ ^ 2 * C.z 0 + ‖Φ q‖ * (‖Φ q‖ * (a + D * ‖q‖))
    linarith [mul_le_mul_of_nonneg_left (le_of_abs_le k) (sq_nonneg ‖Φ q‖)]
  --> q2 : ∫ (x : Space), ‖Φ x‖ ^ 2 * C.z x ≤ L ^ 3 * m * C.z 0 + L ^ 3 * c3 * (a * c1 + D * (L⁻¹ * c2))
  have i1 := (((HI.su fun i => HI.sum (univ.erase i) fun j k => iv i j (ne_of_mem_erase k)).add ((HI.su fun i => hi (ssq (fl Θ i f - f))).cm K)).add
    (i0.cm (rho * L ^ 3 * (rho / 2 * (L ^ 3 * DD (mr 0 B) (nu L) (nu L)) - rho * B - 1 / √B - E * (L⁻¹ * c2)) - e * L ^ 3)))
  have q3 := integral_mono_ae i1.i (coul_int n0 cp sp) (ca.mono fun x k => by
    --> x : Cfg (n ^ 3);  k : coulomb n x = JE L (mr 0 B) x + JE L (lr B) x
    --> ⊢ (fun x => ∑ i, ∑ i_1 ∈ univ.erase i, 2⁻¹ * (mr 0 B (x i - x i_1) * ψ x ^ 2) + K * ∑ i, ‖(fl Θ i f - f) x‖ ^ 2 + (rho * L ^ 3 * (rho / 2 * (L ^ 3 * DD (mr 0 B) (nu L) (nu L)) - rho * B - 1 / √B - E * (L⁻¹ * c2)) - e * L ^ 3) * ψ x ^ 2) x ≤ (fun x => coulomb n x * ψ x ^ 2) x
    have a1 := hE l iΦ (fun x => by simp only [nu, Θ, mul_assoc, one]) hΘ H0 H2 x
    --> a1 : K * ∑ i, (1 - Θ (x i)) ≤ JE L (lr B) x + ↑(n ^ 3) / √B + e / m * (L ^ 3 * m) + ↑(n ^ 3) * E * (L⁻¹ * c2)
    have a2 := sle (s := univ) fun i => le_of_abs_le (pot_le B0.le (fun y => (norm_of_nonneg (nu_nn l y)).trans_le (nu_le l y)) (x i))
    --> a2 : ∑ i, pot (mr 0 B) (nu L) (x i) ≤ ∑ i, L⁻¹ ^ 3 * B
    have a3 : ∑ i, ‖(fl Θ i f - f) x‖ ^ 2 ≤ ∑ i, (1 - Θ (x i)) * ψ x ^ 2 := sle fun i => by
      --> i : Fin (n ^ 3)  ⊢ ‖(fl Θ i f - f) x‖ ^ 2 ≤ (1 - Θ (x i)) * ψ x ^ 2
      obtain ⟨u, v⟩ : Θ (x i) ∈ _ := ra _
      --> u : 0 ≤ Θ (x i);  v : Θ (x i) ≤ 1
      rw [SchwartzMap.sub_apply, fl_ap tΘ, ef, Complex.real_smul]; norm_cast; rw [Real.norm_eq_abs, sq_abs]
      --> ⊢ (Θ (x i) * ψ x - ψ x) ^ 2 ≤ (1 - Θ (x i)) * ψ x ^ 2
      linarith [mul_nonneg (mul_nonneg u (sub_nonneg.2 v)) (sq_nonneg (ψ x))]
    simp only [sum_const, card_univ, Fintype.card_fin, nsmul_eq_mul, hN] at a1 a2
    --> a1 : K * ∑ i, (1 - Θ (x i)) ≤ JE L (lr B) x + rho * L ^ 3 / √B + e / m * (L ^ 3 * m) + rho * L ^ 3 * E * (L⁻¹ * c2)
    --> a2 : ∑ i, pot (mr 0 B) (nu L) (x i) ≤ rho * L ^ 3 * (L⁻¹ ^ 3 * B)
    rw [show rho * L ^ 3 * (L⁻¹ ^ 3 * B) = rho * B by field_simp] at a2
    --> a2 : ∑ i, pot (mr 0 B) (nu L) (x i) ≤ rho * B
    rw [show e / m * (L ^ 3 * m) = e * L ^ 3 by field_simp] at a1
    --> a1 : K * ∑ i, (1 - Θ (x i)) ≤ JE L (lr B) x + rho * L ^ 3 / √B + e * L ^ 3 + rho * L ^ 3 * E * (L⁻¹ * c2)
    dsimp only; grw [k, a3, JE, off, hN]
    --> ⊢ … + K * ∑ i, (1 - Θ (x i)) * ψ x ^ 2 + … ≤ ((∑ i, ∑ j ∈ univ.erase i, mr 0 B (x i - x j)) / 2 - rho * L ^ 3 * ∑ i, pot (mr 0 B) (nu L) (x i) + (rho * L ^ 3) ^ 2 / 2 * DD (mr 0 B) (nu L) (nu L) + JE L (lr B) x) * ψ x ^ 2
    simp only [← mul_sum, ← sum_mul]
    --> ⊢ 2⁻¹ * ((∑ i, ∑ i_1 ∈ univ.erase i, mr 0 B (x i - x i_1)) * ψ x ^ 2) + K * ((∑ i, (1 - Θ (x i))) * ψ x ^ 2) + … ≤ …
    linear_combination ψ x ^ 2 * a1 + ψ x ^ 2 * rho * L ^ 3 * a2)
  --> q3 : ∫ (x : Cfg (n ^ 3)), ∑ i, ∑ i_1 ∈ univ.erase i, 2⁻¹ * (mr 0 B (x i - x i_1) * ψ x ^ 2) + K * ∑ i, ‖(fl Θ i f - f) x‖ ^ 2 + (rho * L ^ 3 * (rho / 2 * (L ^ 3 * DD (mr 0 B) (nu L) (nu L)) - rho * B - 1 / √B - E * (L⁻¹ * c2)) - e * L ^ 3) * ψ x ^ 2 ≤ ∫ (x : Cfg (n ^ 3)), coulomb n x * ψ x ^ 2
  rw [i1.e] at q3
  --> q3 : ((∑ i, ∑ i_1 ∈ univ.erase i, 2⁻¹ * ∫ (x : Cfg (n ^ 3)), mr 0 B (x i - x i_1) * ψ x ^ 2) + K * ∑ i, ∫ (x : Cfg (n ^ 3)), ‖(fl Θ i f - f) x‖ ^ 2) + … * 1 ≤ …
  unfold energy; unfold off at q1
  --> q1 : … ≤ (kinetic ψ + ∑ i, ∑ j ∈ univ.erase i, (fun i j => …) i j + …) + C.I * (2 * (L ^ 3 * m)) + ∫ (q : Space), ‖Φ q‖ ^ 2 * C.z q
  --> ⊢ rho * L ^ 3 * b ≤ kinetic ψ + ∫ (x : Fin (n ^ 3) → Space), coulomb n x * ψ x ^ 2
  have q4 := mul_le_mul_of_nonneg_left m1 Z0
  --> q4 : Z * m ≤ Z * (1 + e)
  subst hZ
  --> hb : b < C.μ - (2 * C.I + C.z 0) / rho - rho * B / 2 - 1 / √B;  Z0 : 0 ≤ 2 * C.I + C.z 0
  --> he : (2 + (2 * C.I + C.z 0 + 1) / rho) * e < C.μ - (2 * C.I + C.z 0) / rho - rho * B / 2 - 1 / √B - b
  --> t✝ : ∀ᶠ (a_1 : ℕ) in atTop, ((fun x => ((2 + c3 / rho) * D + E) * c2 * x⁻¹ - rho / 2 * (x ^ 3 * DD (mr 0 B) (nu x) (nu x))) ∘ len) a_1 ≤ C.μ - (2 * C.I + C.z 0) / rho - rho * B - 1 / √B - b - (1 + (2 * C.I + C.z 0 + 1) / rho) * e - (2 + c3 / rho) * c1 * a
  --> t : … ≤ C.μ - (2 * C.I + C.z 0) / rho - rho * B - 1 / √B - b - (1 + (2 * C.I + C.z 0 + 1) / rho) * e - (2 + c3 / rho) * c1 * a
  --> q4 : (2 * C.I + C.z 0) * m ≤ (2 * C.I + C.z 0) * (1 + e)
  have q5 := mul_le_mul_of_nonneg_left t (mul_pos r0 (pow_pos l 3)).le
  --> q5 : rho * L ^ 3 * (((2 + c3 / rho) * D + E) * c2 * L⁻¹ - rho / 2 * (L ^ 3 * DD (mr 0 B) (nu L) (nu L))) ≤ rho * L ^ 3 * (C.μ - (2 * C.I + C.z 0) / rho - rho * B - 1 / √B - b - (1 + (2 * C.I + C.z 0 + 1) / rho) * e - (2 + c3 / rho) * c1 * a)
  unfold rho at *
  --> r0 : 0 < 1 / 6.448 ^ 3;  ha : (2 + c3 / (1 / 6.448 ^ 3)) * c1 * a < e
  --> hN : ↑(n ^ 3) = 1 / 6.448 ^ 3 * L ^ 3
  --> q3 : … + (1 / 6.448 ^ 3 * L ^ 3 * (1 / 6.448 ^ 3 / 2 * (L ^ 3 * DD (mr 0 B) (nu L) (nu L)) - 1 / 6.448 ^ 3 * B - 1 / √B - E * (L⁻¹ * c2)) - e * L ^ 3) * 1 ≤ …
  --> hb : b < C.μ - (2 * C.I + C.z 0) / (1 / 6.448 ^ 3) - 1 / 6.448 ^ 3 * B / 2 - 1 / √B
  --> he : (2 + (2 * C.I + C.z 0 + 1) / (1 / 6.448 ^ 3)) * e < C.μ - (2 * C.I + C.z 0) / (1 / 6.448 ^ 3) - 1 / 6.448 ^ 3 * B / 2 - 1 / √B - b
  --> t✝ : ∀ᶠ (a_1 : ℕ) in atTop, ((fun x => ((2 + c3 / (1 / 6.448 ^ 3)) * D + E) * c2 * x⁻¹ - 1 / 6.448 ^ 3 / 2 * (x ^ 3 * DD (mr 0 B) (nu x) (nu x))) ∘ len) a_1 ≤ C.μ - (2 * C.I + C.z 0) / (1 / 6.448 ^ 3) - 1 / 6.448 ^ 3 * B - 1 / √B - b - (1 + (2 * C.I + C.z 0 + 1) / (1 / 6.448 ^ 3)) * e - (2 + c3 / (1 / 6.448 ^ 3)) * c1 * a
  --> t : ((2 + c3 / (1 / 6.448 ^ 3)) * D + E) * c2 * L⁻¹ - 1 / 6.448 ^ 3 / 2 * (L ^ 3 * DD (mr 0 B) (nu L) (nu L)) ≤ C.μ - (2 * C.I + C.z 0) / (1 / 6.448 ^ 3) - 1 / 6.448 ^ 3 * B - 1 / √B - b - (1 + (2 * C.I + C.z 0 + 1) / (1 / 6.448 ^ 3)) * e - (2 + c3 / (1 / 6.448 ^ 3)) * c1 * a
  --> q5 : 1 / 6.448 ^ 3 * L ^ 3 * (((2 + c3 / (1 / 6.448 ^ 3)) * D + E) * c2 * L⁻¹ - 1 / 6.448 ^ 3 / 2 * (L ^ 3 * DD (mr 0 B) (nu L) (nu L))) ≤ 1 / 6.448 ^ 3 * L ^ 3 * (C.μ - (2 * C.I + C.z 0) / (1 / 6.448 ^ 3) - 1 / 6.448 ^ 3 * B - 1 / √B - b - (1 + (2 * C.I + C.z 0 + 1) / (1 / 6.448 ^ 3)) * e - (2 + c3 / (1 / 6.448 ^ 3)) * c1 * a)
  --> ⊢ 1 / 6.448 ^ 3 * L ^ 3 * b ≤ kinetic ψ + ∫ (x : Fin (n ^ 3) → Space), coulomb n x * ψ x ^ 2
  linear_combination q1 + q2 + q3 + L ^ 3 * q4 + q5 - (C.μ - e - 2 * (a * c1 + D * (L⁻¹ * c2))) * hN
end Jel
end

/-! ## Slater -/
noncomputable section
open MeasureTheory Real Finset ComplexConjugate Filter Topology
open scoped RealInnerProductSpace SchwartzMap Matrix
namespace Jel
abbrev Z3 := Fin 3 → ℤ
abbrev Tor := UnitAddTorus (Fin 3)
def tm : Measure Tor := Measure.pi fun _ => AddCircle.haarAddCircle
instance : IsProbabilityMeasure tm := by unfold tm; /-> ⊢ IsProbabilityMeasure (Measure.pi fun x => AddCircle.haarAddCircle) -/ infer_instance
instance : tm.IsAddHaarMeasure := Measure.pi.isAddHaarMeasure _
abbrev TM (N : ℕ) : Measure (Fin N → Tor) := Measure.pi fun _ => tm
variable {N : ℕ}
instance : (TM N).IsAddHaarMeasure := Measure.pi.isAddHaarMeasure _
lemma cbd {X E : Type*} [TopologicalSpace X] [CompactSpace X] [MeasurableSpace X] [OpensMeasurableSpace X] [NormedAddCommGroup E] [SecondCountableTopology E]
    {f : X → E} (h : Continuous f) : Bd f := ⟨h.stronglyMeasurable, (HasCompactSupport.of_compactSpace f).exists_bound_of_continuous h⟩
lemma chi {X E : Type*} [TopologicalSpace X] [CompactSpace X] [MeasurableSpace X] [OpensMeasurableSpace X] [NormedAddCommGroup E] [NormedSpace ℝ E] [SecondCountableTopology E]
    (μ : Measure X) [IsFiniteMeasure μ] (f : X → E) (h : Continuous f := by fun_prop) : HI μ f (∫ x, f x ∂μ) := hi (cbd h).int
lemma hconst {X E : Type*} [MeasurableSpace X] [NormedAddCommGroup E] [NormedSpace ℝ E] [CompleteSpace E] (μ : Measure X) [IsProbabilityMeasure μ] (c : E) : HI μ (fun _ => c) c := ⟨by simp, by simp⟩
def ch (q : Z3) (x : Tor) : ℂ := UnitAddTorus.mFourier q x
@[fun_prop] lemma ch_c (q) : Continuous (ch q) := (UnitAddTorus.mFourier q).continuous
lemma ch_add (p q x) : ch (p + q) x = ch p x * ch q x := UnitAddTorus.mFourier_add
lemma ch_neg (q x) : ch (-q) x = conj (ch q x) := UnitAddTorus.mFourier_neg
lemma ch_sub (p q x) : ch (p - q) x = conj (ch q x) * ch p x := by rw [sub_eq_neg_add, ch_add, ch_neg]
@[simp] lemma ch_zero (x) : ch 0 x = 1 := by simp [ch, UnitAddTorus.mFourier_zero]
@[simp] lemma ch_norm (q x) : ‖ch q x‖ = 1 := by simp [ch, UnitAddTorus.mFourier, Circle.norm_coe]
lemma ch_addr (q x y) : ch q (x + y) = ch q x * ch q y := by simp [ch, UnitAddTorus.mFourier, AddCircle.toCircle_add, prod_mul_distrib]
lemma ch_coe (q : Z3) (x : Fin 3 → ℝ) : ch q (fun a => x a) = ex (∑ a, q a * x a) := by
  simp only [ch, UnitAddTorus.mFourier, ContinuousMap.coe_mk, fourier_coe_apply, ex, ← Complex.exp_sum, Fin.sum_univ_three]; push_cast; /-> ⊢ Complex.exp (2 * ↑π * Complex.I * ↑(q 0) * ↑(x 0) / 1 + 2 * ↑π * Complex.I * ↑(q 1) * ↑(x 1) / 1 + 2 * ↑π * Complex.I * ↑(q 2) * ↑(x 2) / 1) = Complex.exp (2 * ↑π * (↑(q 0) * ↑(x 0) + ↑(q 1) * ↑(x 1) + ↑(q 2) * ↑(x 2)) * Complex.I) -/ ring_nf
def ip (f g : Tor → ℂ) : ℂ := ∫ x, conj (f x) * g x ∂tm
lemma ip_ch (p q) : ip (ch p) (ch q) = if p = q then 1 else 0 := by
  have := orthonormal_iff_ite.1 (UnitAddTorus.orthonormal_mFourier (d := Fin 3)) p q
  --> this : inner ℂ (UnitAddTorus.mFourierLp 2 p) (UnitAddTorus.mFourierLp 2 q) = if p = q then 1 else 0
  rw [ContinuousMap.inner_toLp] at this
  --> this : ∫ (x : UnitAddTorus (Fin 3)), (UnitAddTorus.mFourier q) x * (starRingEnd ℂ) ((UnitAddTorus.mFourier p) x) = if p = q then 1 else 0
  rw [← this]; /-> ⊢ ip (ch p) (ch q) = ∫ (x : UnitAddTorus (Fin 3)), (UnitAddTorus.mFourier q) x * (starRingEnd ℂ) ((UnitAddTorus.mFourier p) x) -/ exact ieq fun _ => mul_comm _ _
lemma ch_hi (q) : HI tm (ch q) (if q = 0 then 1 else 0) := (chi tm _).to (by simpa [ip, eq_comm] using ip_ch 0 q)
lemma ip_hi {f g} (a : Continuous f) (b : Continuous g) : HI tm (fun x => conj (f x) * g x) (ip f g) := chi tm _
lemma ip_conj (f g) : conj (ip f g) = ip g f := by simp [ip, ← integral_conj, mul_comm]
abbrev Mat (κ : Type*) := Matrix κ κ ℂ
lemma det_row (A : Mat (Fin N)) : A.det = ∑ σ : Equiv.Perm (Fin N), (σ.sign : ℤ) * ∏ j, A j (σ j) := by rw [← Matrix.det_transpose, Matrix.det_apply']; /-> ⊢ ∑ σ, ↑↑(Equiv.Perm.sign σ) * ∏ i, Aᵀ (σ i) i = ∑ σ, ↑↑(Equiv.Perm.sign σ) * ∏ j, A j (σ j) -/ rfl
lemma sgn2 (σ : Equiv.Perm (Fin N)) : ((σ.sign : ℤ) : ℂ) * (σ.sign : ℤ) = 1 := by norm_cast; simp
lemma det_int (a b : Fin N → Fin N → Tor → ℂ) (ca : ∀ j h, Continuous (a j h)) (cb : ∀ j h, Continuous (b j h)) :
    HI (TM N) (fun y => conj (Matrix.of fun j h => a j h (y j)).det * (Matrix.of fun j h => b j h (y j)).det)
      (∑ σ : Equiv.Perm (Fin N), (σ.sign : ℤ) * (Matrix.of fun j h => ip (a j (σ j)) (b j h)).det) := by
  simp only [det_row, Matrix.of_apply]
  --> ⊢ HI (TM N) (fun y => (starRingEnd ℂ) (∑ σ, ↑↑(Equiv.Perm.sign σ) * ∏ j, a j (σ j) (y j)) * ∑ σ, ↑↑(Equiv.Perm.sign σ) * ∏ j, b j (σ j) (y j)) (∑ x, ↑↑(Equiv.Perm.sign x) * ∑ σ, ↑↑(Equiv.Perm.sign σ) * ∏ j, ip (a j (x j)) (b j (σ j)))
  refine (HI.su fun σ : Equiv.Perm (Fin N) => (HI.su fun τ : Equiv.Perm (Fin N) => ((chi (TM N) fun y => ∏ j, conj (a j (σ j) (y j)) * b j (τ j) (y j)).to
    (integral_fintype_prod_eq_prod fun j y => conj (a j (σ j) y) * b j (τ j) y)).cm _).cm _).cg fun y => ?_
  --> y : Fin N → Tor
  --> ⊢ ∑ i, ↑↑(Equiv.Perm.sign i) * ∑ i_1, ↑↑(Equiv.Perm.sign i_1) * ∏ j, (starRingEnd ℂ) (a j (i j) (y j)) * b j (i_1 j) (y j) = …
  rw [map_sum, sum_mul]; simp [mul_sum, prod_mul_distrib]; /-> ⊢ ∑ x, ∑ i, ↑↑(Equiv.Perm.sign x) * (↑↑(Equiv.Perm.sign i) * ((∏ x_1, (starRingEnd ℂ) (a x_1 (x x_1) (y x_1))) * ∏ x, b x (i x) (y x))) = ∑ x, ∑ i, (↑↑(Equiv.Perm.sign x) * ∏ x_1, (starRingEnd ℂ) (a x_1 (x x_1) (y x_1))) * (↑↑(Equiv.Perm.sign i) * ∏ j, b j (i j) (y j)) -/ sring
def SM (φ : Fin N → Tor → ℂ) (y : Fin N → Tor) : Mat (Fin N) := .of fun j h => φ h (y j)
variable {φ b : Fin N → Tor → ℂ}
lemma andr (ca : ∀ h, Continuous (φ h)) (cb : ∀ h, Continuous (b h)) :
    HI (TM N) (fun y => conj (SM φ y).det * (SM b y).det) (N.factorial * (Matrix.of fun j h => ip (φ j) (b h)).det) := by
  refine (det_int (fun _ => φ) (fun _ => b) (fun _ => ca) fun _ => cb).to ((seq fun σ => congrArg _ (Matrix.det_permute σ (Matrix.of fun j h => ip (φ j) (b h)))).trans ?_)
  --> ⊢ ∑ i, ↑↑(Equiv.Perm.sign i) * (↑↑(Equiv.Perm.sign i) * …) = ↑N.factorial * (Matrix.of fun j h => ip (φ j) (b h)).det
  simp [← mul_assoc, sgn2, Fintype.card_perm]
structure ON (φ : Fin N → Tor → ℂ) : Prop where
  c : ∀ h, Continuous (φ h)
  o : ∀ j h, ip (φ j) (φ h) = if j = h then 1 else 0
lemma HI.sq {X : Type*} [MeasurableSpace X] {μ : Measure X} {f : X → ℂ} {a} (h : HI μ (fun x => conj (f x) * f x) a) : HI μ (‖f ·‖ ^ 2) a.re :=
  h.re.cg fun x => by rw [Complex.conj_mul']; /-> ⊢ (↑‖f x‖ ^ 2).re = ‖f x‖ ^ 2 -/ norm_cast
lemma ON.nrm (h : ON φ) : HI (TM N) (fun y => conj (SM φ y).det * (SM φ y).det) N.factorial :=
  (andr h.c h.c).to (by simp only [h.o]; /-> ⊢ ↑N.factorial * (Matrix.of fun j h => if j = h then 1 else 0).det = ↑N.factorial -/ exact (congrArg _ Matrix.det_one).trans (mul_one _))
lemma ON.row (h : ON φ) (cb : ∀ h, Continuous (b h)) : HI (TM N) (fun y => ∑ j, ‖((SM φ y).updateRow j (SM b y j)).det‖ ^ 2) (N.factorial * (∑ h, ip (b h) (b h)).re) := by
  refine (HI.su (a := fun j => (∑ σ : Equiv.Perm (Fin N), ip (b (σ j)) (b (σ j))).re) fun j => HI.sq ?_).to ?_
  swap
  --> ⊢ ∑ i, (∑ σ, ip (b (σ i)) (b (σ i))).re = ↑N.factorial * (∑ h, ip (b h) (b h)).re
  · rw [← Complex.re_sum, sum_comm]; simp only [fun σ : Equiv.Perm (Fin N) => Equiv.sum_comp σ fun h => ip (b h) (b h)]; /-> ⊢ (∑ x, ∑ i, ip (b i) (b i)).re = ↑N.factorial * (∑ i, ip (b i) (b i)).re -/ simp [Fintype.card_perm]
  --> j : Fin N
  --> ⊢ HI (TM N) (fun x => (starRingEnd ℂ) (Matrix.updateRow (SM φ x) j (SM b x j)).det * (Matrix.updateRow (SM φ x) j (SM b x j)).det) (∑ σ, ip (b (σ j)) (b (σ j)))
  let a (i) := if i = j then b else φ
  have c (i k) : Continuous (a i k) := by unfold a; split_ifs; /-> h✝ : i = j  ⊢ Continuous (b k) -/ exacts [cb k, h.c k]
  refine ((det_int a a c c).cg fun y => ?_).to (seq fun σ => ?_)
  --> y : Fin N → Tor
  --> ⊢ (starRingEnd ℂ) (Matrix.of fun j h => a j h (y j)).det * (Matrix.of fun j h => a j h (y j)).det = (starRingEnd ℂ) (Matrix.updateRow (SM φ y) j (SM b y j)).det * (Matrix.updateRow (SM φ y) j (SM b y j)).det
  · rw [show (SM φ y).updateRow j (SM b y j) = .of fun i h => a i h (y i) by ext i h; /-> i h : Fin N  ⊢ Matrix.updateRow (SM φ y) j (SM b y j) i h = Matrix.of (fun i h => a i h (y i)) i h -/ by_cases e : i = j <;> simp [a, SM, e]]
  --> σ : Equiv.Perm (Fin N)
  --> ⊢ ↑↑(Equiv.Perm.sign σ) * (Matrix.of fun j h => ip (a j (σ j)) (a j h)).det = ip (b (σ j)) (b (σ j))
  rw [det_row, sum_eq_single σ, ← mul_assoc, sgn2, prod_eq_single j] <;> try simp +contextual [a, h.o]
  --> ⊢ ∀ (b_1 : Equiv.Perm (Fin N)), ¬b_1 = σ → ∏ j_1, ip ((if j_1 = j then b else φ) (σ j_1)) ((if j_1 = j then b else φ) (b_1 j_1)) = 0
  intro τ n
  --> τ : Equiv.Perm (Fin N);  n : ¬τ = σ
  --> ⊢ ∏ j_1, ip ((if j_1 = j then b else φ) (σ j_1)) ((if j_1 = j then b else φ) (τ j_1)) = 0
  obtain ⟨i, e, k⟩ : ∃ i ≠ j, σ i ≠ τ i := by
    by_contra! k
    --> k : ∀ (i : Fin N), i ≠ j → σ i = τ i  ⊢ False
    refine n (Equiv.ext fun i => ?_)
    --> i : Fin N  ⊢ τ i = σ i
    have := k (σ.symm (τ j)); have := k i; have := @τ.injective; /-> this✝¹ : (Equiv.symm σ) (τ j) ≠ j → σ ((Equiv.symm σ) (τ j)) = τ ((Equiv.symm σ) (τ j));  this✝ : i ≠ j → σ i = τ i;  this : Function.Injective ⇑τ -/ grind
  exact prod_eq_zero (mem_univ i) (by simp [e, h.o, k])
def DS (A B : Mat (Fin N)) : ℂ := (A.adjugate * B).trace
lemma DS_col (A B : Mat (Fin N)) : DS A B = ∑ h, (A.updateCol h (B · h)).det := by
  unfold DS Matrix.trace; refine seq fun h => ?_
  --> h : Fin N  ⊢ (Matrix.adjugate A * B).diag h = (Matrix.updateCol A h fun x => B x h).det
  rw [← Matrix.cramer_apply, Matrix.cramer_eq_adjugate_mulVec]; /-> ⊢ (Matrix.adjugate A * B).diag h = (Matrix.adjugate A *ᵥ fun x => B x h) h -/ rfl
lemma DS_upd (φ b : Fin N → Tor → ℂ) (y) : DS (SM φ y) (SM b y) = ∑ h, (SM (Function.update φ h (b h)) y).det := by
  rw [DS_col]; refine seq fun h => congrArg _ ?_
  --> h : Fin N  ⊢ (Matrix.updateCol (SM φ y) h fun x => SM b y x h) = SM (Function.update φ h (b h)) y
  ext i k; /-> i k : Fin N  ⊢ Matrix.updateCol (SM φ y) h (fun x => SM b y x h) i k = SM (Function.update φ h (b h)) y i k -/ by_cases e : k = h <;> simp [SM, e]
lemma DS_mul (A B C : Mat (Fin N)) : DS (A * C) (B * C) = DS A B * C.det := by
  rw [DS, Matrix.adjugate_mul_distrib, ← mul_assoc, Matrix.trace_mul_comm]; /-> ⊢ (C * (Matrix.adjugate C * Matrix.adjugate A * B)).trace = DS A B * Matrix.det C -/ simp [← mul_assoc, Matrix.mul_adjugate, DS, mul_comm]
def rh (q : Z3) (y : Fin N → Tor) : ℂ := ∑ j, ch q (y j)
@[fun_prop] lemma rh_c (q) : Continuous (@rh N q) := by unfold rh; /-> ⊢ Continuous fun y => ∑ j, ch q (y j) -/ fun_prop
lemma rh_neg (q) (y : Fin N → Tor) : rh (-q) y = conj (rh q y) := by simp [rh, ch_neg]
lemma DS_rh (φ : Fin N → Tor → ℂ) (q y) : DS (SM φ y) (SM (fun h x => ch q x * φ h x) y) = rh q y * (SM φ y).det := by
  rw [show SM (fun h x => ch q x * φ h x) y = .diagonal (fun j => ch q (y j)) * SM φ y by ext; simp [SM], DS, Matrix.trace_mul_comm, mul_assoc, Matrix.mul_adjugate]
  --> ⊢ ((Matrix.diagonal fun j => ch q (y j)) * Matrix.det (SM φ y) • 1).trace = rh q y * Matrix.det (SM φ y)
  simp [rh, mul_comm]
lemma ON.perp (h : ON φ) (cb : ∀ h, Continuous (b h)) (o : ∀ j h, ip (φ j) (b h) = 0) : HI (TM N) (fun y => conj (SM φ y).det * DS (SM φ y) (SM b y)) 0 ∧
    HI (TM N) (fun y => conj (DS (SM φ y) (SM b y)) * DS (SM φ y) (SM b y)) (N.factorial * ∑ h, ip (b h) (b h)) := by
  have c (i k) : Continuous (Function.update φ i (b i) k) := by rw [Function.update_apply]; split_ifs; /-> h✝ : k = i  ⊢ Continuous (b i) -/ exacts [cb _, h.c k]
  have o' (j h) : ip (b h) (φ j) = 0 := by rw [← ip_conj, o]; /-> ⊢ (starRingEnd ℂ) 0 = 0 -/ simp
  simp only [DS_upd, map_sum, mul_sum, sum_mul]
  --> ⊢ HI (TM N) (fun y => ∑ i, … * Matrix.det (SM (Function.update φ i (b i)) y)) 0 ∧ HI (TM N) (fun y => ∑ x, ∑ i, (starRingEnd ℂ) (Matrix.det (SM (Function.update φ i (b i)) y)) * Matrix.det (SM (Function.update φ x (b x)) y)) (∑ i, ↑N.factorial * ip (b i) (b i))
  refine ⟨(HI.su fun i => andr h.c (c i)).to (sum_eq_zero fun i _ => ?_), HI.su fun i => (HI.su fun j => andr (c j) (c i)).to ?_⟩
  --> i : Fin N;  x✝ : i ∈ univ
  --> ⊢ ↑N.factorial * (Matrix.of fun j h => ip (φ j) (Function.update φ i (b i) h)).det = 0
  · rw [Matrix.det_eq_zero_of_column_eq_zero i (by simp [o]), mul_zero]
  --> i : Fin N
  --> ⊢ ∑ i_1, ↑N.factorial * (Matrix.of fun j h => ip (Function.update φ i_1 (b i_1) j) (Function.update φ i (b i) h)).det = ↑N.factorial * ip (b i) (b i)
  rw [sum_eq_single i (fun j _ n => ?_) (by simp)]
  --> ⊢ ↑N.factorial * (Matrix.of fun j h => ip (Function.update φ i (b i) j) (Function.update φ i (b i) h)).det = ↑N.factorial * ip (b i) (b i)
  · refine congrArg _ (Eq.trans (b := (Matrix.diagonal fun j => if j = i then ip (b i) (b i) else 1).det) (congrArg _ ?_) (by simp))
    --> ⊢ … = Matrix.diagonal fun j => if j = i then ip (b i) (b i) else 1
    ext j k; simp only [Matrix.of_apply, Matrix.diagonal_apply, Function.update_apply]; have := h.o; /-> j k : Fin N;  this : ∀ (j h : Fin N), ip (φ j) (φ h) = if j = h then 1 else 0  ⊢ ip (if j = i then b i else φ j) (if k = i then b i else φ k) = if j = k then if j = i then ip (b i) (b i) else 1 else 0 -/ grind
  --> j : Fin N;  x✝ : j ∈ univ;  n : j ≠ i
  --> ⊢ ↑N.factorial * (Matrix.of fun j_1 h => ip (Function.update φ j (b j) j_1) (Function.update φ i (b i) h)).det = 0
  · rw [Matrix.det_eq_zero_of_row_eq_zero i fun k => ?_, mul_zero]
    --> k : Fin N
    --> ⊢ Matrix.of (fun j_1 h => ip (Function.update φ j (b j) j_1) (Function.update φ i (b i) h)) i k = 0
    simp only [Matrix.of_apply, Function.update_apply]; have := h.o; /-> this : ∀ (j h : Fin N), ip (φ j) (φ h) = if j = h then 1 else 0  ⊢ ip (if i = j then b j else φ i) (if k = i then b i else φ k) = 0 -/ grind
lemma ON.ds (h : ON φ) (cb : ∀ h, Continuous (b h)) (T : Mat (Fin N)) (o : ∀ j h, ip (φ j) (b h) = T j h) :
    HI (TM N) (fun y => conj (SM φ y).det * DS (SM φ y) (SM b y)) (N.factorial * T.trace) ∧
    HI (TM N) (fun y => conj (DS (SM φ y) (SM b y)) * DS (SM φ y) (SM b y)) (N.factorial * (conj T.trace * T.trace + ∑ h, ip (b h) (b h) - (Tᴴ * T).trace)) := by
  let d (h x) := b h x - ∑ j, φ j x * T j h
  have := h.c
  --> this : ∀ (h : Fin N), Continuous (φ h)
  have c (h) : Continuous (d h) := by fun_prop
  have e {f} (cf : Continuous f) (k) : ip f (d k) = ip f (b k) - ∑ j, ip f (φ j) * T j k :=
    (((ip_hi cf (cb k)).sub (HI.su fun j => (ip_hi cf (h.c j)).mc (T j k))).cg fun x => by simp [d, mul_sub, mul_sum, mul_assoc]).e
  have z (j k) : ip (φ j) (d k) = 0 := by simp [e (h.c j), o, h.o]
  obtain ⟨p, q⟩ := h.perp c z
  --> p : HI (TM N) (fun y => (starRingEnd ℂ) (Matrix.det (SM φ y)) * DS (SM φ y) (SM d y)) 0
  --> q : HI (TM N) (fun y => (starRingEnd ℂ) (DS (SM φ y) (SM d y)) * DS (SM φ y) (SM d y)) (↑N.factorial * ∑ h, ip (d h) (d h))
  have s (y) : DS (SM φ y) (SM b y) = DS (SM φ y) (SM d y) + (SM φ y).det * T.trace := by
    rw [show SM d y = SM b y - SM φ y * T from rfl]; /-> ⊢ DS (SM φ y) (SM b y) = DS (SM φ y) (SM b y - SM φ y * T) + Matrix.det (SM φ y) * Matrix.trace T -/ simp [DS, mul_sub, ← mul_assoc, Matrix.adjugate_mul]
  simp only [s]
  --> ⊢ HI (TM N) (fun y => … * (DS (SM φ y) (SM d y) + Matrix.det (SM φ y) * Matrix.trace T)) (↑N.factorial * Matrix.trace T) ∧ HI (TM N) (fun y => (starRingEnd ℂ) (DS (SM φ y) (SM d y) + Matrix.det (SM φ y) * Matrix.trace T) * (DS (SM φ y) (SM d y) + Matrix.det (SM φ y) * Matrix.trace T)) …
  refine ⟨((p.add (h.nrm.mc T.trace)).cg fun y => by ring).to (by ring),
    ((((q.add (p.cm (conj T.trace))).add (p.star.cm T.trace)).add (h.nrm.mc (conj T.trace * T.trace))).cg fun y => by simp; ring).to ?_⟩
  --> ⊢ ↑N.factorial * ∑ h, ip (d h) (d h) + (starRingEnd ℂ) (Matrix.trace T) * 0 + Matrix.trace T * star 0 + ↑N.factorial * ((starRingEnd ℂ) (Matrix.trace T) * Matrix.trace T) = ↑N.factorial * …
  rw [show ∑ h, ip (d h) (d h) = ∑ h, (ip (b h) (b h) - (Tᴴ * T) h h) from seq fun k => ?_]
  --> ⊢ ↑N.factorial * ∑ h, (ip (b h) (b h) - (Tᴴ * T) h h) + … + Matrix.trace T * star 0 + … = …
  · simp [Matrix.trace]; /-> ⊢ ↑N.factorial * (∑ x, ip (b x) (b x) - ∑ x, (Tᴴ * T) x x) + ↑N.factorial * ((∑ x, (starRingEnd ℂ) (T x x)) * ∑ i, T i i) = ↑N.factorial * ((∑ x, (starRingEnd ℂ) (T x x)) * ∑ i, T i i + ∑ x, ip (b x) (b x) - ∑ x, (Tᴴ * T) x x) -/ ring
  --> k : Fin N  ⊢ ip (d k) (d k) = ip (b k) (b k) - (Tᴴ * T) k k
  rw [e (c k)]; simp only [← ip_conj _ (d k), z, e (cb k)]; /-> ⊢ (starRingEnd ℂ) (ip (b k) (b k) - ∑ j, ip (b k) (φ j) * T j k) - ∑ x, (starRingEnd ℂ) 0 * T x k = ip (b k) (b k) - (Tᴴ * T) k k -/ simp [ip_conj, o, Matrix.mul_apply, mul_comm]
lemma det_d {A : ℝ → Mat (Fin N)} {B : Mat (Fin N)} {t} (h : ∀ i j, HasDerivAt (A · i j) (B i j) t) : HasDerivAt (fun t => (A t).det) (DS (A t) B) t := by
  simp only [DS_col, Matrix.det_apply']
  --> ⊢ HasDerivAt (fun t => ∑ σ, ↑↑(Equiv.Perm.sign σ) * ∏ i, A t (σ i) i) (∑ x, ∑ σ, ↑↑(Equiv.Perm.sign σ) * ∏ i, Matrix.updateCol (A t) x (fun x_1 => B x_1 x) (σ i) i) t
  rw [sum_comm]; simp only [← mul_sum]
  --> ⊢ HasDerivAt … (∑ x, ↑↑(Equiv.Perm.sign x) * ∑ i, ∏ i_1, Matrix.updateCol (A t) i (fun x => B x i) (x i_1) i_1) t
  refine .fun_sum fun σ _ => .const_mul _ ((HasDerivAt.fun_finsetProd fun i _ => h (σ i) i).congr_deriv (seq fun i => ?_))
  --> σ : Equiv.Perm (Fin N);  x✝ : σ ∈ univ;  i : Fin N
  --> ⊢ (∏ j ∈ univ.erase i, A t (σ j) j) • B (σ i) i = ∏ i_1, Matrix.updateCol (A t) i (fun x => B x i) (σ i_1) i_1
  rw [← prod_erase_mul _ _ (mem_univ i), smul_eq_mul]
  --> ⊢ (∏ j ∈ univ.erase i, A t (σ j) j) * B (σ i) i = (∏ x ∈ univ.erase i, Matrix.updateCol (A t) i (fun x => B x i) (σ x) x) * Matrix.updateCol (A t) i (fun x => B x i) (σ i) i
  congr 1; /-> ⊢ ∏ j ∈ univ.erase i, A t (σ j) j = ∏ x ∈ univ.erase i, Matrix.updateCol (A t) i (fun x => B x i) (σ x) x -/ exacts [prod_congr rfl fun j k => by simp [ne_of_mem_erase k], by simp]
lemma up_mp {X : Type*} [MeasurableSpace X] (μ : Measure X) [IsProbabilityMeasure μ] (i : Fin N) :
    MeasurePreserving (fun p : (Fin N → X) × X => Function.update p.1 i p.2) ((Measure.pi fun _ => μ).prod μ) (Measure.pi fun _ => μ) := by
  refine ⟨by fun_prop, (Measure.pi_eq fun s m => ?_).symm⟩
  --> s : Fin N → Set X;  m : ∀ (i : Fin N), MeasurableSet (s i)
  --> ⊢ (Measure.map … ((Measure.pi fun x => μ).prod μ)) (Set.univ.pi s) = ∏ i, μ (s i)
  rw [Measure.map_apply (by fun_prop) (.univ_pi m), show (fun p : (Fin N → X) × X => Function.update p.1 i p.2) ⁻¹' Set.univ.pi s = Set.univ.pi (Function.update s i .univ) ×ˢ s i by ext; simp [Function.update_apply]; /-> x✝ : (Fin N → X) × X  ⊢ (∀ (i_1 : Fin N), (if i_1 = i then x✝.2 else x✝.1 i_1) ∈ s i_1) ↔ (∀ (i_1 : Fin N), ¬i_1 = i → x✝.1 i_1 ∈ s i_1) ∧ x✝.2 ∈ s i -/ grind,
    Measure.prod_prod, Measure.pi_pi, ← prod_erase_mul _ _ (mem_univ i), ← prod_erase_mul _ _ (mem_univ i)]
  --> ⊢ (∏ x ∈ univ.erase i, μ (Function.update s i Set.univ x)) * μ (Function.update s i Set.univ i) * μ (s i) = (∏ x ∈ univ.erase i, μ (s x)) * μ (s i)
  simp; congr 1; /-> ⊢ ∏ x ∈ univ.erase i, μ (Function.update s i Set.univ x) = ∏ x ∈ univ.erase i, μ (s x) -/ exact prod_congr rfl fun j k => by simp [ne_of_mem_erase k]
end Jel
end

/-! ## Mom -/
noncomputable section
open MeasureTheory Real Finset ComplexConjugate Filter Topology
open scoped RealInnerProductSpace SchwartzMap Matrix
namespace Jel
variable {N : ℕ}
instance : SecondCountableTopology Tor := inferInstance
instance : BorelSpace Tor := inferInstance
instance : BorelSpace (Fin N → Tor) := @Pi.borelSpace _ _ _ _ _ (fun _ => inferInstance) fun _ => inferInstance
def oc (F : Finset Z3) (k : Z3) : ℝ := if k ∈ F then 1 else 0
def dz (k : Z3) : ℝ := if k = 0 then 1 else 0
lemma oc01 (F k) : oc F k = 0 ∨ oc F k = 1 := by unfold oc; /-> ⊢ (if k ∈ F then 1 else 0) = 0 ∨ (if k ∈ F then 1 else 0) = 1 -/ split_ifs <;> simp
def PW (k : Fin N → Z3) (y : Fin N → Tor) : ℂ := (SM (fun h => ch (k h)) y).det
@[fun_prop] lemma PW_c (k : Fin N → Z3) : Continuous (PW k) := by unfold PW; simp only [det_row, SM, Matrix.of_apply]; /-> ⊢ Continuous fun y => ∑ σ, ↑↑(Equiv.Perm.sign σ) * ∏ j, ch (k (σ j)) (y j) -/ fun_prop
abbrev Fk (N : ℕ) := (Fin N → Z3) → ℝ
def Om (k0 : Fin N ↪ Z3) : Fk N := fun k => (Matrix.of fun a b => if k0 a = k b then (1 : ℝ) else 0).det
def TT (a : Z3 → ℝ) (q : Z3) : Fk N →+ Fk N := .mk' (fun ξ k => ∑ i, a (k i) * ξ (k + Pi.single i q)) fun _ _ => by ext; /-> x✝ : Fin N → Z3  ⊢ ∑ i, a (x✝ i) * (x✝² + x✝¹) (x✝ + Pi.single i q) = ((fun k => ∑ i, a (k i) * x✝² (k + Pi.single i q)) + fun k => ∑ i, a (k i) * x✝¹ (k + Pi.single i q)) x✝ -/ simp [mul_add, sum_add_distrib]
def RR (q : Z3) : Fk N →+ Fk N := TT 1 q
def EE (p q : Z3) : Fk N →+ Fk N := TT (fun k => if k = p then 1 else 0) q
lemma RE (r p q) (ξ : Fk N) : RR r (EE p q ξ) = EE p q (RR r ξ) + EE (p - r) (q + r) ξ - EE p (q + r) ξ := by
  ext k; simp only [RR, EE, TT, AddMonoidHom.mk'_apply, Pi.add_apply, Pi.sub_apply, Pi.one_apply, one_mul, mul_sum]
  --> k : Fin N → Z3
  --> ⊢ ∑ x, ∑ x_1, (if k x_1 + Pi.single x r x_1 = p then 1 else 0) * ξ (k + Pi.single x r + Pi.single x_1 q) = ∑ x, ∑ i, (if k x = p then 1 else 0) * ξ (k + Pi.single x q + Pi.single i r) + ∑ x, (if k x = p - r then 1 else 0) * ξ (k + Pi.single x (q + r)) - ∑ x, (if k x = p then 1 else 0) * ξ (k + Pi.single x (q + r))
  rw [sum_comm, ← sum_add_distrib, ← sum_sub_distrib]; refine seq fun i => ?_
  --> i : Fin N
  --> ⊢ ∑ x, (if k i + Pi.single x r i = p then 1 else 0) * ξ (k + Pi.single x r + Pi.single i q) = ∑ i_1, (if k i = p then 1 else 0) * ξ (k + Pi.single i q + Pi.single i_1 r) + (if k i = p - r then 1 else 0) * ξ (k + Pi.single i (q + r)) - (if k i = p then 1 else 0) * ξ (k + Pi.single i (q + r))
  rw [add_sub_assoc, ← sub_eq_iff_eq_add', ← sum_sub_distrib, sum_eq_single i (fun j _ n => by simp [n, add_right_comm]) (by simp)]
  --> ⊢ (if k i + Pi.single i r i = p then 1 else 0) * ξ (k + Pi.single i r + Pi.single i q) - (if k i = p then 1 else 0) * ξ (k + Pi.single i q + Pi.single i r) = … - …
  simp [eq_sub_iff_add_eq, Pi.single_add, ← add_assoc, add_right_comm]
lemma RC (r s) (ξ : Fk N) : RR r (RR s ξ) = RR s (RR r ξ) := by
  ext k; simp [RR, TT]; rw [sum_comm]; /-> k : Fin N → Z3  ⊢ ∑ y, ∑ x, ξ (k + Pi.single x r + Pi.single y s) = ∑ x, ∑ x_1, ξ (k + Pi.single x s + Pi.single x_1 r) -/ simp only [add_right_comm]
variable (k0 : Fin N ↪ Z3)
def sea : Finset Z3 := univ.map k0
lemma Om_out {k : Fin N → Z3} (i) (h : k i ∉ sea k0) : Om k0 k = 0 := Matrix.det_eq_zero_of_column_eq_zero i (by simpa [sea] using h)
lemma Om_dup {k : Fin N → Z3} {i j} (n : i ≠ j) (h : k i = k j) : Om k0 k = 0 := Matrix.det_zero_of_column_eq n (by simp [h])
lemma Om_self : Om k0 k0 = 1 := by simp [Om]; /-> ⊢ (Matrix.of fun a b => if a = b then 1 else 0).det = 1 -/ exact Matrix.det_one
lemma EE_Om {p} (m : p ∈ sea k0) (q) : EE p q (Om k0) = (if q = 0 then 1 else 0 : ℕ) • Om k0 := by
  ext k
  --> k : Fin N → Z3  ⊢ (EE p q) (Om k0) k = ((if q = 0 then 1 else 0) • Om k0) k
  by_cases! h : ∃ i, k i ∉ sea k0
  --> h : ∃ i, k i ∉ sea k0
  · obtain ⟨i, h⟩ := h
    --> i : Fin N;  h : k i ∉ sea k0
    rw [Pi.smul_apply, Om_out k0 i h, smul_zero]; simp only [EE, TT, AddMonoidHom.mk'_apply]; refine sum_eq_zero fun j _ => ?_
    --> j : Fin N;  x✝ : j ∈ univ  ⊢ (if k j = p then 1 else 0) * Om k0 (k + Pi.single j q) = 0
    simp; rintro rfl; /-> m : k j ∈ sea k0  ⊢ Om k0 (k + Pi.single j q) = 0 -/ exact Om_out k0 i (by simpa [show i ≠ j by grind])
  --> h : ∀ (i : Fin N), k i ∈ sea k0
  by_cases inj : k.Injective
  --> inj : Function.Injective k
  · have e : univ.map ⟨k, inj⟩ = sea k0 := eq_of_subset_of_card_le (by simpa [subset_iff]) (by simp [sea])
    obtain ⟨i, rfl⟩ : ∃ i, k i = p := by simpa [← e] using m
    --> ⊢ (EE (k i) q) (Om k0) k = ((if q = 0 then 1 else 0) • Om k0) k
    by_cases z : q = 0 <;> simp [EE, TT, inj.eq_iff, z]
    --> z : ¬q = 0  ⊢ Om k0 (k + Pi.single i q) = 0
    by_cases m : k i + q ∈ sea k0
    --> m : k i + q ∈ sea k0
    · obtain ⟨j, l⟩ : ∃ j, k j = k i + q := by simpa [← e] using m
      have n : j ≠ i := by rintro rfl; /-> m✝ : k j ∈ sea k0;  m : k j + q ∈ sea k0;  l : k j = k j + q  ⊢ False -/ simp [z] at l
      exact Om_dup k0 n (by simp [n, l])
    --> m : k i + q ∉ sea k0
    · exact Om_out k0 i (by simpa)
  --> inj : ¬Function.Injective k
  obtain ⟨i, j, e, n⟩ := Function.not_injective_iff.1 inj
  --> i j : Fin N;  e : k i = k j;  n : i ≠ j
  rw [Pi.smul_apply, Om_dup k0 n e, smul_zero, ← self_eq_neg]
  --> ⊢ (EE p q) (Om k0) k = -(EE p q) (Om k0) k
  refine Eq.trans (Fintype.sum_equiv (Equiv.swap i j) _ _ fun a => ?_) (sum_neg_distrib _)
  --> a : Fin N
  --> ⊢ (fun k => if k = p then 1 else 0) (k a) * Om k0 (k + Pi.single a q) = -((fun k => if k = p then 1 else 0) (k ((Equiv.swap i j) a)) * Om k0 (k + Pi.single ((Equiv.swap i j) a) q))
  have := Matrix.det_permute' (Equiv.swap i j) (Matrix.of fun c b => if k0 c = (k + Pi.single (Equiv.swap i j a) q : Fin N → Z3) b then (1 : ℝ) else 0)
  --> this : ((Matrix.of fun c b => if k0 c = (k + Pi.single ((Equiv.swap i j) a) q) b then 1 else 0).submatrix id ⇑(Equiv.swap i j)).det = ↑↑(Equiv.Perm.sign (Equiv.swap i j)) * (Matrix.of fun c b => if k0 c = (k + Pi.single ((Equiv.swap i j) a) q) b then 1 else 0).det
  rw [Equiv.apply_swap_eq_self e, ← mul_neg]; congr 1
  --> ⊢ Om k0 (k + Pi.single a q) = -Om k0 (k + Pi.single ((Equiv.swap i j) a) q)
  refine Eq.trans (congrArg _ ?_) (this.trans (by simp [n, Om]))
  --> ⊢ k + Pi.single a q = fun b => (k + Pi.single ((Equiv.swap i j) a) q) ((Equiv.swap i j) b)
  ext c b; /-> c : Fin N;  b : Fin 3  ⊢ (k + Pi.single a q) c b = (k + Pi.single ((Equiv.swap i j) a) q) ((Equiv.swap i j) c) b -/ simp [Equiv.apply_swap_eq_self e, Pi.single_apply]
lemma EE_out {p} (m : p ∉ sea k0) (q ξ) : EE p q ξ k0 = 0 := by simp [sea] at m; /-> m : ∀ (x : Fin N), ¬k0 x = p -/ simp [EE, TT, m]
lemma RR_eq (q ξ) : RR q ξ k0 = ∑ p ∈ sea k0, EE p q ξ k0 := by simp [RR, EE, TT, sea]
lemma m0 (p q) : EE p q (Om k0) k0 = oc (sea k0) p * dz q := by
  by_cases m : p ∈ sea k0
  --> m : p ∈ sea k0
  · by_cases z : q = 0 <;> simp [EE_Om k0 m, oc, m, dz, z, Om_self]
  --> m : p ∉ sea k0
  · simp [EE_out k0 m, oc, m]
lemma oc_in {F p} (h : p ∈ F) : oc F p = 1 := if_pos h
lemma oc_out {F p} (h : p ∉ F) : oc F p = 0 := if_neg h
variable {q r s t : Z3}
lemma m1 (hr : r ≠ 0) (p q) : EE p q (RR r (Om k0)) k0 = oc (sea k0) p * (dz (q + r) * (1 - oc (sea k0) (p - r))) := by
  by_cases m : p ∈ sea k0; swap; /-> m : p ∉ sea k0 -/ · simp [EE_out k0 m, oc_out m]
  --> m : p ∈ sea k0
  have := congrArg (RR r · k0) (EE_Om k0 m q)
  --> this : (RR r) ((EE p q) (Om k0)) ⇑k0 = (RR r) ((if q = 0 then 1 else 0) • Om k0) ⇑k0
  simp only [RE] at this
  --> this : ((EE p q) ((RR r) (Om k0)) + (EE (p - r) (q + r)) (Om k0) - (EE p (q + r)) (Om k0)) ⇑k0 = …
  simp only [map_nsmul, Pi.add_apply, Pi.sub_apply, Pi.smul_apply, RR_eq, m0, oc_in m, show dz r = 0 from if_neg hr, mul_zero, sum_const_zero, smul_zero] at this ⊢
  --> this : (EE p q) ((RR r) (Om k0)) ⇑k0 + oc (sea k0) (p - r) * dz (q + r) - 1 * dz (q + r) = 0
  --> ⊢ (EE p q) ((RR r) (Om k0)) ⇑k0 = 1 * (dz (q + r) * (1 - oc (sea k0) (p - r)))
  linarith
def sf (F : Finset Z3) (r : Z3) : ℝ := ∑ p ∈ F, (1 - oc F (p - r))
lemma oc_sum (F : Finset Z3) (f : Z3 → ℝ) : ∑ p ∈ F, oc F p * f p = ∑ p ∈ F, f p := sum_congr rfl fun _ m => by simp [oc_in m]
lemma M2 (hr : r ≠ 0) (q) : RR q (RR r (Om k0)) k0 = dz (q + r) * sf (sea k0) r := by simp only [RR_eq, m1 k0 hr, oc_sum, sf, mul_sum]
def g2 (F : Finset Z3) (r s p : Z3) := (1 - oc F (p - r - s)) * (1 - oc F (p - r) - oc F (p - s))
lemma m2 (hr : r ≠ 0) (hs : s ≠ 0) (p q) : EE p q (RR s (RR r (Om k0))) k0 = oc (sea k0) p * (dz q * dz (r + s) * sf (sea k0) r + dz (q + r + s) * g2 (sea k0) r s p) := by
  by_cases m : p ∈ sea k0; swap; · simp [EE_out k0 m, oc_out m]
  --> m : p ∈ sea k0
  have := congrArg (fun x => RR s (RR r x) k0) (EE_Om k0 m q)
  --> this : (RR s) ((RR r) ((EE p q) (Om k0))) ⇑k0 = (RR s) ((RR r) ((if q = 0 then 1 else 0) • Om k0)) ⇑k0
  simp only [RE, map_add, map_sub] at this
  --> this : ((EE p q) ((RR s) ((RR r) (Om k0))) + (EE (p - s) (q + s)) ((RR r) (Om k0)) - (EE p (q + s)) ((RR r) (Om k0)) + ((EE (p - r) (q + r)) ((RR s) (Om k0)) + (EE (p - r - s) (q + r + s)) (Om k0) - (EE (p - r) (q + r + s)) (Om k0)) - ((EE p (q + r)) ((RR s) (Om k0)) + (EE (p - s) (q + r + s)) (Om k0) - (EE p (q + r + s)) (Om k0))) ⇑k0 = …
  simp only [map_nsmul, map_add, map_sub, Pi.add_apply, Pi.sub_apply, Pi.smul_apply, M2 k0 hr, m0, m1 k0 hr, m1 k0 hs, oc_in m, g2, add_right_comm q s, add_comm s, sub_right_comm p s] at this ⊢
  --> ⊢ … = 1 * (dz q * dz (r + s) * sf (sea k0) r + dz (q + r + s) * ((1 - oc (sea k0) (p - r - s)) * (1 - oc (sea k0) (p - r) - oc (sea k0) (p - s))))
  rw [nsmul_eq_mul, show ((if q = 0 then 1 else 0 : ℕ) : ℝ) = dz q by simp [dz]] at this
  linarith
def k3 (F : Finset Z3) (r s : Z3) := ∑ p ∈ F, g2 F r s p
lemma M3 (hq : q ≠ 0) (hr : r ≠ 0) (hs : s ≠ 0) : RR q (RR s (RR r (Om k0))) k0 = dz (q + r + s) * k3 (sea k0) r s := by
  simp only [RR_eq, m2 k0 hr hs, oc_sum, k3, mul_sum, show dz q = 0 from if_neg hq, zero_mul, zero_add]
lemma M4 (hq : q ≠ 0) (hr : r ≠ 0) (hs : s ≠ 0) (ht : t ≠ 0) (e : q + r + s + t = 0) : RR q (RR t (RR s (RR r (Om k0)))) k0 ≤
    dz (q + r) * dz (s + t) * sf (sea k0) s * sf (sea k0) r + dz (q + s) * dz (r + t) * sf (sea k0) r * sf (sea k0) s + dz (q + t) * dz (r + s) * sf (sea k0) r * sf (sea k0) t + sf (sea k0) (r + s + t) := by
  rw [RR_eq]
  --> ⊢ ∑ p ∈ sea k0, (EE p q) ((RR t) ((RR s) ((RR r) (Om k0)))) ⇑k0 ≤ …
  refine le_trans (b := ∑ p ∈ sea k0, (dz (q + r) * dz (s + t) * sf (sea k0) s * (1 - oc (sea k0) (p - r)) + dz (q + s) * dz (r + t) * sf (sea k0) r * (1 - oc (sea k0) (p - s)) + dz (q + t) * dz (r + s) * sf (sea k0) r * (1 - oc (sea k0) (p - t)) + (1 - oc (sea k0) (p - r - s - t))))
    (sum_le_sum fun p m => ?_) (by simp only [sum_add_distrib, ← mul_sum, sub_sub]; /-> ⊢ … * ∑ i ∈ sea k0, (1 - oc (sea k0) (i - r)) + … * ∑ i ∈ sea k0, (1 - oc (sea k0) (i - s)) + … * ∑ i ∈ sea k0, (1 - oc (sea k0) (i - t)) + ∑ x ∈ sea k0, (1 - oc (sea k0) (x - (r + s + t))) ≤ dz (q + r) * dz (s + t) * sf (sea k0) s * sf (sea k0) r + dz (q + s) * dz (r + t) * sf (sea k0) r * sf (sea k0) s + dz (q + t) * dz (r + s) * sf (sea k0) r * sf (sea k0) t + sf (sea k0) (r + s + t) -/ rfl)
  --> p : Z3;  m : p ∈ sea k0
  --> ⊢ … ≤ … * (1 - oc (sea k0) (p - r)) + … * (1 - oc (sea k0) (p - s)) + … * (1 - oc (sea k0) (p - t)) + (1 - oc (sea k0) (p - r - s - t))
  have := congrArg (fun x => RR t (RR s (RR r x)) k0) (EE_Om k0 m q)
  --> this : (RR t) ((RR s) ((RR r) ((EE p q) (Om k0)))) ⇑k0 = (RR t) ((RR s) ((RR r) ((if q = 0 then 1 else 0) • Om k0))) ⇑k0
  simp only [RE, if_neg hq, zero_smul, map_zero, map_add, map_sub, Pi.add_apply, Pi.sub_apply, Pi.zero_apply, m0, m1 k0 hr, m1 k0 hs, m1 k0 ht, m2 k0 hr hs, m2 k0 hr ht, m2 k0 hs ht, oc_in m, g2, show dz q = 0 from if_neg hq] at this
  simp only [add_right_comm _ s r, add_right_comm _ t r, add_right_comm _ t s, sub_right_comm _ s r, sub_right_comm _ t r, sub_right_comm _ t s, show dz (q + r + s + t) = 1 from if_pos e] at this
  have k (a b c d e f g : Z3) : let n := oc (sea k0); (1 - n g) * (1 - n a - n b - n c - n d - n e - n f + n a * (n d + n e) + n b * (n d + n f) + n c * (n e + n f)) ≤ 1 - n g := by
    simp only [oc]; split_ifs <;> norm_num
  have k := k (p - r) (p - s) (p - t) (p - r - s) (p - r - t) (p - s - t) (p - r - s - t)
  --> k : let n := oc (sea k0); (1 - n (p - r - s - t)) * (1 - n (p - r) - n (p - s) - n (p - t) - n (p - r - s) - n (p - r - t) - n (p - s - t) + n (p - r) * (n (p - r - s) + n (p - r - t)) + n (p - s) * (n (p - r - s) + n (p - s - t)) + n (p - t) * (n (p - r - t) + n (p - s - t))) ≤ 1 - n (p - r - s - t)
  dsimp only at k; linarith
def Rep (f : (Fin N → Tor) → ℂ) (ξ : Fk N) := ∀ k, HI (TM N) (fun y => conj (PW k0 y) * PW k y * f y) (N.factorial * ξ k)
lemma Rep1 : Rep k0 (fun _ => 1) (Om k0) := fun k => by
  --> ⊢ HI (TM N) (fun y => (starRingEnd ℂ) (PW (⇑k0) y) * PW k y * (fun x => 1) y) (↑N.factorial * ↑(Om k0 k))
  simp only [mul_one]
  --> ⊢ HI (TM N) (fun y => (starRingEnd ℂ) (PW (⇑k0) y) * PW k y) (↑N.factorial * ↑(Om k0 k))
  refine (andr (fun _ => ch_c _) fun _ => ch_c _).to (congrArg _ ?_)
  --> ⊢ (Matrix.of fun j h => ip (ch (k0 j)) (ch (k h))).det = ↑(Om k0 k)
  simp [Om, Matrix.det_apply', ip_ch, apply_ite Complex.ofReal]
lemma Rep.mul {k0 : Fin N ↪ Z3} {f ξ} (h : Rep k0 f ξ) (q) : Rep k0 (fun y => rh q y * f y) (RR q ξ) := fun k => by
  --> ⊢ HI (TM N) (fun y => (starRingEnd ℂ) (PW (⇑k0) y) * PW k y * (fun y => rh q y * f y) y) (↑N.factorial * ↑((RR q) ξ k))
  have e : (N.factorial * RR q ξ k : ℂ) = ∑ i, (N.factorial * ξ (k + Pi.single i q) : ℂ) := by simp [RR, TT, mul_sum]
  have t (i : Fin N) := h (k + (Pi.single i q : Fin N → Z3))
  --> t : ∀ (i : Fin N), HI (TM N) (fun y => (starRingEnd ℂ) (PW (⇑k0) y) * PW (k + Pi.single i q) y * f y) (↑N.factorial * ↑(ξ (k + Pi.single i q)))
  have t := HI.su t
  --> t : HI (TM N) (fun x => ∑ i, (starRingEnd ℂ) (PW (⇑k0) x) * PW (k + Pi.single i q) x * f x) (∑ i, ↑N.factorial * ↑(ξ (k + Pi.single i q)))
  rw [e]; refine t.cg fun y => ?_
  --> y : Fin N → Tor  ⊢ ∑ i, (starRingEnd ℂ) (PW (⇑k0) y) * PW (k + Pi.single i q) y * f y = …
  suffices ∑ i, PW (k + Pi.single i q) y = rh q y * PW k y by simp only [← sum_mul, ← mul_sum, this]; /-> this : ∑ i, PW (k + Pi.single i q) y = rh q y * PW k y  ⊢ (starRingEnd ℂ) (PW (⇑k0) y) * (rh q y * PW k y) * f y = … * (rh q y * f y) -/ ring
  rw [PW, ← DS_rh, DS_upd]; refine seq fun i => ?_
  --> i : Fin N
  --> ⊢ PW (k + Pi.single i q) y = Matrix.det (SM (Function.update (fun h => ch (k h)) i fun x => ch q x * ch (k i) x) y)
  refine congrArg (fun φ => (SM φ y).det) ?_
  --> ⊢ (fun h => ch ((k + Pi.single i q) h)) = Function.update (fun h => ch (k h)) i fun x => ch q x * ch (k i) x
  ext j x; /-> j : Fin N;  x : Tor  ⊢ ch ((k + Pi.single i q) j) x = Function.update (fun h => ch (k h)) i (fun x => ch q x * ch (k i) x) j x -/ by_cases e : j = i <;> simp [e, ch_add, mul_comm]
def dens (y : Fin N → Tor) : ℝ := ‖PW k0 y‖ ^ 2 / N.factorial
@[fun_prop] lemma dens_c : Continuous (dens k0) := by unfold dens; /-> ⊢ Continuous fun y => ‖PW (⇑k0) y‖ ^ 2 / ↑N.factorial -/ fun_prop
def EV (f : (Fin N → Tor) → ℝ) (a : ℝ) := HI (TM N) (fun y => f y * dens k0 y) a
lemma Rep.ev {k0 : Fin N ↪ Z3} {f ξ} (h : Rep k0 f ξ) : EV k0 (fun y => (f y).re) (ξ k0) := by
  refine (((h k0).re.mc (N.factorial : ℝ)⁻¹).cg fun y => ?_).to (by simp; /-> ⊢ ↑N.factorial * ξ ⇑k0 * (↑N.factorial)⁻¹ = ξ ⇑k0 -/ field_simp)
  --> y : Fin N → Tor
  --> ⊢ ((starRingEnd ℂ) (PW (⇑k0) y) * PW (⇑k0) y * f y).re * (↑N.factorial)⁻¹ = (fun y => (f y).re) y * dens k0 y
  rw [Complex.conj_mul', ← Complex.ofReal_pow, Complex.re_ofReal_mul, dens]; /-> ⊢ ‖PW (⇑k0) y‖ ^ 2 * (f y).re * (↑N.factorial)⁻¹ = (fun y => (f y).re) y * (‖PW (⇑k0) y‖ ^ 2 / ↑N.factorial) -/ ring
lemma dens_hi : HI (TM N) (dens k0) 1 := by simpa [EV, Om_self] using (Rep1 k0).ev
def co (f : (Fin N → Tor) → ℂ) (k : Fin N → Z3) : ℂ := ∫ y, conj (∏ i, ch (k i) (y i)) * f y ∂TM N
lemma co_hi {f : (Fin N → Tor) → ℂ} (c : Continuous f) (k) : HI (TM N) (fun y => conj (∏ i, ch (k i) (y i)) * f y) (co f k) := chi _ _
lemma parseval {f : (Fin N → Tor) → ℂ} (c : Continuous f) : HasSum (fun k : Fin N × Fin 3 → ℤ => ‖co f k.curry‖ ^ 2) (∫ y, ‖f y‖ ^ 2 ∂TM N) := by
  let μ : Measure (UnitAddTorus (Fin N × Fin 3)) := .pi fun _ => AddCircle.haarAddCircle
  let e : UnitAddTorus (Fin N × Fin 3) →+ Fin N → Tor := .mk' (fun x i a => x (i, a)) fun _ _ => rfl
  have ce : Continuous e := by simp [e]; /-> ⊢ Continuous fun x i a => x (i, a) -/ fun_prop
  have m : MeasurePreserving e μ (TM N) := e.measurePreserving ce (fun y => ⟨y.uncurry, rfl⟩) (by simp)
  let g : C(_, ℂ) := ⟨f ∘ e, c.comp ce⟩
  convert UnitAddTorus.hasSum_sq_mFourierCoeff (g.toLp 2 μ ℂ) using 1
  --> ⊢ … = fun i => ‖UnitAddTorus.mFourierCoeff (↑↑((ContinuousMap.toLp 2 μ ℂ) g)) i‖ ^ 2
  · ext k; congr 2
    --> k : Fin N × Fin 3 → ℤ
    --> ⊢ co f (Function.curry k) = UnitAddTorus.mFourierCoeff (↑↑((ContinuousMap.toLp 2 μ ℂ) g)) k
    refine Eq.trans (((co_hi c _).mp m).cg fun x => ?_).e.symm (UnitAddTorus.mFourierCoeff_toLp g k).symm
    --> x : UnitAddTorus (Fin N × Fin 3)
    --> ⊢ (starRingEnd ℂ) (∏ i, ch (Function.curry k i) (e x i)) * f (e x) = (UnitAddTorus.mFourier (-k)) x • g x
    rw [UnitAddTorus.mFourier_neg, smul_eq_mul]; unfold ch; congr 2; /-> ⊢ ∏ i, (UnitAddTorus.mFourier (Function.curry k i)) (e x i) = (UnitAddTorus.mFourier k) x -/ exact (Fintype.prod_prod_type fun p => fourier (k p) (x p)).symm
  --> ⊢ ∫ (y : Fin N → Tor), ‖f y‖ ^ 2 ∂TM N = ∫ (t : UnitAddTorus (Fin N × Fin 3)), ‖↑↑((ContinuousMap.toLp 2 μ ℂ) g) t‖ ^ 2
  · rw [← ((chi (TM N) (‖f ·‖ ^ 2)).mp m).e]
    --> ⊢ ∫ (x : UnitAddTorus (Fin N × Fin 3)), ‖f (e x)‖ ^ 2 ∂μ = …
    exact integral_congr_ae ((g.coeFn_toLp (p := 2) (𝕜 := ℂ) μ).mono fun x h => congrArg (‖·‖ ^ 2) h.symm)
lemma PW_perm (k : Fin N → Z3) (σ : Equiv.Perm (Fin N)) (y) : PW k (y ∘ σ) = (σ.sign : ℤ) * PW k y := Matrix.det_permute σ (SM (fun h => ch (k h)) y)
lemma poincare {G : (Fin N → Tor) → ℂ} {H : Fin N → (Fin N → Tor) → ℂ} {C : ℝ} (cG : Continuous G) (cH : ∀ i, Continuous (H i))
    (sy : ∀ (σ : Equiv.Perm (Fin N)) y, G (y ∘ σ) = G y) (ind : ∀ i y x, H i (Function.update y i x) = H i y)
    (l : ∀ i y, ‖G y - H i y‖ ≤ C) (z : ∫ y, G y * dens k0 y ∂TM N = 0) : ∫ y, ‖G y‖ ^ 2 * dens k0 y ∂TM N ≤ N * C ^ 2 := by
  have c0 : Continuous fun y => G y * PW k0 y := by fun_prop
  have c1 (i) : Continuous fun y => H i y * PW k0 y := by fun_prop
  have f0 : (N.factorial : ℂ) ≠ 0 := by simp [Nat.factorial_ne_zero]
  have z1 (k : Fin N → Z3) (i) (h : k i ∉ sea k0) : co (fun y => H i y * PW k0 y) k = 0 := by
    rw [← ((co_hi (c1 i) k).mp (up_mp tm i)).fst.e]
    --> ⊢ (∫ (x : Fin N → Tor), ∫ (y : Tor), (starRingEnd ℂ) (∏ i_1, ch (k i_1) (Function.update (x, y).1 i (x, y).2 i_1)) * (H i (Function.update (x, y).1 i (x, y).2) * PW (⇑k0) (Function.update (x, y).1 i (x, y).2)) ∂tm ∂Measure.pi fun x => tm) = 0
    refine (ieq fun y => ?_).trans (integral_zero _ _)
    --> y : Fin N → Tor
    --> ⊢ ∫ (y_1 : Tor), (starRingEnd ℂ) (∏ i_1, ch (k i_1) (Function.update (y, y_1).1 i (y, y_1).2 i_1)) * (H i (Function.update (y, y_1).1 i (y, y_1).2) * PW (⇑k0) (Function.update (y, y_1).1 i (y, y_1).2)) ∂tm = 0
    refine ((HI.su fun σ : Equiv.Perm (Fin N) => (ip_hi (ch_c (k i)) (ch_c (k0 (σ i)))).mc (conj (∏ j ∈ univ.erase i, ch (k j) (y j)) * H i y * (σ.sign : ℤ) * ∏ j ∈ univ.erase i, ch (k0 (σ j)) (y j))).cg fun x => ?_).e.trans ?_
    --> x : Tor
    --> ⊢ ∑ i_1, (starRingEnd ℂ) (ch (k i) x) * ch (k0 (i_1 i)) x * ((starRingEnd ℂ) (∏ j ∈ univ.erase i, ch (k j) (y j)) * H i y * ↑↑(Equiv.Perm.sign i_1) * ∏ j ∈ univ.erase i, ch (k0 (i_1 j)) (y j)) = (starRingEnd ℂ) (∏ i_1, ch (k i_1) (Function.update (y, x).1 i (y, x).2 i_1)) * (H i (Function.update (y, x).1 i (y, x).2) * PW (⇑k0) (Function.update (y, x).1 i (y, x).2))
    · have e (k : Fin N → Z3) : ∏ j, ch (k j) (Function.update y i x j) = ch (k i) x * ∏ j ∈ univ.erase i, ch (k j) (y j) := by
        rw [← mul_prod_erase _ _ (mem_univ i), Function.update_self]; /-> ⊢ ch (k i) x * ∏ x_1 ∈ univ.erase i, ch (k x_1) (Function.update y i x x_1) = … -/ exact congrArg _ (prod_congr rfl fun j k => by simp [ne_of_mem_erase k])
      simp only [ind, PW, det_row, SM, Matrix.of_apply, e, mul_sum, map_mul]; /-> ⊢ … = ∑ i_1, (starRingEnd ℂ) (ch (k i) x) * (starRingEnd ℂ) (∏ j ∈ univ.erase i, ch (k j) (y j)) * (H i y * (↑↑(Equiv.Perm.sign i_1) * (ch (k0 (i_1 i)) x * ∏ j ∈ univ.erase i, ch (k0 (i_1 j)) (y j)))) -/ sring
    --> ⊢ ∑ i_1, ip (ch (k i)) (ch (k0 (i_1 i))) * ((starRingEnd ℂ) (∏ j ∈ univ.erase i, ch (k j) (y j)) * H i y * ↑↑(Equiv.Perm.sign i_1) * ∏ j ∈ univ.erase i, ch (k0 (i_1 j)) (y j)) = 0
    · simp [sea, eq_comm (b := k i)] at h; /-> h : ∀ (x : Fin N), ¬k i = k0 x -/ simp [ip_ch, h]
  have z2 (k : Fin N → Z3) (h : ∀ i, k i ∈ sea k0) : co (fun y => G y * PW k0 y) k = 0 := by
    simp [sea] at h; choose τ h using h
    --> τ : Fin N → Fin N;  h : ∀ (i : Fin N), k0 (τ i) = k i
    have e (y) : PW k y = PW k0 y * (Matrix.of fun a b => if a = τ b then (1 : ℂ) else 0).det := by
      rw [PW, PW, ← Matrix.det_mul]; congr 1; ext; /-> i✝ j✝ : Fin N  ⊢ SM (fun h => ch (k h)) y i✝ j✝ = (SM (fun h => ch (k0 h)) y * Matrix.of fun a b => if a = τ b then 1 else 0) i✝ j✝ -/ simp [SM, Matrix.mul_apply, h]
    have m (σ : Equiv.Perm (Fin N)) : MeasurePreserving (fun y : Fin N → Tor => y ∘ σ) (TM N) (TM N) :=
      (AddMonoidHom.mk' (fun y : Fin N → Tor => y ∘ σ) fun _ _ => rfl).measurePreserving (by simp; fun_prop) (fun y => ⟨y ∘ σ.symm, by ext1; simp⟩) rfl
    have := ((HI.su fun σ => (co_hi c0 k).mp (m σ)).cg (g := fun y => conj (PW k y) * (G y * PW k0 y)) fun y => by
      --> y : Fin N → Tor
      --> ⊢ ∑ i, (starRingEnd ℂ) (∏ i_1, ch (k i_1) ((y ∘ ⇑i) i_1)) * (G (y ∘ ⇑i) * PW (⇑k0) (y ∘ ⇑i)) = (starRingEnd ℂ) (PW k y) * (G y * PW (⇑k0) y)
      rw [show PW k y = _ from Matrix.det_apply' _]; simp [sy, PW_perm, SM, sum_mul]; sring).uq
      (((chi (TM N) fun y => G y * dens k0 y).mc (N.factorial * conj (Matrix.of fun a b => if a = τ b then (1 : ℂ) else 0).det)).cg fun y => by
        --> y : Fin N → Tor
        --> ⊢ G y * ↑(dens k0 y) * (↑N.factorial * (starRingEnd ℂ) (Matrix.of fun a b => if a = τ b then 1 else 0).det) = (starRingEnd ℂ) (PW k y) * (G y * PW (⇑k0) y)
        simp [e, dens, ← Complex.conj_mul']; /-> ⊢ G y * ((starRingEnd ℂ) (PW (⇑k0) y) * PW (⇑k0) y / ↑N.factorial) * … = (starRingEnd ℂ) (PW (⇑k0) y) * (starRingEnd ℂ) (Matrix.of fun a b => if a = τ b then 1 else 0).det * (G y * PW (⇑k0) y) -/ field_simp)
    --> this : ∑ i, co (fun y => G y * PW (⇑k0) y) k = (∫ (x : Fin N → Tor), G x * ↑(dens k0 x) ∂TM N) * (↑N.factorial * (starRingEnd ℂ) (Matrix.of fun a b => if a = τ b then 1 else 0).det)
    simpa [z] using this
  have := hasSum_le (fun k => ?_) (parseval c0) (hasSum_sum (s := univ) fun i _ => parseval (c0.fun_sub (c1 i)))
  --> this : ∫ (y : Fin N → Tor), ‖G y * PW (⇑k0) y‖ ^ 2 ∂TM N ≤ ∑ i, ∫ (y : Fin N → Tor), ‖G y * PW (⇑k0) y - H i y * PW (⇑k0) y‖ ^ 2 ∂TM N
  · have k (i) := (chi (TM N) fun y => ‖G y * PW k0 y - H i y * PW k0 y‖ ^ 2).le ((dens_hi k0).cm (C ^ 2 * N.factorial)) fun y => by
      --> i : Fin N;  y : Fin N → Tor
      --> ⊢ ‖G y * PW (⇑k0) y - H i y * PW (⇑k0) y‖ ^ 2 ≤ C ^ 2 * ↑N.factorial * dens k0 y
      grw [← sub_mul, norm_mul, l, dens]; field_simp; /-> ⊢ C ^ 2 * ‖PW (⇑k0) y‖ ^ 2 ≤ C ^ 2 * ‖PW (⇑k0) y‖ ^ 2 -/ rfl
    --> k : ∀ (i : Fin N), ∫ (x : Fin N → Tor), ‖G x * PW (⇑k0) x - H i x * PW (⇑k0) x‖ ^ 2 ∂TM N ≤ C ^ 2 * ↑N.factorial * 1
    grw [sle k] at this
    --> this : ∫ (y : Fin N → Tor), ‖G y * PW (⇑k0) y‖ ^ 2 ∂TM N ≤ ∑ i, C ^ 2 * ↑N.factorial * 1
    simp only [dens, ← mul_div_assoc, integral_div, ← mul_pow, ← norm_mul]
    --> ⊢ (∫ (a : Fin N → Tor), ‖G a * PW (⇑k0) a‖ ^ 2 ∂TM N) / ↑N.factorial ≤ ↑N * C ^ 2
    grw [this]; simp; field_simp; /-> ⊢ ↑N * C ^ 2 ≤ ↑N * C ^ 2 -/ rfl
  --> k : Fin N × Fin 3 → ℤ
  --> ⊢ ‖co (fun y => G y * PW (⇑k0) y) (Function.curry k)‖ ^ 2 ≤ ∑ i, ‖co (fun i_1 => G i_1 * PW (⇑k0) i_1 - H i i_1 * PW (⇑k0) i_1) (Function.curry k)‖ ^ 2
  by_cases! h : ∀ i, k.curry i ∈ sea k0
  --> h : ∀ (i : Fin N), Function.curry k i ∈ sea k0
  · rw [z2 _ h]; simp; /-> ⊢ 0 ≤ ∑ i, ‖co (fun i_1 => G i_1 * PW (⇑k0) i_1 - H i i_1 * PW (⇑k0) i_1) (Function.curry k)‖ ^ 2 -/ positivity
  --> h : ∃ i, Function.curry k i ∉ sea k0
  obtain ⟨i, h⟩ := h
  --> i : Fin N;  h : Function.curry k i ∉ sea k0
  refine le_trans ?_ (single_le_sum (fun _ _ => by positivity) (mem_univ i))
  --> ⊢ ‖co (fun y => G y * PW (⇑k0) y) (Function.curry k)‖ ^ 2 ≤ ‖co (fun i_1 => G i_1 * PW (⇑k0) i_1 - H i i_1 * PW (⇑k0) i_1) (Function.curry k)‖ ^ 2
  rw [show co (fun y => G y * PW k0 y - H i y * PW k0 y) k.curry = _ from (((co_hi c0 k.curry).sub (co_hi (c1 i) k.curry)).cg fun _ => (mul_sub ..).symm).e, z1 _ i h, sub_zero]
end Jel
end

/-! ## Win -/
noncomputable section
open MeasureTheory Real Finset ComplexConjugate Filter Topology
open scoped RealInnerProductSpace SchwartzMap Matrix
namespace Jel
variable {N : ℕ} {δ L t : ℝ}
def c1 (δ t : ℝ) : ℝ := sin (π / 2 * (smoothTransition (t / δ) - smoothTransition ((t - 1) / δ)))
@[fun_prop] lemma c1_s : ContDiff ℝ (⊤ : ℕ∞) (c1 δ) := by unfold c1; /-> ⊢ ContDiff ℝ ↑⊤ fun t => sin (π / 2 * ((t / δ).smoothTransition - ((t - 1) / δ).smoothTransition)) -/ fun_prop
@[fun_prop] lemma c1_c : Continuous (c1 δ) := c1_s.continuous
lemma st0 (d : 0 < δ) (h : t ≤ 0) : smoothTransition (t / δ) = 0 := smoothTransition.zero_of_nonpos (div_nonpos_of_nonpos_of_nonneg h d.le)
lemma st1 (d : 0 < δ) (h : δ ≤ t) : smoothTransition (t / δ) = 1 := smoothTransition.one_of_one_le ((one_le_div d).2 h)
lemma c1_z (d : 0 < δ) (d1 : δ ≤ 1) (h : t ∉ Set.Ioc 0 2) : c1 δ t = 0 := by
  rcases le_or_gt t 0 with k | k
  --> k : t ≤ 0
  · rw [c1, st0 d k, st0 d (by linarith)]; /-> ⊢ sin (π / 2 * (0 - 0)) = 0 -/ simp
  --> k : 0 < t
  · simp [k] at h; rw [c1, st1 d (by linarith), st1 d (by linarith)]; /-> h : 2 < t  ⊢ sin (π / 2 * (1 - 1)) = 0 -/ simp
lemma c1_nn (d : 0 < δ) (t) : 0 ≤ c1 δ t := by
  have := smoothTransition.monotone (show (t - 1) / δ ≤ t / δ by gcongr; /-> ⊢ t - 1 ≤ t -/ simp)
  --> this : ((t - 1) / δ).smoothTransition ≤ (t / δ).smoothTransition
  have := smoothTransition.le_one (t / δ); have := smoothTransition.nonneg ((t - 1) / δ); have := pi_pos
  --> this✝¹ : (t / δ).smoothTransition ≤ 1;  this✝ : 0 ≤ ((t - 1) / δ).smoothTransition;  this : 0 < π
  exact sin_nonneg_of_nonneg_of_le_pi (by nlinarith) (by nlinarith)
lemma c1_hi (d : 0 < δ) (d1 : δ ≤ 1) {f : UnitAddCircle → ℝ} (b : Bd f) : HI volume (fun t => c1 δ t ^ 2 * f t) (∫ x, f x ∂AddCircle.haarAddCircle) := by
  have i : Integrable fun t => c1 δ t ^ 2 * f t := imul (Continuous.integrable_of_hasCompactSupport (by fun_prop) (.intro (isCompact_Icc (a := 0) (b := 2)) fun t h => by
    --> t : ℝ;  h : t ∉ Set.Icc 0 2  ⊢ c1 δ t ^ 2 = 0
    simp [c1_z d d1 fun k => h (Set.Ioc_subset_Icc_self k)])) (b.comp AddCircle.measurable_mk')
  refine ⟨i, ?_⟩
  --> ⊢ ∫ (x : ℝ), c1 δ x ^ 2 * f ↑x = ∫ (x : AddCircle 1), f x ∂AddCircle.haarAddCircle
  have e := intervalIntegral.integral_comp_add_right (a := 0) (b := 1) (fun t => c1 δ t ^ 2 * f t) 1
  --> e : ∫ (x : ℝ) in 0..1, c1 δ (x + 1) ^ 2 * f ↑(x + 1) = ∫ (x : ℝ) in 0 + 1..1 + 1, c1 δ x ^ 2 * f ↑x
  rw [zero_add, one_add_one_eq_two] at e
  --> e : ∫ (x : ℝ) in 0..1, c1 δ (x + 1) ^ 2 * f ↑(x + 1) = ∫ (x : ℝ) in 1..2, c1 δ x ^ 2 * f ↑x
  rw [← intervalIntegral.integral_eq_integral_of_support_subset (a := 0) (b := 2) (Function.support_subset_iff'.2 fun t h => by simp [c1_z d d1 h]),
    ← intervalIntegral.integral_add_adjacent_intervals (b := 1) i.intervalIntegrable i.intervalIntegrable, ← e, ← intervalIntegral.integral_add i.intervalIntegrable (i.comp_add_right 1).intervalIntegrable,
    AddCircle.integral_haarAddCircle, ← AddCircle.intervalIntegral_preimage 1 0, zero_add, inv_one, one_smul]
  --> ⊢ ∫ (x : ℝ) in 0..1, c1 δ x ^ 2 * f ↑x + c1 δ (x + 1) ^ 2 * f ↑(x + 1) = ∫ (a : ℝ) in 0..1, f ↑a
  refine intervalIntegral.integral_congr fun t h => ?_
  --> t : ℝ;  h : t ∈ Set.uIcc 0 1  ⊢ c1 δ t ^ 2 * f ↑t + c1 δ (t + 1) ^ 2 * f ↑(t + 1) = f ↑t
  simp at h
  --> h : 0 ≤ t ∧ t ≤ 1
  simp [c1, st0 d (sub_nonpos.2 h.2), st1 (t := t + 1) d (by linarith), mul_sub, sin_pi_div_two_sub, ← add_mul]
lemma c1_d : ∃ J : ℝ, ∀ δ > 0, ∃ (g : ℝ → ℝ) (j : ℝ), (∀ t, HasDerivAt (c1 δ) (g t * c1 δ t) t) ∧ HI volume (fun t => c1 δ t ^ 2 * g t ^ 2) j ∧ j ≤ J / δ := by
  have s : ContDiff ℝ (1 : ℕ∞) smoothTransition := smoothTransition.contDiff
  have i : Integrable (deriv smoothTransition · ^ 2) := ((s.continuous_deriv le_rfl).pow 2).integrable_of_hasCompactSupport (.intro (isCompact_Icc (a := 0) (b := 1)) fun t h => by
    --> t : ℝ;  h : t ∉ Set.Icc 0 1  ⊢ (deriv smoothTransition ^ 2) t = 0
    simp at h ⊢
    --> h : 0 ≤ t → 1 < t  ⊢ deriv smoothTransition t = 0
    rcases le_total t 0 with k | k
    --> k : t ≤ 0
    · exact IsLocalMin.deriv_eq_zero (.of_forall fun x => (smoothTransition.zero_of_nonpos k).trans_le (smoothTransition.nonneg x))
    --> k : 0 ≤ t
    · exact IsLocalMax.deriv_eq_zero (.of_forall fun x => (smoothTransition.le_one x).trans (smoothTransition.one_of_one_le (h k).le).ge))
  refine ⟨π ^ 2 * ∫ t, deriv smoothTransition t ^ 2, fun δ d => ?_⟩
  --> δ : ℝ;  d : δ > 0  ⊢ ∃ g j, … ∧ … ∧ j ≤ (π ^ 2 * ∫ (t : ℝ), deriv smoothTransition t ^ 2) / δ
  have i1 : HI volume (fun t => deriv smoothTransition (t / δ) ^ 2) _ := ⟨i.comp_div d.ne', Measure.integral_comp_div (deriv smoothTransition · ^ 2) δ⟩
  --> i1 : HI volume (fun t => deriv smoothTransition (t / δ) ^ 2) (|δ| • ∫ (y : ℝ), deriv smoothTransition y ^ 2)
  have i2 := (i1.add (i1.mp (measurePreserving_sub_right _ 1))).cm (π ^ 2 / 2 / δ ^ 2)
  --> i2 : HI volume (fun x => π ^ 2 / 2 / δ ^ 2 * (deriv smoothTransition (x / δ) ^ 2 + deriv smoothTransition ((x - 1) / δ) ^ 2)) (π ^ 2 / 2 / δ ^ 2 * ((|δ| • ∫ (y : ℝ), deriv smoothTransition y ^ 2) + |δ| • ∫ (y : ℝ), deriv smoothTransition y ^ 2))
  have d1 (t) : HasDerivAt (fun t => smoothTransition (t / δ)) _ t := (s.differentiable (by simp) _).hasDerivAt.comp t ((hasDerivAt_id' t).div_const δ)
  --> d1 : ∀ (t : ℝ), HasDerivAt (fun t => (t / δ).smoothTransition) (deriv smoothTransition (t / δ) * (1 / δ)) t
  have l (t) : deriv (c1 δ) t ^ 2 ≤ π ^ 2 / 2 / δ ^ 2 * (deriv smoothTransition (t / δ) ^ 2 + deriv smoothTransition ((t - 1) / δ) ^ 2) := by
    grw [show deriv (c1 δ) t = _ from (((d1 t).sub ((d1 (t - 1)).comp_sub_const t 1)).const_mul (π / 2)).sin.deriv, mul_pow, cos_sq_le_one]
    --> ⊢ 1 * (π / 2 * (deriv smoothTransition (t / δ) * (1 / δ) - … * (1 / δ))) ^ 2 ≤ π ^ 2 / 2 / δ ^ 2 * (deriv smoothTransition (t / δ) ^ 2 + deriv smoothTransition ((t - 1) / δ) ^ 2)
    linear_combination sq_nonneg (π / 2 / δ * (deriv smoothTransition (t / δ) + deriv smoothTransition ((t - 1) / δ)))
  have e (t) : deriv (c1 δ) t / c1 δ t * c1 δ t = deriv (c1 δ) t := div_mul_cancel_of_imp fun h => IsLocalMin.deriv_eq_zero (.of_forall fun x => h.trans_le (c1_nn d x))
  have i3 := hi (i2.i.mono' (f := (deriv (c1 δ) · ^ 2)) ((measurable_deriv _).pow_const 2).aestronglyMeasurable (.of_forall (by simpa using l)))
  --> i3 : HI volume (fun x => deriv (c1 δ) x ^ 2) (∫ (x : ℝ), deriv (c1 δ) x ^ 2)
  refine ⟨fun t => deriv (c1 δ) t / c1 δ t, _, fun t => ?_, i3.cg fun t => by rw [← mul_pow, mul_comm, e], (i3.le i2 l).trans_eq ?_⟩
  --> t : ℝ  ⊢ HasDerivAt (c1 δ) ((fun t => deriv (c1 δ) t / c1 δ t) t * c1 δ t) t
  · rw [e]; /-> ⊢ HasDerivAt (c1 δ) (deriv (c1 δ) t) t -/ exact (c1_s.differentiable (by simp) t).hasDerivAt
  --> ⊢ π ^ 2 / 2 / δ ^ 2 * ((|δ| • ∫ (y : ℝ), deriv smoothTransition y ^ 2) + |δ| • ∫ (y : ℝ), deriv smoothTransition y ^ 2) = …
  · rw [abs_of_pos d, smul_eq_mul]; field_simp; /-> ⊢ (∫ (y : ℝ), deriv smoothTransition y ^ 2) * (1 + 1) = 2 * ∫ (y : ℝ), deriv smoothTransition y ^ 2 -/ ring
def wm {X : Type*} [MeasureSpace X] (χ : X → ℝ) : Measure X := volume.withDensity fun x => .ofReal (χ x ^ 2)
lemma wm_iff {X E : Type*} [MeasureSpace X] [NormedAddCommGroup E] [NormedSpace ℝ E] {χ : X → ℝ} (m : Measurable χ) {f : X → E} {a} : HI (wm χ) f a ↔ HI volume (fun x => χ x ^ 2 • f x) a := by
  have m := (m.pow_const 2).ennreal_ofReal
  --> m : Measurable fun x => ENNReal.ofReal (χ x ^ 2)
  have e := integral_withDensity_eq_integral_toReal_smul (μ := volume) m (by simp) f
  --> e : (∫ (x : X), f x ∂volume.withDensity fun x => ENNReal.ofReal (χ x ^ 2)) = ∫ (x : X), (ENNReal.ofReal (χ x ^ 2)).toReal • f x
  have i := integrable_withDensity_iff_integrable_smul' (μ := volume) m (by simp) (g := f)
  --> i : Integrable f (volume.withDensity fun x => ENNReal.ofReal (χ x ^ 2)) ↔ Integrable (fun x => (ENNReal.ofReal (χ x ^ 2)).toReal • f x) volume
  simp only [ENNReal.toReal_ofReal (sq_nonneg _)] at e i
  --> e : (∫ (x : X), f x ∂volume.withDensity fun x => ENNReal.ofReal (χ x ^ 2)) = ∫ (x : X), χ x ^ 2 • f x
  --> i : … ↔ Integrable (fun x => χ x ^ 2 • f x) volume
  exact ⟨fun h => ⟨i.1 h.i, e ▸ h.e⟩, fun h => ⟨i.2 h.i, e.trans h.e⟩⟩
lemma HI.pi {X : Type*} [MeasureSpace X] [SigmaFinite (volume : Measure X)] {f : Fin N → X → ℝ} {a : Fin N → ℝ} (h : ∀ i, HI volume (f i) (a i)) :
    HI volume (fun x : Fin N → X => ∏ i, f i (x i)) (∏ i, a i) := ⟨.fintype_prod fun i => (h i).i, by simp [integral_fintype_prod_volume_eq_prod, (h _).e]⟩
lemma wm_prob {X : Type*} [MeasureSpace X] {χ : X → ℝ} (m : Measurable χ) (h : HI volume (χ · ^ 2) 1) : IsProbabilityMeasure (wm χ) :=
  isProbabilityMeasure_iff_real.2 (by simpa using ((wm_iff m).2 (h.mc 1)).e)
lemma mp_pi {X Y : Type*} [MeasurableSpace X] [MeasurableSpace Y] {μ : Measure X} {ν : Measure Y} [IsProbabilityMeasure ν] {T : X → Fin N → Y} (m : Measurable T)
    (h : ∀ f : Fin N → Y → ℝ, (∀ i, Bd (f i)) → HI μ (fun x => ∏ i, f i (T x i)) (∏ i, ∫ y, f i y ∂ν)) : MeasurePreserving T μ (.pi fun _ => ν) := by
  classical
  have : IsProbabilityMeasure μ := isProbabilityMeasure_iff_real.2 (by simpa using (h _ fun _ => .const 1).e)
  refine ⟨m, (Measure.pi_eq fun s k => ?_).symm⟩
  --> s : Fin N → Set Y;  k : ∀ (i : Fin N), MeasurableSet (s i)
  --> ⊢ (Measure.map T μ) (Set.univ.pi s) = ∏ i, ν (s i)
  have := (h (fun i => (s i).indicator 1) fun i => ⟨stronglyMeasurable_const.indicator (k i), 1, fun x => by unfold Set.indicator; split_ifs <;> simp⟩).e
  --> this : ∫ (x : X), ∏ i, (s i).indicator 1 (T x i) ∂μ = ∏ i, ∫ (y : Y), (s i).indicator 1 y ∂ν
  simp only [integral_indicator_one (k _)] at this
  --> this : ∫ (x : X), ∏ i, (s i).indicator 1 (T x i) ∂μ = ∏ x, ν.real (s x)
  rw [Measure.map_apply m (.univ_pi k), ← ofReal_measureReal, ← integral_indicator_one (m (.univ_pi k)), Eq.trans (ieq fun x => ?_) this, ENNReal.ofReal_prod_of_nonneg] <;> simp [Set.indicator, prod_boole]
lemma wm_pi {χ : Space → ℝ} (m : Measurable χ) [IsProbabilityMeasure (wm χ)] {f : Cfg N → ℝ} {a} (h : HI (.pi fun _ => wm χ) f a) : HI volume (fun x => (∏ i, χ (x i)) ^ 2 * f x) a := by
  have k : Measurable fun x : Cfg N => ∏ i, χ (x i) := by fun_prop
  exact (wm_iff k).1 (h.mp (mp_pi measurable_id fun f b => (wm_iff k).2 ((HI.pi fun i => (wm_iff m).1 (hi (b i).int)).cg fun x => by simp [prod_mul_distrib, prod_pow])))
def pr (L : ℝ) (x : Space) : Tor := fun a => (L⁻¹ * x a : ℝ)
@[fun_prop] lemma pr_c : Continuous (pr L) := by unfold pr; /-> ⊢ Continuous fun x a => ↑(L⁻¹ * x.ofLp a) -/ fun_prop
structure Win (L δ J : ℝ) (χ : Space → ℝ) : Prop where
  s : ContDiff ℝ (⊤ : ℕ∞) χ
  cs : HasCompactSupport χ
  le : ∀ x, χ x ^ 2 ≤ L⁻¹ ^ 3
  hi : HI volume (χ · ^ 2) 1
  mp : MeasurePreserving (pr L) (wm χ) tm
  near : ∫ x, ‖χ x ^ 2 - nu L x‖ ≤ 6 * δ
  d : ∀ a, ∃ (g : Space → ℝ) (j : ℝ), (∀ x, HasDerivAt (fun t : ℝ => χ (x + t • EuclideanSpace.single a 1)) (g x * χ x) 0) ∧ HI (wm χ) (g · ^ 2) j ∧ j ≤ L⁻¹ ^ 2 * (J / δ)
lemma prod_d {f : Fin N → ℝ → ℝ} (i) {g} (h : HasDerivAt (f i) (g * f i 0) 0) (k : ∀ j ≠ i, ∀ t, f j t = f j 0) : HasDerivAt (fun t => ∏ j, f j t) (g * ∏ j, f j 0) 0 := by
  simp only [← mul_prod_erase _ _ (mem_univ i), ← mul_assoc]
  --> ⊢ HasDerivAt (fun t => f i t * ∏ j ∈ univ.erase i, f j t) (g * f i 0 * ∏ j ∈ univ.erase i, f j 0) 0
  exact (h.mul_const _).congr_of_eventuallyEq (.of_forall fun t => congrArg _ (prod_congr rfl fun j m => k j (ne_of_mem_erase m) t))
lemma ex_win : ∃ J, ∀ L > 0, ∀ δ > 0, δ ≤ 1 → ∃ χ, Win L δ J χ := by
  obtain ⟨J, h⟩ := c1_d
  --> J : ℝ
  --> h : ∀ δ > 0, ∃ g j, (∀ (t : ℝ), HasDerivAt (c1 δ) (g t * c1 δ t) t) ∧ HI volume (fun t => c1 δ t ^ 2 * g t ^ 2) j ∧ j ≤ J / δ
  refine ⟨J, fun L l δ d d1 => ?_⟩
  --> L : ℝ;  l : L > 0;  δ : ℝ;  d : δ > 0;  d1 : δ ≤ 1
  obtain ⟨g, j, dg, ig, lj⟩ := h δ d
  --> g : ℝ → ℝ;  j : ℝ;  dg : ∀ (t : ℝ), HasDerivAt (c1 δ) (g t * c1 δ t) t
  --> ig : HI volume (fun t => c1 δ t ^ 2 * g t ^ 2) j;  lj : j ≤ J / δ
  let χ (x : Space) := √(L⁻¹ ^ 3) * ∏ a, c1 δ (L⁻¹ * x a)
  have s : ContDiff ℝ (⊤ : ℕ∞) χ := by fun_prop
  have m := s.continuous.measurable
  --> m : Measurable χ
  have e (x) : χ x ^ 2 = L⁻¹ ^ 3 * ∏ a, c1 δ (L⁻¹ * x a) ^ 2 := by rw [mul_pow, sq_sqrt (by positivity), prod_pow]
  have p {f : Fin 3 → ℝ → ℝ} {a : Fin 3 → ℝ} (h : ∀ i, HI volume (f i) (a i)) : HI volume (fun x : Space => L⁻¹ ^ 3 * ∏ i, f i (L⁻¹ * x i)) (∏ i, a i) :=
    ((HI.pi h).mp (PiLp.volume_preserving_ofLp _)).scale (inv_pos.2 l)
  have q {f : Fin 3 → ℝ → ℝ} {a : Fin 3 → ℝ} (h : ∀ i, HI volume (fun t => c1 δ t ^ 2 * f i t) (a i)) : HI (wm χ) (fun x : Space => ∏ i, f i (L⁻¹ * x i)) (∏ i, a i) :=
    (wm_iff m).2 ((p h).cg fun x => by rw [e, prod_mul_distrib, smul_eq_mul, mul_assoc])
  have i0 : HI volume (c1 δ · ^ 2) 1 := by simpa using c1_hi d d1 (.const 1)
  have i : HI volume (χ · ^ 2) 1 := by simpa only [e, prod_const_one] using p fun _ => i0
  refine ⟨χ, s, ?_, fun x => ?_, i, mp_pi pr_c.measurable fun f b => q fun i => c1_hi d d1 (b i), ?_, fun a => ⟨fun x => L⁻¹ * g (L⁻¹ * x a), L⁻¹ ^ 2 * j, fun x => ?_, ?_, by gcongr⟩⟩
  --> ⊢ HasCompactSupport χ
  · refine (HasCompactSupport.comp_smul (f := fun x : Space => ∏ a, c1 δ (x a)) (.intro ((PiLp.homeomorph 2 _).isCompact_preimage.2 (isCompact_Icc (a := 0) (b := 2))) fun x h => ?_) (inv_ne_zero l.ne')).mul_left
    --> x : Space;  h : x ∉ ⇑(PiLp.homeomorph 2 fun x => ℝ) ⁻¹' Set.Icc 0 2  ⊢ ∏ a, c1 δ (x.ofLp a) = 0
    contrapose! h
    --> h : ∏ a, c1 δ (x.ofLp a) ≠ 0  ⊢ x ∈ ⇑(PiLp.homeomorph 2 fun x => ℝ) ⁻¹' Set.Icc 0 2
    have this (a) : x a ∈ Set.Ioc 0 2 := by_contra fun k => h (prod_eq_zero (mem_univ a) (c1_z d d1 k))
    exact ⟨fun a => (this a).1.le, fun a => (this a).2⟩
  --> x : Space  ⊢ χ x ^ 2 ≤ L⁻¹ ^ 3
  · rw [e]; /-> ⊢ L⁻¹ ^ 3 * ∏ a, c1 δ (L⁻¹ * x.ofLp a) ^ 2 ≤ L⁻¹ ^ 3 -/ exact mul_le_of_le_one_right (by positivity) (prod_le_one (fun _ _ => sq_nonneg _) fun _ _ => sin_sq_le_one _)
  --> ⊢ ∫ (x : Space), ‖χ x ^ 2 - nu L x‖ ≤ 6 * δ
  · have k := p (f := fun _ => (Set.Icc δ 1).indicator 1) fun _ => ⟨(integrableOn_const (C := 1) (by simp)).integrable_indicator measurableSet_Icc, integral_indicator_one measurableSet_Icc⟩
    --> k : HI volume (fun x => L⁻¹ ^ 3 * ∏ i, (Set.Icc δ 1).indicator 1 (L⁻¹ * x.ofLp i)) (∏ i, volume.real (Set.Icc δ 1))
    refine ((hi (i.sub (nu_hi l)).i.norm).le ((i.add (nu_hi l)).sub (k.cm 2)) fun x => ?_).trans (by simp [d1]; /-> ⊢ 1 + 1 ≤ 6 * δ + 2 * (1 - δ) ^ 3 -/ nlinarith [mul_pos d d])
    --> x : Space
    --> ⊢ ‖χ x ^ 2 - nu L x‖ ≤ χ x ^ 2 + nu L x - 2 * (L⁻¹ ^ 3 * ∏ i, (Set.Icc δ 1).indicator 1 (L⁻¹ * x.ofLp i))
    by_cases! h : ∀ a, L⁻¹ * x a ∈ Set.Icc δ 1
    --> h : ∀ (a : Fin 3), L⁻¹ * x.ofLp a ∈ Set.Icc δ 1
    · have : L⁻¹ • x ∈ cube := ⟨fun a => d.le.trans (h a).1, fun a => (h a).2⟩
      simp [e, nu, cb, this, Set.indicator_of_mem (h _), c1, st1 d (h _).1, st0 d (sub_nonpos.2 (h _).2), two_mul]
    --> h : ∃ a, L⁻¹ * x.ofLp a ∉ Set.Icc δ 1
    · obtain ⟨a, h⟩ := h
      --> a : Fin 3;  h : L⁻¹ * x.ofLp a ∉ Set.Icc δ 1
      rw [prod_eq_zero (mem_univ a) (Set.indicator_of_notMem h _)]
      --> ⊢ ‖χ x ^ 2 - nu L x‖ ≤ χ x ^ 2 + nu L x - 2 * (L⁻¹ ^ 3 * 0)
      have := nu_nn l x; have := sq_nonneg (χ x)
      --> this✝ : 0 ≤ nu L x;  this : 0 ≤ χ x ^ 2
      exact abs_le.2 ⟨by linarith, by linarith⟩
  --> a : Fin 3;  x : Space
  --> ⊢ HasDerivAt (fun t => χ (x + t • EuclideanSpace.single a 1)) ((fun x => L⁻¹ * g (L⁻¹ * x.ofLp a)) x * χ x) 0
  · refine ((prod_d (f := fun b t => c1 δ (L⁻¹ * (x + t • EuclideanSpace.single a 1 : Space) b)) a (g := L⁻¹ * g (L⁻¹ * x a)) ?_ (by simp +contextual)).const_mul √(L⁻¹ ^ 3)).congr_deriv (by simp [χ]; /-> ⊢ (√(L ^ 3))⁻¹ * (L⁻¹ * g (L⁻¹ * x.ofLp a) * ∏ x_1, c1 δ (L⁻¹ * x.ofLp x_1)) = L⁻¹ * g (L⁻¹ * x.ofLp a) * ((√(L ^ 3))⁻¹ * ∏ x_1, c1 δ (L⁻¹ * x.ofLp x_1)) -/ ring)
    --> ⊢ HasDerivAt (fun t => c1 δ (L⁻¹ * (x + t • EuclideanSpace.single a 1).ofLp a)) (L⁻¹ * g (L⁻¹ * x.ofLp a) * c1 δ (L⁻¹ * (x + 0 • EuclideanSpace.single a 1).ofLp a)) 0
    have := (dg _).comp 0 (((hasDerivAt_id' (0 : ℝ)).const_add (x a)).const_mul L⁻¹)
    --> this : HasDerivAt (c1 δ ∘ fun y => L⁻¹ * (x.ofLp a + y)) (g (L⁻¹ * (x.ofLp a + 0)) * c1 δ (L⁻¹ * (x.ofLp a + 0)) * (L⁻¹ * 1)) 0
    simp; /-> ⊢ HasDerivAt (fun t => c1 δ (L⁻¹ * (x.ofLp a + t))) (L⁻¹ * g (L⁻¹ * x.ofLp a) * c1 δ (L⁻¹ * x.ofLp a)) 0 -/ exact this.congr_deriv (by simp; /-> ⊢ g (L⁻¹ * x.ofLp a) * c1 δ (L⁻¹ * x.ofLp a) * L⁻¹ = L⁻¹ * g (L⁻¹ * x.ofLp a) * c1 δ (L⁻¹ * x.ofLp a) -/ ring)
  --> a : Fin 3  ⊢ HI (wm χ) (fun x => (fun x => L⁻¹ * g (L⁻¹ * x.ofLp a)) x ^ 2) (L⁻¹ ^ 2 * j)
  · generalize L⁻¹ = L' at q ⊢
    --> L' : ℝ
    --> q : ∀ {f : Fin 3 → ℝ → ℝ} {a : Fin 3 → ℝ}, … → HI (wm χ) (fun x => ∏ i, f i (L' * x.ofLp i)) (∏ i, a i)
    --> ⊢ HI (wm χ) (fun x => (fun x => L' * g (L' * x.ofLp a)) x ^ 2) (L' ^ 2 * j)
    simpa [mul_pow] using (q (f := fun b t => if b = a then g t ^ 2 else 1) (a := fun b => if b = a then j else 1) fun b => by split_ifs <;> simpa).cm (L' ^ 2)

structure PD (p : (Fin N → Tor) → ℝ) : Prop where
  c : Continuous p
  hi : HI (TM N) p 1
  inv : ∀ X s, p (X + fun _ => s) = p X
variable {p : (Fin N → Tor) → ℝ}
def Sq (p : (Fin N → Tor) → ℝ) (q : Z3) := ∫ X, ‖rh q X‖ ^ 2 * p X ∂TM N
def gij (p : (Fin N → Tor) → ℝ) (i j : Fin N) (r : Tor) := ∫ X, p (Function.update (Function.update X i r) j 0) ∂TM N
lemma PD.gc (h : PD p) (i j) : Continuous (gij p i j) := by
  have := h.c
  --> this : Continuous p
  obtain ⟨C, b⟩ := (cbd h.c).b
  --> C : ℝ;  b : ∀ (x : Fin N → Tor), ‖p x‖ ≤ C
  exact continuous_of_dominated (fun _ => Continuous.aestronglyMeasurable (by fun_prop)) (fun _ => .of_forall fun _ => b _) (integrable_const C) (.of_forall fun _ => by fun_prop)
lemma upd_add (X : Fin N → Tor) (i s r) : Function.update (X + fun _ => s) i r = Function.update X i (r - s) + fun _ => s := by
  funext j; /-> j : Fin N  ⊢ Function.update (X + fun x => s) i r j = (Function.update X i (r - s) + fun x => s) j -/ by_cases e : j = i <;> simp [e]
section
variable {Y : Type*} [MeasurableSpace Y] {μ : Measure Y} [IsProbabilityMeasure μ] {T : Y → Tor}
lemma mpN (m : MeasurePreserving T μ tm) : MeasurePreserving (fun x : Fin N → Y => T ∘ x) (.pi fun _ => μ) (TM N) := measurePreserving_pi _ _ fun _ => m
lemma PD.one (h : PD p) (m : MeasurePreserving T μ tm) {f : Y → ℝ} {a} (k : HI μ f a) (i) : HI (.pi fun _ => μ) (fun x => f (x i) * p (T ∘ x)) a := by
  have := h.c
  --> this : Continuous p
  have e (s) : ∫ X, p (Function.update X i s) ∂TM N = ∫ X, p (Function.update X i 0) ∂TM N := by
    rw [← integral_add_right_eq_self _ (fun _ => s)]; /-> ⊢ ∫ (x : Fin N → Tor), p (Function.update (x + fun x => s) i s) ∂TM N = … -/ simp only [upd_add, h.inv, sub_self]
  have e1 := ((h.hi.mp (up_mp tm i)).snd.cg e).uq (hconst _ _)
  --> e1 : 1 = ∫ (X : Fin N → Tor), p (Function.update X i 0) ∂TM N
  have l := Jel.hi (imul (k.mp (measurePreserving_eval (fun _ => μ) i)).i ((cbd h.c).comp (mpN m).measurable))
  --> l : HI (Measure.pi fun x => μ) (fun x => f (Function.eval i x) * p (T ∘ x)) (∫ (x : Fin N → Y), f (Function.eval i x) * p (T ∘ x) ∂Measure.pi fun x => μ)
  refine l.to (((l.mp (up_mp μ i)).snd.cg fun y => ?_).uq k)
  --> y : Y
  --> ⊢ (∫ (x : Fin N → Y), f (Function.eval i (Function.update (x, y).1 i (x, y).2)) * p (T ∘ Function.update (x, y).1 i (x, y).2) ∂Measure.pi fun x => μ) = f y
  simp only [Function.eval, Function.update_self, Function.comp_update, integral_const_mul]
  --> ⊢ (f y * ∫ (a : Fin N → Y), p (Function.update (T ∘ a) i (T y)) ∂Measure.pi fun x => μ) = f y
  rw [((chi (TM N) fun X => p (Function.update X i (T y))).mp (mpN m)).e, e, ← e1, mul_one]
lemma PD.two (h : PD p) (m : MeasurePreserving T μ tm) {f : Y × Y → ℝ} (k : Integrable f (μ.prod μ)) {i j} (n : j ≠ i) :
    HI (.pi fun _ => μ) (fun x => f (x i, x j) * p (T ∘ x)) (∫ y, f y * gij p i j (T y.1 - T y.2) ∂μ.prod μ) := by
  have := h.c
  --> this : Continuous p
  have u : MeasurePreserving (fun z : (Fin N → Y) × Y × Y => Function.update (Function.update z.1 i z.2.1) j z.2.2) _ _ :=
    ((up_mp μ j).comp ((up_mp μ i).prod (.id μ))).comp (measurePreserving_prodAssoc _ μ μ).symm
  --> u : MeasurePreserving (fun z => Function.update (Function.update z.1 i z.2.1) j z.2.2) ((Measure.pi fun x => μ).prod (μ.prod μ)) (Measure.pi fun x => μ)
  have v : MeasurePreserving (fun x : Fin N → Y => (x i, x j)) (.pi fun _ => μ) (μ.prod μ) := ⟨by fun_prop, by
    --> ⊢ Measure.map (fun x => (x i, x j)) (Measure.pi fun x => μ) = μ.prod μ
    rw [← u.map_eq, Measure.map_map (by fun_prop) u.measurable]; /-> ⊢ Measure.map ((fun x => (x i, x j)) ∘ fun z => Function.update (Function.update z.1 i z.2.1) j z.2.2) ((Measure.pi fun x => μ).prod (μ.prod μ)) = μ.prod μ -/ simp [Function.comp_def, n.symm]⟩
  --> v : MeasurePreserving (fun x => (x i, x j)) (Measure.pi fun x => μ) (μ.prod μ)
  have l := Jel.hi (imul ((Jel.hi k).mp v).i ((cbd h.c).comp (mpN m).measurable))
  --> l : HI (Measure.pi fun x => μ) (fun x => f (x i, x j) * p (T ∘ x)) (∫ (x : Fin N → Y), f (x i, x j) * p (T ∘ x) ∂Measure.pi fun x => μ)
  refine l.to ((l.mp u).snd.cg fun y => ?_).e.symm
  --> y : Y × Y
  --> ⊢ (∫ (x : Fin N → Y), f (Function.update (Function.update (x, y).1 i (x, y).2.1) j (x, y).2.2 i, Function.update (Function.update (x, y).1 i (x, y).2.1) j (x, y).2.2 j) * p (T ∘ Function.update (Function.update (x, y).1 i (x, y).2.1) j (x, y).2.2) ∂Measure.pi fun x => μ) = f y * gij p i j (T y.1 - T y.2)
  simp only [Function.update_of_ne n.symm, Function.update_self, Function.comp_update, integral_const_mul]
  --> ⊢ (f (y.1, y.2) * ∫ (a : Fin N → Y), p (Function.update (Function.update (T ∘ a) i (T y.1)) j (T y.2)) ∂Measure.pi fun x => μ) = f y * gij p i j (T y.1 - T y.2)
  rw [((chi (TM N) fun X => p (Function.update (Function.update X i (T y.1)) j (T y.2))).mp (mpN m)).e, ← integral_add_right_eq_self _ (fun _ => T y.2)]
  --> ⊢ f (y.1, y.2) * ∫ (x : Fin N → Tor), p (Function.update (Function.update (x + fun x => T y.2) i (T y.1)) j (T y.2)) ∂TM N = f y * gij p i j (T y.1 - T y.2)
  simp only [upd_add, h.inv, sub_self, gij]
end
lemma PD.g (h : PD p) {Q : Finset Z3} (z : ∀ q ∉ Q, Sq p q = N) (r) : off (gij p · · r) = ∑ q ∈ Q, (Sq p q - N) * (ch q r).re := by
  have := h.c; have := h.gc
  --> this✝ : Continuous p;  this : ∀ (i j : Fin N), Continuous (gij p i j)
  let g : C(Tor, ℂ) := ⟨fun r => off (gij p · · r), by unfold off; /-> ⊢ Continuous fun r => ↑(∑ i, ∑ j ∈ univ.erase i, (fun x1 x2 => gij p x1 x2 r) i j) -/ fun_prop⟩
  have e (q) (w : ℂ) : (w * UnitAddTorus.mFourierCoeff g q).re = w.re * (Sq p q - N) := by
    have l := HI.su fun i => HI.sum (univ.erase i) fun j m => h.two (.id tm) (chi (tm.prod tm) fun y => (w * ch (-q) (y.1 - y.2)).re).i (ne_of_mem_erase m)
    --> l : HI (Measure.pi fun x => tm) (fun x => ∑ i, ∑ i_1 ∈ univ.erase i, (w * ch (-q) ((x i, x i_1).1 - (x i, x i_1).2)).re * p (id ∘ x)) (∑ i, ∑ i_1 ∈ univ.erase i, ∫ (y : Tor × Tor), (w * ch (-q) (y.1 - y.2)).re * gij p i i_1 (id y.1 - id y.2) ∂tm.prod tm)
    refine Eq.trans ?_ (l.uq (((((chi (TM N) fun X => ‖rh q X‖ ^ 2 * p X).sub ((h.hi.cm (N : ℝ)).to (mul_one _)))).cm w.re).cg fun X => ?_))
    --> ⊢ … = ∑ i, ∑ i_1 ∈ univ.erase i, ∫ (y : Tor × Tor), (w * ch (-q) (y.1 - y.2)).re * gij p i i_1 (id y.1 - id y.2) ∂tm.prod tm
    · refine (((chi tm fun r => ch (-q) r * g r).cm w).re.mp (measurePreserving_fst.comp (measurePreserving_sub_prod tm tm))).uq ((HI.su fun i => HI.sum _ fun j _ => chi _ _).cg fun y => ?_)
      --> y : Tor × Tor
      --> ⊢ ∑ i, ∑ i_1 ∈ univ.erase i, … = (w * (ch (-q) ((Prod.fst ∘ fun z => (z.1 - z.2, z.2)) y) * g ((Prod.fst ∘ fun z => (z.1 - z.2, z.2)) y))).re
      simp only [← mul_sum]; simp [g, off, -sum_erase_eq_sub, -Complex.ofReal_sum]; /-> ⊢ (w.re * (ch (-q) (y.1 - y.2)).re - w.im * (ch (-q) (y.1 - y.2)).im) * ∑ x, ∑ x_1 ∈ univ.erase x, gij p x x_1 (y.1 - y.2) = w.re * ((ch (-q) (y.1 - y.2)).re * ∑ x, ∑ x_1 ∈ univ.erase x, gij p x x_1 (y.1 - y.2)) - w.im * ((ch (-q) (y.1 - y.2)).im * ∑ x, ∑ x_1 ∈ univ.erase x, gij p x x_1 (y.1 - y.2)) -/ ring
    --> X : Fin N → Tor
    --> ⊢ w.re * (‖rh q X‖ ^ 2 * p X - ↑N * p X) = ∑ i, ∑ i_1 ∈ univ.erase i, (w * ch (-q) ((X i, X i_1).1 - (X i, X i_1).2)).re * p (id ∘ X)
    · simp only [← sum_mul, ← Complex.re_sum, ← mul_sum]
      --> ⊢ … = (w * ∑ i, ∑ i_1 ∈ univ.erase i, ch (-q) (X i - X i_1)).re * p (id ∘ X)
      simp only [sum_erase_eq_sub (mem_univ _), sum_sub_distrib]
      --> ⊢ … = (w * (∑ x, ∑ i, ch (-q) (X x - X i) - ∑ x, ch (-q) (X x - X x))).re * p (id ∘ X)
      have k (x) : conj (ch q x) * ch q x = 1 := by simp [Complex.conj_mul']
      have this (x y) : ch (-q) (x - y) = conj (ch q x) * ch q y := by
        conv_rhs => rw [← sub_add_cancel x y, ch_addr, map_mul, mul_assoc, k, mul_one, ← ch_neg]
      simp only [this, k, ← mul_sum, ← sum_mul, ← map_sum, ← rh.eq_1, Complex.conj_mul' (rh _ _), ← Complex.ofReal_pow]
      --> ⊢ w.re * (‖rh q X‖ ^ 2 * p X - ↑N * p X) = (w * (↑(‖rh q X‖ ^ 2) - ∑ x, 1)).re * p (id ∘ X)
      simp [-Complex.ofReal_pow]; /-> ⊢ w.re * (‖rh q X‖ ^ 2 * p X - ↑N * p X) = w.re * (‖rh q X‖ ^ 2 - ↑N) * p X -/ ring
  have e (q) : UnitAddTorus.mFourierCoeff g q = (Sq p q - N : ℝ) := Complex.ext (by simpa using e q 1) (by simpa using e q Complex.I)
  have := (UnitAddTorus.hasSum_mFourier_series_apply_of_summable (f := g) (summable_of_ne_finset_zero (s := Q) fun q m => by simp [e, z q m]) r).unique (hasSum_sum_of_ne_finset_zero (s := Q) fun q m => by simp [e, z q m])
  --> this : g r = ∑ b ∈ Q, UnitAddTorus.mFourierCoeff (⇑g) b • (UnitAddTorus.mFourier b) r
  simp only [e] at this
  --> this : g r = ∑ x ∈ Q, ↑(Sq p x - ↑N) • (UnitAddTorus.mFourier x) r
  simpa [g, ch] using congrArg Complex.re this
end Jel
end

/-! ## Trans -/
noncomputable section
open MeasureTheory Real Finset ComplexConjugate Filter Topology
open scoped RealInnerProductSpace SchwartzMap Matrix
namespace Jel
variable {N : ℕ} {δ L J B M : ℝ} {χ f a b : Space → ℝ} {p : (Fin N → Tor) → ℝ}
structure Ker (f : Space → ℝ) : Prop where
  i : ∀ {a b : Space → ℝ}, Integrable a → Integrable b → Bd b → Integrable (fun y : Space × Space => a y.1 * b y.2 * f (y.1 - y.2)) (volume.prod volume)
  e : ∀ x y, f (x - y) = f (y - x)
  n : ∀ x, 0 ≤ f x
lemma ker_s (h : 0 ≤ B) : Ker (mr 0 B) := ⟨fun {a b} i _ k => icong ((hi (imul (g := fun y => b (y.1 - y.2)) (i.mul_prod (mr_hi h).i))).mp
  ((MeasurePreserving.id volume).skew_product (g := fun x y : Space => x - y) (by fun_prop) (.of_forall fun k => (Measure.measurePreserving_sub_left _ _).map_eq))).i fun y => by simp; /-> ⊢ a y.1 * mr 0 B (y.1 - y.2) * b y.2 = a y.1 * b y.2 * mr 0 B (y.1 - y.2) -/ ring,
  by simp [mr, gi, ga, norm_sub_rev], mr_nn _ _⟩
lemma ker_l (h : 0 < B) : Ker (lr B) := ⟨fun i j _ => imul (i.mul_prod j) ((lh_fp h).bd.comp (by fun_prop)), by simp [lr, gi, ga, norm_sub_rev], lr_nn _⟩
lemma DD_hi (i : Integrable (fun y : Space × Space => a y.1 * b y.2 * f (y.1 - y.2)) (volume.prod volume)) :
    HI (volume.prod volume) (fun y : Space × Space => a y.1 * b y.2 * f (y.1 - y.2)) (DD f a b) :=
  (hi i).to ((hi i).fst.cg fun x => by simp only [mul_assoc, integral_const_mul, pot]).e.symm
lemma Win.bd (w : Win L δ J χ) : Bd (χ · ^ 2) := ⟨(w.s.continuous.pow 2).stronglyMeasurable, _, fun x => (norm_of_nonneg (sq_nonneg _)).trans_le (w.le x)⟩
lemma Win.dd (w : Win L δ J χ) (l : 0 < L) (k : Ker f) (s : ℝ) (m : ∀ x, ‖pot f (fun y => χ y ^ 2 + s * nu L y) x‖ ≤ M) :
    |DD f (χ · ^ 2) (χ · ^ 2) + s * DD f (χ · ^ 2) (nu L) - DD f (χ · ^ 2) (nu L) - s * DD f (nu L) (nu L)| ≤ 6 * δ * M := by
  have i := w.hi; have j := nu_hi l
  --> i : HI volume (fun x => χ x ^ 2) 1;  j : HI volume (nu L) 1
  have c := DD_hi (k.i i.i j.i nu_bd)
  --> c : HI (volume.prod volume) (fun y => χ y.1 ^ 2 * nu L y.2 * f (y.1 - y.2)) (DD f (fun x => χ x ^ 2) (nu L))
  rw [((((DD_hi (k.i i.i i.i w.bd)).add (c.cm s)).sub (c.mp Measure.measurePreserving_swap)).sub ((DD_hi (k.i j.i j.i nu_bd)).cm s)).uq
    ((DD_hi (k.i (i.sub j).i (i.add (j.cm s)).i (w.bd.add (by fun_prop)))).cg fun y => by simp [k.e y.2]; /-> y : Space × Space  ⊢ (χ y.1 ^ 2 - nu L y.1) * (χ y.2 ^ 2 + s * nu L y.2) * f (y.1 - y.2) = χ y.1 ^ 2 * χ y.2 ^ 2 * f (y.1 - y.2) + s * (χ y.1 ^ 2 * nu L y.2 * f (y.1 - y.2)) - χ y.2 ^ 2 * nu L y.1 * f (y.1 - y.2) - s * (nu L y.1 * nu L y.2 * f (y.1 - y.2)) -/ ring)]
  --> ⊢ |DD f (fun x => χ x ^ 2 - nu L x) fun x => χ x ^ 2 + s * nu L x| ≤ 6 * δ * M
  exact (((Jel.hi (i.sub j).i.norm).mc M).nle fun x => norm_mul_le_of_le le_rfl (m x)).trans (mul_le_mul_of_nonneg_right w.near ((norm_nonneg _).trans (m 0)))
lemma wm_two (m : Measurable χ) {F : Space × Space → ℝ} {c} (h : HI (volume.prod volume) (fun y => χ y.1 ^ 2 * χ y.2 ^ 2 * F y) c) : HI ((wm χ).prod (wm χ)) F c := by
  rw [wm, prod_withDensity (by fun_prop) (by fun_prop)]
  --> ⊢ HI ((volume.prod volume).withDensity fun z => ENNReal.ofReal (χ z.1 ^ 2) * ENNReal.ofReal (χ z.2 ^ 2)) F c
  simp only [← ENNReal.ofReal_mul (sq_nonneg _), ← mul_pow] at h ⊢
  --> h : HI (volume.prod volume) (fun y => (χ y.1 * χ y.2) ^ 2 * F y) c
  --> ⊢ HI ((volume.prod volume).withDensity fun z => ENNReal.ofReal ((χ z.1 * χ z.2) ^ 2)) F c
  exact (wm_iff (by fun_prop)).2 h
lemma JE_hi' {w : Space → ℝ} {a : ℝ} {μ : Measure (Cfg N)} {p : Cfg N → ℝ} (ip : HI μ p a) (b : Bd (pot w (nu L))) (h : ∀ i j : Fin N, j ≠ i → Integrable (fun x => w (x i - x j) * p x) μ) :
    HI μ (fun x => JE L w x * p x) (off (fun i j => ∫ x, w (x i - x j) * p x ∂μ) / 2 - N * (∑ i, ∫ x, pot w (nu L) (x i) * p x ∂μ) + N ^ 2 / 2 * DD w (nu L) (nu L) * a) := by
  refine ((((HI.su fun i => HI.sum _ fun j k => hi (h i j (ne_of_mem_erase k))).mc 2⁻¹).sub ((HI.su fun i => hi (muli ip.i (b.comp (measurable_pi_apply i)))).cm _)).add (ip.cm _)).cg fun x => ?_
  --> x : Cfg N
  --> ⊢ (∑ i, ∑ i_1 ∈ univ.erase i, w (x i - x i_1) * p x) * 2⁻¹ - ↑N * ∑ i, pot w (nu L) (x i) * p x + ↑N ^ 2 / 2 * DD w (nu L) (nu L) * p x = JE L w x * p x
  simp only [JE, off, ← sum_mul]; ring
def VV (L : ℝ) (χ f : Space → ℝ) (q : Z3) := ∫ y, f (y.1 - y.2) * (ch q (pr L y.1 - pr L y.2)).re ∂(wm χ).prod (wm χ)
lemma Win.JE (w : Win L δ J χ) (l : 0 < L) (k : Ker f) (b : Bd (pot f (nu L))) (m : ∀ x, ‖pot f (fun y => χ y ^ 2 + -1 * nu L y) x‖ ≤ M)
    (h : PD p) {Q : Finset Z3} (q0 : 0 ∉ Q) (z : ∀ q ∉ insert 0 Q, Sq p q = N) :
    ∃ e, HI (.pi fun _ => wm χ) (fun x => JE L f x * p (pr L ∘ x)) e ∧ e ≤ (∑ q ∈ Q, (Sq p q - N) * VV L χ f q) / 2 + N ^ 2 * 3 * δ * M := by
  have mχ := w.s.continuous.measurable
  --> mχ : Measurable χ
  have := wm_prob mχ w.hi
  --> this : IsProbabilityMeasure (wm χ)
  have i := wm_two mχ (DD_hi (k.i w.hi.i w.hi.i w.bd))
  --> i : HI ((wm χ).prod (wm χ)) (fun y => f (y.1 - y.2)) (DD f (fun x => χ x ^ 2) fun x => χ x ^ 2)
  have j : HI (wm χ) (pot f (nu L)) (DD f (χ · ^ 2) (nu L)) := (wm_iff mχ).2 (Jel.hi (imul w.hi.i b))
  refine ⟨_, JE_hi' (h.hi.mp (mpN w.mp)) b fun _ _ n => (h.two w.mp i.i n).i, ?_⟩
  --> ⊢ ((off fun i j => ∫ (x : Cfg N), f (x i - x j) * p (pr L ∘ x) ∂Measure.pi fun x => wm χ) / 2 - ↑N * ∑ i, ∫ (x : Cfg N), pot f (nu L) (x i) * p (pr L ∘ x) ∂Measure.pi fun x => wm χ) + ↑N ^ 2 / 2 * DD f (nu L) (nu L) * 1 ≤ …
  have c {g : Tor → ℝ} (c : Continuous g) := Jel.hi (imul i.i ((cbd c).comp (g := fun y : Space × Space => pr L y.1 - pr L y.2) (by fun_prop)))
  --> c : ∀ {g : Tor → ℝ}, Continuous g → HI ((wm χ).prod (wm χ)) (fun x => f (x.1 - x.2) * g (pr L x.1 - pr L x.2)) (∫ (x : Space × Space), f (x.1 - x.2) * g (pr L x.1 - pr L x.2) ∂(wm χ).prod (wm χ))
  have e : off (fun i j => ∫ x, f (x i - x j) * p (pr L ∘ x) ∂.pi fun _ => wm χ) = ∑ q ∈ insert 0 Q, (Sq p q - N) * VV L χ f q := by
    refine (HI.su fun a => HI.sum _ fun b n => (c (h.gc a b)).to (h.two w.mp i.i (ne_of_mem_erase n)).e.symm).uq ((HI.sum _ fun q _ => (c (g := fun r => (ch q r).re) (by fun_prop)).cm _).cg fun y => ?_)
    --> y : Space × Space
    --> ⊢ ∑ i ∈ insert 0 Q, (Sq p i - ↑N) * (f (y.1 - y.2) * (ch i (pr L y.1 - pr L y.2)).re) = ∑ i, ∑ i_1 ∈ univ.erase i, f (y.1 - y.2) * gij p i i_1 (pr L y.1 - pr L y.2)
    simp only [mul_left_comm _ (f _), ← mul_sum, ← h.g z, off]
  --> e : (off fun i j => ∫ (x : Fin N → Space), f (x i - x j) * p (pr L ∘ x) ∂Measure.pi fun x => wm χ) = ∑ q ∈ insert 0 Q, (Sq p q - ↑N) * VV L χ f q
  rw [e, sum_insert q0, show VV L χ f 0 = DD f (χ · ^ 2) (χ · ^ 2) by simp [VV, i.e], show Sq p 0 = N ^ 2 by simp [Sq, rh, integral_const_mul, h.hi.e]]
  --> ⊢ ((((↑N ^ 2 - ↑N) * DD f (fun x => χ x ^ 2) fun x => χ x ^ 2) + ∑ x ∈ Q, (Sq p x - ↑N) * VV L χ f x) / 2 - …) + ↑N ^ 2 / 2 * DD f (nu L) (nu L) * 1 ≤ …
  simp only [(h.one w.mp j _).e, sum_const, card_univ, Fintype.card_fin, nsmul_eq_mul]
  --> ⊢ … - ↑N * (↑N * DD f (fun x => χ x ^ 2) (nu L)) + ↑N ^ 2 / 2 * DD f (nu L) (nu L) * 1 ≤ (∑ x ∈ Q, (Sq p x - ↑N) * VV L χ f x) / 2 + ↑N ^ 2 * 3 * δ * M
  linear_combination (N : ℝ) ^ 2 / 2 * le_of_abs_le (w.dd l k _ m) + (N : ℝ) / 2 * i.nn fun _ => k.n _
def zs : Z3 →+ Space := .mk' (fun q => .toLp 2 fun a => q a) fun _ _ => by ext; /-> i✝ : Fin 3  ⊢ (WithLp.toLp 2 fun a => ↑((x✝¹ + x✝) a)).ofLp i✝ = ((WithLp.toLp 2 fun a => ↑(x✝¹ a)) + WithLp.toLp 2 fun a => ↑(x✝ a)).ofLp i✝ -/ simp
lemma ch_pr (q x) : ch q (pr L x) = ex ⟪x, L⁻¹ • zs q⟫ := (ch_coe _ _).trans (congrArg _ (by simp [PiLp.inner_apply, zs]; /-> ⊢ ∑ x_1, ↑(q x_1) * (L⁻¹ * x.ofLp x_1) = ∑ i, L⁻¹ * ↑(q i) * x.ofLp i -/ sring))
lemma pr_sub (x y) : pr L x - pr L y = pr L (x - y) := by ext; /-> x✝ : Fin 3  ⊢ (pr L x - pr L y) x✝ = pr L (x - y) x✝ -/ simp [pr, mul_sub]
def vt (B L : ℝ) (q : Z3) := mh 0 B (L⁻¹ • zs q) * L⁻¹ ^ 3
lemma Win.vs (w : Win L δ J χ) (B0 : 0 ≤ B) (q) : |VV L χ (mr 0 B) q - vt B L q| ≤ B * L⁻¹ ^ 3 - DD (mr 0 B) (χ · ^ 2) (χ · ^ 2) := by
  have i := mr_hi B0
  --> i : HI volume (mr 0 B) B
  have e := (wm_two w.s.continuous.measurable (DD_hi (a := (χ · ^ 2)) (b := (χ · ^ 2)) (f := fun r => mr 0 B r * (ex ⟪r, L⁻¹ • zs q⟫).re)
    (icong (imul ((ker_s B0).i w.hi.i w.hi.i w.bd)) fun _ => mul_assoc ..))).e
  --> e : ∫ (x : Space × Space), mr 0 B (x.1 - x.2) * (ex ⟪x.1 - x.2, L⁻¹ • zs q⟫).re ∂(wm χ).prod (wm χ) = DD (fun r => mr 0 B r * (ex ⟪r, L⁻¹ • zs q⟫).re) (fun x => χ x ^ 2) fun x => χ x ^ 2
  simp only [VV, pr_sub, ch_pr, e]
  --> ⊢ |(DD (fun r => mr 0 B r * (ex ⟪r, L⁻¹ • zs q⟫).re) (fun x => χ x ^ 2) fun x => χ x ^ 2) - vt B L q| ≤ …
  rw [vt, ← Complex.ofReal_re (mh ..), ← ((DD_AC (imul (g := fun r => (ex ⟪r, L⁻¹ • zs q⟫).re) i.i) w.hi.i w.bd).sub ((mr_fp _).re.mc _)).e]
  --> ⊢ |∫ (x : Space), mr 0 B x * (ex ⟪x, L⁻¹ • zs q⟫).re * AC (fun x => χ x ^ 2) x - (↑(mr 0 B x) * ex ⟪x, L⁻¹ • zs q⟫).re * L⁻¹ ^ 3| ≤ …
  refine ((i.mc _).sub (DD_AC i.i w.hi.i w.bd)).nle (E := ℝ) fun r => ?_
  --> r : Space
  --> ⊢ ‖mr 0 B r * (ex ⟪r, L⁻¹ • zs q⟫).re * AC (fun x => χ x ^ 2) r - (↑(mr 0 B r) * ex ⟪r, L⁻¹ • zs q⟫).re * L⁻¹ ^ 3‖ ≤ mr 0 B r * L⁻¹ ^ 3 - mr 0 B r * AC (fun x => χ x ^ 2) r
  rw [Complex.re_ofReal_mul, ← mul_sub, ← mul_sub]
  --> ⊢ ‖mr 0 B r * (ex ⟪r, L⁻¹ • zs q⟫).re * (AC (fun x => χ x ^ 2) r - L⁻¹ ^ 3)‖ ≤ mr 0 B r * (L⁻¹ ^ 3 - AC (fun x => χ x ^ 2) r)
  exact norm_mul_le_of_le ((norm_mul_le_of_le (norm_of_nonneg (mr_nn ..)).le (Complex.abs_re_le_norm _)).trans (by simp))
    (by rw [norm_sub_rev, norm_of_nonneg (sub_nonneg.2 (le_of_abs_le (AC_le w.hi (fun _ => sq_nonneg _) w.le r)))])
lemma Win.vl (w : Win L δ J χ) (B0 : 0 < B) (Q : Finset Z3) : ∑ q ∈ Q, |VV L χ (lr B) q| ≤ 2 / √B := by
  have := wm_prob w.s.continuous.measurable w.hi
  --> this : IsProbabilityMeasure (wm χ)
  have bc (q) : Bd (ch q) := cbd (ch_c q)
  let c (k : Space) (q) := ∫ x, ex ⟪k, x⟫ * ch q (pr L x) ∂wm χ
  have hc (k q) : HI (wm χ) (fun x => ex ⟪k, x⟫ * ch q (pr L x)) (c k q) := Jel.hi (Bd.int (by fun_prop))
  have k (q) : HI volume (fun k => lh B k * ‖c k q‖ ^ 2) (VV L χ (lr B) q) := by
    have k := Jel.hi (imul (g := fun z => ex ⟪z.1, z.2.1 - z.2.2⟫ * ch q (pr L z.2.1 - pr L z.2.2)) ((lh_fp B0).hi.ofR.i.comp_fst ((wm χ).prod (wm χ))))
    --> k : HI (volume.prod ((wm χ).prod (wm χ))) (fun x => ↑(lh B x.1) * (ex ⟪x.1, x.2.1 - x.2.2⟫ * ch q (pr L x.2.1 - pr L x.2.2))) (∫ (x : Space × Space × Space), ↑(lh B x.1) * (ex ⟪x.1, x.2.1 - x.2.2⟫ * ch q (pr L x.2.1 - pr L x.2.2)) ∂volume.prod ((wm χ).prod (wm χ)))
    refine (k.fst.re.cg fun k => ?_).to (k.snd.re.cg fun y => ?_).e.symm
    --> k : Space
    --> ⊢ (∫ (y : Space × Space), ↑(lh B (k, y).1) * (ex ⟪(k, y).1, (k, y).2.1 - (k, y).2.2⟫ * ch q (pr L (k, y).2.1 - pr L (k, y).2.2)) ∂(wm χ).prod (wm χ)).re = lh B k * ‖c k q‖ ^ 2
    · rw [← Complex.ofReal_re (_ * _)]; push_cast
      --> ⊢ (∫ (y : Space × Space), ↑(lh B k) * (ex ⟪k, y.1 - y.2⟫ * ch q (pr L y.1 - pr L y.2)) ∂(wm χ).prod (wm χ)).re = (↑(lh B k) * ↑‖c k q‖ ^ 2).re
      rw [integral_const_mul, ← Complex.mul_conj', ← integral_conj, ← integral_prod_mul]
      --> ⊢ (↑(lh B k) * ∫ (a : Space × Space), ex ⟪k, a.1 - a.2⟫ * ch q (pr L a.1 - pr L a.2) ∂(wm χ).prod (wm χ)).re = (↑(lh B k) * ∫ (z : Space × Space), ex ⟪k, z.1⟫ * ch q (pr L z.1) * (starRingEnd ℂ) (ex ⟪k, z.2⟫ * ch q (pr L z.2)) ∂(wm χ).prod (wm χ)).re
      congr 2; refine ieq fun y => ?_
      --> y : Space × Space
      --> ⊢ ex ⟪k, y.1 - y.2⟫ * ch q (pr L y.1 - pr L y.2) = ex ⟪k, y.1⟫ * ch q (pr L y.1) * (starRingEnd ℂ) (ex ⟪k, y.2⟫ * ch q (pr L y.2))
      simp only [pr_sub, ch_pr, inner_sub_left, inner_sub_right, ex_sub, map_mul]; /-> ⊢ ex ⟪k, y.1⟫ * (starRingEnd ℂ) (ex ⟪k, y.2⟫) * (ex ⟪y.1, L⁻¹ • zs q⟫ * (starRingEnd ℂ) (ex ⟪y.2, L⁻¹ • zs q⟫)) = ex ⟪k, y.1⟫ * ex ⟪y.1, L⁻¹ • zs q⟫ * ((starRingEnd ℂ) (ex ⟪k, y.2⟫) * (starRingEnd ℂ) (ex ⟪y.2, L⁻¹ • zs q⟫)) -/ ring
    --> y : Space × Space
    --> ⊢ (∫ (x : Space), ↑(lh B (x, y).1) * (ex ⟪(x, y).1, (x, y).2.1 - (x, y).2.2⟫ * ch q (pr L (x, y).2.1 - pr L (x, y).2.2))).re = lr B (y.1 - y.2) * (ch q (pr L y.1 - pr L y.2)).re
    · simp only [← mul_assoc, integral_mul_const, (lh_fp B0 _).e, Complex.re_ofReal_mul]
  refine (HI.sum Q fun q _ => (k q).to (abs_of_nonneg ((k q).nn fun _ => mul_nonneg (lh_nn ..) (sq_nonneg _))).symm).le ((lh_fp B0).hi.to (gi0 B0).e) fun k => ?_
  --> k : Space  ⊢ ∑ i ∈ Q, lh B k * ‖c k i‖ ^ 2 ≤ lh B k
  rw [← mul_sum]; refine mul_le_of_le_one_right (lh_nn ..) ?_
  --> ⊢ ∑ i ∈ Q, ‖c k i‖ ^ 2 ≤ 1
  have i1 := (HI.sum Q fun q _ => (hc k q).cm (conj (c k q))).re
  --> i1 : HI (wm χ) (fun x => (∑ i ∈ Q, (starRingEnd ℂ) (c k i) * (ex ⟪k, x⟫ * ch i (pr L x))).re) (∑ i ∈ Q, (starRingEnd ℂ) (c k i) * c k i).re
  have i2 := (HI.sum Q fun q _ => HI.sum Q fun r _ => ((ip_hi (ch_c q) (ch_c r)).mp w.mp).cm (conj (c k r) * c k q)).re
  --> i2 : HI (wm χ) (fun x => (∑ i ∈ Q, ∑ i_1 ∈ Q, (starRingEnd ℂ) (c k i_1) * c k i * ((starRingEnd ℂ) (ch i (pr L x)) * ch i_1 (pr L x))).re) (∑ i ∈ Q, ∑ i_1 ∈ Q, (starRingEnd ℂ) (c k i_1) * c k i * ip (ch i) (ch i_1)).re
  have := ((i2.add (hconst _ (1 : ℝ))).sub (i1.cm 2)).nn fun x => by
    --> x : Space
    --> ⊢ 0 ≤ (∑ i ∈ Q, ∑ i_1 ∈ Q, (starRingEnd ℂ) (c k i_1) * c k i * ((starRingEnd ℂ) (ch i (pr L x)) * ch i_1 (pr L x))).re + 1 - 2 * (∑ i ∈ Q, (starRingEnd ℂ) (c k i) * (ex ⟪k, x⟫ * ch i (pr L x))).re
    refine (Complex.normSq_nonneg (∑ q ∈ Q, conj (c k q) * ch q (pr L x) - conj (ex ⟪k, x⟫))).trans_eq ?_
    --> ⊢ Complex.normSq (∑ q ∈ Q, (starRingEnd ℂ) (c k q) * ch q (pr L x) - (starRingEnd ℂ) (ex ⟪k, x⟫)) = …
    rw [Complex.normSq_sub, ← Complex.ofReal_re (Complex.normSq _), Complex.normSq_eq_conj_mul_self, map_sum, sum_mul_sum, sum_mul]
    --> ⊢ (∑ i ∈ Q, ∑ j ∈ Q, (starRingEnd ℂ) ((starRingEnd ℂ) (c k i) * ch i (pr L x)) * ((starRingEnd ℂ) (c k j) * ch j (pr L x))).re + Complex.normSq ((starRingEnd ℂ) (ex ⟪k, x⟫)) - 2 * (∑ i ∈ Q, (starRingEnd ℂ) (c k i) * ch i (pr L x) * (starRingEnd ℂ) ((starRingEnd ℂ) (ex ⟪k, x⟫))).re = …
    congr 2
    --> ⊢ (∑ i ∈ Q, ∑ j ∈ Q, (starRingEnd ℂ) ((starRingEnd ℂ) (c k i) * ch i (pr L x)) * ((starRingEnd ℂ) (c k j) * ch j (pr L x))).re = (∑ i ∈ Q, ∑ i_1 ∈ Q, (starRingEnd ℂ) (c k i_1) * c k i * ((starRingEnd ℂ) (ch i (pr L x)) * ch i_1 (pr L x))).re
    · congr 1; simp; /-> ⊢ ∑ x_1 ∈ Q, ∑ x_2 ∈ Q, c k x_1 * (starRingEnd ℂ) (ch x_1 (pr L x)) * ((starRingEnd ℂ) (c k x_2) * ch x_2 (pr L x)) = ∑ i ∈ Q, … -/ sring
    --> ⊢ Complex.normSq ((starRingEnd ℂ) (ex ⟪k, x⟫)) = 1
    · simp [Complex.normSq_eq_norm_sq]
    --> ⊢ (∑ i ∈ Q, (starRingEnd ℂ) (c k i) * ch i (pr L x) * (starRingEnd ℂ) ((starRingEnd ℂ) (ex ⟪k, x⟫))).re = (∑ i ∈ Q, (starRingEnd ℂ) (c k i) * (ex ⟪k, x⟫ * ch i (pr L x))).re
    · congr 1; simp; /-> ⊢ ∑ x_1 ∈ Q, (starRingEnd ℂ) (c k x_1) * ch x_1 (pr L x) * ex ⟪k, x⟫ = ∑ i ∈ Q, … -/ sring
  --> this : 0 ≤ (∑ i ∈ Q, ∑ i_1 ∈ Q, (starRingEnd ℂ) (c k i_1) * c k i * ip (ch i) (ch i_1)).re + 1 - 2 * (∑ i ∈ Q, (starRingEnd ℂ) (c k i) * c k i).re
  simp [ip_ch, Complex.conj_mul', -Complex.ofReal_pow, ← Complex.ofReal_pow] at this; /-> this : 2 * ∑ x ∈ Q, ‖c k x‖ ^ 2 ≤ ∑ x ∈ Q, ‖c k x‖ ^ 2 + 1 -/ linarith
lemma Win.coul (w : Win L δ J χ) (l : 0 < L) (B0 : 0 < B) (m : ∀ r, ‖lr B r‖ ≤ M) (h : PD p) {Q : Finset Z3} (q0 : 0 ∉ Q) (z : ∀ q ∉ insert 0 Q, Sq p q = N) {C : ℝ} (cQ : #Q ≤ C) (cS : ∀ q ∈ Q, |Sq p q - N| ≤ C) :
    ∃ e, HI (.pi fun _ => wm χ) (fun x => (Jel.JE L (mr 0 B) x + Jel.JE L (lr B) x) * p (pr L ∘ x)) e ∧
      e ≤ (∑ q ∈ Q, (Sq p q - N) * vt B L q) / 2 + C / √B + (C ^ 2 / 2 * ((1 + 12 * δ) * B * L⁻¹ ^ 3 - DD (mr 0 B) (nu L) (nu L)) + N ^ 2 * 6 * δ * (B * L⁻¹ ^ 3 + 3 * δ * M)) := by
  have k (s : ℝ) (e : ‖s‖ ≤ 1) := pot_le B0.le fun y => norm_add_le_of_le ((norm_of_nonneg (sq_nonneg _)).trans_le (w.le y)) (norm_mul_le_of_le e ((norm_of_nonneg (nu_nn l y)).trans_le (nu_le l y)))
  --> k : ∀ (s : ℝ), ‖s‖ ≤ 1 → ∀ (x : Space), ‖pot (mr 0 B) (fun y => χ y ^ 2 + s * nu L y) x‖ ≤ (L⁻¹ ^ 3 + 1 * L⁻¹ ^ 3) * B
  obtain ⟨e1, i1, l1⟩ := w.JE l (ker_s B0.le) (pot_s B0.le nu_bd) (k _ (by simp)) h q0 z
  --> e1 : ℝ;  i1 : HI (Measure.pi fun x => wm χ) (fun x => Jel.JE L (mr 0 B) x * p (pr L ∘ x)) e1
  --> l1 : e1 ≤ (∑ q ∈ Q, (Sq p q - ↑N) * VV L χ (mr 0 B) q) / 2 + ↑N ^ 2 * 3 * δ * ((L⁻¹ ^ 3 + 1 * L⁻¹ ^ 3) * B)
  obtain ⟨e2, i2, l2⟩ := w.JE l (ker_l B0) (pot_l (lh_fp B0).bd nu_bd (nu_hi l).i) (M := 6 * δ * M) (fun x =>
    (((Jel.hi (w.hi.sub (nu_hi l)).i.norm).mc M).nle fun y => norm_mul_le_of_le (by simp [sub_eq_add_neg]) (m _)).trans (mul_le_mul_of_nonneg_right w.near ((norm_nonneg _).trans (m 0)))) h q0 z
  --> e2 : ℝ;  i2 : HI (Measure.pi fun x => wm χ) (fun x => Jel.JE L (lr B) x * p (pr L ∘ x)) e2
  --> l2 : e2 ≤ (∑ q ∈ Q, (Sq p q - ↑N) * VV L χ (lr B) q) / 2 + ↑N ^ 2 * 3 * δ * (6 * δ * M)
  refine ⟨_, (i1.add i2).cg fun _ => (add_mul ..).symm, ?_⟩
  --> ⊢ e1 + e2 ≤ …
  have C0 := (Nat.cast_nonneg _).trans cQ
  --> C0 : 0 ≤ C
  have d := (abs_le.1 (w.dd l (ker_s B0.le) 1 (k _ (by simp)))).1
  --> d : -(6 * δ * ((L⁻¹ ^ 3 + 1 * L⁻¹ ^ 3) * B)) ≤ (DD (mr 0 B) (fun x => χ x ^ 2) fun x => χ x ^ 2) + 1 * DD (mr 0 B) (fun x => χ x ^ 2) (nu L) - DD (mr 0 B) (fun x => χ x ^ 2) (nu L) - 1 * DD (mr 0 B) (nu L) (nu L)
  have l3 := sum_le_sum fun q m => le_of_abs_le (norm_mul_le_of_le (α := ℝ) (cS q m) (w.vs B0.le q))
  --> l3 : ∑ i ∈ Q, (Sq p i - ↑N) * (VV L χ (mr 0 B) i - vt B L i) ≤ ∑ i ∈ Q, C * (B * L⁻¹ ^ 3 - DD (mr 0 B) (fun x => χ x ^ 2) fun x => χ x ^ 2)
  have l4 := sum_le_sum fun q m => le_of_abs_le (norm_mul_le_of_le (α := ℝ) (cS q m) (le_refl |VV L χ (lr B) q|))
  --> l4 : ∑ i ∈ Q, (Sq p i - ↑N) * VV L χ (lr B) i ≤ ∑ i ∈ Q, C * |VV L χ (lr B) i|
  have := (abs_nonneg _).trans (w.vs B0.le 0)
  --> this : 0 ≤ B * L⁻¹ ^ 3 - DD (mr 0 B) (fun x => χ x ^ 2) fun x => χ x ^ 2
  grw [sum_const, nsmul_eq_mul, cQ] at l3
  --> l3 : ∑ i ∈ Q, (Sq p i - ↑N) * (VV L χ (mr 0 B) i - vt B L i) ≤ C * (C * (B * L⁻¹ ^ 3 - DD (mr 0 B) (fun x => χ x ^ 2) fun x => χ x ^ 2))
  grw [← mul_sum, w.vl B0] at l4
  --> l4 : ∑ i ∈ Q, (Sq p i - ↑N) * VV L χ (lr B) i ≤ C * (2 / √B)
  simp only [mul_sub, sum_sub_distrib] at l3
  --> l3 : ∑ x ∈ Q, (Sq p x - ↑N) * VV L χ (mr 0 B) x - ∑ x ∈ Q, (Sq p x - ↑N) * vt B L x ≤ C * (C * (B * L⁻¹ ^ 3)) - C * (C * …)
  linear_combination l1 + l2 + l3 / 2 + l4 / 2 + C ^ 2 / 2 * d
def mv (X : Fin N → Tor) (i : Fin N) (a : Fin 3) (t : ℝ) : Fin N → Tor := X + Pi.single i (Pi.single a (t : UnitAddCircle))
structure TS (up : ℕ) (Ψ : (Fin N → Tor) → ℂ) (T : ℝ) : Prop where
  pd : PD (‖Ψ ·‖ ^ 2)
  s : ∀ L, ContDiff ℝ (⊤ : ℕ∞) fun x : Cfg N => Ψ (pr L ∘ x)
  an : ∀ i j : Fin N, i ≠ j → (i.val < up ↔ j.val < up) → ∀ k, Ψ (k ∘ Equiv.swap i j) = -Ψ k
  d : ∃ (D : Fin N → Fin 3 → (Fin N → Tor) → ℂ) (t : ℝ), (∀ i a X, HasDerivAt (fun t => Ψ (mv X i a t)) (D i a X) 0) ∧ HI (TM N) (fun X => ∑ i, ∑ a, ‖D i a X‖ ^ 2) t ∧ t ≤ T
def gr {E : Type*} [NormedAddCommGroup E] [NormedSpace ℝ E] (ψ : Cfg N → E) (x : Cfg N) : ℝ := ∑ i, ∑ k, ‖fderiv ℝ ψ x (Pi.single i (EuclideanSpace.single k 1))‖ ^ 2
lemma cs_sq {E : Type*} [NormedAddCommGroup E] {ψ : Cfg N → E} (c : HasCompactSupport ψ) : HasCompactSupport (‖ψ ·‖ ^ 2) := c.comp_left (g := (‖·‖ ^ 2)) (by simp)
lemma gr_int {E : Type*} [NormedAddCommGroup E] [NormedSpace ℝ E] {ψ : Cfg N → E} (s : ContDiff ℝ (⊤ : ℕ∞) ψ) (c : HasCompactSupport ψ) : Integrable (gr ψ) :=
  have := s.continuous_fderiv (by simp)
  integrable_finsetSum _ fun i _ => integrable_finsetSum _ fun a _ => Continuous.integrable_of_hasCompactSupport (by fun_prop) (cs_sq (c.fderiv_apply ℝ _))
lemma claim_c {n up : ℕ} {b : ℝ} (n0 : 0 < n) (h : ∀ ψ, IsState (n ^ 3) up ψ → b ≤ energy (coulomb n) ψ) {ψ : Cfg (n ^ 3) → ℂ} (s : ContDiff ℝ (⊤ : ℕ∞) ψ) (c : HasCompactSupport ψ) (an : Anti up ψ) :
    0 ≤ ∫ x, 1 / 2 * gr ψ x + coulomb n x * ‖ψ x‖ ^ 2 - b * ‖ψ x‖ ^ 2 := by
  have k (l : ℂ →L[ℝ] ℝ) : ∃ e, HI volume (fun x => 1 / 2 * gr (l ∘ ψ) x + coulomb n x * ‖(l ∘ ψ) x‖ ^ 2 - b * ‖(l ∘ ψ) x‖ ^ 2) e ∧ 0 ≤ e := by
    have s := l.contDiff.comp s
    --> s : ContDiff ℝ (↑⊤) (⇑l ∘ ψ)
    have c := c.comp_left l.map_zero
    --> c : HasCompactSupport (⇑l ∘ ψ)
    have an (i j n s k) : (l ∘ ψ) (k ∘ Equiv.swap i j) = -(l ∘ ψ) k := (congrArg l (an i j n s k)).trans (map_neg ..)
    generalize l ∘ ψ = f at *
    --> f : Cfg (n ^ 3) → ℝ;  s : ContDiff ℝ (↑⊤) f;  c : HasCompactSupport f
    --> an : ∀ (i j : Fin (n ^ 3)), i ≠ j → (↑i < up ↔ ↑j < up) → ∀ (k : Fin (n ^ 3) → Space), f (k ∘ ⇑(Equiv.swap i j)) = -f k
    --> ⊢ ∃ e, HI volume (fun x => 1 / 2 * gr f x + coulomb n x * ‖f x‖ ^ 2 - b * ‖f x‖ ^ 2) e ∧ 0 ≤ e
    have cf : Continuous (‖f ·‖ ^ 2) := s.continuous.norm.pow 2
    refine ⟨_, (((hi (gr_int s c)).cm _).add (hi (coul_int n0 cf (cs_sq c)))).sub ((hi (cf.integrable_of_hasCompactSupport (cs_sq c))).cm b), ?_⟩
    --> ⊢ 0 ≤ ((1 / 2 * ∫ (x : Cfg (n ^ 3)), gr f x) + ∫ (x : Cfg (n ^ 3)), coulomb n x * ‖f x‖ ^ 2) - b * ∫ (x : Cfg (n ^ 3)), ‖f x‖ ^ 2 ∂volume
    by_cases! z : ∀ x, f x = 0
    --> z : ∀ (x : Cfg (n ^ 3)), f x = 0
    · simp [gr, funext z]
    --> z : ∃ x, f x ≠ 0
    obtain ⟨x, z⟩ := z
    --> x : Cfg (n ^ 3);  z : f x ≠ 0
    have m := cf.integral_pos_of_hasCompactSupport_nonneg_nonzero (μ := volume) (x := x) (cs_sq c) (fun _ => sq_nonneg _) (by simpa)
    --> m : 0 < ∫ (x : Cfg (n ^ 3)), ‖f x‖ ^ 2
    simp only [gr, Real.norm_eq_abs, sq_abs] at m ⊢
    --> m : 0 < ∫ (x : Cfg (n ^ 3)), f x ^ 2
    --> ⊢ 0 ≤ ((1 / 2 * ∫ (x : Cfg (n ^ 3)), ∑ x_1, ∑ x_2, (fderiv ℝ f x) (Pi.single x_1 (EuclideanSpace.single x_2 1)) ^ 2) + ∫ (x : Cfg (n ^ 3)), coulomb n x * f x ^ 2) - b * ∫ (x : Cfg (n ^ 3)), f x ^ 2 ∂volume
    obtain ⟨r, e⟩ : ∃ r : ℝ, r ^ 2 = (∫ x, f x ^ 2)⁻¹ := ⟨_, sq_sqrt (by positivity)⟩
    have := h (fun x => r * f x) ⟨by fun_prop, c.mul_left, fun i j n s x => by simp [an i j n s], by simp [mul_pow, integral_const_mul, e, m.ne']⟩
    --> this : b ≤ energy (coulomb n) fun x => r * f x
    simp only [energy, kinetic, fderiv_const_mul (s.differentiable (by simp) _), ContinuousLinearMap.smul_apply, smul_eq_mul, mul_pow, ← mul_sum, mul_left_comm _ (r ^ 2), integral_const_mul] at this
    --> this : b ≤ r ^ 2 * (1 / 2 * ∫ (a : Fin (n ^ 3) → Space), ∑ i, ∑ i_1, (fderiv ℝ f a) (Pi.single i (EuclideanSpace.single i_1 1)) ^ 2) + r ^ 2 * ∫ (a : Fin (n ^ 3) → Space), coulomb n a * f a ^ 2
    rw [← mul_add, e, le_inv_mul_iff₀ m] at this; /-> this : (∫ (x : Cfg (n ^ 3)), f x ^ 2) * b ≤ … + … -/ linarith
  obtain ⟨e1, i1, l1⟩ := k Complex.reCLM
  --> e1 : ℝ
  --> i1 : HI volume (fun x => 1 / 2 * gr (⇑Complex.reCLM ∘ ψ) x + coulomb n x * ‖(⇑Complex.reCLM ∘ ψ) x‖ ^ 2 - b * ‖(⇑Complex.reCLM ∘ ψ) x‖ ^ 2) e1
  --> l1 : 0 ≤ e1
  obtain ⟨e2, i2, l2⟩ := k Complex.imCLM
  --> e2 : ℝ
  --> i2 : HI volume (fun x => 1 / 2 * gr (⇑Complex.imCLM ∘ ψ) x + coulomb n x * ‖(⇑Complex.imCLM ∘ ψ) x‖ ^ 2 - b * ‖(⇑Complex.imCLM ∘ ψ) x‖ ^ 2) e2
  --> l2 : 0 ≤ e2
  refine (add_nonneg l1 l2).trans ((i1.add i2).cg fun x => ?_).e.ge
  --> x : Cfg (n ^ 3)
  --> ⊢ 1 / 2 * gr (⇑Complex.reCLM ∘ ψ) x + coulomb n x * ‖(⇑Complex.reCLM ∘ ψ) x‖ ^ 2 - b * ‖(⇑Complex.reCLM ∘ ψ) x‖ ^ 2 + (1 / 2 * gr (⇑Complex.imCLM ∘ ψ) x + coulomb n x * ‖(⇑Complex.imCLM ∘ ψ) x‖ ^ 2 - b * ‖(⇑Complex.imCLM ∘ ψ) x‖ ^ 2) = …
  simp only [gr, fderiv_comp x (ContinuousLinearMap.differentiableAt _) (s.differentiable (by simp) _), ContinuousLinearMap.fderiv]
  --> ⊢ 1 / 2 * ∑ x_1, ∑ x_2, ‖(Complex.reCLM ∘SL fderiv ℝ ψ x) (Pi.single x_1 (EuclideanSpace.single x_2 1))‖ ^ 2 + … - b * ‖(⇑Complex.reCLM ∘ ψ) x‖ ^ 2 + (1 / 2 * ∑ x_1, ∑ x_2, ‖(Complex.imCLM ∘SL fderiv ℝ ψ x) (Pi.single x_1 (EuclideanSpace.single x_2 1))‖ ^ 2 + … - b * ‖(⇑Complex.imCLM ∘ ψ) x‖ ^ 2) = 1 / 2 * ∑ i, ∑ k, ‖(fderiv ℝ ψ x) (Pi.single i (EuclideanSpace.single k 1))‖ ^ 2 + coulomb n x * ‖ψ x‖ ^ 2 - b * ‖ψ x‖ ^ 2
  simp [Complex.sq_norm, Complex.normSq_apply, ← sq, sum_add_distrib]; ring
lemma nsq_le {e : ℝ} (h : 0 < e) (x y : ℂ) : ‖x + y‖ ^ 2 ≤ (1 + e⁻¹) * ‖x‖ ^ 2 + (1 + e) * ‖y‖ ^ 2 := by
  grw [norm_add_le]; field_simp; /-> ⊢ (‖x‖ + ‖y‖) ^ 2 * e ≤ ‖x‖ ^ 2 * (e + 1) + ‖y‖ ^ 2 * e * (1 + e) -/ linarith [sq_nonneg (‖x‖ - e * ‖y‖)]
lemma Win.claim {n up : ℕ} {b T e : ℝ} (w : Win L δ J χ) (n0 : 0 < n) (h : ∀ ψ, IsState (n ^ 3) up ψ → b ≤ energy (coulomb n) ψ) {Ψ : (Fin (n ^ 3) → Tor) → ℂ} (s : TS up Ψ T)
    (ic : HI (.pi fun _ => wm χ) (fun x => (Jel.JE (len n) (mr 0 B) x + Jel.JE (len n) (lr B) x) * ‖Ψ (pr L ∘ x)‖ ^ 2) e) (B0 : 0 < B) :
    b ≤ 1.0000001 / 2 * L⁻¹ ^ 2 * T + e + n ^ 3 * 15000001.5 * (L⁻¹ ^ 2 * (J / δ)) := by
  have mχ := w.s.continuous.measurable
  --> mχ : Measurable χ
  have := wm_prob mχ w.hi
  --> this : IsProbabilityMeasure (wm χ)
  let ψ (x : Cfg (n ^ 3)) : ℂ := (∏ i, χ (x i)) • Ψ (pr L ∘ x)
  have sm : ContDiff ℝ (⊤ : ℕ∞) ψ := ContDiff.fun_smul (by have := w.s; fun_prop) (s.s L)
  have cs : HasCompactSupport ψ := .intro (isCompact_univ_pi fun _ => w.cs) fun x h => by
    --> x : Cfg (n ^ 3);  h : x ∉ Set.univ.pi fun x => tsupport χ  ⊢ ψ x = 0
    simp at h; obtain ⟨i, h⟩ := h
    --> i : Fin (n ^ 3);  h : x i ∉ tsupport χ
    exact smul_eq_zero_of_left (prod_eq_zero (mem_univ i) (image_eq_zero_of_notMem_tsupport (f := χ) h)) _
  have k := claim_c n0 h sm cs fun i j n e x => by
    --> n0 : 0 < n✝
    --> h : ∀ (ψ : (Fin (n✝ ^ 3) → Space) → ℝ), IsState (n✝ ^ 3) up ψ → b ≤ energy (coulomb n✝) ψ
    --> Ψ : (Fin (n✝ ^ 3) → Tor) → ℂ
    --> ic : HI (Measure.pi fun x => wm χ) (fun x => (Jel.JE (len n✝) (mr 0 B) x + Jel.JE (len n✝) (lr B) x) * ‖Ψ (pr L ∘ x)‖ ^ 2) e✝
    --> ψ : Cfg (n✝ ^ 3) → ℂ;  i j : Fin (n✝ ^ 3);  n : i ≠ j;  e : ↑i < up ↔ ↑j < up
    --> x : Fin (n✝ ^ 3) → Space  ⊢ ψ (x ∘ ⇑(Equiv.swap i j)) = -ψ x
    simp only [ψ, ← Function.comp_assoc, s.an i j n e, smul_neg]; congr 2; /-> ⊢ ∏ i_1, χ ((x ∘ ⇑(Equiv.swap i j)) i_1) = ∏ i, χ (x i) -/ exact Equiv.prod_comp (Equiv.swap i j) fun i => χ (x i)
  --> k : 0 ≤ ∫ (x : Cfg (n ^ 3)), 1 / 2 * gr ψ x + coulomb n x * ‖ψ x‖ ^ 2 - b * ‖ψ x‖ ^ 2
  have e2 (r : ℝ) (z : ℂ) : ‖r • z‖ ^ 2 = r ^ 2 * ‖z‖ ^ 2 := by simp [mul_pow]
  have i0 : HI volume (‖ψ ·‖ ^ 2) 1 := (wm_pi mχ (s.pd.hi.mp (mpN w.mp))).cg fun _ => (e2 ..).symm
  have i1 : HI volume (fun x => coulomb n x * ‖ψ x‖ ^ 2) e := ⟨coul_int n0 (sm.continuous.norm.pow 2) (cs_sq cs),
    (integral_congr_ae ((coul_ae n0 B0).mono fun x k => by simp only [k, ψ, e2]; ring)).trans (wm_pi mχ ic).e⟩
  rw [((((Jel.hi (gr_int sm cs)).cm _).add i1).sub (i0.cm b)).e] at k
  --> k : 0 ≤ (1 / 2 * ∫ (x : Cfg (n ^ 3)), gr ψ x) + e - b * 1
  obtain ⟨D, t, dD, iD, lt⟩ := s.d
  --> D : Fin (n ^ 3) → Fin 3 → (Fin (n ^ 3) → Tor) → ℂ;  t : ℝ
  --> dD : ∀ (i : Fin (n ^ 3)) (a : Fin 3) (X : Fin (n ^ 3) → Tor), HasDerivAt (fun t => Ψ (mv X i a t)) (D i a X) 0
  --> iD : HI (TM (n ^ 3)) (fun X => ∑ i, ∑ a, ‖D i a X‖ ^ 2) t;  lt : t ≤ T
  choose g j dg ig lj using w.d
  --> g : Fin 3 → Space → ℝ;  j : Fin 3 → ℝ
  --> dg : ∀ (a : Fin 3) (x : Space), HasDerivAt (fun t => χ (x + t • EuclideanSpace.single a 1)) (g a x * χ x) 0
  --> ig : ∀ (a : Fin 3), HI (wm χ) (fun x => g a x ^ 2) (j a);  lj : ∀ (a : Fin 3), j a ≤ L⁻¹ ^ 2 * (J / δ)
  have := (Jel.hi (gr_int sm cs)).le (wm_pi mχ ((HI.su fun i => HI.su fun a => (s.pd.one w.mp (ig a) i).cm 10000001).add ((iD.mp (mpN w.mp)).cm (1.0000001 * L⁻¹ ^ 2)))) fun x => by
    --> x : Cfg (n ^ 3)
    --> ⊢ gr ψ x ≤ (∏ i, χ (x i)) ^ 2 * (∑ i, ∑ i_1, 10000001 * (g i_1 (x i) ^ 2 * ‖Ψ (pr L ∘ x)‖ ^ 2) + 1.0000001 * L⁻¹ ^ 2 * ∑ i, ∑ a, ‖D i a (pr L ∘ x)‖ ^ 2)
    simp only [mul_sum, ← sum_add_distrib]
    --> ⊢ gr ψ x ≤ ∑ x_1, ∑ i, (∏ i, χ (x i)) ^ 2 * (10000001 * (g i (x x_1) ^ 2 * ‖Ψ (pr L ∘ x)‖ ^ 2) + 1.0000001 * L⁻¹ ^ 2 * ‖D x_1 i (pr L ∘ x)‖ ^ 2)
    refine sle fun i => sle fun a => ?_
    --> i : Fin (n ^ 3);  a : Fin 3
    --> ⊢ ‖(fderiv ℝ ψ x) (Pi.single i (EuclideanSpace.single a 1))‖ ^ 2 ≤ (∏ i, χ (x i)) ^ 2 * (10000001 * (g a (x i) ^ 2 * ‖Ψ (pr L ∘ x)‖ ^ 2) + 1.0000001 * L⁻¹ ^ 2 * ‖D i a (pr L ∘ x)‖ ^ 2)
    let v : Cfg (n ^ 3) := Pi.single i (EuclideanSpace.single a 1)
    have d1 := prod_d (f := fun j t => χ ((x + t • v) j)) i (g := g a (x i)) (by simpa [v] using dg a (x i)) (by simp +contextual [v])
    --> d1 : HasDerivAt (fun t => ∏ j, χ ((x + t • v) j)) (g a (x i) * ∏ j, χ ((x + 0 • v) j)) 0
    have d2 : HasDerivAt (fun t : ℝ => Ψ (pr L ∘ (x + t • v))) _ 0 := ((dD i a (pr L ∘ x)).scomp_of_eq 0 (hasDerivAt_const_mul L⁻¹) (by simp)).congr_of_eventuallyEq (.of_forall fun t => congrArg Ψ (by
      --> iD : HI (TM (n ^ 3)) (fun X => ∑ i, ∑ a, ‖D i a X‖ ^ 2) t✝;  lt : t✝ ≤ T
      --> ⊢ pr L ∘ (x + t • v) = mv (pr L ∘ x) i a ((fun y => L⁻¹ * y) t)
      ext j b; /-> h : ∀ (ψ : (Fin (n ^ 3) → Space) → ℝ), IsState (n ^ 3) up ψ → b✝ ≤ energy (coulomb n) ψ;  k : 0 ≤ (1 / 2 * ∫ (x : Cfg (n ^ 3)), gr ψ x) + e - b✝ * 1;  ig : ∀ (a : Fin 3), HI (wm χ) (fun x => g a x ^ 2) (j✝ a);  lj : ∀ (a : Fin 3), j✝ a ≤ L⁻¹ ^ 2 * (J / δ);  j : Fin (n ^ 3);  b : Fin 3  ⊢ (pr L ∘ (x + t • v)) j b = mv (pr L ∘ x) i a ((fun y => L⁻¹ * y) t) j b -/ by_cases e : j = i <;> by_cases f : b = a <;> simp [mv, pr, v, e, f, mul_add]))
    --> d2 : HasDerivAt (fun t => Ψ (pr L ∘ (x + t • v))) (L⁻¹ • D i a (pr L ∘ x)) 0
    rw [HasDerivAt.unique ((sm.differentiable (by simp) x).hasFDerivAt.hasLineDerivAt v) (d1.fun_smul d2), add_comm]
    --> ⊢ ‖(g a (x i) * ∏ j, χ ((x + 0 • v) j)) • Ψ (pr L ∘ (x + 0 • v)) + (∏ j, χ ((x + 0 • v) j)) • L⁻¹ • D i a (pr L ∘ x)‖ ^ 2 ≤ …
    refine (nsq_le (e := 1e-7) (by norm_num) _ _).trans_eq ?_
    --> ⊢ (1 + 1e-7⁻¹) * ‖…‖ ^ 2 + (1 + 1e-7) * ‖…‖ ^ 2 = …
    simp only [e2, zero_smul, add_zero]; /-> ⊢ (1 + 1e-7⁻¹) * ((g a (x i) * ∏ x_1, χ (x x_1)) ^ 2 * ‖Ψ (pr L ∘ x)‖ ^ 2) + (1 + 1e-7) * ((∏ x_1, χ (x x_1)) ^ 2 * (L⁻¹ ^ 2 * ‖D i a (pr L ∘ x)‖ ^ 2)) = (∏ x_1, χ (x x_1)) ^ 2 * … -/ ring
  --> this : ∫ (x : Cfg (n ^ 3)), gr ψ x ≤ ∑ i, ∑ i, 10000001 * j i + 1.0000001 * L⁻¹ ^ 2 * t
  grw [lt, lj] at this
  --> this : ∫ (x : Cfg (n ^ 3)), gr ψ x ≤ ∑ i, ∑ i, 10000001 * (L⁻¹ ^ 2 * (J / δ)) + 1.0000001 * L⁻¹ ^ 2 * T
  simp only [sum_const, card_univ, Fintype.card_fin, nsmul_eq_mul] at this; push_cast at this
  --> this : ∫ (x : Cfg (n ^ 3)), gr ψ x ≤ ↑n ^ 3 * (3 * (10000001 * (L⁻¹ ^ 2 * (J / δ)))) + 1.0000001 * L⁻¹ ^ 2 * T
  linarith
def Good (n : ℕ) (B C E : ℝ) : Prop := ∃ (Ψ : (Fin (n ^ 3) → Tor) → ℂ) (T : ℝ) (Q : Finset Z3), TS (n ^ 3 / 2) Ψ T ∧ 0 ∉ Q ∧ (∀ q ∉ insert 0 Q, Sq (‖Ψ ·‖ ^ 2) q = (n ^ 3 : ℕ)) ∧
  #Q ≤ C * n ^ 3 ∧ (∀ q ∈ Q, |Sq (‖Ψ ·‖ ^ 2) q - (n ^ 3 : ℕ)| ≤ C * n ^ 3) ∧
  1.0000001 / 2 * (len n)⁻¹ ^ 2 * T + (∑ q ∈ Q, (Sq (‖Ψ ·‖ ^ 2) q - (n ^ 3 : ℕ)) * vt B (len n) q) / 2 ≤ n ^ 3 * E
lemma upper {C E b : ℝ} (h : ∀ᶠ B in atTop, ∀ᶠ n in atTop, Good n B C E) (lt : E < b) : ¬Claim b := fun cl => by
  --> ⊢ False
  obtain ⟨J, hJ⟩ := ex_win
  --> J : ℝ;  hJ : ∀ L > 0, ∀ δ > 0, δ ≤ 1 → ∃ χ, Win L δ J χ
  obtain ⟨B, g, B0, lB⟩ := (h.and ((eventually_gt_atTop 0).and (((tendsto_sqrt_atTop.const_div_atTop C).add ((tendsto_id.const_div_atTop J).const_mul 15000001.5)).eventually_lt_const (u := b - E) (by simpa)))).exists
  --> B : ℝ;  g : ∀ᶠ (n : ℕ) in atTop, Good n B C E;  B0 : 0 < B
  --> lB : C / √B + 15000001.5 * (J / id B) < b - E
  obtain ⟨M, m⟩ := (lh_fp B0).bd.b
  --> M : ℝ;  m : ∀ (x : Space), ‖lr B x‖ ≤ M
  have t1 := (Continuous.tendsto (f := fun x : ℝ => (C ^ 2 + 1) * 6 * B ^ 2 * x ^ 2 + 18 * B ^ 2 * M * x) (by fun_prop) 0).comp tendsto_inv_atTop_zero
  --> t1 : Tendsto ((fun x => (C ^ 2 + 1) * 6 * B ^ 2 * x ^ 2 + 18 * B ^ 2 * M * x) ∘ fun r => r⁻¹) atTop (𝓝 ((C ^ 2 + 1) * 6 * B ^ 2 * 0 ^ 2 + 18 * B ^ 2 * M * 0))
  have t2 := ((t1.add (((DD_lim B0.le).const_sub B).const_mul (C ^ 2 / 2))).const_mul rho).eventually_lt_const (u := b - E - (C / √B + 15000001.5 * (J / B))) (by simpa using lB)
  --> t2 : ∀ᶠ (a : ℝ) in atTop, rho * (((fun x => (C ^ 2 + 1) * 6 * B ^ 2 * x ^ 2 + 18 * B ^ 2 * M * x) ∘ fun r => r⁻¹) a + C ^ 2 / 2 * (B - a ^ 3 * DD (mr 0 B) (nu a) (nu a))) < b - E - (C / √B + 15000001.5 * (J / B))
  obtain ⟨n, ⟨Ψ, T, Q, s, q0, z, cQ, cS, le⟩, cl, n0, t, t3⟩ := (g.and (Eventually.and cl ((eventually_gt_atTop 0).and (len_top.eventually (t2.and ((tendsto_pow_atTop two_ne_zero).eventually_ge_atTop B)))))).exists
  --> n : ℕ;  Ψ : (Fin (n ^ 3) → Tor) → ℂ;  T : ℝ;  Q : Finset Z3;  s : TS (n ^ 3 / 2) Ψ T;  q0 : 0 ∉ Q
  --> z : ∀ q ∉ insert 0 Q, Sq (fun x => ‖Ψ x‖ ^ 2) q = ↑(n ^ 3);  cQ : ↑(#Q) ≤ C * ↑n ^ 3
  --> cS : ∀ q ∈ Q, |Sq (fun x => ‖Ψ x‖ ^ 2) q - ↑(n ^ 3)| ≤ C * ↑n ^ 3
  --> le : 1.0000001 / 2 * (len n)⁻¹ ^ 2 * T + (∑ q ∈ Q, (Sq (fun x => ‖Ψ x‖ ^ 2) q - ↑(n ^ 3)) * vt B (len n) q) / 2 ≤ ↑n ^ 3 * E
  --> cl : ∀ (ψ : (Fin (n ^ 3) → Space) → ℝ), IsState (n ^ 3) (n ^ 3 / 2) ψ → ↑n ^ 3 * b ≤ energy (coulomb n) ψ
  --> n0 : 0 < n
  --> t : rho * (((fun x => (C ^ 2 + 1) * 6 * B ^ 2 * x ^ 2 + 18 * B ^ 2 * M * x) ∘ fun r => r⁻¹) (len n) + C ^ 2 / 2 * (B - len n ^ 3 * DD (mr 0 B) (nu (len n)) (nu (len n)))) < b - E - (C / √B + 15000001.5 * (J / B))
  --> t3 : B ≤ len n ^ 2
  have l := len_pos n0
  --> l : 0 < len n
  obtain ⟨χ, w⟩ := hJ _ l (B / len n ^ 2) (by positivity) (div_le_one_of_le₀ t3 (sq_nonneg _))
  --> χ : Space → ℝ;  w : Win (len n) (B / len n ^ 2) J χ
  obtain ⟨e, i, l1⟩ := w.coul l B0 m s.pd q0 z cQ cS
  --> e : ℝ
  --> i : HI (Measure.pi fun x => wm χ) (fun x => (JE (len n) (mr 0 B) x + JE (len n) (lr B) x) * ‖Ψ (pr (len n) ∘ x)‖ ^ 2) e
  --> l1 : e ≤ (∑ q ∈ Q, (Sq (fun x => ‖Ψ x‖ ^ 2) q - ↑(n ^ 3)) * vt B (len n) q) / 2 + C * ↑n ^ 3 / √B + ((C * ↑n ^ 3) ^ 2 / 2 * ((1 + 12 * (B / len n ^ 2)) * B * (len n)⁻¹ ^ 3 - DD (mr 0 B) (nu (len n)) (nu (len n))) + ↑(n ^ 3) ^ 2 * 6 * (B / len n ^ 2) * (B * (len n)⁻¹ ^ 3 + 3 * (B / len n ^ 2) * M))
  have l2 := w.claim n0 cl s i B0
  --> l2 : ↑n ^ 3 * b ≤ 1.0000001 / 2 * (len n)⁻¹ ^ 2 * T + e + ↑n ^ 3 * 15000001.5 * ((len n)⁻¹ ^ 2 * (J / (B / len n ^ 2)))
  refine lt_irrefl (0 : ℝ) ?_
  --> ⊢ 0 < 0
  dsimp at t
  --> t : rho * ((C ^ 2 + 1) * 6 * B ^ 2 * (len n)⁻¹ ^ 2 + 18 * B ^ 2 * M * (len n)⁻¹ + …) < …
  have := rho_pos
  --> this : 0 < rho
  simp only [Nat.cast_pow, len3] at l1 l2 le
  --> l1 : e ≤ (∑ x ∈ Q, (Sq (fun x => ‖Ψ x‖ ^ 2) x - rho * len n ^ 3) * vt B (len n) x) / 2 + C * (rho * len n ^ 3) / √B + ((C * (rho * len n ^ 3)) ^ 2 / 2 * … + (rho * len n ^ 3) ^ 2 * 6 * (B / len n ^ 2) * …)
  --> l2 : rho * len n ^ 3 * b ≤ … + rho * len n ^ 3 * 15000001.5 * …
  --> le : 1.0000001 / 2 * (len n)⁻¹ ^ 2 * T + (∑ x ∈ Q, (Sq (fun x => ‖Ψ x‖ ^ 2) x - rho * len n ^ 3) * vt B (len n) x) / 2 ≤ rho * len n ^ 3 * E
  linear_combination (norm := (apply le_of_eq; field_simp; ring)) l1 + l2 + le + rho * len n ^ 3 * t
end Jel
end

/-! ## Alg -/
noncomputable section
open MeasureTheory Real Finset ComplexConjugate Filter Topology
open scoped RealInnerProductSpace SchwartzMap Matrix
namespace Jel
variable {κ : Type*} [Fintype κ] [DecidableEq κ] {P z g : Mat κ}
def rt (X : Mat κ) : ℝ := X.trace.re
def ii (X Y : Mat κ) : ℝ := ∑ a, ∑ b, ⟪X a b, Y a b⟫
def rws (ω : κ → ℝ) (X : Mat κ) : ℝ := ∑ a, ∑ b, ω a * ‖X a b‖ ^ 2
lemma ii_rt (X Y : Mat κ) : ii X Y = rt (Y * Xᴴ) := by simp [ii, rt, Matrix.trace, Matrix.mul_apply]
lemma ii_l (A X Y : Mat κ) : ii (A * X) Y = ii X (Aᴴ * Y) := by simp only [ii_rt, rt, Matrix.conjTranspose_mul, ← mul_assoc]; /-> ⊢ (Matrix.trace (Y * Xᴴ * Aᴴ)).re = (Aᴴ * Y * Xᴴ).trace.re -/ rw [Matrix.trace_mul_cycle]
lemma ii_r (A X Y : Mat κ) : ii (X * A) Y = ii X (Y * Aᴴ) := by simp [ii_rt, mul_assoc]
lemma ii_h (X Y : Mat κ) : ii Xᴴ Yᴴ = ii X Y := by rw [ii, sum_comm]; /-> ⊢ ∑ y, ∑ x, ⟪Xᴴ x y, Yᴴ x y⟫ = ii X Y -/ simp [ii]
lemma ii_add (X Y Z : Mat κ) : ii X (Y + Z) = ii X Y + ii X Z := by simp only [ii, Matrix.add_apply, inner_add_right, sum_add_distrib]
lemma ii_sub (X Y Z : Mat κ) : ii X (Y - Z) = ii X Y - ii X Z := by simp only [ii, Matrix.sub_apply, inner_sub_right, sum_sub_distrib]
lemma ii_comm (X Y : Mat κ) : ii X Y = ii Y X := by simp only [ii, real_inner_comm]
lemma add_ii (X Y Z : Mat κ) : ii (Y + Z) X = ii Y X + ii Z X := by simp only [ii_comm _ X, ii_add]
lemma ii_self (X : Mat κ) : ii X X = ∑ a, ∑ b, ‖X a b‖ ^ 2 := by simp only [ii, real_inner_self_eq_norm_sq]
lemma rt_nn {ι : Type*} [Fintype ι] (X : Matrix κ ι ℂ) : 0 ≤ rt (X * Xᴴ) := by simp [rt, Matrix.trace, Matrix.mul_apply, ← sq]; /-> ⊢ 0 ≤ ∑ x, ∑ x_1, ((X x x_1).re ^ 2 + (X x x_1).im ^ 2) -/ positivity
lemma amgm1 {w : ℝ} (h : 0 < w) (x y : ℂ) : |⟪x, y⟫| ≤ (w⁻¹ * ‖x‖ ^ 2 + w * ‖y‖ ^ 2) / 2 := by
  grw [abs_real_inner_le_norm]; field_simp; /-> ⊢ ‖x‖ * ‖y‖ * w * 2 ≤ ‖x‖ ^ 2 + ‖y‖ ^ 2 * w ^ 2 -/ linarith [sq_nonneg (‖x‖ - w * ‖y‖)]
lemma amgm {U : Mat κ} (h : U * Uᴴ = 1) {ω : κ → ℝ} (p : ∀ a, 0 < ω a) (X M : Mat κ) : |ii X (M * U)| ≤ (rws (fun a => (ω a)⁻¹) X + rws ω M) / 2 := by
  have (M : Mat κ) : rws ω M = ∑ a, ω a * ((M * Mᴴ) a a).re := by simp [rws, Matrix.mul_apply, mul_sum, Complex.sq_norm, Complex.normSq_apply]
  rw [show rws ω M = rws ω (M * U) by rw [this, this, Matrix.conjTranspose_mul, mul_assoc, ← mul_assoc U, h, one_mul]]
  --> ⊢ |ii X (M * U)| ≤ (rws (fun a => (ω a)⁻¹) X + rws ω (M * U)) / 2
  simp only [rws, ← sum_add_distrib, sum_div]
  --> ⊢ |ii X (M * U)| ≤ ∑ x, ∑ i, ((ω x)⁻¹ * ‖X x i‖ ^ 2 + ω x * ‖(M * U) x i‖ ^ 2) / 2
  exact (abs_sum_le_sum_abs _ _).trans (sle fun a => (abs_sum_le_sum_abs _ _).trans (sle fun b => amgm1 (p a) _ _))
structure Nil (P z g : Mat κ) : Prop where
  r : Pᴴ = P ∧ gᴴ = g ∧ P * P = P ∧ P * z = 0 ∧ z * P = z ∧ zᴴ * P = 0 ∧ P * zᴴ = zᴴ ∧ z * z = 0 ∧ zᴴ * zᴴ = 0 ∧ P * g = g ∧ g * P = g ∧ g * z = 0 ∧ zᴴ * g = 0 ∧ zᴴ * (z * g) = P - g ∧ g * (zᴴ * z) = P - g
lemma Nil.s (h : Nil P z g) (x : Mat κ) : P * (P * x) = P * x ∧ P * (z * x) = 0 ∧ z * (P * x) = z * x ∧ zᴴ * (P * x) = 0 ∧ P * (zᴴ * x) = zᴴ * x ∧ z * (z * x) = 0 ∧ zᴴ * (zᴴ * x) = 0 ∧ P * (g * x) = g * x ∧ g * (P * x) = g * x ∧ g * (z * x) = 0 ∧ zᴴ * (g * x) = 0 ∧ zᴴ * (z * (g * x)) = (P - g) * x ∧ g * (zᴴ * (z * x)) = (P - g) * x := by
  have := h.r; simp only [← mul_assoc] at this ⊢; simp [this]
macro "nil " h:term ", " k:term : tactic => `(tactic| ((simp [$k:term, Nil.r $h, Nil.s $h, mul_add, add_mul, mul_sub, sub_mul, mul_assoc]) <;> abel))
def GG (P z : Mat κ) : Mat κ := (1 + zᴴ * z)⁻¹ * P
open ComplexOrder in
lemma GG_pd (z : Mat κ) : (1 + zᴴ * z).PosDef := Matrix.PosDef.one.add_posSemidef (Matrix.posSemidef_conjTranspose_mul_self z)
open ComplexOrder in
lemma GG_u (z : Mat κ) : IsUnit (1 + zᴴ * z).det := (GG_pd z).det_pos.ne'.isUnit
lemma nil_mk (a : Pᴴ = P) (b : P * P = P) (c : P * z = 0) (d : z * P = z) : Nil P z (GG P z) := by
  have c' : zᴴ * P = 0 := by simpa [a] using congrArg (·ᴴ) c
  have d' : P * zᴴ = zᴴ := by simpa [a] using congrArg (·ᴴ) d
  have e : z * z = 0 := by nth_rw 1 [← d]; /-> ⊢ z * P * z = 0 -/ simp [mul_assoc, c]
  have l := Matrix.nonsing_inv_mul _ (GG_u z)
  --> l : (1 + zᴴ * z)⁻¹ * (1 + zᴴ * z) = 1
  have r := Matrix.mul_nonsing_inv _ (GG_u z)
  --> r : (1 + zᴴ * z) * (1 + zᴴ * z)⁻¹ = 1
  have h : (1 + zᴴ * z)⁻¹ᴴ = (1 + zᴴ * z)⁻¹ := by simp [Matrix.conjTranspose_nonsing_inv]
  unfold GG; generalize (1 + zᴴ * z)⁻¹ = G at *
  --> G : Matrix κ κ ℂ;  l : G * (1 + zᴴ * z) = 1;  r : (1 + zᴴ * z) * G = 1;  h : Gᴴ = G
  --> ⊢ Nil P z (G * P)
  have k : P * G = G * P := Commute.units_inv_right (u := ⟨_, G, r, l⟩) (by simp [Commute, SemiconjBy, mul_add, add_mul, mul_assoc zᴴ, ← mul_assoc P, d, d'])
  refine ⟨a, by simp [a, h, k], b, c, d, c', d', e, by simpa using congrArg (·ᴴ) e, by rw [← mul_assoc, k, mul_assoc, b], by rw [mul_assoc, b], by simp [mul_assoc, c], by simp [← k, ← mul_assoc, c'], eq_sub_of_add_eq' ?_, eq_sub_of_add_eq' ?_⟩
  --> ⊢ G * P + zᴴ * (z * (G * P)) = P
  · simpa [add_mul, mul_assoc] using congrArg (· * P) r
  --> ⊢ G * P + G * P * (zᴴ * z) = P
  · simpa [mul_add, ← mul_assoc, k] using congrArg (P * ·) l
def PX (P z g : Mat κ) := (P - z) * g * (P - zᴴ)
def R2 (z : Mat κ) := z * zᴴ - zᴴ * z
def Rm (P z g : Mat κ) := PX P z g - P + (z + zᴴ)
def UU (P z g : Mat κ) := PX P z g + PX P z g - 1
lemma Nil.h (h : Nil P z g) : (PX P z g)ᴴ = PX P z g := by nil h, PX
lemma Nil.p (h : Nil P z g) : PX P z g * PX P z g = PX P z g := by nil h, PX
lemma Nil.u (h : Nil P z g) : UU P z g * (UU P z g)ᴴ = 1 := by simp [UU, h.h, mul_add, add_mul, mul_sub, sub_mul, h.p]
lemma Nil.lip (h : Nil P z g) {y k} (l : Nil P y k) : (1 - PX P z g) * PX P y k = (1 - PX P z g) * (z - y) * PX P y k := by
  have a : (1 - PX P z g) * (P - z) = 0 := by nil h, PX
  have b : (P - y) * PX P y k = PX P y k := by nil l, PX
  rw [← sub_sub_sub_cancel_left y z P, mul_sub _ _ (P - z), a, sub_zero, mul_assoc, b]
lemma Nil.r3 (h : Nil P z g) {f : Mat κ} (e : fᴴ = f) : ii f (Rm P z g) = ii f (R2 z) + ii (P * f * z) (zᴴ * z * UU P z g) + ii (P * f * z) (zᴴ * z * 1) +
    (ii ((1 - P) * f * z) (z * zᴴ * UU P z g) - ii (z * f * P) (z * zᴴ * UU P z g)) / 2 := by
  have a := ii_h f z; have b := ii_h f (z * g)
  --> a : ii fᴴ zᴴ = ii f z;  b : ii fᴴ (z * g)ᴴ = ii f (z * g)
  simp only [ii_r _ (_ * f)]; simp only [ii_l]
  --> ⊢ ii f (Rm P z g) = ii f (R2 z) + ii f (Pᴴ * (zᴴ * z * UU P z g * zᴴ)) + ii f (Pᴴ * (zᴴ * z * 1 * zᴴ)) + (ii f ((1 - P)ᴴ * (z * zᴴ * UU P z g * zᴴ)) - ii f (zᴴ * (z * zᴴ * UU P z g * Pᴴ))) / 2
  simp [e, Rm, R2, UU, PX, h.r, h.s, mul_add, add_mul, mul_sub, sub_mul, mul_assoc, ii_add, ii_sub, neg_eq_zero_sub (G := Mat κ), -zero_sub, show ii f 0 = 0 by simp [ii]] at a b ⊢
  --> a : ii f zᴴ = ii f z;  b : ii f (g * zᴴ) = ii f (z * g)
  --> ⊢ ii f g - ii f (z * g) - (ii f (g * zᴴ) - ii f (z * (g * zᴴ))) - ii f P + (ii f z + ii f zᴴ) = ii f (z * zᴴ) - ii f (zᴴ * z) + (ii f zᴴ - ii f (g * zᴴ) + (ii f zᴴ - ii f (g * zᴴ)) - ii f (zᴴ * (z * zᴴ))) + ii f (zᴴ * (z * zᴴ)) + (0 - (ii f (z * zᴴ) - ii f (z * (g * zᴴ))) + (0 - (ii f (z * zᴴ) - ii f (z * (g * zᴴ)))) - (0 - (ii f (zᴴ * z) - (ii f P - ii f g)) + (0 - (ii f (zᴴ * z) - (ii f P - ii f g))))) / 2
  linarith
lemma ii_neg (X Y : Mat κ) : ii X (-Y) = -ii X Y := by simp only [ii, Matrix.neg_apply, inner_neg_right, sum_neg_distrib]
lemma Nil.hart (h : Nil P z g) {f u : Mat κ} (e : fᴴ = f) (eu : uᴴ = u) (ez : z = (1 - P) * u * P) (c : zᴴ * (f * u * P) = zᴴ * (u * f * P)) :
    2 * ii f (Rm P z g) = ii f (R2 z) + ii ((1 - P) * f * P) (((1 - P) * u * z - z * zᴴ) * UU P z g) + ii (P * f * (1 - P)) ((P * u * zᴴ - zᴴ * z) * UU P z g) := by
  have a1 : u * P = z + P * (u * P) := by simp [ez, sub_mul, mul_assoc]
  have a2 : P * u = zᴴ + P * (u * P) := by simpa [h.r, eu, mul_assoc] using congrArg (·ᴴ) a1
  have b1 (x) : P * (u * (z * x)) = zᴴ * (z * x) := by rw [← mul_assoc, a2]; /-> ⊢ (zᴴ + P * (u * P)) * (z * x) = zᴴ * (z * x) -/ nil h, PX
  have b2 := b1 1; rw [mul_one] at b2
  --> b2 : P * (u * z) = zᴴ * z
  have c1 := congrArg (ii · (g + g - P)) c
  --> c1 : ii (zᴴ * (f * u * P)) (g + g - P) = ii (zᴴ * (u * f * P)) (g + g - P)
  have c2 := ii_h f (u * z * (g + g - P))
  --> c2 : ii fᴴ (u * z * (g + g - P))ᴴ = ii f (u * z * (g + g - P))
  have c3 := congrArg (fun x => ii f (x * (g + g - P) * zᴴ)) a1
  --> c3 : ii f (u * P * (g + g - P) * zᴴ) = ii f ((z + P * (u * P)) * (g + g - P) * zᴴ)
  have c4 := ii_h f (u * (g + g - P) * zᴴ)
  --> c4 : ii fᴴ (u * (g + g - P) * zᴴ)ᴴ = ii f (u * (g + g - P) * zᴴ)
  have a := ii_h f z; have b := ii_h f (z * g)
  --> a : ii fᴴ zᴴ = ii f z;  b : ii fᴴ (z * g)ᴴ = ii f (z * g)
  simp only [ii_l zᴴ, ii_r P, ii_r u, ii_l u] at c1
  --> c1 : ii f (zᴴᴴ * (g + g - P) * Pᴴ * uᴴ) = ii f (uᴴ * (zᴴᴴ * (g + g - P) * Pᴴ))
  simp only [ii_r _ (_ * f)]; simp only [ii_l]
  --> ⊢ 2 * ii f (Rm P z g) = ii f (R2 z) + ii f ((1 - P)ᴴ * (((1 - P) * u * z - z * zᴴ) * UU P z g * Pᴴ)) + ii f (Pᴴ * ((P * u * zᴴ - zᴴ * z) * UU P z g * (1 - P)ᴴ))
  simp [e, eu, b1, b2, Rm, R2, UU, PX, h.r, h.s, mul_add, add_mul, mul_sub, sub_mul, mul_assoc, ii_add, ii_sub, ii_neg] at a b c1 c2 c3 c4 ⊢
  --> a : ii f zᴴ = ii f z;  b : ii f (g * zᴴ) = ii f (z * g)
  --> c1 : ii f (z * (g * u)) + ii f (z * (g * u)) - ii f (z * u) = ii f (u * (z * g)) + ii f (u * (z * g)) - ii f (u * z)
  --> c2 : ii f (g * (zᴴ * u)) + ii f (g * (zᴴ * u)) - ii f (zᴴ * u) = ii f (u * (z * g)) + ii f (u * (z * g)) - ii f (u * z)
  --> c3 : ii f (u * (g * zᴴ)) + ii f (u * (g * zᴴ)) - ii f (u * zᴴ) = ii f (z * (g * zᴴ)) + ii f (P * (u * (g * zᴴ))) + (ii f (z * (g * zᴴ)) + ii f (P * (u * (g * zᴴ)))) - (ii f (z * zᴴ) + ii f (P * (u * zᴴ)))
  --> c4 : ii f (z * (g * u)) + ii f (z * (g * u)) - ii f (z * u) = ii f (u * (g * zᴴ)) + ii f (u * (g * zᴴ)) - ii f (u * zᴴ)
  --> ⊢ (long)
  linarith
section
open scoped Matrix.Norms.L2Operator
def Ct (M : Mat κ) : Prop := ‖M‖ ≤ 1
lemma Ct.mul {A B : Mat κ} (a : Ct A) (b : Ct B) : Ct (A * B) := (norm_mul_le_of_le a b).trans (by simp)
lemma Ct.h {A : Mat κ} (a : Ct A) : Ct Aᴴ := (norm_star A).trans_le a
lemma ct_p {A : Mat κ} (h : Aᴴ = A) (p : A * A = A) : Ct A := IsStarProjection.norm_le _ ⟨p, h⟩
lemma ct_i {A : Mat κ} (p : Aᴴ * A * (Aᴴ * A) = Aᴴ * A) : Ct A := by
  have := ct_p (by simp) p
  --> this : Ct (Aᴴ * A)
  rw [Ct, Matrix.l2_opNorm_conjTranspose_mul_self] at this; unfold Ct; /-> this : ‖A‖ * ‖A‖ ≤ 1  ⊢ ‖A‖ ≤ 1 -/ nlinarith
def TN (D : Mat κ) (c : ℝ) := ∀ M, Ct M → ‖(M * D).trace‖ ≤ c
lemma tn1 (x y : κ → ℂ) : TN (.of fun a b => x a * conj (y b)) (√(∑ a, ‖y a‖ ^ 2) * √(∑ a, ‖x a‖ ^ 2)) := fun M c => by
  --> ⊢ ‖Matrix.trace (M * Matrix.of fun a b => x a * (starRingEnd ℂ) (y b))‖ ≤ √(∑ a, ‖y a‖ ^ 2) * √(∑ a, ‖x a‖ ^ 2)
  have := norm_inner_le_norm (𝕜 := ℂ) (WithLp.toLp 2 y) ((EuclideanSpace.equiv κ ℂ).symm (M *ᵥ (WithLp.toLp 2 x).ofLp))
  --> this : ‖inner ℂ (WithLp.toLp 2 y) ((EuclideanSpace.equiv κ ℂ).symm (M *ᵥ (WithLp.toLp 2 x).ofLp))‖ ≤ ‖WithLp.toLp 2 y‖ * ‖(EuclideanSpace.equiv κ ℂ).symm (M *ᵥ (WithLp.toLp 2 x).ofLp)‖
  grw [Matrix.l2_opNorm_mulVec, show ‖M‖ ≤ 1 from c, one_mul, EuclideanSpace.norm_eq, EuclideanSpace.norm_eq] at this
  --> this : … ≤ √(∑ i, ‖(WithLp.toLp 2 y).ofLp i‖ ^ 2) * √(∑ i, ‖(WithLp.toLp 2 x).ofLp i‖ ^ 2)
  refine le_trans (le_of_eq (congrArg _ ?_)) this
  --> ⊢ … = inner ℂ (WithLp.toLp 2 y) ((EuclideanSpace.equiv κ ℂ).symm (M *ᵥ (WithLp.toLp 2 x).ofLp))
  simp [PiLp.inner_apply, Matrix.trace, Matrix.mul_apply, Matrix.mulVec, dotProduct, sum_mul, mul_assoc]
end
variable {D E A B : Mat κ} {c d : ℝ}
lemma TN.sub (h : TN D c) (k : TN E d) : TN (D - E) (c + d) := fun M m => by rw [mul_sub, Matrix.trace_sub]; /-> ⊢ ‖Matrix.trace (M * D) - Matrix.trace (M * E)‖ ≤ c + d -/ exact norm_sub_le_of_le (h M m) (k M m)
lemma TN.h (h : TN D c) : TN Dᴴ c := fun M m => by
  --> ⊢ ‖Matrix.trace (M * Dᴴ)‖ ≤ c
  rw [← norm_star, ← Matrix.trace_conjTranspose, Matrix.conjTranspose_mul, Matrix.trace_mul_comm]; /-> ⊢ ‖(Mᴴ * Dᴴᴴ).trace‖ ≤ c -/ simpa using h _ m.h
lemma TN.mul (h : TN D c) (a : Ct A) (b : Ct B) : TN (A * D * B) c := fun M m => by
  --> ⊢ ‖Matrix.trace (M * (A * D * B))‖ ≤ c
  rw [← mul_assoc, Matrix.trace_mul_cycle, ← mul_assoc]; /-> ⊢ ‖(B * M * A * D).trace‖ ≤ c -/ exact h _ ((b.mul m).mul a)
lemma TN.le (h : TN D c) (l : c ≤ d) : TN D d := fun M m => (h M m).trans l
lemma TN.smul (h : TN D c) (l : 0 ≤ d) : TN (d • D) (d * c) := fun M m => by simp [abs_of_nonneg l]; /-> ⊢ d * ‖Matrix.trace (M * D)‖ ≤ d * c -/ grw [h M m]
lemma TN.sum {ι : Type*} (s : Finset ι) {D : ι → Mat κ} {c : ι → ℝ} (h : ∀ i ∈ s, TN (D i) (c i)) : TN (∑ i ∈ s, D i) (∑ i ∈ s, c i) := fun M m => by
  --> ⊢ ‖Matrix.trace (M * ∑ i ∈ s, D i)‖ ≤ ∑ i ∈ s, c i
  rw [mul_sum, Matrix.trace_sum]; /-> ⊢ ‖∑ i ∈ s, Matrix.trace (M * D i)‖ ≤ ∑ i ∈ s, c i -/ exact norm_sum_le_of_le _ fun i k => h i k M m
lemma Nil.tn (h : Nil P z g) {y k} (l : Nil P y k) (t : TN (z - y) c) : TN (PX P z g - PX P y k) (c + c) := by
  have q {z g} (h : Nil P z g) : Ct (1 - PX P z g) := ct_p (by simp [h.h]) (by simp [mul_sub, sub_mul, h.p])
  have t' : TN (y - z) c := fun M m => by rw [← neg_sub, mul_neg, Matrix.trace_neg, norm_neg]; /-> M : Mat κ;  m : Ct M  ⊢ ‖Matrix.trace (M * (z - y))‖ ≤ c -/ exact t M m
  have := (t'.mul (q l) (ct_p h.h h.p)).h.sub (t.mul (q h) (ct_p l.h l.p))
  --> this : TN (((1 - PX P y k) * (y - z) * PX P z g)ᴴ - (1 - PX P z g) * (z - y) * PX P y k) (c + c)
  rw [← h.lip l, ← l.lip h] at this
  --> this : TN (((1 - PX P y k) * PX P z g)ᴴ - (1 - PX P z g) * PX P y k) (c + c)
  simpa [h.h, l.h, mul_sub, sub_mul] using this
lemma Nil.dg (h : Nil P z g) (a) : ∃ x y : ℝ, 0 ≤ x ∧ 0 ≤ y ∧ x = ((zᴴ * z - P + g) a a).re ∧ y = ((z * (P - g) * zᴴ) a a).re := by
  have k (A B : Mat κ) : 0 ≤ ((A * Aᴴ + B * Bᴴ) a a).re := by simp [Matrix.mul_apply, ← sq]; /-> ⊢ 0 ≤ ∑ x, ((A a x).re ^ 2 + (A a x).im ^ 2) + ∑ x, ((B a x).re ^ 2 + (B a x).im ^ 2) -/ positivity
  refine ⟨_, _, k (P - g) ((P - g) * zᴴ), k (z * (P - g)) (z * g * zᴴ), ?_, ?_⟩ <;> refine congrArg (fun A : Mat κ => (A a a).re) ?_ <;> nil h, PX
lemma Nil.gle (h : Nil P z g) (B : Mat κ) : rt (B * g * Bᴴ) ≤ ii B B := by
  have := add_nonneg (rt_nn (B * (1 - g))) (rt_nn (B * g * zᴴ))
  --> this : 0 ≤ rt (B * (1 - g) * (B * (1 - g))ᴴ) + rt (B * g * zᴴ * (B * g * zᴴ)ᴴ)
  simp [ii_rt, rt, h.r, h.s, mul_sub, sub_mul, mul_assoc] at this ⊢; /-> this : (B * (g * Bᴴ)).trace.re ≤ (B * Bᴴ).trace.re  ⊢ (B * (g * Bᴴ)).trace.re ≤ (B * Bᴴ).trace.re -/ linarith
end Jel
end

/-! ## State -/
noncomputable section
open MeasureTheory Real Finset ComplexConjugate Filter Topology
open scoped RealInnerProductSpace SchwartzMap Matrix
namespace Jel
variable {N : ℕ} {K : Finset Z3}
def Tp (K : Finset Z3) (f : Z3 → ℂ) : Mat K := .of fun a b => f (b - a)
def Eq' (K : Finset Z3) (q : Z3) : Mat K := .of fun a b => if a.1 = q + b then 1 else 0
def sy (W : Matrix K (Fin N) ℂ) (h : Fin N) (y : Tor) : ℂ := ∑ k : K, ch k y * W k h
@[fun_prop] lemma sy_c (W : Matrix K (Fin N) ℂ) (h) : Continuous (sy W h) := by unfold sy; /-> ⊢ Continuous fun y => ∑ k, ch (↑k) y * W k h -/ fun_prop
variable {W V B : Matrix K (Fin N) ℂ} {C : Mat (Fin N)}
lemma sy_q (q j h) : ip (sy W j) (fun y => ch q y * sy V h y) = (Wᴴ * (Eq' K q * V)) j h := by
  refine ((HI.su fun a : K => HI.su fun b : K => (ip_hi (ch_c a) (ch_c (q + b))).cm (conj (W a j) * V b h)).cg fun y => ?_).e.trans ?_
  --> y : Tor
  --> ⊢ ∑ i, ∑ i_1, (starRingEnd ℂ) (W i j) * V i_1 h * ((starRingEnd ℂ) (ch (↑i) y) * ch (q + ↑i_1) y) = (starRingEnd ℂ) (sy W j y) * (fun y => ch q y * sy V h y) y
  · simp only [sy, map_sum, sum_mul]; simp [mul_sum, ch_add]; /-> ⊢ ∑ i ∈ K.attach, ∑ i_1 ∈ K.attach, (starRingEnd ℂ) (W i j) * V i_1 h * ((starRingEnd ℂ) (ch (↑i) y) * (ch q y * ch (↑i_1) y)) = ∑ i ∈ K.attach, ∑ i_1 ∈ K.attach, (starRingEnd ℂ) (ch (↑i) y) * (starRingEnd ℂ) (W i j) * (ch q y * (ch (↑i_1) y * V i_1 h)) -/ sring
  --> ⊢ ∑ i, ∑ i_1, (starRingEnd ℂ) (W i j) * V i_1 h * ip (ch ↑i) (ch (q + ↑i_1)) = (Wᴴ * (Eq' K q * V)) j h
  · simp only [ip_ch, Matrix.mul_apply, mul_sum, Eq', Matrix.of_apply, Matrix.conjTranspose_apply, Complex.star_def]; /-> ⊢ (∑ x, ∑ x_1, (starRingEnd ℂ) (W x j) * V x_1 h * if ↑x = q + ↑x_1 then 1 else 0) = ∑ j_1, ∑ i, (starRingEnd ℂ) (W j_1 j) * ((if ↑j_1 = q + ↑i then 1 else 0) * V i h) -/ sring
lemma sy_0 (j h) : ip (sy W j) (sy V h) = (Wᴴ * V) j h := by
  have : Eq' K 0 = 1 := by ext; /-> i✝ j✝ : ↥K  ⊢ Eq' K 0 i✝ j✝ = 1 i✝ j✝ -/ simp [Eq', Matrix.one_apply]
  simpa [this] using sy_q (W := W) (V := V) 0 j h
lemma sy_mul (Y) : SM (sy (W * C)) Y = SM (sy W) Y * C := (Matrix.mul_assoc (Matrix.of fun j (k : K) => ch k (Y j)) W C).symm
def nf (W : Matrix K (Fin N) ℂ) : ℝ := (√(N.factorial * (Wᴴ * W).det.re))⁻¹
def Ph (W : Matrix K (Fin N) ℂ) (Y : Fin N → Tor) : ℂ := nf W * (SM (sy W) Y).det
def Nz (W : Matrix K (Fin N) ℂ) (C : Mat (Fin N)) := (W * C)ᴴ * (W * C) = 1
lemma Nz.on (h : Nz W C) : ON (sy (W * C)) := ⟨sy_c _, fun j k => by rw [sy_0, h]; /-> ⊢ 1 j k = if j = k then 1 else 0 -/ rfl⟩
lemma Nz.det (h : Nz W C) : C.det ≠ 0 ∧ (Wᴴ * W).det = ((‖C.det‖ ^ 2)⁻¹ : ℝ) := by
  have : (Cᴴ * (Wᴴ * W) * C).det = 1 := by simpa only [Matrix.conjTranspose_mul, Matrix.mul_assoc, Matrix.det_one] using congrArg Matrix.det h
  simp at this
  --> this : (starRingEnd ℂ) (Matrix.det C) * (Wᴴ * W).det * Matrix.det C = 1
  refine ⟨right_ne_zero_of_mul_eq_one this, ?_⟩
  --> ⊢ (Wᴴ * W).det = ↑(‖Matrix.det C‖ ^ 2)⁻¹
  push_cast; rw [← Complex.conj_mul']; /-> ⊢ (Wᴴ * W).det = ((starRingEnd ℂ) (Matrix.det C) * Matrix.det C)⁻¹ -/ exact eq_inv_of_mul_eq_one_left (by linear_combination this)
lemma Nz.hi (h : Nz W C) {f g : (Fin N → Tor) → ℂ} {a} (i : HI (TM N) (fun y => conj (f y * C.det) * (g y * C.det)) (N.factorial * a)) :
    HI (TM N) (fun y => conj (nf W * f y) * (nf W * g y)) a ∧ nf W ^ 2 = ‖C.det‖ ^ 2 / N.factorial := by
  have e : nf W ^ 2 = ‖C.det‖ ^ 2 / N.factorial := by rw [nf, h.det.2, Complex.ofReal_re, inv_pow, sq_sqrt (by positivity)]; /-> ⊢ (↑N.factorial * (‖Matrix.det C‖ ^ 2)⁻¹)⁻¹ = ‖Matrix.det C‖ ^ 2 / ↑N.factorial -/ simp [div_eq_mul_inv]
  refine ⟨((i.cm (N.factorial : ℂ)⁻¹).cg fun y => ?_).to (by simp [Nat.factorial_ne_zero]), e⟩
  --> y : Fin N → Tor
  --> ⊢ (↑N.factorial)⁻¹ * ((starRingEnd ℂ) (f y * Matrix.det C) * (g y * Matrix.det C)) = …
  have := congrArg Complex.ofReal e
  --> this : ↑(nf W ^ 2) = ↑(‖Matrix.det C‖ ^ 2 / ↑N.factorial)
  simp [← Complex.conj_mul'] at this ⊢; /-> this : ↑(nf W) ^ 2 = (starRingEnd ℂ) (Matrix.det C) * Matrix.det C / ↑N.factorial  ⊢ (↑N.factorial)⁻¹ * ((starRingEnd ℂ) (f y) * (starRingEnd ℂ) (Matrix.det C) * (g y * Matrix.det C)) = ↑(nf W) * (starRingEnd ℂ) (f y) * (↑(nf W) * g y) -/ linear_combination -conj (f y) * g y * this
lemma Nz.n (h : Nz W C) : HI (TM N) (fun y => conj (Ph W y) * Ph W y) 1 ∧ nf W ^ 2 = ‖C.det‖ ^ 2 / N.factorial := h.hi (by simpa [sy_mul] using h.on.nrm)
lemma Nz.rh (h : Nz W C) {P} (e : W * C * (W * C)ᴴ = P) (q) (r : ℂ) : HI (TM N) (fun y => rh q y * (‖Ph W y‖ ^ 2 : ℝ)) (Eq' K q * P).trace ∧
    HI (TM N) (fun y => ‖r + rh q y‖ ^ 2 * ‖Ph W y‖ ^ 2) (‖r + (Eq' K q * P).trace‖ ^ 2 + N - rt ((Eq' K q)ᴴ * P * Eq' K q * P)) := by
  obtain ⟨a, b⟩ := h.on.ds (b := fun h y => ch q y * sy (W * C) h y) (fun _ => by fun_prop) _ (sy_q q)
  --> a : HI (TM N) (fun y => (starRingEnd ℂ) (Matrix.det (SM (sy (W * C)) y)) * DS (SM (sy (W * C)) y) (SM (fun h y => ch q y * sy (W * C) h y) y)) (↑N.factorial * ((W * C)ᴴ * (Eq' K q * (W * C))).trace)
  simp only [DS_rh] at a b
  --> a : HI (TM N) (fun y => … * (Jel.rh q y * Matrix.det (SM (sy (W * C)) y))) …
  --> b : HI (TM N) (fun y => (starRingEnd ℂ) (Jel.rh q y * Matrix.det (SM (sy (W * C)) y)) * (Jel.rh q y * Matrix.det (SM (sy (W * C)) y))) (↑N.factorial * (((starRingEnd ℂ) ((W * C)ᴴ * (Eq' K q * (W * C))).trace * ((W * C)ᴴ * (Eq' K q * (W * C))).trace + ∑ h, ip (fun y => ch q y * sy (W * C) h y) fun y => ch q y * sy (W * C) h y) - (((W * C)ᴴ * (Eq' K q * (W * C)))ᴴ * ((W * C)ᴴ * (Eq' K q * (W * C)))).trace))
  simp only [sy_mul, Matrix.det_mul, ← mul_assoc (Jel.rh _ _)] at a b
  --> a : HI (TM N) (fun y => (starRingEnd ℂ) (Matrix.det (SM (sy W) y) * Matrix.det C) * (Jel.rh q y * Matrix.det (SM (sy W) y) * Matrix.det C)) …
  --> b : HI (TM N) (fun y => (starRingEnd ℂ) (Jel.rh q y * Matrix.det (SM (sy W) y) * Matrix.det C) * (Jel.rh q y * Matrix.det (SM (sy W) y) * Matrix.det C)) …
  have e1 (j) : ip (fun y => ch q y * sy (W * C) j y) (fun y => ch q y * sy (W * C) j y) = 1 :=
    Eq.trans (ieq fun y => by simp only [Complex.conj_mul']; simp) ((h.on.o j j).trans (if_pos rfl))
  have e2 (M : Mat K) : ((W * C)ᴴ * (M * (W * C))).trace = (M * P).trace := by rw [Matrix.trace_mul_comm, Matrix.mul_assoc, e]
  have e3 := e2 ((Eq' K q)ᴴ * P * Eq' K q)
  --> e3 : ((W * C)ᴴ * ((Eq' K q)ᴴ * P * Eq' K q * (W * C))).trace = ((Eq' K q)ᴴ * P * Eq' K q * P).trace
  nth_rw 1 [← e] at e3
  --> e3 : ((W * C)ᴴ * ((Eq' K q)ᴴ * (W * C * (W * C)ᴴ) * Eq' K q * (W * C))).trace = …
  simp only [e1, e2] at a b
  --> a : HI (TM N) … (↑N.factorial * (Eq' K q * P).trace)
  --> b : HI (TM N) … (↑N.factorial * ((starRingEnd ℂ) (Eq' K q * P).trace * (Eq' K q * P).trace + ∑ x, 1 - …))
  simp only [Matrix.conjTranspose_mul, Matrix.conjTranspose_conjTranspose, Matrix.mul_assoc] at b e3
  --> b : HI (TM N) … (↑N.factorial * (… - (Cᴴ * (Wᴴ * ((Eq' K q)ᴴ * (W * (C * (Cᴴ * (Wᴴ * (Eq' K q * (W * C))))))))).trace))
  --> e3 : (Cᴴ * (Wᴴ * ((Eq' K q)ᴴ * (W * (C * (Cᴴ * (Wᴴ * (Eq' K q * (W * C))))))))).trace = ((Eq' K q)ᴴ * (P * (Eq' K q * P))).trace
  rw [e3] at b
  --> b : HI (TM N) … (↑N.factorial * (… - ((Eq' K q)ᴴ * (P * (Eq' K q * P))).trace))
  have a := (h.hi a).1; have b := (h.hi b).1
  --> a : HI (TM N) (fun y => (starRingEnd ℂ) (↑(nf W) * Matrix.det (SM (sy W) y)) * (↑(nf W) * (Jel.rh q y * Matrix.det (SM (sy W) y)))) (Eq' K q * P).trace
  --> b : HI (TM N) (fun y => (starRingEnd ℂ) (↑(nf W) * (Jel.rh q y * Matrix.det (SM (sy W) y))) * (↑(nf W) * (Jel.rh q y * Matrix.det (SM (sy W) y)))) …
  refine ⟨a.cg fun y => by push_cast; rw [← Complex.conj_mul', Ph]; ring, ?_⟩
  --> ⊢ HI (TM N) (fun y => ‖r + Jel.rh q y‖ ^ 2 * ‖Ph W y‖ ^ 2) (‖r + (Eq' K q * P).trace‖ ^ 2 + ↑N - rt ((Eq' K q)ᴴ * P * Eq' K q * P))
  refine ((((b.add (a.cm (conj r))).add (a.star.cm r)).add (h.n.1.cm (conj r * r))).re.cg fun y => ?_).to ?_
  --> y : Fin N → Tor  ⊢ (long)
  · simp [Ph, Complex.sq_norm, Complex.normSq_apply, mul_pow]; ring
  --> ⊢ ((starRingEnd ℂ) (Eq' K q * P).trace * (Eq' K q * P).trace + ∑ x, 1 - ((Eq' K q)ᴴ * (P * (Eq' K q * P))).trace + (starRingEnd ℂ) r * (Eq' K q * P).trace + r * star (Eq' K q * P).trace + (starRingEnd ℂ) r * r * 1).re = ‖r + (Eq' K q * P).trace‖ ^ 2 + ↑N - rt ((Eq' K q)ᴴ * P * Eq' K q * P)
  · simp [rt, Complex.sq_norm, Complex.normSq_apply, mul_assoc]; ring
def sh (X : Fin N → Tor) (i : Fin N) (a : Fin 3) (t : ℝ) : Fin N → Tor := X + Pi.single i (Pi.single a (t : UnitAddCircle))
@[simp] lemma sh0 (X : Fin N → Tor) (i a) : sh X i a 0 = X := by simp [sh]
def ik (a : Fin 3) (q : Z3) : ℂ := 2 * π * Complex.I * q a
def ek (q : Z3) : ℝ := ∑ a, ‖ik a q‖ ^ 2
lemma ch_d (q) (X : Fin N → Tor) (i a j) : HasDerivAt (fun t => ch q (sh X i a t j)) (if j = i then ch q (X j) * ik a q else 0) 0 := by
  split_ifs with e
  --> e : j = i  ⊢ HasDerivAt (fun t => ch q (sh X i a t j)) (ch q (X j) * ik a q) 0
  · have k (t) : ch q (Pi.single a t) = fourier (q a) t := (prod_eq_single (s := univ) (f := fun b => fourier (q b) ((Pi.single a t : Tor) b)) a (by simp +contextual) (by simp)).trans (by simp)
    simp only [sh, e, Pi.add_apply, Pi.single_eq_same, ch_addr, k]
    --> ⊢ HasDerivAt (fun t => ch q (X i) * (fourier (q a)) ↑t) (ch q (X i) * ik a q) 0
    exact ((hasDerivAt_fourier 1 (q a) 0).congr_deriv (by simp [ik])).const_mul _
  --> e : ¬j = i  ⊢ HasDerivAt (fun t => ch q (sh X i a t j)) 0 0
  · simpa [sh, e] using hasDerivAt_const (0 : ℝ) (ch q (X j))
lemma row_d {φ b : Fin N → Tor → ℂ} {X i a} (h : ∀ k j, HasDerivAt (fun t => φ k (sh X i a t j)) (if j = i then b k (X j) else 0) 0) :
    HasDerivAt (fun t => (SM φ (sh X i a t)).det) ((SM φ X).updateRow i (SM b X i)).det 0 := by
  have := det_d (A := fun t => (SM φ (sh X i a t))ᵀ) (B := .of fun k j => if j = i then b k (X j) else 0) h
  --> this : HasDerivAt (fun t => (SM φ (sh X i a t))ᵀ.det) (DS (SM φ (sh X i a 0))ᵀ (Matrix.of fun k j => if j = i then b k (X j) else 0)) 0
  rw [DS_col, sum_eq_single i (fun j _ n => Matrix.det_eq_zero_of_column_eq_zero j (by simp [n])) (by simp)] at this
  --> this : HasDerivAt (fun t => (SM φ (sh X i a t))ᵀ.det) ((SM φ (sh X i a 0))ᵀ.updateCol i fun x => Matrix.of (fun k j => if j = i then b k (X j) else 0) x i).det 0
  simp [Matrix.updateCol_transpose] at this; /-> this : HasDerivAt (fun t => Matrix.det (SM φ (sh X i a t))) (Matrix.updateRow (SM φ X) i fun x => b x (X i)).det 0 -/ exact this
lemma Nz.kin (h : Nz W C) {P} (e : W * C * (W * C)ᴴ = P) : HI (TM N) (fun Y => ∑ i, ∑ a, ‖deriv (fun t => Ph W (sh Y i a t)) 0‖ ^ 2) (∑ k : K, ek k * (P k k).re) := by
  let B (a) : Matrix K (Fin N) ℂ := .of fun k h => ik a k * W k h
  have d (Y i a) : deriv (fun t => Ph W (sh Y i a t)) 0 = _ := ((row_d (φ := sy W) (b := sy (B a)) fun k j =>
    (HasDerivAt.fun_sum fun (q : K) _ => (ch_d q Y i a j).mul_const (W q k)).congr_deriv (by simp [sy, B, mul_assoc])).const_mul _).deriv
  --> d : ∀ (Y : Fin N → Tor) (i : Fin N) (a : Fin 3), deriv (fun t => Ph W (sh Y i a t)) 0 = ↑(nf W) * (Matrix.updateRow (SM (sy W) Y) i (SM (sy (B a)) Y i)).det
  refine (((HI.su fun a => h.on.row (sy_c (B a * C))).cm (N.factorial : ℝ)⁻¹).cg fun Y => ?_).to ?_
  --> Y : Fin N → Tor
  --> ⊢ (↑N.factorial)⁻¹ * ∑ i, ∑ j, ‖(Matrix.updateRow (SM (sy (W * C)) Y) j (SM (sy (B i * C)) Y j)).det‖ ^ 2 = …
  · rw [sum_comm]; simp only [mul_sum]; refine seq fun i => seq fun a => ?_
    --> i : Fin N;  a : Fin 3
    --> ⊢ (↑N.factorial)⁻¹ * ‖(Matrix.updateRow (SM (sy (W * C)) Y) i (SM (sy (B a * C)) Y i)).det‖ ^ 2 = …
    rw [d, sy_mul, sy_mul, Matrix.mul_apply_eq_vecMul, ← Matrix.updateRow_mul]; simp [mul_pow, h.n.2]; /-> ⊢ (↑N.factorial)⁻¹ * (‖(Matrix.updateRow (SM (sy W) Y) i (SM (sy (B a)) Y i)).det‖ ^ 2 * ‖Matrix.det C‖ ^ 2) = ‖Matrix.det C‖ ^ 2 / ↑N.factorial * ‖(Matrix.updateRow (SM (sy W) Y) i (SM (sy (B a)) Y i)).det‖ ^ 2 -/ ring
  --> ⊢ (↑N.factorial)⁻¹ * ∑ i, ↑N.factorial * (∑ h, ip (sy (B i * C) h) (sy (B i * C) h)).re = ∑ k, ek ↑k * (P k k).re
  · have f (a k h) : (B a * C) k h = ik a k * (W * C) k h := by simp [B, Matrix.mul_apply, mul_sum, mul_assoc]
    rw [← mul_sum, inv_mul_cancel_left₀ (by positivity), ← e]
    --> ⊢ ∑ i, (∑ h, ip (sy (B i * C) h) (sy (B i * C) h)).re = ∑ k, ek ↑k * ((W * C * (W * C)ᴴ) k k).re
    generalize W * C = V at f
    --> V : Matrix (↥K) (Fin N) ℂ;  f : ∀ (a : Fin 3) (k : ↥K) (h : Fin N), (B a * C) k h = ik a ↑k * V k h
    --> ⊢ ∑ i, (∑ h, ip (sy (B i * C) h) (sy (B i * C) h)).re = ∑ k, ek ↑k * ((V * Vᴴ) k k).re
    simp only [ek, sum_mul]; rw [sum_comm]; refine seq fun a => ?_
    --> a : Fin 3  ⊢ (∑ h, ip (sy (B a * C) h) (sy (B a * C) h)).re = ∑ x, ‖ik a ↑x‖ ^ 2 * ((V * Vᴴ) x x).re
    simp only [sy_0, Matrix.mul_apply (N := _ * _), Matrix.mul_apply (M := V), Matrix.conjTranspose_apply, f, Complex.re_sum, mul_sum]
    --> ⊢ ∑ x, ∑ i, (star (ik a ↑i * V i x) * (ik a ↑i * V i x)).re = ∑ x, ∑ i, ‖ik a ↑x‖ ^ 2 * (V x i * star (V x i)).re
    rw [sum_comm]; refine seq fun _ => seq fun _ => ?_
    --> x✝¹ : ↥K;  x✝ : Fin N
    --> ⊢ (star (ik a ↑x✝¹ * V x✝¹ x✝) * (ik a ↑x✝¹ * V x✝¹ x✝)).re = ‖ik a ↑x✝¹‖ ^ 2 * (V x✝¹ x✝ * star (V x✝¹ x✝)).re
    simp [Complex.sq_norm, Complex.normSq_apply]; /-> ⊢ ((ik a ↑x✝¹).re * (V x✝¹ x✝).re - (ik a ↑x✝¹).im * (V x✝¹ x✝).im) * ((ik a ↑x✝¹).re * (V x✝¹ x✝).re - (ik a ↑x✝¹).im * (V x✝¹ x✝).im) - (-((ik a ↑x✝¹).re * (V x✝¹ x✝).im) + -((ik a ↑x✝¹).im * (V x✝¹ x✝).re)) * ((ik a ↑x✝¹).re * (V x✝¹ x✝).im + (ik a ↑x✝¹).im * (V x✝¹ x✝).re) = ((ik a ↑x✝¹).re * (ik a ↑x✝¹).re + (ik a ↑x✝¹).im * (ik a ↑x✝¹).im) * ((V x✝¹ x✝).re * (V x✝¹ x✝).re + (V x✝¹ x✝).im * (V x✝¹ x✝).im) -/ ring
lemma Nz.der {W : ℝ → Matrix K (Fin N) ℂ} (h : Nz V C) (e : W 0 = V) (d : ∀ k j, HasDerivAt (W · k j) (B k j) 0) (r : ((Vᴴ * V)⁻¹ * (Vᴴ * B)).trace.im = 0) :
    ∃ (D : (Fin N → Tor) → ℂ) (t : ℝ), (∀ Y, HasDerivAt (fun t => Ph (W t) Y) (D Y) 0) ∧ HI (TM N) (fun Y => conj (Ph V Y) * D Y) 0 ∧ HI (TM N) (‖D ·‖ ^ 2) t ∧ t ≤ rt (B * (C * Cᴴ) * Bᴴ) := by
  obtain ⟨τ, e1⟩ : ∃ τ : ℝ, ((Vᴴ * V)⁻¹ * (Vᴴ * B)).trace = τ := ⟨_, Complex.ext (Complex.ofReal_re _).symm r⟩
  have iv : (Vᴴ * V)⁻¹ = C * Cᴴ := Matrix.inv_eq_left_inv (by rw [mul_assoc, mul_eq_one_comm, ← h]; /-> ⊢ Cᴴ * (Vᴴ * V) * C = (V * C)ᴴ * (V * C) -/ simp [Matrix.mul_assoc])
  obtain ⟨s, s0, es⟩ : ∃ s : ℝ, 0 < s ∧ (Vᴴ * V).det = s := ⟨_, by have := h.det.1; positivity, h.det.2⟩
  have d1 := det_d (A := fun t => (W t)ᴴ * W t) (B := Bᴴ * V + Vᴴ * B) fun i j => (HasDerivAt.fun_sum fun k _ => (d k i).star.mul (d k j)).congr_deriv (by rw [e, sum_add_distrib]; /-> i j : Fin N  ⊢ ∑ x, star (B x i) * V x j + ∑ x, star (V x i) * B x j = (Bᴴ * V + Vᴴ * B) i j -/ rfl)
  --> d1 : HasDerivAt (fun t => ((W t)ᴴ * W t).det) (DS ((W 0)ᴴ * W 0) (Bᴴ * V + Vᴴ * B)) 0
  have e2 : DS (Vᴴ * V) (Bᴴ * V + Vᴴ * B) = s * (τ + τ) := by
    have k := congrArg star e1
    --> k : star ((Vᴴ * V)⁻¹ * (Vᴴ * B)).trace = star ↑τ
    rw [← Matrix.trace_conjTranspose, Matrix.conjTranspose_mul, Matrix.trace_mul_comm] at k
    --> k : ((Vᴴ * V)⁻¹ᴴ * (Vᴴ * B)ᴴ).trace = star ↑τ
    simp [Matrix.conjTranspose_nonsing_inv] at k
    --> k : ((Vᴴ * V)⁻¹ * (Bᴴ * V)).trace = ↑τ
    rw [DS, show (Vᴴ * V).adjugate = (s : ℂ) • (Vᴴ * V)⁻¹ by rw [Matrix.inv_def, es, smul_smul]; /-> ⊢ (Vᴴ * V).adjugate = (↑s * Ring.inverse ↑s) • (Vᴴ * V).adjugate -/ simp [s0.ne']]
    --> ⊢ (↑s • (Vᴴ * V)⁻¹ * (Bᴴ * V + Vᴴ * B)).trace = ↑s * (↑τ + ↑τ)
    simp [mul_add, k, e1]
  rw [e, e2] at d1
  --> d1 : HasDerivAt (fun t => ((W t)ᴴ * W t).det) (↑s * (↑τ + ↑τ)) 0
  have f0 : (0 : ℝ) < N.factorial * s := by positivity
  have d2 : HasDerivAt (fun t => nf (W t)) (-τ * nf V) 0 := by
    have d1 : HasDerivAt (fun t => ((W t)ᴴ * W t).det.re) (s * (τ + τ) : ℂ).re 0 := Complex.reCLM.hasFDerivAt.comp_hasDerivAt 0 d1
    refine (((d1.const_mul (N.factorial : ℝ)).sqrt ?_).inv ?_).congr_deriv ?_ <;> simp only [nf, e, es, Complex.ofReal_re, sq_sqrt f0.le]
    --> ⊢ ↑N.factorial * s ≠ 0
    · positivity
    --> ⊢ √(↑N.factorial * s) ≠ 0
    · positivity
    --> ⊢ -(↑N.factorial * (↑s * (↑τ + ↑τ)).re / (2 * √(↑N.factorial * s))) / (↑N.factorial * s) = -τ * (√(↑N.factorial * s))⁻¹
    · simp; field_simp; /-> ⊢ -(τ * (1 + 1)) = -(τ * 2) -/ ring
  obtain ⟨a, b⟩ := h.on.ds (sy_c (B * C)) _ sy_0
  --> a : HI (TM N) (fun y => (starRingEnd ℂ) (Matrix.det (SM (sy (V * C)) y)) * DS (SM (sy (V * C)) y) (SM (sy (B * C)) y)) (↑N.factorial * ((V * C)ᴴ * (B * C)).trace)
  --> b : HI (TM N) (fun y => (starRingEnd ℂ) (DS (SM (sy (V * C)) y) (SM (sy (B * C)) y)) * DS (SM (sy (V * C)) y) (SM (sy (B * C)) y)) (↑N.factorial * ((starRingEnd ℂ) ((V * C)ᴴ * (B * C)).trace * ((V * C)ᴴ * (B * C)).trace + ∑ h, ip (sy (B * C) h) (sy (B * C) h) - (((V * C)ᴴ * (B * C))ᴴ * ((V * C)ᴴ * (B * C))).trace))
  have e3 : ((V * C)ᴴ * (B * C)).trace = τ := by rw [← Matrix.mul_assoc, Matrix.trace_mul_comm, ← e1, iv]; /-> ⊢ (C * ((V * C)ᴴ * B)).trace = (C * Cᴴ * (Vᴴ * B)).trace -/ simp [Matrix.mul_assoc]
  simp only [sy_mul, DS_mul, Matrix.det_mul, e3] at a b
  --> a : HI (TM N) (fun y => (starRingEnd ℂ) (Matrix.det (SM (sy V) y) * Matrix.det C) * (DS (SM (sy V) y) (SM (sy B) y) * Matrix.det C)) (↑N.factorial * ↑τ)
  --> b : HI (TM N) (fun y => (starRingEnd ℂ) (DS (SM (sy V) y) (SM (sy B) y) * Matrix.det C) * (DS (SM (sy V) y) (SM (sy B) y) * Matrix.det C)) (↑N.factorial * ((starRingEnd ℂ) ↑τ * ↑τ + … - …))
  have a := (h.hi a).1; have b := (h.hi b).1
  --> a : HI (TM N) (fun y => (starRingEnd ℂ) (↑(nf V) * Matrix.det (SM (sy V) y)) * (↑(nf V) * DS (SM (sy V) y) (SM (sy B) y))) ↑τ
  --> b : HI (TM N) (fun y => (starRingEnd ℂ) (↑(nf V) * DS (SM (sy V) y) (SM (sy B) y)) * (↑(nf V) * DS (SM (sy V) y) (SM (sy B) y))) …
  refine ⟨fun Y => nf V * DS (SM (sy V) Y) (SM (sy B) Y) - τ * Ph V Y, _, fun Y => ?_, ((a.sub (h.n.1.cm τ)).cg fun Y => by unfold Ph; ring).to (by simp),
    HI.sq (((b.sub ((a.add a.star).cm (τ : ℂ))).add (h.n.1.cm (τ * τ))).cg fun Y => by simp [Ph]; ring), ?_⟩
  --> Y : Fin N → Tor
  --> ⊢ HasDerivAt (fun t => Ph (W t) Y) ((fun Y => ↑(nf V) * DS (SM (sy V) Y) (SM (sy B) Y) - ↑τ * Ph V Y) Y) 0
  · exact (d2.ofReal_comp.mul (det_d (A := fun t => SM (sy (W t)) Y) (B := SM (sy B) Y) fun i j => HasDerivAt.fun_sum fun k _ => (d k j).const_mul _)).congr_deriv (by simp [e, Ph]; /-> ⊢ -(↑τ * ↑(nf V) * Matrix.det (SM (sy V) Y)) + … = ↑(nf V) * DS (SM (sy V) Y) (SM (sy B) Y) - ↑τ * (↑(nf V) * Matrix.det (SM (sy V) Y)) -/ ring)
  --> ⊢ ((starRingEnd ℂ) ↑τ * ↑τ + ∑ h, ip (sy (B * C) h) (sy (B * C) h) - (((V * C)ᴴ * (B * C))ᴴ * ((V * C)ᴴ * (B * C))).trace - ↑τ * (↑τ + star ↑τ) + ↑τ * ↑τ * 1).re ≤ rt (B * (C * Cᴴ) * Bᴴ)
  · have := rt_nn ((V * C)ᴴ * (B * C))
    --> this : 0 ≤ rt ((V * C)ᴴ * (B * C) * ((V * C)ᴴ * (B * C))ᴴ)
    rw [rt, Matrix.trace_mul_comm] at this
    --> this : 0 ≤ (((V * C)ᴴ * (B * C))ᴴ * ((V * C)ᴴ * (B * C))).trace.re
    have k : ∑ h, ((B * C)ᴴ * (B * C)) h h = _ := Matrix.trace_mul_comm (B * C)ᴴ (B * C)
    --> k : ∑ h, ((B * C)ᴴ * (B * C)) h h = (B * C * (B * C)ᴴ).trace
    simp only [sy_0, k]; simp [rt, Matrix.mul_assoc] at this ⊢; /-> this : 0 ≤ (Cᴴ * (Bᴴ * (V * (C * (Cᴴ * (Vᴴ * (B * C))))))).trace.re  ⊢ τ * τ + (B * (C * (Cᴴ * Bᴴ))).trace.re - (Cᴴ * (Bᴴ * (V * (C * (Cᴴ * (Vᴴ * (B * C))))))).trace.re - τ * (τ + τ) + τ * τ ≤ (B * (C * (Cᴴ * Bᴴ))).trace.re -/ linarith

def PP (K F : Finset Z3) : Mat K := .diagonal fun k => oc F k
lemma QQ_eq (F) : 1 - PP K F = .diagonal fun k : K => ((1 - oc F k : ℝ) : ℂ) := by simp [PP, ← Matrix.diagonal_sub]
def zz (K F : Finset Z3) (u : Z3 → ℝ) (r : Z3 → ℂ) : Mat K := .of fun a b => ((1 - oc F a) * oc F b * u (b - a) : ℝ) * r (b - a)
lemma nil_z (K F u r) : Nil (PP K F) (zz K F u r) (GG (PP K F) (zz K F u r)) := by
  refine nil_mk (by simp [PP]) ?_ ?_ ?_ <;> ext a b <;> rcases oc01 F a with h | h <;> rcases oc01 F b with k | k <;> simp [PP, zz, Matrix.diagonal_apply, h, k]
  --> a b : ↥K;  h : oc F ↑a = 1;  k : oc F ↑b = 0  ⊢ ¬a = b
  grind
def Pz (K F : Finset Z3) (u : Z3 → ℝ) (r : Z3 → ℂ) := PX (PP K F) (zz K F u r) (GG (PP K F) (zz K F u r))
def Jm (K : Finset Z3) (k1 : Fin N ↪ Z3) : Matrix K (Fin N) ℂ := .of fun k h => if k.1 = k1 h then 1 else 0
variable {k1 : Fin N ↪ Z3} {u : Z3 → ℝ}
lemma sumK {M : Type*} [AddCommMonoid M] {p} (m : p ∈ K) (f : K → M) : ∑ k : K, (if k.1 = p then f k else 0) = f ⟨p, m⟩ :=
  (sum_eq_single ⟨p, m⟩ (fun _ _ n => if_neg fun e => n (Subtype.ext e)) (by simp)).trans (if_pos rfl)
lemma mul_J (s : sea k1 ⊆ K) {ι : Type*} (M : Matrix ι K ℂ) (k h) : (M * Jm K k1) k h = M k ⟨k1 h, s (by simp [sea])⟩ := by
  simp only [Matrix.mul_apply, Jm, Matrix.of_apply, mul_boole]; /-> ⊢ (∑ j, if ↑j = k1 h then M k j else 0) = M k ⟨k1 h, ⋯⟩ -/ exact sumK _ _
def WW (K : Finset Z3) (k1 : Fin N ↪ Z3) (u r) := (PP K (sea k1) - zz K (sea k1) u r) * Jm K k1
open ComplexOrder MatrixOrder in
lemma WW_nz (s : sea k1 ⊆ K) (u r) : ∃ C, Nz (WW K k1 u r) C ∧ WW K k1 u r * C * (WW K k1 u r * C)ᴴ = Pz K (sea k1) u r ∧ ∀ B : Mat K, rt (B * Jm K k1 * (C * Cᴴ) * (B * Jm K k1)ᴴ) ≤ ii B B := by
  have a : (Jm K k1)ᴴ * Jm K k1 = 1 := by ext; rw [mul_J s]; /-> i✝ j✝ : Fin N  ⊢ (Jm K k1)ᴴ i✝ ⟨k1 j✝, ⋯⟩ = 1 i✝ j✝ -/ simp [Jm, Matrix.one_apply, eq_comm]
  have b : Jm K k1 * (Jm K k1)ᴴ = PP K (sea k1) := by
    ext a b
    --> a b : ↥K  ⊢ (Jm K k1 * (Jm K k1)ᴴ) a b = PP K (sea k1) a b
    refine (sum_map univ k1 fun p => (if a.1 = p then 1 else 0) * star (if b.1 = p then (1 : ℂ) else 0)).symm.trans ?_
    --> ⊢ ∑ x ∈ Finset.map k1 univ, (if ↑a = x then 1 else 0) * star (if ↑b = x then 1 else 0) = PP K (sea k1) a b
    by_cases e : a = b <;> simp [PP, oc, sea, e, apply_ite Complex.ofReal, -sum_map]
  have h := nil_z K (sea k1) u r
  --> h : Nil (PP K (sea k1)) (zz K (sea k1) u r) (GG (PP K (sea k1)) (zz K (sea k1) u r))
  unfold WW Pz
  --> ⊢ ∃ C, Nz ((PP K (sea k1) - zz K (sea k1) u r) * Jm K k1) C ∧ (PP K (sea k1) - zz K (sea k1) u r) * Jm K k1 * C * ((PP K (sea k1) - zz K (sea k1) u r) * Jm K k1 * C)ᴴ = PX (PP K (sea k1)) (zz K (sea k1) u r) (GG (PP K (sea k1)) (zz K (sea k1) u r)) ∧ …
  generalize GG _ (zz K (sea k1) u r) = g at *; generalize zz K (sea k1) u r = z at *; generalize PP K (sea k1) = P at *; generalize Jm K k1 = J at *
  --> g z P : Mat ↥K;  h : Nil P z g;  J : Matrix (↥K) (Fin N) ℂ;  a : Jᴴ * J = 1;  b : J * Jᴴ = P
  --> ⊢ ∃ C, Nz ((P - z) * J) C ∧ (P - z) * J * C * ((P - z) * J * C)ᴴ = PX P z g ∧ ∀ (B : Mat ↥K), rt (B * J * (C * Cᴴ) * (B * J)ᴴ) ≤ ii B B
  obtain ⟨C, e⟩ := CStarAlgebra.nonneg_iff_eq_mul_star_self.1 (Matrix.posSemidef_conjTranspose_mul_self ((P - z) * g * J)).nonneg
  --> C : Matrix (Fin N) (Fin N) ℂ;  e : ((P - z) * g * J)ᴴ * ((P - z) * g * J) = C * star C
  have e : C * Cᴴ = Jᴴ * g * J := calc
    _ = Jᴴ * (((P - z) * g)ᴴ * ((P - z) * g)) * J := e.symm.trans (by simp [Matrix.mul_assoc])
    _ = _ := by congr 2; /-> ⊢ ((P - z) * g)ᴴ * ((P - z) * g) = g -/ nil h, PX
  have k (B : Mat K) : B * J * (C * Cᴴ) * (B * J)ᴴ = B * g * Bᴴ := calc
    _ = B * (P * g * P) * Bᴴ := by simp [e, ← b, Matrix.mul_assoc]
    _ = _ := by simp [h.r]
  refine ⟨C, ?_, by simpa [PX, Matrix.mul_assoc, h.r] using k (P - z), fun B => k B ▸ h.gle B⟩
  --> ⊢ Nz ((P - z) * J) C
  rw [Nz, ← Matrix.mul_assoc, mul_eq_one_comm]
  --> ⊢ C * (((P - z) * J * C)ᴴ * ((P - z) * J)) = 1
  calc _ = Jᴴ * (g * (J * Jᴴ) * (P - z)ᴴ * (P - z)) * J := by simp [← Matrix.mul_assoc, e]
    _ = Jᴴ * P * J := by congr 2; /-> ⊢ g * (J * Jᴴ) * (P - z)ᴴ * (P - z) = P -/ nil h, b
    _ = _ := by simp [← b, ← Matrix.mul_assoc, a]
def Her (r : Z3 → ℂ) := ∀ q, r (-q) = conj (r q)
lemma WW_re (s : sea k1 ⊆ K) {t} (sK : ∀ k ∈ K, t - k ∈ K) (sF : ∀ k ∈ sea k1, t - k ∈ sea k1) (eu : ∀ q, u (-q) = u q) {r r'} (h : Her r) (h' : Her r') :
    (((WW K k1 u r)ᴴ * WW K k1 u r)⁻¹ * ((WW K k1 u r)ᴴ * (-zz K (sea k1) u r' * Jm K k1))).trace.im = 0 := by
  choose τ e using fun h => show ∃ j, k1 j = t - k1 h by simpa [sea] using sF (k1 h)
  --> τ : Fin N → Fin N;  e : ∀ (h : Fin N), k1 (τ h) = t - k1 h
  let a := Function.Involutive.toPerm τ fun h => k1.injective (by simp [e])
  let b := Function.Involutive.toPerm (fun k : K => ⟨_, sK _ k.2⟩) fun h => by simp
  have o (k) : oc (sea k1) (t - k) = oc (sea k1) k := if_congr ⟨by simpa using sF (t - k), sF k⟩ rfl rfl
  have e1 : (WW K k1 u r)ᴴᵀ = (WW K k1 u r).submatrix b a := by
    ext k j; simp only [Matrix.transpose_apply, Matrix.conjTranspose_apply, Matrix.submatrix_apply, WW, mul_J s]
    --> k : ↥K;  j : Fin N
    --> ⊢ star ((PP K (sea k1) - zz K (sea k1) u r) k ⟨k1 j, ⋯⟩) = (PP K (sea k1) - zz K (sea k1) u r) (b k) ⟨k1 (a j), ⋯⟩
    simp [PP, zz, Matrix.diagonal_apply, a, b, Function.Involutive.toPerm, e, o, ← h _, ← eu (k1 j - k), Subtype.ext_iff, apply_ite conj]
  have e2 : (-zz K (sea k1) u r' * Jm K k1)ᴴᵀ = (-zz K (sea k1) u r' * Jm K k1).submatrix b a := by
    ext k j; simp only [Matrix.transpose_apply, Matrix.conjTranspose_apply, Matrix.submatrix_apply, WW, mul_J s]
    --> k : ↥K;  j : Fin N
    --> ⊢ star ((-zz K (sea k1) u r') k ⟨k1 j, ⋯⟩) = (-zz K (sea k1) u r') (b k) ⟨k1 (a j), ⋯⟩
    simp [zz, a, b, Function.Involutive.toPerm, e, o, ← h' _, ← eu (k1 j - k)]
  generalize WW K k1 u r = V at *; generalize -zz K (sea k1) u r' * Jm K k1 = B at *
  --> V : Matrix (↥K) (Fin N) ℂ;  e1 : Vᴴᵀ = V.submatrix ⇑b ⇑a;  B : Matrix (↥K) (Fin N) ℂ
  --> e2 : Bᴴᵀ = B.submatrix ⇑b ⇑a  ⊢ ((Vᴴ * V)⁻¹ * (Vᴴ * B)).trace.im = 0
  have k {B : Matrix K (Fin N) ℂ} (e : Bᴴᵀ = B.submatrix b a) : (Vᴴ * B)ᴴᵀ = (Vᴴ * B).submatrix a a := by
    rw [← Matrix.submatrix_mul_equiv _ _ _ b, ← e, ← Matrix.conjTranspose_submatrix, ← e1, Matrix.conjTranspose_mul, Matrix.transpose_mul]; /-> ⊢ Vᴴᴴᵀ * Bᴴᵀ = Vᴴᵀᴴ * Bᴴᵀ -/ rfl
  rw [← Complex.conj_eq_iff_im, ← Complex.star_def, ← Matrix.trace_conjTranspose, ← Matrix.trace_transpose, Matrix.conjTranspose_mul, Matrix.transpose_mul,
    Matrix.conjTranspose_nonsing_inv, Matrix.transpose_nonsing_inv, k e1, k e2, Matrix.inv_submatrix_equiv, Matrix.submatrix_mul_equiv]
  --> ⊢ (((Vᴴ * V)⁻¹ * (Vᴴ * B)).submatrix ⇑a ⇑a).trace = ((Vᴴ * V)⁻¹ * (Vᴴ * B)).trace
  exact Equiv.sum_comp a ((Vᴴ * V)⁻¹ * (Vᴴ * B)).diag
def bok (K F : Finset Z3) (u : Z3 → ℝ) (a : Fin 3) := ∑ p : K, ∑ h : K, ((1 - oc F p) * oc F h * u (h - p)) ^ 2 * ‖ik a (h - p)‖ ^ 2
lemma WW_d (s : sea k1 ⊆ K) {t} (sK : ∀ k ∈ K, t - k ∈ K) (sF : ∀ k ∈ sea k1, t - k ∈ sea k1) (eu : ∀ q, u (-q) = u q) {M} (X : Fin M → Tor) (i a) {U : ℝ → ℂ} {U'} (dU : HasDerivAt U U' 0) :
    ∃ e, HI (TM N) (fun Y => ‖deriv (fun t => U t * Ph (WW K k1 u (rh · (sh X i a t))) Y) 0‖ ^ 2) e ∧ e ≤ ‖U'‖ ^ 2 + ‖U 0‖ ^ 2 * bok K (sea k1) u a := by
  obtain ⟨C, h, -, l⟩ := WW_nz s u (rh · X)
  --> C : Mat (Fin N);  h : Nz (WW K k1 u fun x => rh x X) C
  --> l : ∀ (B : Mat ↥K), rt (B * Jm K k1 * (C * Cᴴ) * (B * Jm K k1)ᴴ) ≤ ii B B
  obtain ⟨D, e, d, i1, i2, le⟩ := h.der (W := fun t => WW K k1 u (rh · (sh X i a t))) (B := -zz K (sea k1) u (fun q => ch q (X i) * ik a q) * Jm K k1) (by simp) (fun k j => by
    --> k : ↥K;  j : Fin N
    --> ⊢ HasDerivAt (fun x => WW K k1 u (fun x_1 => rh x_1 (sh X i a x)) k j) (((-zz K (sea k1) u fun q => ch q (X i) * ik a q) * Jm K k1) k j) 0
    simp only [WW, mul_J s]
    --> ⊢ HasDerivAt (fun x => (PP K (sea k1) - zz K (sea k1) u fun x_1 => rh x_1 (sh X i a x)) k ⟨k1 j, ⋯⟩) (… k ⟨k1 j, ⋯⟩) 0
    exact (((HasDerivAt.fun_sum fun l _ => ch_d _ X i a l).const_mul _).const_sub _).congr_deriv (by simp [zz])) (WW_re s sK sF eu (rh_neg · X) fun q => by simp [ch_neg, ik, map_ofNat])
  --> D : (Fin N → Tor) → ℂ;  e : ℝ
  --> d : ∀ (Y : Fin N → Tor), HasDerivAt (fun t => Ph (WW K k1 u fun x => rh x (sh X i a t)) Y) (D Y) 0
  --> i1 : HI (TM N) (fun Y => (starRingEnd ℂ) (Ph (WW K k1 u fun x => rh x X) Y) * D Y) 0
  --> i2 : HI (TM N) (fun x => ‖D x‖ ^ 2) e
  --> le : e ≤ rt ((-zz K (sea k1) u fun q => ch q (X i) * ik a q) * Jm K k1 * (C * Cᴴ) * ((-zz K (sea k1) u fun q => ch q (X i) * ik a q) * Jm K k1)ᴴ)
  simp only [fun Y => (dU.fun_mul (d Y)).deriv, sh0]
  --> ⊢ ∃ e, HI (TM N) (fun Y => ‖U' * Ph (WW K k1 u fun x => rh x X) Y + U 0 * D Y‖ ^ 2) e ∧ …
  refine ⟨_, (((h.n.1.sq.cm (‖U'‖ ^ 2)).add (i2.cm (‖U 0‖ ^ 2))).add (i1.cm (2 * conj U' * U 0)).re).cg fun Y => by simp [Complex.sq_norm, Complex.normSq_apply]; ring, ?_⟩
  --> ⊢ ‖U'‖ ^ 2 * Complex.re 1 + ‖U 0‖ ^ 2 * e + (2 * (starRingEnd ℂ) U' * U 0 * 0).re ≤ …
  grw [le, l, ii_self]
  --> ⊢ ‖U'‖ ^ 2 * Complex.re 1 + ‖U 0‖ ^ 2 * ∑ a_1, ∑ b, ‖(-zz K (sea k1) u fun q => ch q (X i) * ik a q) a_1 b‖ ^ 2 + … ≤ …
  simp only [zz, Matrix.neg_apply, Matrix.of_apply, norm_neg, Complex.norm_mul, Complex.norm_real, ch_norm, mul_pow ‖_‖]
  --> ⊢ ‖U'‖ ^ 2 * Complex.re 1 + ‖U 0‖ ^ 2 * ∑ x, ∑ x_1, ‖(1 - oc (sea k1) ↑x) * oc (sea k1) ↑x_1 * u (↑x_1 - ↑x)‖ ^ 2 * (1 * ‖ik a (↑x_1 - ↑x)‖) ^ 2 + … ≤ …
  simp [bok, mul_pow]
end Jel
end

/-! ## Cum -/
noncomputable section
open MeasureTheory Real Finset ComplexConjugate Filter Topology
open scoped RealInnerProductSpace SchwartzMap Matrix
namespace Jel
variable {N : ℕ} {K F : Finset Z3} {k0 : Fin N ↪ Z3} {q r s t : Z3}
def un (F : Finset Z3) (k : Z3) := 1 - oc F k
lemma oc_nn (F k) : 0 ≤ oc F k := by rcases oc01 F k with h | h <;> simp [h]
lemma un_nn (F k) : 0 ≤ un F k := by rcases oc01 F k with h | h <;> simp [h, un]
lemma oc_le (F k) : oc F k ≤ 1 := sub_nonneg.1 (un_nn F k)
lemma un_le (F k) : un F k ≤ 1 := sub_le_self _ (oc_nn F k)
lemma resum {M : Type*} [AddCommMonoid M] (e : Z3 ≃ Z3) (f : Z3 → M) (h : ∀ q, f (e q) ≠ 0 → e q ∈ K ∧ q ∈ F) : ∑ a ∈ K, f a = ∑ q ∈ F, f (e q) :=
  (sum_bij_ne_zero (fun q _ _ => e q) (fun q _ n => (h q n).1) (by simp) (fun b _ n => ⟨e.symm b, (h _ (by simpa)).2, by simpa⟩) (by simp)).symm
lemma oc_ne {k} (h : oc F k ≠ 0) : k ∈ F := by_contra fun k => h (oc_out k)
lemma shiftF (F : Finset Z3) (q) (f : Z3 → ℝ) : ∑ k ∈ F, oc F (k - q) * f k = ∑ k ∈ F, oc F (k + q) * f (k + q) := by
  rw [← oc_sum, resum (F := F) (.addRight q) _ fun k h => by simp at h; /-> k : Z3;  h : ¬oc F (k + q) = 0 ∧ ¬oc F k = 0 ∧ ¬f (k + q) = 0  ⊢ (Equiv.addRight q) k ∈ F ∧ k ∈ F -/ exact ⟨oc_ne h.1, oc_ne h.2.1⟩]
  --> ⊢ ∑ q_1 ∈ F, oc F ((Equiv.addRight q) q_1) * (oc F ((Equiv.addRight q) q_1 - q) * f ((Equiv.addRight q) q_1)) = ∑ k ∈ F, oc F (k + q) * f (k + q)
  exact sum_congr rfl fun k m => by simp [oc_in m]
lemma sf_neg (F q) : sf F (-q) = sf F q := by simpa [sf] using (shiftF F q 1).symm
lemma sf_nn (F q) : 0 ≤ sf F q := sum_nonneg fun _ _ => un_nn ..
lemma sf_le (F q) : sf F q ≤ #F := (sle fun _ => un_le ..).trans (by simp)
def cp (F : Finset Z3) (q r : Z3) := ∑ k ∈ F, un F (k - q) * un F (k + r)
def cm (F : Finset Z3) (q r : Z3) := ∑ k ∈ F, oc F (k - (r + q)) * un F (k - r)
def mx (F : Finset Z3) (q r : Z3) := min (sf F q + sf F r - sf F (r + q)) (min (sf F q) (sf F r))
def kb (F : Finset Z3) (q r : Z3) := 2 * mx F q r - (sf F q + sf F r - sf F (r + q))
lemma cpm (F q r) : cp F q r + cm F q r = sf F q + sf F r - sf F (r + q) ∧ cp F q r ≤ mx F q r ∧ cm F q r ≤ mx F q r ∧ 0 ≤ cp F q r := by
  have e : cp F q r + cm F q r = sf F q + sf F r - sf F (r + q) := by
    have := shiftF F r fun k => oc F (k - r - q)
    --> this : ∑ k ∈ F, oc F (k - r) * oc F (k - r - q) = ∑ k ∈ F, oc F (k + r) * oc F (k + r - r - q)
    rw [← sf_neg F r]; simp [cp, cm, un, sf, mul_sub, sub_mul, ← sub_sub, mul_comm] at this ⊢; /-> this : ∑ k ∈ F, oc F (k - r) * oc F (k - r - q) = ∑ x ∈ F, oc F (x + r) * oc F (x - q)  ⊢ ↑(#F) - ∑ x ∈ F, oc F (x + r) - (∑ x ∈ F, oc F (x - q) - ∑ x ∈ F, oc F (x + r) * oc F (x - q)) + (∑ x ∈ F, oc F (x - r - q) - ∑ x ∈ F, oc F (x - r) * oc F (x - r - q)) = ↑(#F) - ∑ x ∈ F, oc F (x - q) + (↑(#F) - ∑ x ∈ F, oc F (x + r)) - (↑(#F) - ∑ x ∈ F, oc F (x - r - q)) -/ linarith
  have a : 0 ≤ cp F q r := sum_nonneg fun _ _ => mul_nonneg (un_nn ..) (un_nn ..)
  have b : 0 ≤ cm F q r := sum_nonneg fun _ _ => mul_nonneg (oc_nn ..) (un_nn ..)
  refine ⟨e, le_min (by linarith) (le_min (sle fun _ => mul_le_of_le_one_right (un_nn ..) (un_le ..)) ?_), le_min (by linarith) (le_min ?_ (sle fun _ => mul_le_of_le_one_left (un_nn ..) (oc_le ..))), a⟩
  --> ⊢ cp F q r ≤ sf F r
  · rw [← sf_neg]; /-> ⊢ cp F q r ≤ sf F (-r) -/ exact sle fun _ => (mul_le_of_le_one_left (un_nn ..) (un_le ..)).trans (by simp [un])
  --> ⊢ cm F q r ≤ sf F q
  · rw [← sf_neg, cm, shiftF]; /-> ⊢ ∑ k ∈ F, oc F (k + (r + q)) * un F (k + (r + q) - r) ≤ sf F (-q) -/ exact sle fun _ => (mul_le_of_le_one_left (un_nn ..) (oc_le ..)).trans_eq (congrArg (un F) (by abel))
lemma k3_le (F q r) : |k3 F q r| ≤ kb F q r := by
  have e : k3 F q r = sf F q + sf F r - sf F (r + q) - cm F q r - cm F r q := by
    simp only [k3, g2, sf, cm, un, ← sum_add_distrib, ← sum_sub_distrib]; /-> ⊢ ∑ p ∈ F, (1 - oc F (p - q - r)) * (1 - oc F (p - q) - oc F (p - r)) = ∑ x ∈ F, (1 - oc F (x - q) + (1 - oc F (x - r)) - (1 - oc F (x - (r + q))) - oc F (x - (r + q)) * (1 - oc F (x - r)) - oc F (x - (q + r)) * (1 - oc F (x - q))) -/ exact seq fun _ => by ring_nf
  obtain ⟨a, b, c, -⟩ := cpm F q r; obtain ⟨d, f, g, -⟩ := cpm F r q
  --> a : cp F q r + cm F q r = sf F q + sf F r - sf F (r + q);  b : cp F q r ≤ mx F q r
  --> c : cm F q r ≤ mx F q r;  d : cp F r q + cm F r q = sf F r + sf F q - sf F (q + r)
  --> f : cp F r q ≤ mx F r q;  g : cm F r q ≤ mx F r q
  have : mx F r q = mx F q r := by simp only [mx, add_comm, min_comm]
  rw [add_comm q] at d; rw [abs_le, kb]; /-> d : cp F r q + cm F r q = sf F r + sf F q - sf F (r + q)  ⊢ -(2 * mx F q r - (sf F q + sf F r - sf F (r + q))) ≤ k3 F q r ∧ k3 F q r ≤ 2 * mx F q r - (sf F q + sf F r - sf F (r + q)) -/ constructor <;> linarith
def EU (k0 : Fin N ↪ Z3) (f : (Fin N → Tor) → ℝ) (b : ℝ) := ∃ a, EV k0 f a ∧ a ≤ b
variable {f g : (Fin N → Tor) → ℝ} {a b : ℝ} {ι : Type*}
lemma EV.cg (h : EV k0 f a) (k : ∀ x, f x = g x) : EV k0 g a := funext k ▸ h
lemma EU.cg (h : EU k0 f a) (k : ∀ x, f x = g x) : EU k0 g a := funext k ▸ h
lemma EU.le (h : EU k0 f a) (k : a ≤ b) : EU k0 f b := h.imp fun _ l => ⟨l.1, l.2.trans k⟩
lemma EV.u (h : EV k0 f a) : EU k0 f a := ⟨_, h, le_rfl⟩
lemma EV.cm (c : ℝ) (h : c ≠ 0 → EV k0 f a) : EV k0 (fun x => c * f x) (c * a) := by
  by_cases z : c = 0
  --> z : c = 0
  exacts [by constructor <;> simp [z], (HI.cm (h z) c).cg fun _ => (mul_assoc ..).symm]
lemma EU.cm' {c : ℝ} (n : 0 ≤ c) (h : c ≠ 0 → EU k0 f a) : EU k0 (fun x => c * f x) (c * a) := by
  by_cases z : c = 0
  --> z : c = 0
  exacts [(EV.cm c (absurd z)).u, (h z).elim fun _ l => ⟨_, .cm c fun _ => l.1, by grw [l.2]⟩]
lemma EU.cm (h : EU k0 f a) (c : ℝ) (n : 0 ≤ c := by positivity) : EU k0 (fun x => c * f x) (c * a) := .cm' n fun _ => h
lemma EU.add (h : EU k0 f a) (k : EU k0 g b) : EU k0 (fun x => f x + g x) (a + b) := by
  obtain ⟨_, h, l⟩ := h; obtain ⟨_, k, m⟩ := k
  --> h : EV k0 f w✝¹;  l : w✝¹ ≤ a;  k : EV k0 g w✝;  m : w✝ ≤ b
  exact ⟨_, (HI.add h k).cg fun _ => (add_mul ..).symm, add_le_add l m⟩
lemma EU.sum (s : Finset ι) {f : ι → (Fin N → Tor) → ℝ} {a : ι → ℝ} (h : ∀ i, EU k0 (f i) (a i)) : EU k0 (fun x => ∑ i ∈ s, f i x) (∑ i ∈ s, a i) := by
  choose b h l using h
  --> b : ι → ℝ;  h : ∀ (i : ι), EV k0 (f i) (b i);  l : ∀ (i : ι), b i ≤ a i
  exact ⟨_, (HI.sum s fun i _ => h i).cg fun _ => (sum_mul ..).symm, sle l⟩
lemma ev2 (k0 : Fin N ↪ Z3) (h : q ≠ 0) : EV k0 (‖rh q ·‖ ^ 2) (sf (sea k0) q) := by
  have := (((Rep1 k0).mul q).mul (-q)).ev
  --> this : EV k0 (fun y => (rh (-q) y * (rh q y * 1)).re) ((RR (-q)) ((RR q) (Om k0)) ⇑k0)
  simpa [M2 k0 h, dz, rh_neg, Complex.sq_norm, Complex.normSq_apply] using this
lemma ev3 (k0 : Fin N ↪ Z3) (h : q ≠ 0) (k : r ≠ 0) (l : r + q ≠ 0) : EV k0 (fun y => ⟪rh (r + q) y, rh q y * rh r y⟫) (k3 (sea k0) q r) := by
  have := ((((Rep1 k0).mul q).mul r).mul (-(r + q))).ev
  --> this : EV k0 (fun y => (rh (-(r + q)) y * (rh r y * (rh q y * 1))).re) ((RR (-(r + q))) ((RR r) ((RR q) (Om k0))) ⇑k0)
  rw [M3 k0 (neg_ne_zero.2 l) h k, dz, if_pos (by abel), one_mul] at this
  --> this : EV k0 (fun y => (rh (-(r + q)) y * (rh r y * (rh q y * 1))).re) (k3 (sea k0) q r)
  exact this.cg fun y => congrArg Complex.re (by rw [rh_neg]; ring : _ = rh q y * rh r y * conj (rh (r + q) y))
def t4 (F : Finset Z3) (q : Z3) := √(√(sf F q))
lemma t4_nn (F q) : 0 ≤ t4 F q := sqrt_nonneg _
lemma t4_4 (F q) : sf F q = t4 F q ^ 4 := by rw [t4, pow_mul _ 2 2, sq_sqrt (sqrt_nonneg _), sq_sqrt (sf_nn ..)]
lemma t4_neg (F q) : t4 F (-q) = t4 F q := by simp only [t4, sf_neg]
def gp (F : Finset Z3) (q r : Z3) := dz (q + r) * (t4 F q ^ 2 * t4 F r ^ 2)
lemma gp_c (F q r) : gp F q r = gp F r q := by unfold gp; /-> ⊢ dz (q + r) * (t4 F q ^ 2 * t4 F r ^ 2) = dz (r + q) * (t4 F r ^ 2 * t4 F q ^ 2) -/ ring_nf
lemma gp_e (F q r) : gp F q r = dz (q + r) * sf F r := by
  unfold gp dz; split_ifs with h
  --> h : q + r = 0  ⊢ 1 * (t4 F q ^ 2 * t4 F r ^ 2) = 1 * sf F r
  exacts [by rw [eq_neg_of_add_eq_zero_left h, t4_neg, t4_4]; ring, by simp]
lemma ev4 (k0 : Fin N ↪ Z3) (hq : q ≠ 0) (hr : r ≠ 0) (hs : s ≠ 0) (ht : t ≠ 0) (e : q + r + s + t = 0) : let F := sea k0
    EU k0 (fun y => (rh q y * rh r y * (rh s y * rh t y)).re) (gp F q r * gp F s t + gp F q s * gp F r t + gp F q t * gp F r s + t4 F q * t4 F r * t4 F s * t4 F t) := by
  intro F
  --> F : Finset Z3
  --> ⊢ EU k0 (fun y => (rh q y * rh r y * (rh s y * rh t y)).re) (gp F q r * gp F s t + gp F q s * gp F r t + gp F q t * gp F r s + t4 F q * t4 F r * t4 F s * t4 F t)
  let m (q r s t) := (∫ y, (rh q y * rh r y * (rh s y * rh t y)).re * dens k0 y ∂TM N) - (gp F q r * gp F s t + gp F q s * gp F r t + gp F q t * gp F r s)
  have k {q r s t : Z3} (hq : q ≠ 0) (hr : r ≠ 0) (hs : s ≠ 0) (ht : t ≠ 0) (e : q + r + s + t = 0) : m q r s t ≤ t4 F q ^ 4 := by
    simp only [m]; rw [gp_c F s t, gp_c F r t, gp_c F r s]; simp only [gp_e, ← t4_4, add_comm t s, add_comm t r, add_comm s r]
    --> ⊢ ∫ (y : Fin N → Tor), (rh q y * rh r y * (rh s y * rh t y)).re * dens k0 y ∂TM N - (dz (q + r) * sf F r * (dz (s + t) * sf F s) + dz (q + s) * sf F s * (dz (r + t) * sf F r) + dz (q + t) * sf F t * (dz (r + s) * sf F r)) ≤ sf F q
    rw [HI.e ((((((Rep1 k0).mul r).mul s).mul t).mul q).ev.cg fun y => congrArg Complex.re (by ring))]
    --> ⊢ (RR q) ((RR t) ((RR s) ((RR r) (Om k0)))) ⇑k0 - … ≤ sf F q
    have : sf F (r + s + t) = sf F q := by rw [← sf_neg F q]; congr 1; /-> ⊢ r + s + t = -q -/ grind
    have l := M4 k0 hq hr hs ht e
    --> l : (RR q) ((RR t) ((RR s) ((RR r) (Om k0)))) ⇑k0 ≤ dz (q + r) * dz (s + t) * sf (sea k0) s * sf (sea k0) r + dz (q + s) * dz (r + t) * sf (sea k0) r * sf (sea k0) s + dz (q + t) * dz (r + s) * sf (sea k0) r * sf (sea k0) t + sf (sea k0) (r + s + t)
    simp only [F] at this ⊢; /-> this : sf (sea k0) (r + s + t) = sf (sea k0) q  ⊢ … - (dz (q + r) * sf (sea k0) r * (dz (s + t) * sf (sea k0) s) + dz (q + s) * sf (sea k0) s * (dz (r + t) * sf (sea k0) r) + dz (q + t) * sf (sea k0) t * (dz (r + s) * sf (sea k0) r)) ≤ sf (sea k0) q -/ linear_combination l + this
  have c (q r s t) : m q r s t = m r s t q := congrArg₂ _ (ieq fun _ => by ring_nf) (by simp only [gp_c F _ q]; /-> hq : q✝ ≠ 0;  hr : r✝ ≠ 0;  hs : s✝ ≠ 0;  ht : t✝ ≠ 0;  e : q✝ + r✝ + s✝ + t✝ = 0  ⊢ -(… + gp F q t * gp F r s) = -(gp F r s * gp F q t + gp F r t * gp F q s + gp F q r * gp F s t) -/ ring)
  refine ⟨_, chi _ _, sub_le_iff_le_add'.1 (?_ : m q r s t ≤ _)⟩
  --> ⊢ m q r s t ≤ t4 F q * t4 F r * t4 F s * t4 F t
  obtain ⟨x, i, l⟩ := exists_min_image {q, r, s, t} (t4 F) (by simp)
  --> x : Z3;  i : x ∈ {q, r, s, t};  l : ∀ x' ∈ {q, r, s, t}, t4 F x ≤ t4 F x'
  simp only [mem_insert, mem_singleton] at i l
  --> i : x = q ∨ x = r ∨ x = s ∨ x = t
  --> l : ∀ (x' : Z3), x' = q ∨ x' = r ∨ x' = s ∨ x' = t → t4 F x ≤ t4 F x'
  refine le_trans (b := t4 F x ^ 4) ?_ ?_
  --> ⊢ m q r s t ≤ t4 F x ^ 4
  · rcases i with rfl | rfl | rfl | rfl
    --> hq : x ≠ 0;  e : x + r + s + t = 0
    --> l : ∀ (x' : Z3), x' = x ∨ x' = r ∨ x' = s ∨ x' = t → t4 F x ≤ t4 F x'  ⊢ m x r s t ≤ t4 F x ^ 4
    exacts [k hq hr hs ht e, by rw [c]; exact k hr hs ht hq (by rw [← e]; abel), by rw [c, c]; exact k hs ht hq hr (by rw [← e]; abel), by rw [← c]; /-> hq : q ≠ 0;  ht : x ≠ 0;  e : q + r + s + x = 0;  l : ∀ (x' : Z3), x' = q ∨ x' = r ∨ x' = s ∨ x' = x → t4 F x ≤ t4 F x'  ⊢ m x q r s ≤ t4 F x ^ 4 -/ exact k ht hq hr hs (by rw [← e]; /-> ⊢ x + q + r + s = q + r + s + x -/ abel)]
  --> ⊢ t4 F x ^ 4 ≤ t4 F q * t4 F r * t4 F s * t4 F t
  rw [pow_succ, pow_succ, sq]; unfold t4 at l ⊢
  --> l : ∀ (x' : Z3), x' = q ∨ x' = r ∨ x' = s ∨ x' = t → √√(sf F x) ≤ √√(sf F x')
  --> ⊢ √√(sf F x) * √√(sf F x) * √√(sf F x) * √√(sf F x) ≤ √√(sf F q) * √√(sf F r) * √√(sf F s) * √√(sf F t)
  gcongr ?_ * ?_ * ?_ * ?_ <;> apply l <;> simp
lemma ev22 (k0 : Fin N ↪ Z3) (S : Finset ι) {p : ι → Z3} (inj : p.Injective) (Q) {c : ι → ℝ} (n : ∀ i, 0 ≤ c i) (z : ∀ i, c i ≠ 0 → p i ≠ 0 ∧ Q - p i ≠ 0) :
    EU k0 (fun y => ‖∑ i ∈ S, c i • (rh (p i) y * rh (Q - p i) y)‖ ^ 2) (dz Q * (∑ i ∈ S, c i * sf (sea k0) (p i)) ^ 2 +
      (2 * ∑ i ∈ S, c i ^ 2 * (sf (sea k0) (p i) * sf (sea k0) (Q - p i)) + (∑ i ∈ S, c i * (t4 (sea k0) (p i) * t4 (sea k0) (Q - p i))) ^ 2)) := by
  refine ((EU.sum S fun i => .sum S fun j => .cm' (n i) fun a => .cm' (n j) fun b => ev4 k0 (z i a).1 (z i a).2 (neg_ne_zero.2 (z j b).1) (neg_ne_zero.2 (z j b).2) (by abel)).cg fun y => ?_).le ?_
  --> y : Fin N → Tor
  --> ⊢ ∑ i ∈ S, ∑ i_1 ∈ S, c i * (c i_1 * (rh (p i) y * rh (Q - p i) y * (rh (-p i_1) y * rh (-(Q - p i_1)) y)).re) = …
  · rw [← real_inner_self_eq_norm_sq, inner_sum]; simp only [real_inner_smul_right]
    --> ⊢ … = ∑ x ∈ S, c x * ⟪…, rh (p x) y * rh (Q - p x) y⟫
    simp only [sum_inner, real_inner_smul_left, mul_sum, rh_neg, ← map_mul]; /-> ⊢ ∑ x ∈ S, ∑ x_1 ∈ S, c x * (c x_1 * (rh (p x) y * rh (Q - p x) y * (starRingEnd ℂ) (rh (p x_1) y * rh (Q - p x_1) y)).re) = ∑ x ∈ S, ∑ i ∈ S, c x * (c i * ⟪rh (p i) y * rh (Q - p i) y, rh (p x) y * rh (Q - p x) y⟫) -/ rfl
  --> ⊢ ∑ i ∈ S, ∑ i_1 ∈ S, c i * (c i_1 * (gp (sea k0) (p i) (Q - p i) * gp (sea k0) (-p i_1) (-(Q - p i_1)) + gp (sea k0) (p i) (-p i_1) * gp (sea k0) (Q - p i) (-(Q - p i_1)) + gp (sea k0) (p i) (-(Q - p i_1)) * gp (sea k0) (Q - p i) (-p i_1) + t4 (sea k0) (p i) * t4 (sea k0) (Q - p i) * t4 (sea k0) (-p i_1) * t4 (sea k0) (-(Q - p i_1)))) ≤ … + …
  generalize sea k0 = F
  --> F : Finset Z3
  --> ⊢ ∑ i ∈ S, ∑ i_1 ∈ S, c i * (c i_1 * (gp F (p i) (Q - p i) * gp F (-p i_1) (-(Q - p i_1)) + gp F (p i) (-p i_1) * gp F (Q - p i) (-(Q - p i_1)) + gp F (p i) (-(Q - p i_1)) * gp F (Q - p i) (-p i_1) + t4 F (p i) * t4 F (Q - p i) * t4 F (-p i_1) * t4 F (-(Q - p i_1)))) ≤ dz Q * (∑ i ∈ S, c i * sf F (p i)) ^ 2 + (2 * ∑ i ∈ S, c i ^ 2 * (sf F (p i) * sf F (Q - p i)) + (∑ i ∈ S, c i * (t4 F (p i) * t4 F (Q - p i))) ^ 2)
  let x (i) := c i ^ 2 * (sf F (p i) * sf F (Q - p i))
  let d (i j) := dz (p j - p i) + dz (p j - (Q - p i))
  have d1 (q) : ∑ j ∈ S, dz (p j - q) ≤ 1 := (sum_map S ⟨p, inj⟩ fun k => dz (k - q)).ge.trans (by simp only [dz, sub_eq_zero, sum_ite_eq']; /-> q : Z3  ⊢ (if q ∈ Finset.map { toFun := p, inj' := inj } S then 1 else 0) ≤ 1 -/ split_ifs <;> simp)
  have d2 : ∑ i ∈ S, ∑ j ∈ S, d i j * x i ≤ ∑ i ∈ S, (1 + 1) * x i := sle fun i => by
    --> i : ι  ⊢ ∑ j ∈ S, d i j * x i ≤ (1 + 1) * x i
    have : 0 ≤ x i := by simp only [x, t4_4]; /-> ⊢ 0 ≤ c i ^ 2 * (t4 F (p i) ^ 4 * t4 F (Q - p i) ^ 4) -/ positivity
    grw [← sum_mul, sum_add_distrib, d1, d1]
  refine le_trans (b := ∑ i ∈ S, ∑ j ∈ S, (dz Q * ((c i * sf F (p i)) * (c j * sf F (p j))) + (d i j * x i + d j i * x j) / 2 + c i * (t4 F (p i) * t4 F (Q - p i)) * (c j * (t4 F (p j) * t4 F (Q - p j))))) (sle fun i => sle fun j => ?_) ?_
  --> i j : ι
  --> ⊢ c i * (c j * (gp F (p i) (Q - p i) * gp F (-p j) (-(Q - p j)) + gp F (p i) (-p j) * gp F (Q - p i) (-(Q - p j)) + gp F (p i) (-(Q - p j)) * gp F (Q - p i) (-p j) + t4 F (p i) * t4 F (Q - p i) * t4 F (-p j) * t4 F (-(Q - p j)))) ≤ dz Q * (c i * sf F (p i) * (c j * sf F (p j))) + (d i j * x i + d j i * x j) / 2 + c i * (t4 F (p i) * t4 F (Q - p i)) * (c j * (t4 F (p j) * t4 F (Q - p j)))
  · have e1 : gp F (p i) (Q - p i) * gp F (-p j) (-(Q - p j)) = dz Q * sf F (p i) * sf F (p j) := by
      by_cases h : Q = 0 <;> simp [gp_e, dz, h, sf_neg]
    have e2 (a b : Z3) : c i * c j * (gp F a (-b) * gp F (Q - a) (-(Q - b))) ≤ (dz (b - a) * (c i ^ 2 * (sf F a * sf F (Q - a))) + dz (a - b) * (c j ^ 2 * (sf F b * sf F (Q - b)))) / 2 := by
      simp only [gp_e, sf_neg]
      --> ⊢ c i * c j * (dz (a + -b) * sf F b * (dz (Q - a + -(Q - b)) * sf F (Q - b))) ≤ …
      by_cases h : a = b <;> simp [dz, h, sub_eq_zero, add_neg_eq_zero, eq_comm (a := b)]
      --> h : a = b
      --> ⊢ c i * c j * (sf F b * sf F (Q - b)) ≤ (c i ^ 2 * (sf F b * sf F (Q - b)) + c j ^ 2 * (sf F b * sf F (Q - b))) / 2
      linarith [mul_nonneg (sq_nonneg (c i - c j)) (mul_nonneg (sf_nn F b) (sf_nn F (Q - b)))]
    have e3 := e2 (p i) (Q - p j)
    --> e3 : c i * c j * (gp F (p i) (-(Q - p j)) * gp F (Q - p i) (-(Q - (Q - p j)))) ≤ (dz (Q - p j - p i) * (c i ^ 2 * (sf F (p i) * sf F (Q - p i))) + dz (p i - (Q - p j)) * (c j ^ 2 * (sf F (Q - p j) * sf F (Q - (Q - p j))))) / 2
    rw [sub_sub_cancel, show dz (Q - p j - p i) = dz (p j - (Q - p i)) from if_congr (by grind) rfl rfl] at e3
    --> e3 : c i * c j * (gp F (p i) (-(Q - p j)) * gp F (Q - p i) (-p j)) ≤ (dz (p j - (Q - p i)) * … + dz (p i - (Q - p j)) * (c j ^ 2 * (sf F (Q - p j) * sf F (p j)))) / 2
    simp only [d, x, t4_neg]; /-> ⊢ c i * (c j * (… + t4 F (p i) * t4 F (Q - p i) * t4 F (p j) * t4 F (Q - p j))) ≤ … + ((dz (p j - p i) + dz (p j - (Q - p i))) * (c i ^ 2 * (sf F (p i) * sf F (Q - p i))) + (dz (p i - p j) + dz (p i - (Q - p j))) * (c j ^ 2 * (sf F (p j) * sf F (Q - p j)))) / 2 + … -/ linear_combination c i * c j * e1 + e2 (p i) (p j) + e3
  --> ⊢ ∑ i ∈ S, ∑ j ∈ S, (dz Q * (c i * sf F (p i) * (c j * sf F (p j))) + (d i j * x i + d j i * x j) / 2 + c i * (t4 F (p i) * t4 F (Q - p i)) * (c j * (t4 F (p j) * t4 F (Q - p j)))) ≤ …
  · simp only [sum_add_distrib, ← sum_div]
    --> ⊢ ∑ x ∈ S, ∑ x_1 ∈ S, dz Q * (c x * sf F (p x) * (c x_1 * sf F (p x_1))) + (∑ x_1 ∈ S, ∑ x_2 ∈ S, d x_1 x_2 * x x_1 + ∑ x_1 ∈ S, ∑ x_2 ∈ S, d x_2 x_1 * x x_2) / 2 + ∑ x ∈ S, ∑ x_1 ∈ S, c x * (t4 F (p x) * t4 F (Q - p x)) * (c x_1 * (t4 F (p x_1) * t4 F (Q - p x_1))) ≤ …
    rw [sum_comm (f := fun i j => d j i * x j)]; grw [d2]
    --> ⊢ … + (∑ i ∈ S, (1 + 1) * x i + ∑ i ∈ S, (1 + 1) * x i) / 2 + … ≤ …
    simp only [← mul_sum, ← sum_mul, x]; /-> ⊢ dz Q * ((∑ i ∈ S, c i * sf F (p i)) * ∑ i ∈ S, c i * sf F (p i)) + ((1 + 1) * … + (1 + 1) * ∑ i ∈ S, c i ^ 2 * (sf F (p i) * sf F (Q - p i))) / 2 + … * ∑ i ∈ S, c i * (t4 F (p i) * t4 F (Q - p i)) ≤ dz Q * (∑ i ∈ S, c i * sf F (p i)) ^ 2 + (2 * ∑ i ∈ S, c i ^ 2 * (sf F (p i) * sf F (Q - p i)) + (∑ i ∈ S, c i * (t4 F (p i) * t4 F (Q - p i))) ^ 2) -/ linarith
def Lm (K : Finset Z3) (α : Z3 → ℝ) (w : Z3 → Z3 → ℝ) (β : Z3 → ℝ) (r : Z3 → ℂ) : Mat K := .of fun a b => (α a * β b * w a b : ℝ) * r (b - a)
def Qd (K F : Finset Z3) (ω α : Z3 → ℝ) (f : Z3 → Z3 → ℝ) (χ : Z3 → ℝ) (g : Z3 → Z3 → ℝ) (β : Z3 → ℝ) : ℝ :=
  ∑ a ∈ K, ∑ b ∈ K, ω a * α a ^ 2 * β b ^ 2 * (dz (b - a) * (∑ k ∈ K, χ k ^ 2 * f a k * g k b * sf F (k - a)) ^ 2 +
    (2 * ∑ k ∈ K, (χ k ^ 2 * f a k * g k b) ^ 2 * (sf F (k - a) * sf F (b - k)) + (∑ k ∈ K, χ k ^ 2 * f a k * g k b * (t4 F (k - a) * t4 F (b - k))) ^ 2))
structure NZ (f : Z3 → Z3 → ℝ) : Prop where
  n : ∀ a b, 0 ≤ f a b
  z : ∀ a, f a a = 0
lemma quad (k0 : Fin N ↪ Z3) (K : Finset Z3) {ω : Z3 → ℝ} (n : ∀ a, 0 < ω a) (α) {f g} (hf : NZ f) (χ) (hg : NZ g) (β) :
    EU k0 (fun y => rws (fun a : K => ω a) (Lm K α f χ (rh · y) * Lm K χ g β (rh · y))) (Qd K (sea k0) ω α f χ g β) := by
  have := EU.sum K fun a => .sum K fun b => (ev22 k0 K (sub_left_injective (b := a)) (b - a) (c := fun k => χ k ^ 2 * f a k * g k b) (fun k => mul_nonneg (mul_nonneg (sq_nonneg _) (hf.n ..)) (hg.n ..))
    fun k h => by have := hf.z a; have := hg.z b; simp only [sub_sub_sub_cancel_right, sub_ne_zero]; grind).cm (ω a * α a ^ 2 * β b ^ 2) (by have := n a; /-> a b : Z3;  this : 0 < ω a  ⊢ 0 ≤ ω a * α a ^ 2 * β b ^ 2 -/ positivity)
  simp only [sub_sub_sub_cancel_right] at this
  refine this.cg fun y => ?_
  --> y : Fin N → Tor
  --> ⊢ ∑ x ∈ K, ∑ x_1 ∈ K, ω x * α x ^ 2 * β x_1 ^ 2 * ‖∑ x_2 ∈ K, (χ x_2 ^ 2 * f x x_2 * g x_2 x_1) • (rh (x_2 - x) y * rh (x_1 - x_2) y)‖ ^ 2 = …
  simp only [← sum_coe_sort K]; refine seq fun a => seq fun b => ?_
  --> a b : ↥K
  --> ⊢ ω ↑a * α ↑a ^ 2 * β ↑b ^ 2 * ‖∑ i, (χ ↑i ^ 2 * f ↑a ↑i * g ↑i ↑b) • (rh (↑i - ↑a) y * rh (↑b - ↑i) y)‖ ^ 2 = (fun a => ω ↑a) a * ‖… a b‖ ^ 2
  rw [show (Lm K α f χ (rh · y) * Lm K χ g β (rh · y)) a b = (α a * β b) • ∑ k : K, (χ k ^ 2 * f a k * g k b) • (rh (k - a) y * rh (b - k) y) by simp [Matrix.mul_apply, Lm, mul_sum]; /-> ⊢ ∑ j ∈ K.attach, ↑(α ↑a) * ↑(χ ↑j) * ↑(f ↑a ↑j) * rh (↑j - ↑a) y * (↑(χ ↑j) * ↑(β ↑b) * ↑(g ↑j ↑b) * rh (↑b - ↑j) y) = ∑ i ∈ K.attach, ↑(α ↑a) * ↑(β ↑b) * (↑(χ ↑i) ^ 2 * ↑(f ↑a ↑i) * ↑(g ↑i ↑b) * (rh (↑i - ↑a) y * rh (↑b - ↑i) y)) -/ sring,
    norm_smul, mul_pow, Real.norm_eq_abs, sq_abs]; /-> ⊢ … = (fun a => ω ↑a) a * ((α ↑a * β ↑b) ^ 2 * ‖∑ k, (χ ↑k ^ 2 * f ↑a ↑k * g ↑k ↑b) • (rh (↑k - ↑a) y * rh (↑b - ↑k) y)‖ ^ 2) -/ ring
def dq (A : Mat K) (q : Z3) := (Eq' K q * A).trace
lemma dq_eq (A : Mat K) (q) : dq A q = ∑ a : K, ∑ b : K, if b.1 - a = q then A a b else 0 := by
  rw [dq, Matrix.trace_mul_comm]; /-> ⊢ (A * Eq' K q).trace = ∑ a, ∑ b, if ↑b - ↑a = q then A a b else 0 -/ simp [Matrix.trace, Matrix.mul_apply, Eq', sub_eq_iff_eq_add]
lemma Eq_ct (q) : Ct (Eq' K q) := by
  have : (Eq' K q)ᴴ * Eq' K q = .diagonal fun a => if q + a.1 ∈ K then 1 else 0 := by
    ext a b
    --> a b : ↥K  ⊢ ((Eq' K q)ᴴ * Eq' K q) a b = Matrix.diagonal (fun a => if q + ↑a ∈ K then 1 else 0) a b
    refine (sum_coe_sort K fun k => star (if k = q + a then 1 else 0) * if k = q + b then (1 : ℂ) else 0).trans ?_
    --> ⊢ (∑ i ∈ K, star (if i = q + ↑a then 1 else 0) * if i = q + ↑b then 1 else 0) = …
    by_cases e : a = b <;> simp [e, eq_comm (a := b)]
  apply ct_i; /-> ⊢ (Eq' K q)ᴴ * Eq' K q * ((Eq' K q)ᴴ * Eq' K q) = (Eq' K q)ᴴ * Eq' K q -/ simp +contextual [this]
end Jel
end

/-! ## En -/
noncomputable section
open MeasureTheory Real Finset ComplexConjugate Filter Topology
open scoped RealInnerProductSpace SchwartzMap Matrix
namespace Jel
variable {N : ℕ} {K F : Finset Z3} {r : Z3 → ℂ}
def Dg (K : Finset Z3) (α : Z3 → ℝ) : Mat K := .diagonal fun k => α k
def Wm (K : Finset Z3) (w : Z3 → Z3 → ℝ) (r : Z3 → ℂ) : Mat K := .of fun a b => w a b • r (b - a)
def tp (u : Z3 → ℝ) (a b : Z3) := u (b - a)
lemma Lm_eq (α w β) : Lm K α w β r = Dg K α * Wm K w r * Dg K β := by ext; simp [Lm, Dg, Wm]; /-> i✝ j✝ : ↥K  ⊢ ↑(α ↑i✝) * ↑(β ↑j✝) * ↑(w ↑i✝ ↑j✝) * r (↑j✝ - ↑i✝) = ↑(α ↑i✝) * (↑(w ↑i✝ ↑j✝) * r (↑j✝ - ↑i✝)) * ↑(β ↑j✝) -/ ring
lemma Dg_oc : Dg K (oc F) = PP K F := rfl
lemma Dg_un : Dg K (un F) = 1 - PP K F := (QQ_eq F).symm
lemma Wm_h (h : Her r) {w : Z3 → Z3 → ℝ} (s : ∀ a b, w a b = w b a) : (Wm K w r)ᴴ = Wm K w r := by ext a b; /-> a b : ↥K  ⊢ (Wm K w r)ᴴ a b = Wm K w r a b -/ simp [Wm, ← h _, s a b]
lemma tp_s {u : Z3 → ℝ} (h : ∀ q, u (-q) = u q) (a b) : tp u a b = tp u b a := by simp [tp, ← h (b - a)]
lemma dq_h (A : Mat K) (q) : dq Aᴴ q = conj (dq A (-q)) := by rw [dq_eq, dq_eq, sum_comm]; /-> ⊢ (∑ y, ∑ x, if ↑y - ↑x = q then Aᴴ x y else 0) = (starRingEnd ℂ) (∑ a, ∑ b, if ↑b - ↑a = -q then A a b else 0) -/ simp [apply_ite conj, ← neg_eq_iff_eq_neg]
structure ED where
  (K F D : Finset Z3)
  (u v v1 : Z3 → ℝ)
  sub : F ⊆ K
  dd : ∀ a ∈ K, ∀ b ∈ K, b - a ∈ D
  d0 : 0 ∈ D
  dn : ∀ q ∈ D, -q ∈ D
  (eu : ∀ q, u (-q) = u q) (ev : ∀ q, v (-q) = v q) (ev1 : ∀ q, v1 (-q) = v1 q)
  (nu : ∀ q, 0 ≤ u q) (nv1 : ∀ q, 0 ≤ v1 q) (lv : ∀ q, v1 q ≤ v q) (u0 : u 0 = 0) (v10 : v1 0 = 0)
  lam : ∀ q, 2 * u q * sf F q ≤ 1
  c1 : ∀ h ∈ F, ∀ p, u (h - p) ≠ 0 → p ∈ K ∧ ∀ k, u (k - p) ≠ 0 → k ∈ K
  pd : ∀ x : K × K → ℂ, 0 ≤ ∑ a, ∑ b, v (b.1 - a.1) * ⟪x a, x b⟫
namespace ED
variable (E : ED)
def P := PP E.K E.F
def z (r) := zz E.K E.F E.u r
def g (r) := GG E.P (E.z r)
def R (r) := Rm E.P (E.z r) (E.g r)
lemma nl (r) : Nil E.P (E.z r) (E.g r) := nil_z ..
lemma nv (q) : 0 ≤ E.v q := (E.nv1 q).trans (E.lv q)
lemma z_ap (a b) : E.z r a b = (oc E.F b * (un E.F a * E.u (b - a))) • r (b - a) := by simp only [z, zz, Matrix.of_apply, Complex.real_smul, un]; congr 2; /-> ⊢ (1 - oc E.F ↑a) * oc E.F ↑b * E.u (↑b - ↑a) = oc E.F ↑b * ((1 - oc E.F ↑a) * E.u (↑b - ↑a)) -/ ring
lemma z_eq (r) : E.z r = (1 - E.P) * Wm E.K (tp E.u) r * E.P := (Lm_eq (un E.F) (tp E.u) (oc E.F)).trans (by rw [Dg_un]; /-> ⊢ (1 - PP E.K E.F) * Wm E.K (tp E.u) r * Dg E.K (oc E.F) = (1 - E.P) * Wm E.K (tp E.u) r * E.P -/ rfl)
lemma sumF {M : Type*} [AddCommGroup M] [Module ℝ M] (f : Z3 → M) : ∑ k : E.K, oc E.F k • f k = ∑ k ∈ E.F, f k := by
  rw [sum_coe_sort E.K fun k => oc E.F k • f k]; /-> ⊢ ∑ i ∈ E.K, oc E.F i • f i = ∑ k ∈ E.F, f k -/ simp [oc, inter_eq_right.2 E.sub]
lemma sumU {M : Type*} [AddCommGroup M] [Module ℝ M] {b} (m : b ∈ E.K) (c : ∀ a, E.u (b - a) ≠ 0 → a ∈ E.K) (f : Z3 → M) : ∑ a : E.K, E.u (b - a) • f a = ∑ q ∈ E.D, E.u q • f (b - q) := by
  rw [sum_coe_sort E.K fun a => E.u (b - a) • f a, resum (F := E.D) (.subLeft b) _ fun q h => ?_]
  --> ⊢ ∑ q ∈ E.D, E.u (b - (Equiv.subLeft b) q) • f ((Equiv.subLeft b) q) = ∑ q ∈ E.D, E.u q • f (b - q)
  · simp
  --> q : Z3;  h : E.u (b - (Equiv.subLeft b) q) • f ((Equiv.subLeft b) q) ≠ 0
  --> ⊢ (Equiv.subLeft b) q ∈ E.K ∧ q ∈ E.D
  have := c _ (left_ne_zero_of_smul h); /-> this : (Equiv.subLeft b) q ∈ E.K -/ exact ⟨this, by simpa using E.dd _ this _ m⟩
lemma cnt {M : Type*} [AddCommGroup M] [Module ℝ M] (f : Z3 → Z3 → M) : ∑ a : E.K, ∑ b : E.K, oc E.F b • E.u (b - a) • f a b = ∑ q ∈ E.D, E.u q • ∑ b ∈ E.F, f (b - q) b := by
  rw [sum_comm]; simp only [← smul_sum]
  --> ⊢ ∑ x, oc E.F ↑x • ∑ x_1, E.u (↑x - ↑x_1) • f ↑x_1 ↑x = ∑ q ∈ E.D, E.u q • ∑ b ∈ E.F, f (b - q) b
  rw [E.sumF fun b => ∑ a : E.K, E.u (b - a) • f a b, sum_congr rfl fun b m => E.sumU (E.sub m) (fun a h => (E.c1 b m a h).1) (f · b), sum_comm]; /-> ⊢ ∑ y ∈ E.D, ∑ x ∈ E.F, E.u y • f (x - y) x = ∑ q ∈ E.D, E.u q • ∑ b ∈ E.F, f (b - q) b -/ simp only [smul_sum]
lemma ii_dq (w r) (A : Mat E.K) : ii (Wm E.K (tp w) r) A = ∑ q ∈ E.D, w q * ⟪r q, dq A q⟫ := by
  simp only [dq_eq, inner_sum, mul_sum]; rw [sum_comm]; refine seq fun a => ?_
  --> a : ↥E.K
  --> ⊢ ∑ b, ⟪Wm E.K (tp w) r a b, A a b⟫ = ∑ x ∈ E.D, ∑ i, w x * ⟪r x, if ↑i - ↑a = x then A a i else 0⟫
  rw [sum_comm]; refine seq fun b => ?_
  --> b : ↥E.K  ⊢ ⟪Wm E.K (tp w) r a b, A a b⟫ = ∑ x ∈ E.D, w x * ⟪r x, if ↑b - ↑a = x then A a b else 0⟫
  simp [-Complex.inner, -Complex.real_smul, apply_ite (inner ℝ _), E.dd a a.2 b b.2, Wm, tp, real_inner_smul_left]
lemma dq_z {q} (m : q ∈ E.D) : dq (E.z r) q = (E.u q * sf E.F q) • r q := by
  rw [dq_eq]; refine Eq.trans (seq fun a => seq fun b => ?_) ((E.cnt fun a b => if b - a = q then un E.F a • r q else 0).trans ?_)
  --> a b : ↥E.K
  --> ⊢ (if ↑b - ↑a = q then E.z r a b else 0) = oc E.F ↑b • E.u (↑b - ↑a) • if ↑b - ↑a = q then un E.F ↑a • r q else 0
  · split_ifs with h <;> simp [z_ap, h]; /-> h : ↑b - ↑a = q  ⊢ ↑(oc E.F ↑b) * (↑(un E.F ↑a) * ↑(E.u q)) * r q = ↑(oc E.F ↑b) * (↑(E.u q) * (↑(un E.F ↑a) * r q)) -/ ring
  --> ⊢ (∑ q_1 ∈ E.D, E.u q_1 • ∑ b ∈ E.F, if b - (b - q_1) = q then un E.F (b - q_1) • r q else 0) = (E.u q * sf E.F q) • r q
  · simp [m, -Complex.real_smul, ← sum_smul, mul_smul]; /-> ⊢ E.u q • (∑ i ∈ E.F, un E.F (i - q)) • r q = E.u q • sf E.F q • r q -/ rfl
def la (q) := 1 - 2 * E.u q * sf E.F q
lemma Pz_eq (r) : Pz E.K E.F E.u r = E.P - (E.z r + (E.z r)ᴴ) + E.R r := by simp [R, Rm, Pz, g, z, P]
lemma dq_P (h : Her r) {q} (m : q ∈ E.D) (n : q ≠ 0) : r q + dq (Pz E.K E.F E.u r) q = E.la q • r q + dq (E.R r) q := by
  have : dq E.P q = 0 := by simp [dq, P, PP, Matrix.trace, Eq', n]
  rw [Pz_eq, dq]; simp only [mul_add, mul_sub, Matrix.trace_add, Matrix.trace_sub, ← dq.eq_1]
  --> ⊢ r q + (dq E.P q - (dq (E.z r) q + dq (E.z r)ᴴ q) + dq (E.R r) q) = E.la q • r q + dq (E.R r) q
  simp [this, dq_h, E.dq_z m, E.dq_z (E.dn q m), E.eu, sf_neg, h _, la]; /-> ⊢ r q + (-(↑(E.u q) * ↑(sf E.F q) * r q) + -(↑(E.u q) * ↑(sf E.F q) * r q) + dq (E.R r) q) = (1 - 2 * ↑(E.u q) * ↑(sf E.F q)) * r q + dq (E.R r) q -/ ring
def xk (a b c d : Z3) := if d - c = b - a then E.v (c - a) else 0
def SX (B : Mat E.K) : Mat E.K := .of fun a b => ∑ c : E.K, ∑ d : E.K, E.xk a b c d • B c d
lemma SX_eq (B) : E.SX B = ∑ q ∈ E.D, E.v q • ((Eq' E.K q)ᴴ * (B * Eq' E.K q)) := by
  ext a b; simp only [SX, Matrix.of_apply, Matrix.sum_apply, Matrix.smul_apply, Matrix.mul_apply, mul_sum, smul_sum]
  --> a b : ↥E.K
  --> ⊢ ∑ c, ∑ d, E.xk ↑a ↑b ↑c ↑d • B c d = ∑ x ∈ E.D, ∑ x_1, ∑ x_2, E.v x • ((Eq' E.K x)ᴴ a x_1 * (B x_1 x_2 * Eq' E.K x x_2 b))
  rw [sum_comm (s := E.D)]; refine seq fun c => ?_
  --> c : ↥E.K
  --> ⊢ ∑ d, E.xk ↑a ↑b ↑c ↑d • B c d = ∑ x ∈ E.D, ∑ x_1, E.v x • ((Eq' E.K x)ᴴ a c * (B c x_1 * Eq' E.K x x_1 b))
  rw [sum_eq_single_of_mem _ (E.dd a a.2 c c.2) fun q _ n => by simp [Eq', show c.1 ≠ q + a by grind]]
  --> ⊢ ∑ d, E.xk ↑a ↑b ↑c ↑d • B c d = ∑ x, E.v (↑c - ↑a) • ((Eq' E.K (↑c - ↑a))ᴴ a c * (B c x * Eq' E.K (↑c - ↑a) x b))
  exact seq fun d => by simp [Eq', xk, show d.1 = c - a + b ↔ d.1 - c = b - a by grind, -Complex.real_smul]
lemma ii_SX (A B) : ii A (E.SX B) = ∑ x : E.K × E.K, ∑ y : E.K × E.K, E.xk x.1 x.2 y.1 y.2 * ⟪A x.1 x.2, B y.1 y.2⟫ := by
  simp only [ii, SX, Matrix.of_apply, inner_sum, real_inner_smul_right, Fintype.sum_prod_type]
lemma SX_c (A B) : ii A (E.SX B) = ii B (E.SX A) := by
  rw [ii_SX, ii_SX, sum_comm]; /-> ⊢ ∑ y, ∑ x, E.xk ↑x.1 ↑x.2 ↑y.1 ↑y.2 * ⟪A x.1 x.2, B y.1 y.2⟫ = ∑ x, ∑ y, E.xk ↑x.1 ↑x.2 ↑y.1 ↑y.2 * ⟪B x.1 x.2, A y.1 y.2⟫ -/ exact seq fun x => seq fun y => congrArg₂ _ (if_congr eq_comm (tp_s E.ev ..) rfl) (real_inner_comm ..)
lemma SX_nn (A) : 0 ≤ ii A (E.SX A) := by
  refine (sum_nonneg (s := E.D) fun q _ => E.pd fun x => if x.2.1 - x.1 = q then A x.1 x.2 else 0).trans_eq ?_
  --> ⊢ ∑ i ∈ E.D, ∑ a, ∑ b, E.v (↑b.1 - ↑a.1) * ⟪if ↑a.2 - ↑a.1 = i then A a.1 a.2 else 0, if ↑b.2 - ↑b.1 = i then A b.1 b.2 else 0⟫ = ii A (E.SX A)
  rw [ii_SX, sum_comm]; refine seq fun x => ?_
  --> x : ↥E.K × ↥E.K
  --> ⊢ ∑ x_1 ∈ E.D, ∑ b, E.v (↑b.1 - ↑x.1) * ⟪if ↑x.2 - ↑x.1 = x_1 then A x.1 x.2 else 0, if ↑b.2 - ↑b.1 = x_1 then A b.1 b.2 else 0⟫ = ∑ y, E.xk ↑x.1 ↑x.2 ↑y.1 ↑y.2 * ⟪A x.1 x.2, A y.1 y.2⟫
  rw [sum_eq_single_of_mem _ (E.dd _ x.1.2 _ x.2.2) fun q _ n => by simp [n.symm]]
  --> ⊢ ∑ b, E.v (↑b.1 - ↑x.1) * ⟪if ↑x.2 - ↑x.1 = ↑x.2 - ↑x.1 then A x.1 x.2 else 0, if ↑b.2 - ↑b.1 = ↑x.2 - ↑x.1 then A b.1 b.2 else 0⟫ = …
  exact seq fun y => by rw [if_pos rfl, xk]; /-> y : ↥E.K × ↥E.K  ⊢ E.v (↑y.1 - ↑x.1) * ⟪A x.1 x.2, if ↑y.2 - ↑y.1 = ↑x.2 - ↑x.1 then A y.1 y.2 else 0⟫ = (if ↑y.2 - ↑y.1 = ↑x.2 - ↑x.1 then E.v (↑y.1 - ↑x.1) else 0) * ⟪A x.1 x.2, A y.1 y.2⟫ -/ split_ifs <;> simp
lemma xk_s (a b c d) : E.xk b a d c = E.xk a b c d := by unfold xk; /-> ⊢ (if c - d = a - b then E.v (d - b) else 0) = if d - c = b - a then E.v (c - a) else 0 -/ grind
lemma xk_nn (a b c d) : 0 ≤ E.xk a b c d := ite_nonneg (E.nv _) le_rfl
def vv (a b : Z3) := ∑ c : E.K, ∑ d : E.K, E.xk a b c d * (oc E.F c * un E.F d)
def ps (a b : Z3) := E.u (b - a) * (E.vv a b + E.vv b a)
lemma ps_s (a b) : E.ps a b = E.ps b a := congrArg₂ (fun x y : ℝ => x * y) (tp_s E.eu ..) (add_comm ..)
lemma SX_l (h : Her r) : E.SX (E.z r + (E.z r)ᴴ) = Wm E.K E.ps r := by
  ext a b; simp only [SX, Wm, ps, vv, Matrix.of_apply]
  --> a b : ↥E.K
  --> ⊢ ∑ c, ∑ d, E.xk ↑a ↑b ↑c ↑d • (E.z r + (E.z r)ᴴ) c d = (E.u (↑b - ↑a) * (∑ c, ∑ d, E.xk ↑a ↑b ↑c ↑d * (oc E.F ↑c * un E.F ↑d) + ∑ c, ∑ d, E.xk ↑b ↑a ↑c ↑d * (oc E.F ↑c * un E.F ↑d))) • r (↑b - ↑a)
  conv_rhs => enter [1, 2, 2]; rw [sum_comm]
  --> ⊢ … = (E.u (↑b - ↑a) * (… + ∑ y, ∑ x, E.xk ↑b ↑a ↑x ↑y * (oc E.F ↑x * un E.F ↑y))) • r (↑b - ↑a)
  simp only [← sum_add_distrib, mul_sum, sum_smul]; refine seq fun c => seq fun d => ?_
  --> c d : ↥E.K  ⊢ … = (E.u (↑b - ↑a) * (… + E.xk ↑b ↑a ↑d ↑c * (oc E.F ↑d * un E.F ↑c))) • r (↑b - ↑a)
  rw [E.xk_s a b, xk]; split_ifs with e <;> simp [z_ap]
  --> e : ↑d - ↑c = ↑b - ↑a
  --> ⊢ ↑(E.v (↑c - ↑a)) * (↑(oc E.F ↑d) * (↑(un E.F ↑c) * ↑(E.u (↑d - ↑c))) * r (↑d - ↑c)) + ↑(E.v (↑c - ↑a)) * (↑(oc E.F ↑c) * (↑(un E.F ↑d) * ↑(E.u (↑c - ↑d))) * (starRingEnd ℂ) (r (↑c - ↑d))) = ↑(E.u (↑b - ↑a)) * (↑(E.v (↑c - ↑a)) * (↑(oc E.F ↑c) * ↑(un E.F ↑d)) + ↑(E.v (↑c - ↑a)) * (↑(oc E.F ↑d) * ↑(un E.F ↑c))) * r (↑b - ↑a)
  rw [← neg_sub d.1, E.eu, h, e]; simp; /-> ⊢ ↑(E.v (↑c - ↑a)) * (↑(oc E.F ↑d) * (↑(un E.F ↑c) * ↑(E.u (↑b - ↑a))) * r (↑b - ↑a)) + ↑(E.v (↑c - ↑a)) * (↑(oc E.F ↑c) * (↑(un E.F ↑d) * ↑(E.u (↑b - ↑a))) * r (↑b - ↑a)) = … -/ ring
lemma xk_sum {a b} (n : E.u (b - a) ≠ 0) (f : Z3 → ℝ) : ∑ c : E.K, ∑ d : E.K, E.xk a b c d * (oc E.F c * f d) = ∑ c ∈ E.F, E.v (c - a) * f (b - a + c) := by
  rw [← E.sumF]; refine seq fun c => ?_
  --> c : ↥E.K  ⊢ ∑ d, E.xk a b ↑c ↑d * (oc E.F ↑c * f ↑d) = oc E.F ↑c • (E.v (↑c - a) * f (b - a + ↑c))
  by_cases m : c.1 ∈ E.F; swap; /-> m : ↑c ∉ E.F -/ · simp [oc_out m]
  --> m : ↑c ∈ E.F
  simp only [xk, oc_in m, sub_eq_iff_eq_add (b := c.1), ite_mul, zero_mul, one_mul, one_smul]
  --> ⊢ (∑ x, if ↑x = b - a + ↑c then E.v (↑c - a) * f ↑x else 0) = E.v (↑c - a) * f (b - a + ↑c)
  exact sumK (E.c1 _ m _ (by rw [← E.eu]; simpa)).1 _
def s0 (a : Z3) := ∑ c ∈ E.F, E.v (c - a)
lemma SX_P : E.SX E.P = Dg E.K E.s0 := by
  ext a b
  --> a b : ↥E.K  ⊢ E.SX E.P a b = Dg E.K E.s0 a b
  have := E.sumF fun c => (E.v (c - b) : ℂ)
  --> this : ∑ k, oc E.F ↑k • ↑(E.v (↑k - ↑b)) = ∑ k ∈ E.F, ↑(E.v (k - ↑b))
  by_cases e : a = b <;> simp [SX, P, PP, Dg, Matrix.diagonal_apply, xk, e, s0, eq_sub_iff_add_eq, ← this, mul_comm]
lemma ii_Dg (A : Mat K) (f) : ii A (Dg K f) = ∑ k : K, f k * (A k k).re := by
  simp only [ii, Dg, Matrix.diagonal_apply, apply_ite (inner ℝ _), inner_zero_right]; /-> ⊢ (∑ x, ∑ b, if x = b then ⟪A x b, ↑(f ↑x)⟫ else 0) = ∑ k, f ↑k * (A k k).re -/ simp
lemma R2_Dg (z : Mat K) (f) : ii (R2 z) (Dg K f) = ∑ a : K, ∑ b : K, (f a - f b) * ‖z a b‖ ^ 2 := by
  simp only [sub_mul, sum_sub_distrib]; conv_rhs => enter [2]; rw [sum_comm]
  --> ⊢ ii (R2 z) (Dg K f) = ∑ x, ∑ x_1, f ↑x * ‖z x x_1‖ ^ 2 - ∑ y, ∑ x, f ↑y * ‖z x y‖ ^ 2
  simp [ii_Dg, R2, Matrix.mul_apply, mul_sub, mul_sum, Complex.sq_norm, Complex.normSq_apply]
lemma diag_le (r) {e : Z3 → ℝ} {μ c} (c0 : 0 ≤ c) (h1 : ∀ k ∈ E.F, e k ≤ μ) (h2 : ∀ k ∉ E.F, μ - c ≤ e k) :
    ii (E.R r) (Dg E.K e) ≤ ii (R2 (E.z r)) (Dg E.K e) + c * ii ((E.z r)ᴴ * E.z r) ((E.z r)ᴴ * E.z r) := by
  have h := E.nl r
  --> h : Nil E.P (E.z r) (E.g r)
  unfold R; generalize E.g r = g at *; generalize E.z r = z at *
  --> g z : Mat ↥E.K;  h : Nil E.P z g
  --> ⊢ ii (Rm E.P z g) (Dg E.K e) ≤ ii (R2 z) (Dg E.K e) + c * ii (zᴴ * z) (zᴴ * z)
  have l (A : Mat E.K) (k) : (E.P * A) k k = oc E.F k * A k k := Matrix.diagonal_mul ..
  have m (A : Mat E.K) (k) : (A * E.P) k k = (E.P * A) k k := by simp [P, PP, mul_comm]
  have a : ii (Rm E.P z g) (Dg E.K e) ≤ ii (R2 z) (Dg E.K e) + μ * rt (zᴴ * z - E.P + g) + (c - μ) * rt (z * (E.P - g) * zᴴ) := by
    simp only [ii_Dg, rt, Matrix.trace, Matrix.diag, Complex.re_sum, mul_sum, ← sum_add_distrib]; refine sle fun k => ?_
    --> k : ↥E.K
    --> ⊢ e ↑k * (Rm E.P z g k k).re ≤ e ↑k * (R2 z k k).re + μ * ((zᴴ * z - E.P + g) k k).re + (c - μ) * ((z * (E.P - g) * zᴴ) k k).re
    obtain ⟨x, y, x0, y0, ex, ey⟩ := h.dg k
    --> x y : ℝ;  x0 : 0 ≤ x;  y0 : 0 ≤ y;  ex : x = ((zᴴ * z - E.P + g) k k).re
    --> ey : y = ((z * (E.P - g) * zᴴ) k k).re
    have m1 := m z k; have m2 := m (z * g) k; have m3 := m (g * zᴴ) k
    --> m1 : (z * E.P) k k = (E.P * z) k k;  m2 : (z * g * E.P) k k = (E.P * (z * g)) k k
    --> m3 : (g * zᴴ * E.P) k k = (E.P * (g * zᴴ)) k k
    simp [mul_assoc, h.r, h.s] at m1 m2 m3
    --> m1 : z k k = 0;  m2 : (z * g) k k = 0;  m3 : 0 = (g * zᴴ) k k
    rw [← ex, ← ey, show (Rm E.P z g k k).re = (R2 z k k).re + x - y by simp [ex, ey, Rm, R2, PX, mul_sub, sub_mul, mul_assoc, h.r, h.s, m1, m2, ← m3]; /-> ⊢ (g k k).re + ((z * (g * zᴴ)) k k).re - (E.P k k).re = ((z * zᴴ) k k).re - ((zᴴ * z) k k).re + (((zᴴ * z) k k).re - (E.P k k).re + (g k k).re) - (((z * zᴴ) k k).re - ((z * (g * zᴴ)) k k).re) -/ ring]
    --> ⊢ e ↑k * ((R2 z k k).re + x - y) ≤ e ↑k * (R2 z k k).re + μ * x + (c - μ) * y
    have l1 := congrArg Complex.re (l (zᴴ * z - E.P + g) k); have l2 := congrArg Complex.re (l (z * (E.P - g) * zᴴ) k)
    --> l1 : ((E.P * (zᴴ * z - E.P + g)) k k).re = (↑(oc E.F ↑k) * (zᴴ * z - E.P + g) k k).re
    --> l2 : ((E.P * (z * (E.P - g) * zᴴ)) k k).re = (↑(oc E.F ↑k) * (z * (E.P - g) * zᴴ) k k).re
    rw [show E.P * (zᴴ * z - E.P + g) = zᴴ * z - E.P + g by nil h, PX, Complex.re_ofReal_mul, ← ex] at l1
    --> l1 : x = oc E.F ↑k * x
    rw [show E.P * (z * (E.P - g) * zᴴ) = 0 by nil h, PX, Complex.re_ofReal_mul, ← ey] at l2
    --> l2 : (0 k k).re = oc E.F ↑k * y
    by_cases m : k.1 ∈ E.F
    --> m : ↑k ∈ E.F
    · simp [oc_in m] at l2; /-> l2 : 0 = y -/ nlinarith [h1 _ m]
    --> m : ↑k ∉ E.F
    · simp [oc_out m] at l1; /-> l1 : x = 0 -/ nlinarith [h2 _ m]
  have b : rt (z * (E.P - g) * zᴴ) = rt (zᴴ * z - E.P + g) := by rw [rt, Matrix.trace_mul_cycle, rt]; congr 2; /-> ⊢ zᴴ * z * (E.P - g) = zᴴ * z - E.P + g -/ nil h, PX
  have d := h.gle (zᴴ * z)
  --> d : rt (zᴴ * z * g * (zᴴ * z)ᴴ) ≤ ii (zᴴ * z) (zᴴ * z)
  rw [show zᴴ * z * g * (zᴴ * z)ᴴ = zᴴ * z - E.P + g by nil h, PX] at d
  --> d : rt (zᴴ * z - E.P + g) ≤ ii (zᴴ * z) (zᴴ * z)
  rw [b] at a; /-> a : ii (Rm E.P z g) (Dg E.K e) ≤ … + (c - μ) * rt (zᴴ * z - E.P + g) -/ linear_combination a + c * d
def kq (q) := ∑ b ∈ E.F, un E.F (b - q) * (ek (b - q) - ek b)
def ix (q) := ∑ b ∈ E.F, un E.F (b - q) * ∑ c ∈ E.F, E.v (c - (b - q)) * un E.F (q + c)
lemma exch (h : Her r) {t μ c} (c0 : 0 ≤ c) (h1 : ∀ k ∈ E.F, t * ek k - E.s0 k ≤ μ) (h2 : ∀ k ∉ E.F, μ - c ≤ t * ek k - E.s0 k) :
    t * ii (Pz E.K E.F E.u r) (Dg E.K ek) - ii (Pz E.K E.F E.u r) (E.SX (Pz E.K E.F E.u r)) / 2 ≤ t * ii E.P (Dg E.K ek) - ii E.P (E.SX E.P) / 2 +
      ∑ q ∈ E.D, E.u q ^ 2 * (t * E.kq q - 2 * E.ix q) * ‖r q‖ ^ 2 + ii (Wm E.K E.ps r) (E.R r) + c * ii ((E.z r)ᴴ * E.z r) ((E.z r)ᴴ * E.z r) := by
  have a := E.diag_le r c0 h1 h2
  --> a : ii (E.R r) (Dg E.K fun k => t * ek k - E.s0 k) ≤ ii (R2 (E.z r)) (Dg E.K fun k => t * ek k - E.s0 k) + c * ii ((E.z r)ᴴ * E.z r) ((E.z r)ᴴ * E.z r)
  have b : ii (R2 (E.z r)) (Dg E.K fun k => t * ek k - E.s0 k) - ii (E.z r) (Wm E.K E.ps r) = ∑ q ∈ E.D, E.u q ^ 2 * (t * E.kq q - 2 * E.ix q) * ‖r q‖ ^ 2 := by
    rw [R2_Dg]; simp only [ii, ← sum_sub_distrib]
    --> ⊢ ∑ x, ∑ x_1, ((t * ek ↑x - E.s0 ↑x - (t * ek ↑x_1 - E.s0 ↑x_1)) * ‖E.z r x x_1‖ ^ 2 - ⟪E.z r x x_1, Wm E.K E.ps r x x_1⟫) = …
    refine Eq.trans (seq fun a => seq fun b => ?_) ((E.cnt fun a b => E.u (b - a) * ‖r (b - a)‖ ^ 2 * (t * (un E.F a * (ek a - ek b)) - 2 * (un E.F a * ∑ c ∈ E.F, E.v (c - a) * un E.F (b - a + c)))).trans (seq fun q => ?_))
    --> a b : ↥E.K
    --> ⊢ (t * ek ↑a - E.s0 ↑a - (t * ek ↑b - E.s0 ↑b)) * ‖E.z r a b‖ ^ 2 - ⟪E.z r a b, Wm E.K E.ps r a b⟫ = oc E.F ↑b • E.u (↑b - ↑a) • (E.u (↑b - ↑a) * ‖r (↑b - ↑a)‖ ^ 2 * (t * (un E.F ↑a * (ek ↑a - ek ↑b)) - 2 * (un E.F ↑a * ∑ c ∈ E.F, E.v (c - ↑a) * un E.F (↑b - ↑a + c))))
    · simp only [z_ap, Wm, Matrix.of_apply, real_inner_smul_left, real_inner_smul_right, ← real_inner_self_eq_norm_sq, ps, vv, smul_eq_mul]
      --> ⊢ … * (oc E.F ↑b * (un E.F ↑a * E.u (↑b - ↑a)) * (oc E.F ↑b * (un E.F ↑a * E.u (↑b - ↑a)) * ⟪r (↑b - ↑a), r (↑b - ↑a)⟫)) - E.u (↑b - ↑a) * (∑ c, ∑ d, E.xk ↑a ↑b ↑c ↑d * (oc E.F ↑c * un E.F ↑d) + ∑ c, ∑ d, E.xk ↑b ↑a ↑c ↑d * (oc E.F ↑c * un E.F ↑d)) * (oc E.F ↑b * (un E.F ↑a * E.u (↑b - ↑a)) * ⟪r (↑b - ↑a), r (↑b - ↑a)⟫) = oc E.F ↑b * (E.u (↑b - ↑a) * (E.u (↑b - ↑a) * ⟪r (↑b - ↑a), r (↑b - ↑a)⟫ * …))
      by_cases n : E.u (b - a) = 0; /-> n : E.u (↑b - ↑a) = 0 -/ · simp [n]
      --> n : ¬E.u (↑b - ↑a) = 0
      rw [E.xk_sum n, E.xk_sum (by rwa [← E.eu, neg_sub])]
      --> ⊢ … - E.u (↑b - ↑a) * (… + ∑ c ∈ E.F, E.v (c - ↑b) * un E.F (↑a - ↑b + c)) * (oc E.F ↑b * (un E.F ↑a * E.u (↑b - ↑a)) * ⟪r (↑b - ↑a), r (↑b - ↑a)⟫) = oc E.F ↑b * (E.u (↑b - ↑a) * (E.u (↑b - ↑a) * ⟪r (↑b - ↑a), r (↑b - ↑a)⟫ * (t * (un E.F ↑a * (ek ↑a - ek ↑b)) - 2 * (un E.F ↑a * ∑ c ∈ E.F, E.v (c - ↑a) * un E.F (↑b - ↑a + c)))))
      have : ∑ c ∈ E.F, E.v (c - b) * un E.F (a - b + c) = ∑ c ∈ E.F, E.v (c - a) * un E.F (b - a + c) + E.s0 b - E.s0 a := by
        have k : ∑ c ∈ E.F, E.v (c - b) * oc E.F (a - b + c) = ∑ c ∈ E.F, E.v (c - a) * oc E.F (b - a + c) :=
          Eq.trans (seq fun _ => by ring_nf) ((shiftF E.F (b - a) fun c => E.v (c - b)).trans (seq fun _ => by ring_nf))
        simp only [un, s0, mul_sub, mul_one, sum_sub_distrib, k]; /-> ⊢ ∑ x ∈ E.F, E.v (x - ↑b) - ∑ c ∈ E.F, E.v (c - ↑a) * oc E.F (↑b - ↑a + c) = ∑ x ∈ E.F, E.v (x - ↑a) - ∑ x ∈ E.F, E.v (x - ↑a) * oc E.F (↑b - ↑a + x) + ∑ x ∈ E.F, E.v (x - ↑b) - ∑ x ∈ E.F, E.v (x - ↑a) -/ ring
      rw [this, un]; rcases oc01 E.F a with h | h <;> rcases oc01 E.F b with k | k <;> rw [h, k] <;> ring
    --> q : Z3
    --> ⊢ E.u q • ∑ b ∈ E.F, E.u (b - (b - q)) * ‖r (b - (b - q))‖ ^ 2 * (t * (un E.F (b - q) * (ek (b - q) - ek b)) - 2 * (un E.F (b - q) * ∑ c ∈ E.F, E.v (c - (b - q)) * un E.F (b - (b - q) + c))) = …
    · simp only [sub_sub_cancel, ← mul_sum, sum_sub_distrib, kq, ix, smul_eq_mul]; /-> ⊢ E.u q * (E.u q * ‖r q‖ ^ 2 * (t * ∑ i ∈ E.F, un E.F (i - q) * (ek (i - q) - ek i) - 2 * ∑ i ∈ E.F, un E.F (i - q) * ∑ x ∈ E.F, E.v (x - (i - q)) * un E.F (q + x))) = E.u q ^ 2 * (t * ∑ i ∈ E.F, un E.F (i - q) * (ek (i - q) - ek i) - 2 * ∑ i ∈ E.F, un E.F (i - q) * ∑ x ∈ E.F, E.v (x - (i - q)) * un E.F (q + x)) * ‖r q‖ ^ 2 -/ ring
  have d (A) : ii A (Dg E.K fun k => t * ek k - E.s0 k) = t * ii A (Dg E.K ek) - ii A (Dg E.K E.s0) := by simp only [ii_Dg, mul_sum, ← sum_sub_distrib]; /-> ⊢ ∑ k, (t * ek ↑k - E.s0 ↑k) * (A k k).re = ∑ x, (t * (ek ↑x * (A x x).re) - E.s0 ↑x * (A x x).re) -/ sring
  have e (f) : ii (E.z r + (E.z r)ᴴ) (Dg E.K f) = 0 := by simp [ii_Dg, z_ap, E.u0]
  have f : ii (E.z r + (E.z r)ᴴ) (Wm E.K E.ps r) = 2 * ii (E.z r) (Wm E.K E.ps r) := by rw [add_ii, ← ii_h (E.z r), Wm_h h E.ps_s, two_mul]
  have l := E.SX_l h
  --> l : E.SX (E.z r + (E.z r)ᴴ) = Wm E.K E.ps r
  rw [d] at a; rw [Pz_eq]; generalize E.z r + (E.z r)ᴴ = L at *
  --> a : t * ii (E.R r) (Dg E.K ek) - ii (E.R r) (Dg E.K E.s0) ≤ …;  L : Mat ↥E.K
  --> e : ∀ (f : Z3 → ℝ), ii L (Dg E.K f) = 0;  f : ii L (Wm E.K E.ps r) = 2 * ii (E.z r) (Wm E.K E.ps r)
  --> l : E.SX L = Wm E.K E.ps r
  --> ⊢ t * ii (E.P - L + E.R r) (Dg E.K ek) - ii (E.P - L + E.R r) (E.SX (E.P - L + E.R r)) / 2 ≤ …
  have x (A) : ii (E.P - L + E.R r) A = ii E.P A - ii L A + ii (E.R r) A := by simp only [ii_comm _ A, ii_add, ii_sub]
  rw [x, x, E.SX_c E.P, E.SX_c L, E.SX_c (E.R r), x, x, x, E.SX_c E.P L, E.SX_c E.P (E.R r), E.SX_c L (E.R r), l, SX_P, e, e, ii_comm (Wm _ _ _)]
  --> ⊢ t * (ii E.P (Dg E.K ek) - 0 + ii (E.R r) (Dg E.K ek)) - (ii E.P (Dg E.K E.s0) - 0 + ii (E.R r) (Dg E.K E.s0) - (0 - ii L (Wm E.K E.ps r) + ii (E.R r) (Wm E.K E.ps r)) + (ii (E.R r) (Dg E.K E.s0) - ii (E.R r) (Wm E.K E.ps r) + ii (E.R r) (E.SX (E.R r)))) / 2 ≤ t * ii E.P (Dg E.K ek) - ii E.P (Dg E.K E.s0) / 2 + … + ii (E.R r) (Wm E.K E.ps r) + …
  linarith [E.SX_nn (E.R r)]
lemma comm (r w s) : (E.z r)ᴴ * (Wm E.K (tp w) s * Wm E.K (tp E.u) r * E.P) = (E.z r)ᴴ * (Wm E.K (tp E.u) r * Wm E.K (tp w) s * E.P) := by
  ext a b; rw [Matrix.mul_apply, Matrix.mul_apply]; refine seq fun p => ?_
  --> a b p : ↥E.K  ⊢ (E.z r)ᴴ a p * … p b = (E.z r)ᴴ a p * … p b
  simp only [P, PP, Matrix.mul_diagonal]
  --> ⊢ (E.z r)ᴴ a p * ((Wm E.K (tp w) s * Wm E.K (tp E.u) r) p b * ↑(oc E.F ↑b)) = (E.z r)ᴴ a p * ((Wm E.K (tp E.u) r * Wm E.K (tp w) s) p b * ↑(oc E.F ↑b))
  by_cases ma : a.1 ∈ E.F; swap; /-> ma : ↑a ∉ E.F -/ · simp [z_ap, oc_out ma]
  --> ma : ↑a ∈ E.F
  by_cases mb : b.1 ∈ E.F; swap; /-> mb : ↑b ∉ E.F -/ · simp [oc_out mb]
  --> mb : ↑b ∈ E.F
  by_cases n : E.u (a - p) = 0; /-> n : E.u (↑a - ↑p) = 0 -/ · simp [z_ap, n]
  --> n : ¬E.u (↑a - ↑p) = 0
  congr 2
  --> ⊢ (Wm E.K (tp w) s * Wm E.K (tp E.u) r) p b = (Wm E.K (tp E.u) r * Wm E.K (tp w) s) p b
  refine (sum_coe_sort E.K fun k => w (k - p) • s (k - p) * E.u (b - k) • r (b - k)).trans (Eq.trans ?_ (sum_coe_sort E.K fun k => E.u (k - p) • r (k - p) * w (b - k) • s (b - k)).symm)
  --> ⊢ ∑ i ∈ E.K, w (i - ↑p) • s (i - ↑p) * E.u (↑b - i) • r (↑b - i) = ∑ i ∈ E.K, E.u (i - ↑p) • r (i - ↑p) * w (↑b - i) • s (↑b - i)
  rw [resum (F := E.K) (.subLeft (b.1 + p)) _ fun k h => ?_]
  --> ⊢ ∑ q ∈ E.K, w ((Equiv.subLeft (↑b + ↑p)) q - ↑p) • s ((Equiv.subLeft (↑b + ↑p)) q - ↑p) * E.u (↑b - (Equiv.subLeft (↑b + ↑p)) q) • r (↑b - (Equiv.subLeft (↑b + ↑p)) q) = …
  · exact seq fun k => by simp only [Equiv.subLeft_apply]; /-> k : Z3  ⊢ w (↑b + ↑p - k - ↑p) • s (↑b + ↑p - k - ↑p) * E.u (↑b - (↑b + ↑p - k)) • r (↑b - (↑b + ↑p - k)) = E.u (k - ↑p) • r (k - ↑p) * w (↑b - k) • s (↑b - k) -/ ring_nf
  --> k : Z3
  --> h : w ((Equiv.subLeft (↑b + ↑p)) k - ↑p) • s ((Equiv.subLeft (↑b + ↑p)) k - ↑p) * E.u (↑b - (Equiv.subLeft (↑b + ↑p)) k) • r (↑b - (Equiv.subLeft (↑b + ↑p)) k) ≠ 0
  --> ⊢ (Equiv.subLeft (↑b + ↑p)) k ∈ E.K ∧ k ∈ E.K
  have := left_ne_zero_of_smul (right_ne_zero_of_mul h)
  --> this : E.u (↑b - (Equiv.subLeft (↑b + ↑p)) k) ≠ 0
  exact ⟨(E.c1 _ mb _ this).1, (E.c1 _ ma _ n).2 _ (by convert this using 2; simp; /-> ⊢ k - ↑p = ↑b - (↑b + ↑p - k) -/ abel)⟩
def Ch (ω α : Z3 → ℝ) (f χ g β r) := rws (fun a : E.K => ω a) (Lm E.K α f χ r * Lm E.K χ g β r)
lemma rws_sub (ω) (A B : Mat E.K) (a : A * E.P = A) (b : B * E.P = 0) : rws ω (A - B) = rws ω A + rws ω B ∧ rws ω (B - A) = rws ω A + rws ω B := by
  simp only [rws, ← sum_add_distrib]
  --> ⊢ ∑ a, ∑ b, ω a * ‖(A - B) a b‖ ^ 2 = ∑ x, ∑ x_1, (ω x * ‖A x x_1‖ ^ 2 + ω x * ‖B x x_1‖ ^ 2) ∧ ∑ a, ∑ b, ω a * ‖(B - A) a b‖ ^ 2 = ∑ x, ∑ x_1, (ω x * ‖A x x_1‖ ^ 2 + ω x * ‖B x x_1‖ ^ 2)
  constructor <;> refine seq fun i => seq fun j => ?_ <;> have a := congrFun₂ a i j <;> have b := congrFun₂ b i j <;>
    rcases oc01 E.F j with h | h <;> simp [P, PP, h] at a b <;> first | simp [← a] | simp [b]
def Ys (C : (Z3 → ℝ) → (Z3 → ℝ) → (Z3 → Z3 → ℝ) → (Z3 → ℝ) → (Z3 → Z3 → ℝ) → (Z3 → ℝ) → ℝ) (ω) :=
  let p := oc E.F; let q := un E.F; let u := tp E.u
  C ω q u q u p + C ω q u p u q + C ω p u p u q + C ω p u q u p
lemma hart (h : Her r) {ω : Z3 → ℝ} {θ} (t0 : 0 < θ) (p : ∀ a, 0 < ω a) (l : ∀ q, E.v1 q * ∑ b ∈ E.F, un E.F (b - q) * ((ω (b - q))⁻¹ + (ω b)⁻¹) ≤ 2 - θ) :
    2 * ∑ q ∈ E.D, E.v1 q * ‖dq (E.R r) q‖ ^ 2 ≤ θ⁻¹ * ∑ q ∈ E.D, E.v1 q * ‖dq (R2 (E.z r)) q‖ ^ 2 + E.Ys (E.Ch · · · · · · r) ω := by
  have n := E.nl r
  --> n : Nil E.P (E.z r) (E.g r)
  have hf := Wm_h (K := E.K) (r := dq (E.R r)) (fun q => by simpa [show (E.R r)ᴴ = E.R r by simp [R, Rm, n.h, n.r, add_comm]] using dq_h (E.R r) (-q)) (tp_s E.ev1)
  --> hf : (Wm E.K (tp E.v1) (dq (E.R r)))ᴴ = Wm E.K (tp E.v1) (dq (E.R r))
  have a := (n.hart hf (Wm_h h (tp_s E.eu)) (E.z_eq r) (E.comm ..)).le
  --> a : 2 * ii (Wm E.K (tp E.v1) (dq (E.R r))) (Rm E.P (E.z r) (E.g r)) ≤ ii (Wm E.K (tp E.v1) (dq (E.R r))) (R2 (E.z r)) + ii ((1 - E.P) * Wm E.K (tp E.v1) (dq (E.R r)) * E.P) (((1 - E.P) * Wm E.K (tp E.u) r * E.z r - E.z r * (E.z r)ᴴ) * UU E.P (E.z r) (E.g r)) + ii (E.P * Wm E.K (tp E.v1) (dq (E.R r)) * (1 - E.P)) ((E.P * Wm E.K (tp E.u) r * (E.z r)ᴴ - (E.z r)ᴴ * E.z r) * UU E.P (E.z r) (E.g r))
  have k (X M) := le_of_abs_le (amgm n.u (fun a : E.K => p a) X M)
  --> k : ∀ (X M : Mat ↥E.K), ii X (M * UU E.P (E.z r) (E.g r)) ≤ (rws (fun a => (ω ↑a)⁻¹) X + rws (fun a => ω ↑a) M) / 2
  grw [k, k, ii_dq, ii_dq, (E.rws_sub _ _ (E.z r * _) (by nil n, PX) (by nil n, PX)).1, (E.rws_sub _ (_ * E.z r) _ (by nil n, PX) (by nil n, PX)).2, ← R] at a
  --> a : 2 * ∑ q ∈ E.D, E.v1 q * ⟪dq (E.R r) q, dq (E.R r) q⟫ ≤ ∑ q ∈ E.D, E.v1 q * ⟪dq (E.R r) q, dq (R2 (E.z r)) q⟫ + (rws (fun a => (ω ↑a)⁻¹) … + (rws (fun a => ω ↑a) ((1 - E.P) * Wm E.K (tp E.u) r * E.z r) + rws (fun a => ω ↑a) (E.z r * (E.z r)ᴴ))) / 2 + (rws (fun a => (ω ↑a)⁻¹) … + (rws (fun a => ω ↑a) ((E.z r)ᴴ * E.z r) + rws (fun a => ω ↑a) (E.P * Wm E.K (tp E.u) r * (E.z r)ᴴ))) / 2
  have b : ∑ q ∈ E.D, E.v1 q * ⟪dq (E.R r) q, dq (R2 (E.z r)) q⟫ ≤ θ⁻¹ / 2 * ∑ q ∈ E.D, E.v1 q * ‖dq (R2 (E.z r)) q‖ ^ 2 + θ / 2 * ∑ q ∈ E.D, E.v1 q * ‖dq (E.R r) q‖ ^ 2 := by
    simp only [mul_sum, ← sum_add_distrib]; refine sle fun q => ?_
    --> q : Z3  ⊢ … ≤ θ⁻¹ / 2 * (E.v1 q * ‖dq (R2 (E.z r)) q‖ ^ 2) + θ / 2 * (E.v1 q * ‖dq (E.R r) q‖ ^ 2)
    have := E.nv1 q
    --> this : 0 ≤ E.v1 q
    grw [real_inner_comm, le_of_abs_le (amgm1 t0 _ _)]; /-> ⊢ E.v1 q * ((θ⁻¹ * ‖dq (R2 (E.z r)) q‖ ^ 2 + θ * ‖dq (E.R r) q‖ ^ 2) / 2) ≤ … -/ linarith
  generalize dq (E.R r) = s at *
  --> s : Z3 → ℂ;  hf : (Wm E.K (tp E.v1) s)ᴴ = Wm E.K (tp E.v1) s
  --> a : 2 * ∑ q ∈ E.D, E.v1 q * ⟪s q, s q⟫ ≤ ∑ q ∈ E.D, E.v1 q * ⟪s q, dq (R2 (E.z r)) q⟫ + (rws (fun a => (ω ↑a)⁻¹) ((1 - E.P) * Wm E.K (tp E.v1) s * E.P) + …) / 2 + (rws (fun a => (ω ↑a)⁻¹) (E.P * Wm E.K (tp E.v1) s * (1 - E.P)) + …) / 2
  --> b : ∑ q ∈ E.D, E.v1 q * ⟪s q, dq (R2 (E.z r)) q⟫ ≤ … + θ / 2 * ∑ q ∈ E.D, E.v1 q * ‖s q‖ ^ 2
  --> ⊢ 2 * ∑ q ∈ E.D, E.v1 q * ‖s q‖ ^ 2 ≤ …
  have c : rws (fun a : E.K => (ω a)⁻¹) ((1 - E.P) * Wm E.K (tp E.v1) s * E.P) + rws (fun a : E.K => (ω a)⁻¹) (E.P * (Wm E.K (tp E.v1) s)ᴴ * (1 - E.P)) ≤ (2 - θ) * ∑ q ∈ E.D, E.v1 q * ‖s q‖ ^ 2 := by
    let f (b q) := E.v1 q * ‖s q‖ ^ 2 * (E.v1 q * (un E.F (b - q) * ((ω (b - q))⁻¹ + (ω b)⁻¹)))
    calc _ = ∑ b ∈ E.F, ∑ a : E.K, f b (b - a) := by
          rw [← E.sumF, rws, sum_comm, P, QQ_eq]; simp only [rws, ← sum_add_distrib, smul_sum]; refine seq fun b => seq fun a => ?_
          --> b a : ↥E.K
          --> ⊢ (ω ↑a)⁻¹ * ‖((Matrix.diagonal fun k => ↑(1 - oc E.F ↑k)) * Wm E.K (tp E.v1) s * PP E.K E.F) a b‖ ^ 2 + (ω ↑b)⁻¹ * ‖(PP E.K E.F * (Wm E.K (tp E.v1) s)ᴴ * Matrix.diagonal fun k => ↑(1 - oc E.F ↑k)) b a‖ ^ 2 = oc E.F ↑b • f (↑b) (↑b - ↑a)
          rcases oc01 E.F a with h | h <;> rcases oc01 E.F b with k | k <;> simp [PP, Wm, tp, f, un, h, k, mul_pow]; /-> h : oc E.F ↑a = 0;  k : oc E.F ↑b = 1  ⊢ (ω ↑a)⁻¹ * (E.v1 (↑b - ↑a) ^ 2 * ‖s (↑b - ↑a)‖ ^ 2) + (ω ↑b)⁻¹ * (E.v1 (↑b - ↑a) ^ 2 * ‖s (↑b - ↑a)‖ ^ 2) = E.v1 (↑b - ↑a) * ‖s (↑b - ↑a)‖ ^ 2 * (E.v1 (↑b - ↑a) * ((ω ↑a)⁻¹ + (ω ↑b)⁻¹)) -/ ring
      _ ≤ ∑ b ∈ E.F, ∑ q ∈ E.D, f b q := sum_le_sum fun b m => ((sum_coe_sort E.K _).trans (sum_map E.K (Equiv.subLeft b).toEmbedding (f b)).symm).trans_le <|
          sum_le_sum_of_subset_of_nonneg (forall_mem_map.2 fun a k => E.dd a k b (E.sub m)) fun q _ _ => by have := E.nv1 q; have := un_nn E.F (b - q); have := p b; have := p (b - q); /-> b : Z3;  m : b ∈ E.F;  q : Z3;  x✝¹ : q ∈ E.D;  x✝ : q ∉ Finset.map (Equiv.subLeft b).toEmbedding E.K;  this✝² : 0 ≤ E.v1 q;  this✝¹ : 0 ≤ un E.F (b - q);  this✝ : 0 < ω b;  this : 0 < ω (b - q)  ⊢ 0 ≤ f b q -/ positivity
      _ ≤ _ := by
          rw [sum_comm, mul_sum]; refine sle fun q => ?_
          --> q : Z3  ⊢ ∑ x ∈ E.F, f x q ≤ (2 - θ) * (E.v1 q * ‖s q‖ ^ 2)
          have := E.nv1 q
          --> this : 0 ≤ E.v1 q
          simp only [f, ← mul_sum]; grw [l]; /-> ⊢ E.v1 q * ‖s q‖ ^ 2 * (2 - θ) ≤ (2 - θ) * (E.v1 q * ‖s q‖ ^ 2) -/ linarith
  rw [hf] at c
  --> c : … + rws (fun a => (ω ↑a)⁻¹) (E.P * Wm E.K (tp E.v1) s * (1 - E.P)) ≤ …
  have z1 := E.z_eq r
  --> z1 : E.z r = (1 - E.P) * Wm E.K (tp E.u) r * E.P
  have z2 : (E.z r)ᴴ = E.P * Wm E.K (tp E.u) r * (1 - E.P) := by rw [z1]; /-> ⊢ ((1 - E.P) * Wm E.K (tp E.u) r * E.P)ᴴ = E.P * Wm E.K (tp E.u) r * (1 - E.P) -/ simp [mul_assoc, n.r, Wm_h h (tp_s E.eu)]
  simp only [Ys, Ch, Lm_eq, Dg_oc, Dg_un, ← P.eq_1, ← z1, ← z2, mul_assoc _ (1 - E.P) (E.z r), mul_assoc _ E.P (E.z r)ᴴ, sub_mul 1 E.P (E.z r), n.r, one_mul, sub_zero]
  --> ⊢ 2 * ∑ q ∈ E.D, E.v1 q * ‖s q‖ ^ 2 ≤ … + (rws (fun a => ω ↑a) ((1 - E.P) * Wm E.K (tp E.u) r * E.z r) + rws (fun a => ω ↑a) (E.z r * (E.z r)ᴴ) + rws (fun a => ω ↑a) (E.P * Wm E.K (tp E.u) r * (E.z r)ᴴ) + rws (fun a => ω ↑a) ((E.z r)ᴴ * E.z r))
  simp only [real_inner_self_eq_norm_sq] at a
  --> a : 2 * ∑ x ∈ E.D, E.v1 x * ‖s x‖ ^ 2 ≤ …
  linarith
def ph (q) := E.v1 q * E.la q
lemma ph_e (q) : E.ph (-q) = E.ph q := by simp only [ph, la, E.ev1, E.eu, sf_neg]
def fs (a b) := tp E.ph a b + E.ps a b
lemma Wm_fs : Wm E.K E.fs r = Wm E.K (tp E.ph) r + Wm E.K E.ps r := by ext; /-> i✝ j✝ : ↥E.K  ⊢ Wm E.K E.fs r i✝ j✝ = (Wm E.K (tp E.ph) r + Wm E.K E.ps r) i✝ j✝ -/ simp [Wm, fs, add_mul]
def Rs (C : (Z3 → ℝ) → (Z3 → ℝ) → (Z3 → Z3 → ℝ) → (Z3 → ℝ) → (Z3 → Z3 → ℝ) → (Z3 → ℝ) → ℝ) (ω : ℕ → Z3 → ℝ) (c : ℝ) :=
  let p := oc E.F; let q := un E.F; let u := tp E.u; let w i a := (ω i a)⁻¹
  C (w 0) p E.fs q u p + C (fun a => ω 0 a + c) p u q u p + 4⁻¹ * (C (w 1) q u p E.ps p + C (w 2) q E.ps q u p + C (w 3) q (tp E.ph) p u p + C (w 4) q u q (tp E.ph) p +
    C (fun a => ω 1 a + ω 2 a + ω 3 a + ω 4 a) q u p u q)
lemma rem (h : Her r) {ω : ℕ → Z3 → ℝ} (p : ∀ i a, 0 < ω i a) (c) :
    ii (Wm E.K E.fs r) (E.R r) + c * ii ((E.z r)ᴴ * E.z r) ((E.z r)ᴴ * E.z r) ≤ ii (Wm E.K E.fs r) (R2 (E.z r)) + E.Rs (E.Ch · · · · · · r) ω c := by
  have n := E.nl r
  --> n : Nil E.P (E.z r) (E.g r)
  rw [R, n.r3 (Wm_h h fun a b => by rw [fs, fs, E.ps_s, tp_s E.ph_e])]
  --> ⊢ ii (Wm E.K E.fs r) (R2 (E.z r)) + ii (E.P * Wm E.K E.fs r * E.z r) ((E.z r)ᴴ * E.z r * UU E.P (E.z r) (E.g r)) + ii (E.P * Wm E.K E.fs r * E.z r) ((E.z r)ᴴ * E.z r * 1) + (ii ((1 - E.P) * Wm E.K E.fs r * E.z r) (E.z r * (E.z r)ᴴ * UU E.P (E.z r) (E.g r)) - ii (E.z r * Wm E.K E.fs r * E.P) (E.z r * (E.z r)ᴴ * UU E.P (E.z r) (E.g r))) / 2 + … ≤ …
  have z1 := E.z_eq r
  --> z1 : E.z r = (1 - E.P) * Wm E.K (tp E.u) r * E.P
  have z2 : (E.z r)ᴴ = E.P * Wm E.K (tp E.u) r * (1 - E.P) := by rw [z1]; simp [mul_assoc, n.r, Wm_h h (tp_s E.eu)]
  have ad (f g : E.K → ℝ) (A) : rws (fun a => f a + g a) A = rws f A + rws g A := by simp only [rws, add_mul, sum_add_distrib]
  have cs (A : Mat E.K) : rws (fun _ => c) A = c * ii A A := by simp only [rws, ii_self, mul_sum]
  --> cs : ∀ (A : Mat ↥E.K), rws (fun x => c) A = c * ii A A
  simp only [Rs, Ch, Lm_eq, Dg_oc, Dg_un, ← P.eq_1, ← z1, ← z2, mul_assoc _ (1 - E.P) (E.z r), sub_mul 1 E.P (E.z r), n.r, one_mul, sub_zero, ad, cs]
  have cm := E.comm r E.ph r
  --> cm : (E.z r)ᴴ * (Wm E.K (tp E.ph) r * Wm E.K (tp E.u) r * E.P) = (E.z r)ᴴ * (Wm E.K (tp E.u) r * Wm E.K (tp E.ph) r * E.P)
  --> ⊢ (long)
  rw [Wm_fs]; clear z2
  generalize E.g r = g at *; generalize E.z r = z at *; generalize E.P = P at *
  --> g z P : Mat ↥E.K;  z1 : z = (1 - P) * Wm E.K (tp E.u) r * P
  --> cm : zᴴ * (Wm E.K (tp E.ph) r * Wm E.K (tp E.u) r * P) = zᴴ * (Wm E.K (tp E.u) r * Wm E.K (tp E.ph) r * P)
  --> n : Nil P z g  ⊢ (long)
  generalize Wm E.K (tp E.u) r = u at *; generalize Wm E.K (tp E.ph) r = f at *; generalize Wm E.K E.ps r = s at *
  --> u : Mat ↥E.K;  z1 : z = (1 - P) * u * P;  f : Mat ↥E.K;  cm : zᴴ * (f * u * P) = zᴴ * (u * f * P)
  --> s : Mat ↥E.K  ⊢ (long)
  have k (i X M) := abs_le.1 (amgm n.u (fun a : E.K => p i a) X M)
  --> k : ∀ (i : ℕ) (X M : Mat ↥E.K), -((rws (fun a => (ω i ↑a)⁻¹) X + rws (fun a => ω i ↑a) M) / 2) ≤ ii X (M * UU P z g) ∧ ii X (M * UU P z g) ≤ (rws (fun a => (ω i ↑a)⁻¹) X + rws (fun a => ω i ↑a) M) / 2
  --> ⊢ (long)
  have k0 := le_of_abs_le (amgm (U := 1) (by simp) (fun a : E.K => p 0 a) (P * (f + s) * z) (zᴴ * z))
  --> k0 : ii (P * (f + s) * z) (zᴴ * z * 1) ≤ (rws (fun a => (ω 0 ↑a)⁻¹) (P * (f + s) * z) + rws (fun a => ω 0 ↑a) (zᴴ * z)) / 2
  --> ⊢ (long)
  generalize UU P z g = U at *
  --> U : Matrix ↥E.K ↥E.K ℂ;  k : ∀ (i : ℕ) (X M : Mat ↥E.K), … ≤ ii X (M * U) ∧ ii X (M * U) ≤ …
  --> ⊢ (long)
  have e1 : ii ((1 - P) * (f * u * P)) (z * zᴴ * U) = ii ((1 - P) * (u * f * P)) (z * zᴴ * U) := by
    simpa [ii_l zᴴ, ii_l (1 - P), mul_assoc, sub_mul 1 P (z * _), n.r, n.s] using congrArg (ii · (zᴴ * U)) cm
  have e2 : (1 - P) * (f + s) * z + (1 - P) * (u * f * P) + z * (P * s * P) + (1 - P) * f * P * (P * u * P) = z * (f + s) * P + (1 - P) * (f * u * P) + (1 - P) * s * z + (1 - P) * u * (1 - P) * ((1 - P) * f * P) := by
    rw [z1]; /-> ⊢ (1 - P) * (f + s) * ((1 - P) * u * P) + (1 - P) * (u * f * P) + (1 - P) * u * P * (P * s * P) + (1 - P) * f * P * (P * u * P) = (1 - P) * u * P * (f + s) * P + (1 - P) * (f * u * P) + (1 - P) * s * ((1 - P) * u * P) + … -/ nil n, PX
  have e2 := congrArg (ii · (z * zᴴ * U)) e2
  --> e2 : ii (… + (1 - P) * f * P * (P * u * P)) (z * zᴴ * U) = ii (… + …) (z * zᴴ * U)  ⊢ (long)
  simp only [add_ii] at e2
  --> e2 : ii ((1 - P) * (f + s) * z) (z * zᴴ * U) + ii ((1 - P) * (u * f * P)) (z * zᴴ * U) + ii (z * (P * s * P)) (z * zᴴ * U) + ii ((1 - P) * f * P * (P * u * P)) (z * zᴴ * U) = ii (z * (f + s) * P) (z * zᴴ * U) + ii ((1 - P) * (f * u * P)) (z * zᴴ * U) + ii ((1 - P) * s * z) (z * zᴴ * U) + ii ((1 - P) * u * (1 - P) * ((1 - P) * f * P)) (z * zᴴ * U)
  --> ⊢ (long)
  linarith [(k 0 (P * (f + s) * z) (zᴴ * z)).2, (k 1 (z * (P * s * P)) (z * zᴴ)).1, (k 2 ((1 - P) * s * z) (z * zᴴ)).2, (k 3 ((1 - P) * f * P * (P * u * P)) (z * zᴴ)).1, (k 4 ((1 - P) * u * (1 - P) * ((1 - P) * f * P)) (z * zᴴ)).2]
end ED
end Jel
end

/-! ## En2 -/
noncomputable section
open MeasureTheory Real Finset ComplexConjugate Filter Topology
open scoped RealInnerProductSpace SchwartzMap Matrix
namespace Jel
variable {N : ℕ} {r : Z3 → ℂ}
lemma rh_her (y : Fin N → Tor) : Her (rh · y) := (rh_neg · y)
namespace ED
variable (E : ED)
def S3 (q Q : Z3) : Finset (E.K × E.K × E.K) := {x | x.2.2.1 - x.1 = q ∧ x.2.1.1 - x.1 = Q}
def t1 (x : E.K × E.K × E.K) := un E.F x.1 * oc E.F x.2.2 * un E.F x.2.1
def t2 (x : E.K × E.K × E.K) := oc E.F x.1 * un E.F x.2.2 * oc E.F x.2.1
lemma R2sum (h : Her r) (w : Z3 → Z3 → ℝ) (Q) : dq (.of fun a b : E.K => w a b • R2 (E.z r) a b) Q = ∑ q ∈ E.D, (E.u q * E.u (Q - q) * ∑ x ∈ E.S3 q Q, w x.1 x.2.1 * (E.t1 x - E.t2 x)) • (r q * r (Q - q)) := by
  simp only [S3, sum_filter, mul_sum, sum_smul]; rw [sum_comm, dq_eq]
  --> ⊢ (∑ a, ∑ b, if ↑b - ↑a = Q then Matrix.of (fun a b => w ↑a ↑b • R2 (E.z r) a b) a b else 0) = ∑ y, ∑ x ∈ E.D, (E.u x * E.u (Q - x) * if ↑y.2.2 - ↑y.1 = x ∧ ↑y.2.1 - ↑y.1 = Q then w ↑y.1 ↑y.2.1 * (E.t1 y - E.t2 y) else 0) • (r x * r (Q - x))
  simp only [Fintype.sum_prod_type]; refine seq fun a => seq fun b => ?_
  --> a b : ↥E.K
  --> ⊢ (if ↑b - ↑a = Q then … else 0) = ∑ x, ∑ x_1 ∈ E.D, (E.u x_1 * E.u (Q - x_1) * if ↑x - ↑a = x_1 ∧ ↑b - ↑a = Q then w ↑a ↑b * (E.t1 (a, b, x) - E.t2 (a, b, x)) else 0) • (r x_1 * r (Q - x_1))
  split_ifs with e; swap; /-> e : ¬↑b - ↑a = Q  ⊢ 0 = ∑ x, ∑ x_1 ∈ E.D, (E.u x_1 * E.u (Q - x_1) * if ↑x - ↑a = x_1 ∧ ↑b - ↑a = Q then w ↑a ↑b * (E.t1 (a, b, x) - E.t2 (a, b, x)) else 0) • (r x_1 * r (Q - x_1)) -/ · simp [e]
  --> e : ↑b - ↑a = Q
  --> ⊢ Matrix.of (fun a b => w ↑a ↑b • R2 (E.z r) a b) a b = ∑ x, ∑ x_1 ∈ E.D, (E.u x_1 * E.u (Q - x_1) * if ↑x - ↑a = x_1 ∧ ↑b - ↑a = Q then w ↑a ↑b * (E.t1 (a, b, x) - E.t2 (a, b, x)) else 0) • (r x_1 * r (Q - x_1))
  simp only [R2, Matrix.of_apply, Matrix.sub_apply, Matrix.mul_apply, ← sum_sub_distrib, smul_sum]; refine seq fun k => ?_
  --> k : ↥E.K
  --> ⊢ w ↑a ↑b • (E.z r a k * (E.z r)ᴴ k b - (E.z r)ᴴ a k * E.z r k b) = ∑ x ∈ E.D, (E.u x * E.u (Q - x) * if ↑k - ↑a = x ∧ ↑b - ↑a = Q then w ↑a ↑b * (E.t1 (a, b, k) - E.t2 (a, b, k)) else 0) • (r x * r (Q - x))
  rw [sum_eq_single_of_mem _ (E.dd a a.2 k k.2) fun q _ n => by simp [n.symm]]
  --> ⊢ … = (E.u (↑k - ↑a) * E.u (Q - (↑k - ↑a)) * if ↑k - ↑a = ↑k - ↑a ∧ ↑b - ↑a = Q then … else 0) • (r (↑k - ↑a) * r (Q - (↑k - ↑a)))
  simp [← e, z_ap, t1, t2, ← h _, ← E.eu (k - b), ← E.eu (a - k), un]
  rcases oc01 E.F k with h | h <;> rw [h] <;> push_cast <;> ring
lemma S3sum {q Q} (n : E.u q * E.u (Q - q) ≠ 0) : ∑ x ∈ E.S3 q Q, E.t1 x = cp E.F q (Q - q) ∧ ∑ x ∈ E.S3 q Q, E.t2 x = cm E.F q (Q - q) := by
  obtain ⟨a, b⟩ := mul_ne_zero_iff.1 n
  --> a : E.u q ≠ 0;  b : E.u (Q - q) ≠ 0
  clear n
  have k1 (k) (m : k ∈ E.F) {q} (a : E.u q ≠ 0) : k - q ∈ E.K := (E.c1 k m _ (by simpa)).1
  have k2 (k) (m : k ∈ E.F) : k + (Q - q) ∈ E.K := (E.c1 k m _ (by rw [← E.eu]; simpa)).1
  have k3 {k x} (n : oc E.F (k - (Q - q + q)) * x ≠ 0) : k - Q ∈ E.K := E.sub (oc_ne (by simpa using left_ne_zero_of_mul n))
  constructor
  --> ⊢ ∑ x ∈ E.S3 q Q, E.t1 x = cp E.F q (Q - q)
  · refine (sum_bij_ne_zero (fun k m _ => (⟨k - q, k1 k m a⟩, ⟨k + (Q - q), k2 k m⟩, ⟨k, E.sub m⟩)) (by simp [S3]) (by simp) (fun x m n => ?_) (by simp +contextual [t1, oc])).symm
    --> x : ↥E.K × ↥E.K × ↥E.K;  m : x ∈ E.S3 q Q;  n : E.t1 x ≠ 0
    --> ⊢ ∃ a_1, ∃ (h₁ : a_1 ∈ E.F) (_ : un E.F (a_1 - q) * un E.F (a_1 + (Q - q)) ≠ 0), (⟨a_1 - q, ⋯⟩, ⟨a_1 + (Q - q), ⋯⟩, ⟨a_1, ⋯⟩) = x
    simp [S3, t1] at m n; obtain ⟨rfl, rfl⟩ := m
    --> n : (¬un E.F ↑x.1 = 0 ∧ ¬oc E.F ↑x.2.2 = 0) ∧ ¬un E.F ↑x.2.1 = 0;  a : E.u (↑x.2.2 - ↑x.1) ≠ 0
    --> b : E.u (↑x.2.1 - ↑x.1 - (↑x.2.2 - ↑x.1)) ≠ 0
    --> k2 : ∀ k ∈ E.F, k + (↑x.2.1 - ↑x.1 - (↑x.2.2 - ↑x.1)) ∈ E.K
    --> k3 : ∀ {k : Z3} {x_1 : ℝ}, oc E.F (k - (↑x.2.1 - ↑x.1 - (↑x.2.2 - ↑x.1) + (↑x.2.2 - ↑x.1))) * x_1 ≠ 0 → k - (↑x.2.1 - ↑x.1) ∈ E.K
    --> ⊢ ∃ a_1, ∃ (h₁ : a_1 ∈ E.F) (_ : un E.F (a_1 - (↑x.2.2 - ↑x.1)) * un E.F (a_1 + (↑x.2.1 - ↑x.1 - (↑x.2.2 - ↑x.1))) ≠ 0), (⟨a_1 - (↑x.2.2 - ↑x.1), ⋯⟩, ⟨a_1 + (↑x.2.1 - ↑x.1 - (↑x.2.2 - ↑x.1)), ⋯⟩, ⟨a_1, ⋯⟩) = x
    exact ⟨x.2.2, oc_ne n.1.2, by simp [n], by simp⟩
  --> ⊢ ∑ x ∈ E.S3 q Q, E.t2 x = cm E.F q (Q - q)
  · refine (sum_bij_ne_zero (fun k m n => (⟨k - Q, k3 n⟩, ⟨k, E.sub m⟩, ⟨k - (Q - q), k1 k m b⟩)) (by simp [S3]) (by simp) (fun x m n => ?_) (fun k m _ => by simp [t2, oc_in m])).symm
    --> x : ↥E.K × ↥E.K × ↥E.K;  m : x ∈ E.S3 q Q;  n : E.t2 x ≠ 0
    --> ⊢ ∃ a, ∃ (h₁ : a ∈ E.F) (h₂ : oc E.F (a - (Q - q + q)) * un E.F (a - (Q - q)) ≠ 0), (⟨a - Q, ⋯⟩, ⟨a, ⋯⟩, ⟨a - (Q - q), ⋯⟩) = x
    simp [S3, t2] at m n; obtain ⟨rfl, rfl⟩ := m
    --> n : (¬oc E.F ↑x.1 = 0 ∧ ¬un E.F ↑x.2.2 = 0) ∧ ¬oc E.F ↑x.2.1 = 0;  a : E.u (↑x.2.2 - ↑x.1) ≠ 0
    --> b : E.u (↑x.2.1 - ↑x.1 - (↑x.2.2 - ↑x.1)) ≠ 0
    --> k2 : ∀ k ∈ E.F, k + (↑x.2.1 - ↑x.1 - (↑x.2.2 - ↑x.1)) ∈ E.K
    --> k3 : ∀ {k : Z3} {x_1 : ℝ}, oc E.F (k - (↑x.2.1 - ↑x.1 - (↑x.2.2 - ↑x.1) + (↑x.2.2 - ↑x.1))) * x_1 ≠ 0 → k - (↑x.2.1 - ↑x.1) ∈ E.K
    --> ⊢ ∃ a, ∃ (h₁ : a ∈ E.F) (h₂ : oc E.F (a - (↑x.2.1 - ↑x.1 - (↑x.2.2 - ↑x.1) + (↑x.2.2 - ↑x.1))) * un E.F (a - (↑x.2.1 - ↑x.1 - (↑x.2.2 - ↑x.1))) ≠ 0), (⟨a - (↑x.2.1 - ↑x.1), ⋯⟩, ⟨a, ⋯⟩, ⟨a - (↑x.2.1 - ↑x.1 - (↑x.2.2 - ↑x.1)), ⋯⟩) = x
    exact ⟨x.2.1, oc_ne n.2, by simp [n], by simp⟩
lemma une {q} (h : E.u q ≠ 0) : q ≠ 0 := fun e => h (e ▸ E.u0)
def h2 (G : Finset Z3) (Q) := 2 * ∑ q ∈ E.D, (E.u q * E.u (Q - q) * kb E.F q (Q - q)) ^ 2 * (sf G q * sf G (Q - q)) + (∑ q ∈ E.D, E.u q * E.u (Q - q) * kb E.F q (Q - q) * (t4 G q * t4 G (Q - q))) ^ 2
lemma evH (k0 : Fin N ↪ Z3) {Q} (n : Q ≠ 0) : EU k0 (fun y => ‖dq (R2 (E.z (rh · y))) Q‖ ^ 2) (2 * E.h2 (sea k0) Q) := by
  obtain ⟨c, e, l⟩ : ∃ c : Z3 → ℝ, (∀ r, Her r → dq (R2 (E.z r)) Q = ∑ q ∈ E.D, c q • (r q * r (Q - q))) ∧ ∀ q, |c q| ≤ E.u q * E.u (Q - q) * kb E.F q (Q - q) := by
    refine ⟨_, fun r h => Eq.trans (by simp only [one_smul]; rfl) (E.R2sum h (fun _ _ => 1) Q), fun q => ?_⟩
    --> q : Z3
    --> ⊢ |E.u q * E.u (Q - q) * ∑ x ∈ E.S3 q Q, 1 * (E.t1 x - E.t2 x)| ≤ E.u q * E.u (Q - q) * kb E.F q (Q - q)
    by_cases z : E.u q * E.u (Q - q) = 0; /-> z : E.u q * E.u (Q - q) = 0 -/ · simp [z]
    --> z : ¬E.u q * E.u (Q - q) = 0
    have p := mul_nonneg (E.nu q) (E.nu (Q - q))
    --> p : 0 ≤ E.u q * E.u (Q - q)
    obtain ⟨a, b, c, -⟩ := cpm E.F q (Q - q)
    --> a : cp E.F q (Q - q) + cm E.F q (Q - q) = sf E.F q + sf E.F (Q - q) - sf E.F (Q - q + q)
    --> b : cp E.F q (Q - q) ≤ mx E.F q (Q - q);  c : cm E.F q (Q - q) ≤ mx E.F q (Q - q)
    rw [abs_mul, abs_of_nonneg p]; gcongr
    --> ⊢ |∑ x ∈ E.S3 q Q, 1 * (E.t1 x - E.t2 x)| ≤ kb E.F q (Q - q)
    simp only [one_mul, sum_sub_distrib, E.S3sum z, abs_le, kb]; /-> ⊢ -(2 * mx E.F q (Q - q) - (sf E.F q + sf E.F (Q - q) - sf E.F (Q - q + q))) ≤ cp E.F q (Q - q) - cm E.F q (Q - q) ∧ cp E.F q (Q - q) - cm E.F q (Q - q) ≤ 2 * mx E.F q (Q - q) - (sf E.F q + sf E.F (Q - q) - sf E.F (Q - q + q)) -/ constructor <;> linarith
  have z (q) (h : c q ≠ 0) : q ≠ 0 ∧ Q - q ≠ 0 := (mul_ne_zero_iff.1 (left_ne_zero_of_mul ((abs_pos.2 h).trans_le (l q)).ne')).imp E.une E.une
  obtain ⟨x, i, le⟩ := (ev22 k0 E.D Function.injective_id Q (fun q => posPart_nonneg (c q)) fun q h => z q fun e => by simp [e] at h).add
    (ev22 k0 E.D Function.injective_id Q (fun q => negPart_nonneg (c q)) fun q h => z q fun e => by simp [e] at h)
  --> x : ℝ
  --> i : EV k0 (fun x => ‖∑ i ∈ E.D, (c i)⁺ • (rh (id i) x * rh (Q - id i) x)‖ ^ 2 + ‖∑ i ∈ E.D, (c i)⁻ • (rh (id i) x * rh (Q - id i) x)‖ ^ 2) x
  --> le : x ≤ dz Q * (∑ i ∈ E.D, (c i)⁺ * sf (sea k0) (id i)) ^ 2 + (2 * ∑ i ∈ E.D, (c i)⁺ ^ 2 * (sf (sea k0) (id i) * sf (sea k0) (Q - id i)) + (∑ i ∈ E.D, (c i)⁺ * (t4 (sea k0) (id i) * t4 (sea k0) (Q - id i))) ^ 2) + (dz Q * (∑ i ∈ E.D, (c i)⁻ * sf (sea k0) (id i)) ^ 2 + (2 * ∑ i ∈ E.D, (c i)⁻ ^ 2 * (sf (sea k0) (id i) * sf (sea k0) (Q - id i)) + (∑ i ∈ E.D, (c i)⁻ * (t4 (sea k0) (id i) * t4 (sea k0) (Q - id i))) ^ 2))
  simp only [fun y : Fin N → Tor => e _ (rh_her y)]
  --> ⊢ EU k0 (fun y => ‖∑ q ∈ E.D, c q • (rh q y * rh (Q - q) y)‖ ^ 2) (2 * E.h2 (sea k0) Q)
  refine ⟨_, chi _ _, ((chi _ _).le (HI.cm i 2) fun y => ?_).trans (mul_le_mul_of_nonneg_left (le.trans ?_) zero_le_two)⟩
  --> y : Fin N → Tor
  --> ⊢ … y * dens k0 y ≤ 2 * ((fun x => ‖∑ i ∈ E.D, (c i)⁺ • (rh (id i) x * rh (Q - id i) x)‖ ^ 2 + ‖∑ i ∈ E.D, (c i)⁻ • (rh (id i) x * rh (Q - id i) x)‖ ^ 2) y * dens k0 y)
  · rw [← mul_assoc]; refine mul_le_mul_of_nonneg_right ?_ (by unfold dens; /-> ⊢ 0 ≤ ‖PW (⇑k0) y‖ ^ 2 / ↑N.factorial -/ positivity)
    --> ⊢ (fun y => ‖∑ q ∈ E.D, c q • (rh q y * rh (Q - q) y)‖ ^ 2) y ≤ 2 * (fun x => ‖∑ i ∈ E.D, (c i)⁺ • (rh (id i) x * rh (Q - id i) x)‖ ^ 2 + ‖∑ i ∈ E.D, (c i)⁻ • (rh (id i) x * rh (Q - id i) x)‖ ^ 2) y
    rw [← parallelogram_law_with_norm ℝ]; simp only [← sum_sub_distrib, ← sub_smul, posPart_sub_negPart]; /-> ⊢ … ≤ ‖∑ i ∈ E.D, (c i)⁺ • (rh (id i) y * rh (Q - id i) y) + ∑ i ∈ E.D, (c i)⁻ • (rh (id i) y * rh (Q - id i) y)‖ ^ 2 + ‖∑ x ∈ E.D, c x • (rh (id x) y * rh (Q - id x) y)‖ ^ 2 -/ exact le_add_of_nonneg_left (sq_nonneg _)
  have sq2 {a b c : ℝ} (x : 0 ≤ a) (y : 0 ≤ b) (h : a + b ≤ c) : a ^ 2 + b ^ 2 ≤ c ^ 2 := by nlinarith
  simp only [← posPart_add_negPart] at l
  --> l : ∀ (q : Z3), (c q)⁺ + (c q)⁻ ≤ E.u q * E.u (Q - q) * kb E.F q (Q - q)  ⊢ (long)
  simp only [dz, if_neg n, zero_mul, zero_add, id]
  --> ⊢ 2 * ∑ x ∈ E.D, (c x)⁺ ^ 2 * (sf (sea k0) x * sf (sea k0) (Q - x)) + (∑ x ∈ E.D, (c x)⁺ * (t4 (sea k0) x * t4 (sea k0) (Q - x))) ^ 2 + (2 * ∑ x ∈ E.D, (c x)⁻ ^ 2 * (sf (sea k0) x * sf (sea k0) (Q - x)) + (∑ x ∈ E.D, (c x)⁻ * (t4 (sea k0) x * t4 (sea k0) (Q - x))) ^ 2) ≤ E.h2 (sea k0) Q
  rw [add_add_add_comm, ← mul_add, ← sum_add_distrib, h2]; simp only [t4_4, ← add_mul]; unfold t4
  gcongr 2 * ∑ q ∈ _, ?_ * _ + ?_ with q
  --> q : Z3;  a✝ : q ∈ E.D  ⊢ (c q)⁺ ^ 2 + (c q)⁻ ^ 2 ≤ (E.u q * E.u (Q - q) * kb E.F q (Q - q)) ^ 2
  · exact sq2 (by positivity) (by positivity) (l q)
  --> ⊢ (∑ x ∈ E.D, (c x)⁺ * (√√(sf (sea k0) x) * √√(sf (sea k0) (Q - x)))) ^ 2 + (∑ x ∈ E.D, (c x)⁻ * (√√(sf (sea k0) x) * √√(sf (sea k0) (Q - x)))) ^ 2 ≤ (∑ q ∈ E.D, E.u q * E.u (Q - q) * kb E.F q (Q - q) * (√√(sf (sea k0) q) * √√(sf (sea k0) (Q - q)))) ^ 2
  · refine sq2 (by positivity) (by positivity) ?_
    --> ⊢ ∑ x ∈ E.D, … + ∑ x ∈ E.D, … ≤ ∑ q ∈ E.D, …
    simp only [← sum_add_distrib, ← add_mul]; gcongr; apply l
lemma ps_nz : NZ E.ps := ⟨fun a b => mul_nonneg (E.nu _) (by apply add_nonneg <;> exact sum_nonneg fun _ _ => sum_nonneg fun _ _ => mul_nonneg (E.xk_nn ..) (mul_nonneg (oc_nn ..) (un_nn ..))), by simp [ps, E.u0]⟩
lemma ph_nn (q) : 0 ≤ E.ph q := mul_nonneg (E.nv1 _) (sub_nonneg.2 (E.lam _))
lemma ph_nz : NZ (tp E.ph) := ⟨fun _ _ => E.ph_nn _, by simp [tp, ph, E.v10]⟩
lemma u_nz : NZ (tp E.u) := ⟨fun _ _ => E.nu _, by simp [tp, E.u0]⟩
lemma fs_nz : NZ E.fs := ⟨fun _ _ => add_nonneg (E.ph_nn _) (E.ps_nz.n ..), by simp [fs, E.ps_nz.z, E.ph_nz.z]⟩
def ld (G : Finset Z3) (pb : Z3 → ℝ) := ∑ Q ∈ E.D, ∑ q ∈ E.D, E.u q * E.u (Q - q) * (E.ph Q * kb E.F q (Q - q) + pb Q * mx E.F q (Q - q)) * kb G q (Q - q)
lemma evL (k0 : Fin N ↪ Z3) {pb : Z3 → ℝ} (hp : ∀ a b, E.ps a b ≤ pb (b - a)) : EU k0 (fun y => ii (Wm E.K E.fs (rh · y)) (R2 (E.z (rh · y)))) (E.ld (sea k0) pb) := by
  have e {r} (h : Her r) : ii (Wm E.K E.fs r) (R2 (E.z r)) = _ := Eq.trans (seq fun a => seq fun b => by simp [Wm, tp]; ring) (E.ii_dq 1 r (.of fun a b : E.K => E.fs a b • R2 (E.z r) a b))
  --> e : ∀ {r : Z3 → ℂ}, Her r → ii (Wm E.K E.fs r) (R2 (E.z r)) = ∑ q ∈ E.D, 1 q * ⟪r q, dq (Matrix.of fun a b => E.fs ↑a ↑b • R2 (E.z r) a b) q⟫
  simp only [fun y : Fin N → Tor => e (rh_her y), fun y : Fin N → Tor => E.R2sum (rh_her y), Pi.one_apply, one_mul, inner_sum, real_inner_smul_right]
  --> ⊢ EU k0 (fun y => ∑ x ∈ E.D, ∑ x_1 ∈ E.D, (E.u x_1 * E.u (x - x_1) * ∑ x ∈ E.S3 x_1 x, E.fs ↑x.1 ↑x.2.1 * (E.t1 x - E.t2 x)) * ⟪rh x y, rh x_1 y * rh (x - x_1) y⟫) (E.ld (sea k0) pb)
  refine .sum _ fun Q => .sum _ fun q => (EV.cm (a := k3 (sea k0) q (Q - q)) _ fun n => ?_).u.le ?_
  --> Q q : Z3;  n : E.u q * E.u (Q - q) * ∑ x ∈ E.S3 q Q, E.fs ↑x.1 ↑x.2.1 * (E.t1 x - E.t2 x) ≠ 0
  --> ⊢ EV k0 (fun y => ⟪rh Q y, rh q y * rh (Q - q) y⟫) (k3 (sea k0) q (Q - q))
  · simp only [mul_ne_zero_iff] at n
    --> n : (E.u q ≠ 0 ∧ E.u (Q - q) ≠ 0) ∧ ∑ x ∈ E.S3 q Q, E.fs ↑x.1 ↑x.2.1 * (E.t1 x - E.t2 x) ≠ 0
    simpa only [sub_add_cancel] using ev3 k0 (E.une n.1.1) (E.une n.1.2) fun z => n.2 (sum_eq_zero fun x m => by
      --> z : Q - q + q = 0;  x : ↥E.K × ↥E.K × ↥E.K;  m : x ∈ E.S3 q Q
      --> ⊢ E.fs ↑x.1 ↑x.2.1 * (E.t1 x - E.t2 x) = 0
      simp at z; simp [S3, z, sub_eq_zero] at m; /-> z : Q = 0;  m : ↑x.2.2 - ↑x.1 = q ∧ x.2.1 = x.1 -/ simp [m.2, E.fs_nz.z])
  --> Q q : Z3
  --> ⊢ (E.u q * E.u (Q - q) * ∑ x ∈ E.S3 q Q, …) * k3 (sea k0) q (Q - q) ≤ E.u q * E.u (Q - q) * (E.ph Q * kb E.F q (Q - q) + pb Q * mx E.F q (Q - q)) * kb (sea k0) q (Q - q)
  by_cases z : E.u q * E.u (Q - q) = 0; · simp [z]
  --> z : ¬E.u q * E.u (Q - q) = 0
  refine le_of_abs_le (norm_mul_le_of_le (norm_mul_le_of_le (norm_of_nonneg (mul_nonneg (E.nu _) (E.nu _))).le ?_) (k3_le ..))
  --> ⊢ ‖∑ x ∈ E.S3 q Q, E.fs ↑x.1 ↑x.2.1 * (E.t1 x - E.t2 x)‖ ≤ E.ph Q * kb E.F q (Q - q) + pb Q * mx E.F q (Q - q)
  obtain ⟨a, b, c, -⟩ := cpm E.F q (Q - q)
  --> a : cp E.F q (Q - q) + cm E.F q (Q - q) = sf E.F q + sf E.F (Q - q) - sf E.F (Q - q + q)
  --> b : cp E.F q (Q - q) ≤ mx E.F q (Q - q);  c : cm E.F q (Q - q) ≤ mx E.F q (Q - q)
  have p : 0 ≤ pb Q := by simpa using (E.ps_nz.n 0 Q).trans (hp ..)
  have k {t : _ → ℝ} (n : ∀ x, 0 ≤ t x) (l : ∑ x ∈ E.S3 q Q, t x ≤ mx E.F q (Q - q)) : ∑ x ∈ E.S3 q Q, E.ps x.1 x.2.1 * t x ∈ Set.Icc 0 (pb Q * mx E.F q (Q - q)) :=
    ⟨sum_nonneg fun x _ => mul_nonneg (E.ps_nz.n ..) (n x), by grw [← l, mul_sum]; /-> t : ↥E.K × ↥E.K × ↥E.K → ℝ;  n : ∀ (x : ↥E.K × ↥E.K × ↥E.K), 0 ≤ t x;  l : ∑ x ∈ E.S3 q Q, t x ≤ mx E.F q (Q - q)  ⊢ ∑ x ∈ E.S3 q Q, E.ps ↑x.1 ↑x.2.1 * t x ≤ ∑ i ∈ E.S3 q Q, pb Q * t i -/ exact sum_le_sum fun x m => mul_le_mul_of_nonneg_right ((mem_filter.1 m).2.2 ▸ hp _ _) (n x)⟩
  have k1 := k (t := E.t1) (fun _ => mul_nonneg (mul_nonneg (un_nn ..) (oc_nn ..)) (un_nn ..)) ((E.S3sum z).1.trans_le b)
  --> k1 : ∑ x ∈ E.S3 q Q, E.ps ↑x.1 ↑x.2.1 * E.t1 x ∈ Set.Icc 0 (pb Q * mx E.F q (Q - q))
  have k2 := k (t := E.t2) (fun _ => mul_nonneg (mul_nonneg (oc_nn ..) (un_nn ..)) (oc_nn ..)) ((E.S3sum z).2.trans_le c)
  --> k2 : ∑ x ∈ E.S3 q Q, E.ps ↑x.1 ↑x.2.1 * E.t2 x ∈ Set.Icc 0 (pb Q * mx E.F q (Q - q))
  rw [sum_congr rfl fun x m => by rw [fs, tp, (mem_filter.1 m).2.2, add_mul, mul_sub (E.ps ..)]]
  --> ⊢ ‖∑ x ∈ E.S3 q Q, (E.ph Q * (E.t1 x - E.t2 x) + (E.ps ↑x.1 ↑x.2.1 * E.t1 x - E.ps ↑x.1 ↑x.2.1 * E.t2 x))‖ ≤ …
  simp only [sum_add_distrib, sum_sub_distrib, ← mul_sum, E.S3sum z, kb]
  --> ⊢ ‖E.ph Q * (cp E.F q (Q - q) - cm E.F q (Q - q)) + (∑ x ∈ E.S3 q Q, E.ps ↑x.1 ↑x.2.1 * E.t1 x - ∑ x ∈ E.S3 q Q, E.ps ↑x.1 ↑x.2.1 * E.t2 x)‖ ≤ E.ph Q * (2 * mx E.F q (Q - q) - (sf E.F q + sf E.F (Q - q) - sf E.F (Q - q + q))) + pb Q * mx E.F q (Q - q)
  exact norm_add_le_of_le (norm_mul_le_of_le (norm_of_nonneg (E.ph_nn _)).le (abs_le.2 ⟨by linarith, by linarith⟩)) (abs_sub_le_of_nonneg_of_le k1.1 k1.2 k2.1 k2.2)
def xq (A : Mat E.K) (q) := rt ((Eq' E.K q)ᴴ * A * Eq' E.K q * A)
lemma xq_sum {A : Mat E.K} (h : Aᴴ = A) (p : A * A = A) : ii A (E.SX A) = E.v 0 * rt A + ∑ q ∈ E.D.erase 0, E.v q * E.xq A q := by
  have : Eq' E.K 0 = 1 := by ext; /-> i✝ j✝ : ↥E.K  ⊢ Eq' E.K 0 i✝ j✝ = 1 i✝ j✝ -/ simp [Eq', Matrix.one_apply]
  simp [sum_erase_eq_sub E.d0, xq, this, p, SX_eq, ii_rt, rt, sum_mul, h, mul_assoc]
lemma xq_P (q) : E.xq E.P q = #E.F - sf E.F q := by
  rw [← sf_neg]; simp [sf]; rw [← E.sumF, xq, mul_assoc _ E.P]
  --> ⊢ rt ((Eq' E.K q)ᴴ * (E.P * Eq' E.K q) * E.P) = ∑ k, oc E.F ↑k • oc E.F (↑k + q)
  simp only [rt, Matrix.trace, Matrix.diag, Complex.re_sum, P, PP, Matrix.mul_diagonal]; refine seq fun a => ?_
  --> a : ↥E.K
  --> ⊢ (((Eq' E.K q)ᴴ * ((Matrix.diagonal fun k => ↑(oc E.F ↑k)) * Eq' E.K q)) a a * ↑(oc E.F ↑a)).re = oc E.F ↑a • oc E.F (↑a + q)
  rw [Matrix.mul_apply]; simp only [Matrix.diagonal_mul]
  --> ⊢ ((∑ x, (Eq' E.K q)ᴴ a x * (↑(oc E.F ↑x) * Eq' E.K q x a)) * ↑(oc E.F ↑a)).re = oc E.F ↑a • oc E.F (↑a + q)
  erw [sum_coe_sort E.K fun k => star (if k = q + a then 1 else 0) * (oc E.F k * if k = q + a then (1 : ℂ) else 0)]
  --> ⊢ ((∑ i ∈ E.K, star (if i = q + ↑a then 1 else 0) * (↑(oc E.F i) * if i = q + ↑a then 1 else 0)) * ↑(oc E.F ↑a)).re = oc E.F ↑a • oc E.F (↑a + q)
  by_cases m : q + a.1 ∈ E.K
  --> m : q + ↑a ∈ E.K
  exacts [by simp [m, add_comm _ q, mul_comm], by simp [m, add_comm _ q, oc_out (notMem_mono E.sub m)]]
def En (N : ℕ) (t : ℝ) (r : Z3 → ℂ) := t * ii (Pz E.K E.F E.u r) (Dg E.K ek) + (∑ q ∈ E.D.erase 0, E.v q * (‖r q + dq (Pz E.K E.F E.u r) q‖ ^ 2 - N - E.xq (Pz E.K E.F E.u r) q)) / 2
def mq (t q) := E.u q ^ 2 * (t * E.kq q - 2 * E.ix q) + E.v1 q * E.la q ^ 2 / 2 + 50.5 * (E.v q - E.v1 q)
structure Par where
  (t μ c θ : ℝ) (ω : ℕ → Z3 → ℝ) (pb : Z3 → ℝ)
  (c0 : 0 ≤ c) (h1 : ∀ k ∈ E.F, t * ek k - E.s0 k ≤ μ) (h2 : ∀ k ∉ E.F, μ - c ≤ t * ek k - E.s0 k)
  (t0 : 0 < θ) (p : ∀ i a, 0 < ω i a) (l : ∀ q, E.v1 q * ∑ b ∈ E.F, un E.F (b - q) * ((ω 5 (b - q))⁻¹ + (ω 5 b)⁻¹) ≤ 2 - θ)
  hp : ∀ a b, E.ps a b ≤ pb (b - a)
def Cr (p : E.Par) (G) := E.ld G p.pb + E.Rs (Qd E.K G) p.ω p.c + 4⁻¹ * (p.θ⁻¹ * ∑ q ∈ E.D, E.v1 q * (2 * E.h2 G q) + E.Ys (Qd E.K G) (p.ω 5))
lemma master (p : E.Par) (k0 : Fin N ↪ Z3) {V e} (hV : ∀ q ≠ 0, EU k0 (fun y => ‖dq (Pz E.K E.F E.u (rh · y)) q‖ ^ 2) V) (he : EV k0 (fun y => E.En N p.t (rh · y)) e) :
    e ≤ p.t * ∑ k ∈ E.F, ek k + ∑ q ∈ E.D.erase 0, (E.mq p.t q * sf (sea k0) q + 0.505 * (E.v q - E.v1 q) * V + E.v q * (sf E.F q - #E.F - N) / 2) + E.Cr p (sea k0) := by
  have cs (c : ℝ) : EU k0 (fun _ => c) c := ⟨_, (dens_hi k0).cm c, (mul_one c).le⟩
  --> cs : ∀ (c : ℝ), EU k0 (fun x => c) c
  have w := p.p; have wi (i a) := inv_pos.2 (w i a); have u := E.u_nz
  --> w : ∀ (i : ℕ) (a : Z3), 0 < p.ω i a;  wi : ∀ (i : ℕ) (a : Z3), 0 < (p.ω i a)⁻¹;  u : NZ (tp E.u)
  have qd := @quad N k0 E.K
  --> qd : ∀ {ω : Z3 → ℝ}, (∀ (a : Z3), 0 < ω a) → ∀ (α : Z3 → ℝ) {f g : Z3 → Z3 → ℝ}, NZ f → ∀ (χ : Z3 → ℝ), NZ g → ∀ (β : Z3 → ℝ), EU k0 (fun y => rws (fun a => ω ↑a) ((Lm E.K α f χ fun x => rh x y) * Lm E.K χ g β fun x => rh x y)) (Qd E.K (sea k0) ω α f χ g β)
  have i1 : EU k0 (fun y => E.Rs (E.Ch · · · · · · (rh · y)) p.ω p.c) (E.Rs (Qd E.K (sea k0)) p.ω p.c) :=
    .add (.add (qd (wi 0) _ E.fs_nz _ u _) (qd (fun a => add_pos_of_pos_of_nonneg (w 0 a) p.c0) _ u _ u _)) <| .cm (.add (.add (.add (.add (qd (wi 1) _ u _ E.ps_nz _) (qd (wi 2) _ E.ps_nz _ u _)) (qd (wi 3) _ E.ph_nz _ u _)) (qd (wi 4) _ u _ E.ph_nz _))
      (qd (fun a => add_pos (add_pos (add_pos (w 1 a) (w 2 a)) (w 3 a)) (w 4 a)) _ u _ u _)) _
  have i2 : EU k0 (fun y => E.Ys (E.Ch · · · · · · (rh · y)) (p.ω 5)) (E.Ys (Qd E.K (sea k0)) (p.ω 5)) := by
    refine .add (.add (.add ?_ ?_) ?_) ?_ <;> exact qd (w 5) _ u _ u _
  have i3 := EU.sum (E.D.erase 0).attach fun q => ((EV.cm (E.mq p.t q) fun _ => ev2 k0 (ne_of_mem_erase q.2)).u.add ((hV q (ne_of_mem_erase q.2)).cm (0.505 * (E.v q - E.v1 q)) (by linarith [E.lv q]))).add (cs (E.v q * (sf E.F q - #E.F - N) / 2))
  --> i3 : EU k0 (fun x => ∑ i ∈ (E.D.erase 0).attach, (E.mq p.t ↑i * ‖rh (↑i) x‖ ^ 2 + 0.505 * (E.v ↑i - E.v1 ↑i) * ‖dq (Pz E.K E.F E.u fun x_1 => rh x_1 x) ↑i‖ ^ 2 + E.v ↑i * (sf E.F ↑i - ↑(#E.F) - ↑N) / 2)) (∑ i ∈ (E.D.erase 0).attach, (E.mq p.t ↑i * sf (sea k0) ↑i + 0.505 * (E.v ↑i - E.v1 ↑i) * V + E.v ↑i * (sf E.F ↑i - ↑(#E.F) - ↑N) / 2))
  obtain ⟨x, i, l⟩ := ((cs (p.t * ∑ k ∈ E.F, ek k)).add i3).add (((E.evL k0 p.hp).add i1).add ((((EU.sum E.D fun q => .cm' (E.nv1 q) fun n => E.evH k0 (Q := q) fun z => n (z ▸ E.v10)).cm _ (inv_pos.2 p.t0).le).add i2).cm 4⁻¹))
  --> x : ℝ
  --> l : x ≤ p.t * ∑ k ∈ E.F, ek k + ∑ i ∈ (E.D.erase 0).attach, (E.mq p.t ↑i * sf (sea k0) ↑i + 0.505 * (E.v ↑i - E.v1 ↑i) * V + E.v ↑i * (sf E.F ↑i - ↑(#E.F) - ↑N) / 2) + (E.ld (sea k0) p.pb + E.Rs (Qd E.K (sea k0)) p.ω p.c + 4⁻¹ * (p.θ⁻¹ * ∑ i ∈ E.D, E.v1 i * (2 * E.h2 (sea k0) i) + E.Ys (Qd E.K (sea k0)) (p.ω 5)))
  rw [← sum_attach (E.D.erase 0)]
  --> ⊢ e ≤ p.t * ∑ k ∈ E.F, ek k + ∑ x ∈ (E.D.erase 0).attach, (E.mq p.t ↑x * sf (sea k0) ↑x + 0.505 * (E.v ↑x - E.v1 ↑x) * V + E.v ↑x * (sf E.F ↑x - ↑(#E.F) - ↑N) / 2) + E.Cr p (sea k0)
  refine (HI.le he i fun y => mul_le_mul_of_nonneg_right ?_ (by unfold dens; positivity)).trans l
  --> y : Fin N → Tor  ⊢ (long)
  obtain ⟨r, h, er⟩ : ∃ r, Her r ∧ ∀ q, rh q y = r q := ⟨_, (rh_neg · y), fun _ => rfl⟩
  simp only [er]
  rw [sum_attach _ fun q => E.mq p.t q * ‖r q‖ ^ 2 + 0.505 * (E.v q - E.v1 q) * ‖dq (Pz E.K E.F E.u r) q‖ ^ 2 + E.v q * (sf E.F q - #E.F - N) / 2]
  have n := E.nl r
  --> n : Nil E.P (E.z r) (E.g r)  ⊢ (long)
  have a := E.exch h p.c0 p.h1 p.h2
  --> a : p.t * ii (Pz E.K E.F E.u r) (Dg E.K ek) - ii (Pz E.K E.F E.u r) (E.SX (Pz E.K E.F E.u r)) / 2 ≤ p.t * ii E.P (Dg E.K ek) - ii E.P (E.SX E.P) / 2 + ∑ q ∈ E.D, E.u q ^ 2 * (p.t * E.kq q - 2 * E.ix q) * ‖r q‖ ^ 2 + ii (Wm E.K E.ps r) (E.R r) + p.c * ii ((E.z r)ᴴ * E.z r) ((E.z r)ᴴ * E.z r)
  --> ⊢ (long)
  have b := E.rem h w p.c
  --> b : ii (Wm E.K E.fs r) (E.R r) + p.c * ii ((E.z r)ᴴ * E.z r) ((E.z r)ᴴ * E.z r) ≤ ii (Wm E.K E.fs r) (R2 (E.z r)) + E.Rs (fun x1 x2 x3 x4 x5 x6 => E.Ch x1 x2 x3 x4 x5 x6 r) p.ω p.c
  --> ⊢ (long)
  nth_rw 1 [Wm_fs, add_ii, ii_dq] at b
  --> b : ∑ q ∈ E.D, E.ph q * ⟪r q, dq (E.R r) q⟫ + ii (Wm E.K E.ps r) (E.R r) + … ≤ …  ⊢ (long)
  have tr : rt (Pz E.K E.F E.u r) = rt E.P := by
    change rt (PX E.P (E.z r) (E.g r)) = _
    --> ⊢ rt (PX E.P (E.z r) (E.g r)) = rt E.P
    rw [rt, PX, Matrix.trace_mul_cycle, rt]; congr 2; /-> ⊢ (E.P - (E.z r)ᴴ) * (E.P - E.z r) * E.g r = E.P -/ nil n, PX
  rw [E.xq_sum (A := Pz E.K E.F E.u r) n.h n.p, E.xq_sum n.r.1 n.r.2.2.1, tr, show ii E.P (Dg E.K ek) = ∑ k ∈ E.F, ek k by simp [ii_Dg, ← E.sumF, P, PP, mul_comm]] at a
  --> a : … - (E.v 0 * rt E.P + ∑ q ∈ E.D.erase 0, E.v q * E.xq (Pz E.K E.F E.u r) q) / 2 ≤ p.t * ∑ k ∈ E.F, ek k - (E.v 0 * rt E.P + ∑ q ∈ E.D.erase 0, E.v q * E.xq E.P q) / 2 + … + ii (Wm E.K E.ps r) (E.R r) + …
  --> ⊢ (long)
  have c : ∑ q ∈ E.D.erase 0, (E.v q * (‖r q + dq (Pz E.K E.F E.u r) q‖ ^ 2 - N - E.xq (Pz E.K E.F E.u r) q) + E.v q * E.xq (Pz E.K E.F E.u r) q - E.v q * E.xq E.P q) / 2 +
      ∑ q ∈ E.D, (E.u q ^ 2 * (p.t * E.kq q - 2 * E.ix q) * ‖r q‖ ^ 2 - E.ph q * ⟪r q, dq (E.R r) q⟫ - E.v1 q * ‖dq (E.R r) q‖ ^ 2 / 2) ≤
      ∑ q ∈ E.D.erase 0, (E.mq p.t q * ‖r q‖ ^ 2 + 0.505 * (E.v q - E.v1 q) * ‖dq (Pz E.K E.F E.u r) q‖ ^ 2 + E.v q * (sf E.F q - #E.F - N) / 2) := by
    rw [← sum_erase E.D (a := 0) (by simp [E.u0, E.v10, ph]), ← sum_add_distrib]; refine sum_le_sum fun q m => ?_
    --> q : Z3;  m : q ∈ E.D.erase 0
    --> ⊢ (E.v q * (‖r q + dq (Pz E.K E.F E.u r) q‖ ^ 2 - ↑N - E.xq (Pz E.K E.F E.u r) q) + E.v q * E.xq (Pz E.K E.F E.u r) q - E.v q * E.xq E.P q) / 2 + (E.u q ^ 2 * (p.t * E.kq q - 2 * E.ix q) * ‖r q‖ ^ 2 - E.ph q * ⟪r q, dq (E.R r) q⟫ - E.v1 q * ‖dq (E.R r) q‖ ^ 2 / 2) ≤ E.mq p.t q * ‖r q‖ ^ 2 + 0.505 * (E.v q - E.v1 q) * ‖dq (Pz E.K E.F E.u r) q‖ ^ 2 + E.v q * (sf E.F q - ↑(#E.F) - ↑N) / 2
    have e := congrArg (‖·‖ ^ 2) (E.dq_P h (mem_of_mem_erase m) (ne_of_mem_erase m))
    --> he : EV k0 (fun y => E.En N p.t fun x => rh x y) e✝
    --> e : ‖r q + dq (Pz E.K E.F E.u r) q‖ ^ 2 = ‖E.la q • r q + dq (E.R r) q‖ ^ 2
    simp only [norm_add_sq_real (_ • _), norm_smul, mul_pow, Real.norm_eq_abs, sq_abs, real_inner_smul_left] at e
    --> e : ‖r q + dq (Pz E.K E.F E.u r) q‖ ^ 2 = E.la q ^ 2 * ‖r q‖ ^ 2 + 2 * (E.la q * ⟪r q, dq (E.R r) q⟫) + ‖dq (E.R r) q‖ ^ 2
    have l : ‖r q + dq (Pz E.K E.F E.u r) q‖ ^ 2 ≤ 101 * ‖r q‖ ^ 2 + 1.01 * ‖dq (Pz E.K E.F E.u r) q‖ ^ 2 := by
      grw [norm_add_le]; /-> ⊢ (‖r q‖ + ‖dq (Pz E.K E.F E.u r) q‖) ^ 2 ≤ 101 * ‖r q‖ ^ 2 + 1.01 * ‖dq (Pz E.K E.F E.u r) q‖ ^ 2 -/ linarith [sq_nonneg (100 * ‖r q‖ - ‖dq (Pz E.K E.F E.u r) q‖)]
    rw [xq_P, mq, ph]; /-> ⊢ (… - E.v q * (↑(#E.F) - sf E.F q)) / 2 + (… - E.v1 q * E.la q * ⟪r q, dq (E.R r) q⟫ - E.v1 q * ‖dq (E.R r) q‖ ^ 2 / 2) ≤ (E.u q ^ 2 * (p.t * E.kq q - 2 * E.ix q) + E.v1 q * E.la q ^ 2 / 2 + 50.5 * (E.v q - E.v1 q)) * ‖r q‖ ^ 2 + … + … -/ linear_combination E.v1 q / 2 * e + mul_le_mul_of_nonneg_left l (sub_nonneg.2 (E.lv q)) / 2
  simp only [En, sum_add_distrib, sum_sub_distrib, ← sum_div] at c ⊢
  linear_combination a + b + c + E.hart h p.t0 (w 5) p.l / 4
end ED
end Jel
end

/-! ## Total -/
noncomputable section
open MeasureTheory Real Finset ComplexConjugate Filter Topology
open scoped RealInnerProductSpace SchwartzMap Matrix
namespace Jel
variable {N M : ℕ} {K : Finset Z3}
def Smo (f : (Fin N → Tor) → ℂ) := ∀ L, ContDiff ℝ (⊤ : ℕ∞) fun x : Cfg N => f (pr L ∘ x)
def Dv (f : (Fin N → Tor) → ℂ) (i a X) := deriv (fun t => f (sh X i a t)) 0
lemma Smo.all {f : (Fin N → Tor) → ℂ} (s : Smo f) : Continuous f ∧ ∀ i a, Continuous (Dv f i a) ∧ ∀ X, HasDerivAt (fun t => f (sh X i a t)) (Dv f i a X) 0 := by
  have q : IsOpenQuotientMap fun (x : Fin N → Fin 3 → ℝ) i a => (x i a : UnitAddCircle) :=
    .piMap (f := fun _ (x : Fin 3 → ℝ) a => (x a : UnitAddCircle)) fun _ => .piMap (f := fun _ (x : ℝ) => (x : UnitAddCircle)) fun _ => QuotientAddGroup.isOpenQuotientMap_mk
  have e (x : Fin N → Fin 3 → ℝ) : pr 1 ∘ (fun i => .toLp 2 (x i)) = fun i a => (x i a : UnitAddCircle) := by ext; /-> x✝¹ : Fin N;  x✝ : Fin 3  ⊢ (pr 1 ∘ fun i => WithLp.toLp 2 (x i)) x✝¹ x✝ = ↑(x x✝¹ x✝) -/ simp [pr]
  have c {g : (Fin N → Tor) → ℂ} (h : Continuous fun x : Cfg N => g (pr 1 ∘ x)) : Continuous g :=
    q.continuous_comp_iff.1 ((h.comp (by fun_prop)).congr fun x => congrArg g (e x))
  refine ⟨c (s 1).continuous, fun i a => ?_⟩
  --> i : Fin N;  a : Fin 3
  have d (x : Cfg N) : HasDerivAt (fun t => f (sh (pr 1 ∘ x) i a t)) _ 0 := HasDerivAt.congr_of_eventuallyEq (((s 1).differentiable (by simp) x).hasFDerivAt.hasLineDerivAt (Pi.single i (EuclideanSpace.single a 1))) (.of_forall fun t => congrArg f (by
    --> x : Cfg N;  t : ℝ  ⊢ sh (pr 1 ∘ x) i a t = pr 1 ∘ (x + t • Pi.single i (EuclideanSpace.single a 1))
    ext j b; /-> j : Fin N;  b : Fin 3  ⊢ sh (pr 1 ∘ x) i a t j b = (pr 1 ∘ (x + t • Pi.single i (EuclideanSpace.single a 1))) j b -/ by_cases e : j = i <;> by_cases f : b = a <;> simp [sh, pr, e, f]))
  --> d : ∀ (x : Cfg N), HasDerivAt (fun t => f (sh (pr 1 ∘ x) i a t)) ((fderiv ℝ (fun x => f (pr 1 ∘ x)) x) (Pi.single i (EuclideanSpace.single a 1))) 0
  refine ⟨c ((((s 1).continuous_fderiv (by simp)).clm_apply continuous_const).congr fun x => (d x).deriv.symm), q.surjective.forall.2 fun x => ?_⟩
  --> x : Fin N → Fin 3 → ℝ
  --> ⊢ HasDerivAt (fun t => f (sh (fun i a => ↑(x i a)) i a t)) (Dv f i a fun i a => ↑(x i a)) 0
  rw [← e]; /-> ⊢ HasDerivAt (fun t => f (sh (pr 1 ∘ fun i => WithLp.toLp 2 (x i)) i a t)) (Dv f i a (pr 1 ∘ fun i => WithLp.toLp 2 (x i))) 0 -/ exact (d _).differentiableAt.hasDerivAt
section
variable {X κ ι : Type*} [NormedAddCommGroup X] [NormedSpace ℝ X] [Fintype κ] [DecidableEq κ]
def MS {κ : Type*} (A : X → Matrix ι κ ℂ) := ∀ a b, ContDiff ℝ (⊤ : ℕ∞) (A · a b)
lemma MS.mul {ι' : Type*} {A : X → Matrix ι κ ℂ} {B : X → Matrix κ ι' ℂ} (a : MS A) (b : MS B) : MS fun x => A x * B x := fun i j => ContDiff.sum fun k _ => (a i k).mul (b k j)
lemma MS.h {A : X → Matrix ι κ ℂ} (a : MS A) : MS fun x => (A x)ᴴ := fun i j => Complex.conjCLE.contDiff.comp (a j i)
lemma MS.det {A : X → Mat κ} (a : MS A) : ContDiff ℝ (⊤ : ℕ∞) fun x => (A x).det := by
  simp only [Matrix.det_apply']; /-> ⊢ ContDiff ℝ ↑⊤ fun x => ∑ σ, ↑↑(Equiv.Perm.sign σ) * ∏ i, A x (σ i) i -/ exact .sum fun _ _ => contDiff_const.mul (contDiff_prod fun _ _ => a _ _)
lemma Ph_s {W : X → Matrix K (Fin N) ℂ} {Y : X → Fin N → Tor} (a : MS W) (n : ∀ x, ∃ C, Nz (W x) C) (b : ∀ q i, ContDiff ℝ (⊤ : ℕ∞) fun x => ch q (Y x i)) : ContDiff ℝ (⊤ : ℕ∞) fun x => Ph (W x) (Y x) := by
  have p (x) : 0 < N.factorial * ((W x)ᴴ * W x).det.re := by obtain ⟨C, h⟩ := n x; rw [h.det.2, Complex.ofReal_re]; have := h.det.1; /-> C : Mat (Fin N);  h : Nz (W x) C;  this : Matrix.det C ≠ 0  ⊢ 0 < ↑N.factorial * (‖Matrix.det C‖ ^ 2)⁻¹ -/ positivity
  exact (Complex.ofRealCLM.contDiff.comp (((contDiff_const.mul (Complex.reCLM.contDiff.comp (a.h.mul a).det)).sqrt fun x => (p x).ne').inv fun x => (sqrt_pos.2 (p x)).ne')).mul
    (MS.det (A := fun x => SM (sy (W x)) (Y x)) fun i j => ContDiff.sum fun (k : K) _ => (b k i).mul (a k j))
end
def sp (Z : Fin (N + M) → Tor) : (Fin N → Tor) × (Fin M → Tor) := (fun i => Z (i.castAdd M), fun j => Z (j.natAdd N))
lemma fib {f : (Fin (N + M) → Tor) → ℝ} {a} (h : HI (TM (N + M)) f a) : HI (TM N) (fun X => ∫ Y, f (Fin.append X Y) ∂TM M) a := by
  have : ((TM N).prod (TM M)).IsAddHaarMeasure := Measure.prod.instIsAddHaarMeasure _ _
  exact (h.mp (ν := (TM N).prod (TM M)) ((AddMonoidHom.mk' (fun p : (Fin N → Tor) × (Fin M → Tor) => Fin.append p.1 p.2) fun _ _ => by
    --> x✝¹ x✝ : (Fin N → Tor) × (Fin M → Tor)
    --> ⊢ Fin.append (x✝¹ + x✝).1 (x✝¹ + x✝).2 = Fin.append x✝¹.1 x✝¹.2 + Fin.append x✝.1 x✝.2
    funext i; induction i using Fin.addCases <;> simp).measurePreserving (Fin.continuous_append N M) (Fin.appendEquiv N M).surjective (by simp))).fst
variable (E : ED) (k0 : Fin N ↪ Z3) (k1 : Fin M ↪ Z3)
def Up (X : Fin N → Tor) : ℂ := (√N.factorial)⁻¹ * PW k0 X
lemma Up_sq (X) : ‖Up k0 X‖ ^ 2 = dens k0 X := by simp [Up, dens, mul_pow]; /-> ⊢ (↑N.factorial)⁻¹ * ‖PW (⇑k0) X‖ ^ 2 = ‖PW (⇑k0) X‖ ^ 2 / ↑N.factorial -/ ring
lemma Up_d : ∃ D : Fin N → Fin 3 → (Fin N → Tor) → ℂ, (∀ i a X, HasDerivAt (fun t => Up k0 (sh X i a t)) (D i a X) 0) ∧ HI (TM N) (fun X => ∑ i, ∑ a, ‖D i a X‖ ^ 2) (∑ k ∈ sea k0, ek k) := by
  have o : ON fun h => ch (k0 h) := ⟨fun _ => ch_c _, by simp [ip_ch]⟩
  let b (a h y) := ch (k0 h) y * ik a (k0 h)
  refine ⟨_, fun i a X => (row_d (b := b a) fun k j => ch_d (k0 k) X i a j).const_mul _, (((HI.su fun a => o.row (b := b a) fun _ => by fun_prop).cm (N.factorial : ℝ)⁻¹).cg fun X => ?_).to ?_⟩
  --> X : Fin N → Tor
  --> ⊢ (↑N.factorial)⁻¹ * ∑ i, ∑ j, ‖(Matrix.updateRow (SM (fun h => ch (k0 h)) X) j (SM (b i) X j)).det‖ ^ 2 = ∑ i, ∑ a, ‖↑(√↑N.factorial)⁻¹ * (Matrix.updateRow (SM (fun k => ch (k0 k)) X) i (SM (b a) X i)).det‖ ^ 2
  · rw [sum_comm]; /-> ⊢ (↑N.factorial)⁻¹ * ∑ y, ∑ x, ‖(Matrix.updateRow (SM (fun h => ch (k0 h)) X) y (SM (b x) X y)).det‖ ^ 2 = … -/ simp [mul_pow, mul_sum]
  --> ⊢ (↑N.factorial)⁻¹ * ∑ i, ↑N.factorial * (∑ h, ip (b i h) (b i h)).re = ∑ k ∈ sea k0, ek k
  · rw [← mul_sum, inv_mul_cancel_left₀ (by positivity), sea, sum_map]; simp only [Complex.re_sum]; rw [sum_comm]
    --> ⊢ ∑ y, ∑ x, (ip (b x y) (b x y)).re = ∑ x, ek (k0 x)
    exact seq fun i => seq fun a => (ip_hi (by fun_prop) (by fun_prop)).sq.uq ((hconst _ _).cg (by simp [b]))
def BO (Z : Fin (N + M) → Tor) := Up k0 (sp Z).1 * Ph (WW E.K k1 E.u (rh · (sp Z).1)) (sp Z).2
lemma BO_ap (X Y) : BO E k0 k1 (Fin.append X Y) = Up k0 X * Ph (WW E.K k1 E.u (rh · X)) Y := by simp [BO, sp]
lemma rh_add (q) (X : Fin N → Tor) (s) : rh q (X + fun _ => s) = rh q X * ch q s := by simp [rh, ch_addr, sum_mul]
lemma rh_perm (q) (X : Fin N → Tor) (σ : Equiv.Perm (Fin N)) : rh q (X ∘ σ) = rh q X := Equiv.sum_comp σ fun i => ch q (X i)
lemma dens_add (X : Fin N → Tor) (s) : dens k0 (X + fun _ => s) = dens k0 X := by
  rw [dens, PW, show SM _ (X + fun _ => s) = SM (fun h => ch (k0 h)) X * .diagonal fun h => ch (k0 h) s by ext; simp [SM, ch_addr]]; /-> ⊢ ‖Matrix.det (SM (fun h => ch (k0 h)) X * Matrix.diagonal fun h => ch (k0 h) s)‖ ^ 2 / ↑N.factorial = dens k0 X -/ simp [dens, PW]
variable {E k1} (e : sea k1 = E.F)
include e
lemma BO_nz (r) : ∃ C, Nz (WW E.K k1 E.u r) C ∧ WW E.K k1 E.u r * C * (WW E.K k1 E.u r * C)ᴴ = Pz E.K E.F E.u r := (WW_nz (e ▸ E.sub) E.u r).imp fun _ h => ⟨h.1, e ▸ h.2.1⟩
lemma Ph_n (r) : HI (TM M) (‖Ph (WW E.K k1 E.u r) ·‖ ^ 2) 1 := (BO_nz e r).elim fun _ h => h.1.n.1.sq
lemma Ph_add (X : Fin N → Tor) (Y s) : ‖Ph (WW E.K k1 E.u (rh · (X + fun _ => s))) (Y + fun _ => s)‖ ^ 2 = ‖Ph (WW E.K k1 E.u (rh · X)) Y‖ ^ 2 := by
  have k (Y) : SM (sy (WW E.K k1 E.u (rh · (X + fun _ => s)))) (Y + fun _ => s) = SM (sy (WW E.K k1 E.u (rh · X))) Y * .diagonal fun h => ch (k1 h) s := by
    ext i h; simp only [Matrix.mul_diagonal, SM, Matrix.of_apply, sy, sum_mul, WW, mul_J (e ▸ E.sub)]; refine seq fun k => ?_
    --> i h : Fin M;  k : ↥E.K
    --> ⊢ ch (↑k) ((Y + fun x => s) i) * (PP E.K (sea k1) - zz E.K (sea k1) E.u fun x => rh x (X + fun x => s)) k ⟨k1 h, ⋯⟩ = ch (↑k) (Y i) * (PP E.K (sea k1) - zz E.K (sea k1) E.u fun x => rh x X) k ⟨k1 h, ⋯⟩ * ch (k1 h) s
    rw [show ch (k1 h) s = ch k s * ch (k1 h - k) s by simp [← ch_add]]
    --> ⊢ … = … * (ch (↑k) s * ch (k1 h - ↑k) s)
    by_cases z : k.1 = k1 h <;> simp [PP, zz, Matrix.diagonal_apply, Subtype.ext_iff, z, rh_add, ch_addr] <;> ring
  --> k : ∀ (Y : Fin M → Tor), SM (sy (WW E.K k1 E.u fun x => rh x (X + fun x => s))) (Y + fun x => s) = SM (sy (WW E.K k1 E.u fun x => rh x X)) Y * Matrix.diagonal fun h => ch (k1 h) s
  have a := ((Ph_n e (rh · (X + fun _ => s))).mp (measurePreserving_add_right _ fun _ => s)).e
  --> a : ∫ (x : Fin M → Tor), ‖Ph (WW E.K k1 E.u fun x => rh x (X + fun x => s)) (x + fun x => s)‖ ^ 2 ∂TM M = 1
  have b := (Ph_n e (rh · X)).e
  --> b : ∫ (x : Fin M → Tor), ‖Ph (WW E.K k1 E.u fun x => rh x X) x‖ ^ 2 ∂TM M = 1
  simp only [Ph, k, Matrix.det_mul, Matrix.det_diagonal, norm_mul, norm_prod, ch_norm, prod_const_one, mul_one, mul_pow, integral_const_mul] at a b ⊢
  --> a : ‖↑(nf …)‖ ^ 2 * ∫ (a : Fin M → Tor), ‖Matrix.det (SM (sy (WW E.K k1 E.u fun x => rh x X)) a)‖ ^ 2 ∂TM M = 1
  --> b : ‖↑(nf (WW E.K k1 E.u fun x => rh x X))‖ ^ 2 * ∫ (a : Fin M → Tor), ‖Matrix.det (SM (sy (WW E.K k1 E.u fun x => rh x X)) a)‖ ^ 2 ∂TM M = 1
  --> ⊢ ‖↑(nf …)‖ ^ 2 * ‖Matrix.det (SM (sy (WW E.K k1 E.u fun x => rh x X)) Y)‖ ^ 2 = ‖↑(nf (WW E.K k1 E.u fun x => rh x X))‖ ^ 2 * ‖Matrix.det (SM (sy (WW E.K k1 E.u fun x => rh x X)) Y)‖ ^ 2
  rw [eq_inv_of_mul_eq_one_left a, eq_inv_of_mul_eq_one_left b]
lemma BO_s : Smo (BO E k0 k1) ∧ Smo fun Z : Fin (N + M) → Tor => Ph (WW E.K k1 E.u (rh · (sp Z).1)) (sp Z).2 := by
  have c (L q i) : ContDiff ℝ (⊤ : ℕ∞) fun x : Cfg (N + M) => ch q (pr L (x i)) := by
    simp only [ch_pr]; /-> ⊢ ContDiff ℝ ↑⊤ fun x => ex ⟪x i, L⁻¹ • zs q⟫ -/ exact ((Complex.ofRealCLM.contDiff.comp (contDiff_const.mul ((contDiff_apply ℝ _ i).inner ℝ contDiff_const))).mul contDiff_const).cexp
  refine (and_iff_right_of_imp fun h L => ?_).2 fun L => Ph_s (MS.mul (fun a b => contDiff_const.sub (contDiff_const.mul (.sum fun i _ => c ..))) fun _ _ => contDiff_const) (fun x => (BO_nz e _).imp fun _ h => h.1) fun _ _ => c ..
  --> h : Smo fun Z => Ph (WW E.K k1 E.u fun x => rh x (sp Z).1) (sp Z).2;  L : ℝ
  --> ⊢ ContDiff ℝ ↑⊤ fun x => BO E k0 k1 (pr L ∘ x)
  exact (contDiff_const.mul (MS.det fun i j => c L (k0 j) (i.castAdd M))).mul (h L)
lemma BO_sq (q) : EV k0 (fun X => ‖rh q X + dq (Pz E.K E.F E.u (rh · X)) q‖ ^ 2 + M - rt ((Eq' E.K q)ᴴ * Pz E.K E.F E.u (rh · X) * Eq' E.K q * Pz E.K E.F E.u (rh · X))) (Sq (‖BO E k0 k1 ·‖ ^ 2) q) := by
  have := (BO_s k0 e).1.all.1
  --> this : Continuous (BO E k0 k1)
  refine (fib (chi _ _)).cg fun X => ?_
  --> X : Fin N → Tor
  --> ⊢ ∫ (Y : Fin M → Tor), ‖rh q (Fin.append X Y)‖ ^ 2 * (fun x => ‖BO E k0 k1 x‖ ^ 2) (Fin.append X Y) ∂TM M = … X * dens k0 X
  obtain ⟨C, h, p⟩ := BO_nz e (rh · X)
  --> C : Mat (Fin M);  h : Nz (WW E.K k1 E.u fun x => rh x X) C
  --> p : (WW E.K k1 E.u fun x => rh x X) * C * ((WW E.K k1 E.u fun x => rh x X) * C)ᴴ = Pz E.K E.F E.u fun x => rh x X
  refine (((h.rh p q (rh q X)).2.mc _).cg fun Y => ?_).e
  --> Y : Fin M → Tor  ⊢ ‖rh q X + rh q Y‖ ^ 2 * ‖Ph (WW E.K k1 E.u fun x => rh x X) Y‖ ^ 2 * dens k0 X = …
  simp [BO_ap, mul_pow, Up_sq, rh, Fin.sum_univ_add]; /-> ⊢ ‖∑ j, ch q (X j) + ∑ j, ch q (Y j)‖ ^ 2 * ‖Ph (WW E.K k1 E.u fun x => ∑ j, ch x (X j)) Y‖ ^ 2 * dens k0 X = ‖∑ j, ch q (X j) + ∑ j, ch q (Y j)‖ ^ 2 * (dens k0 X * ‖Ph (WW E.K k1 E.u fun x => ∑ j, ch x (X j)) Y‖ ^ 2) -/ ring
lemma BO_kin {t} (sK : ∀ k ∈ E.K, t - k ∈ E.K) (sF : ∀ k ∈ E.F, t - k ∈ E.F) : ∃ T, EV k0 (fun X => ii (Pz E.K E.F E.u (rh · X)) (Dg E.K ek)) T ∧
    TS N (BO E k0 k1) (∑ k ∈ sea k0, ek k + 1 * (N * ∑ a, bok E.K E.F E.u a) + T) := by
  obtain ⟨c, d⟩ := (BO_s k0 e).1.all
  --> c : Continuous (BO E k0 k1)
  --> d : ∀ (i : Fin (N + M)) (a : Fin 3), Continuous (Dv (BO E k0 k1) i a) ∧ ∀ (X : Fin (N + M) → Tor), HasDerivAt (fun t => BO E k0 k1 (sh X i a t)) (Dv (BO E k0 k1) i a X) 0
  have cd (i a) := (d i a).1
  --> cd : ∀ (i : Fin (N + M)) (a : Fin 3), Continuous (Dv (BO E k0 k1) i a)
  have i1 : EV k0 (fun X => ii (Pz E.K E.F E.u (rh · X)) (Dg E.K ek)) _ := (fib (chi _ fun Z => ∑ j : Fin M, ∑ a, ‖Dv (BO E k0 k1) (j.natAdd N) a Z‖ ^ 2)).cg fun X => by
    --> X : Fin N → Tor
    --> ⊢ ∫ (Y : Fin M → Tor), ∑ j, ∑ a, ‖Dv (BO E k0 k1) (Fin.natAdd N j) a (Fin.append X Y)‖ ^ 2 ∂TM M = … X * dens k0 X
    obtain ⟨C, h, p⟩ := BO_nz e (rh · X)
    --> C : Mat (Fin M);  h : Nz (WW E.K k1 E.u fun x => rh x X) C
    --> p : (WW E.K k1 E.u fun x => rh x X) * C * ((WW E.K k1 E.u fun x => rh x X) * C)ᴴ = Pz E.K E.F E.u fun x => rh x X
    simp only [ED.ii_Dg]; refine (((h.kin p).mc _).cg fun Y => ?_).e
    --> Y : Fin M → Tor
    --> ⊢ (∑ i, ∑ a, ‖deriv (fun t => Ph (WW E.K k1 E.u fun x => rh x X) (sh Y i a t)) 0‖ ^ 2) * dens k0 X = …
    have k (j : Fin M) (a t) : sh (Fin.append X Y) (j.natAdd N) a t = Fin.append X (sh Y j a t) := by
      funext i; induction i using Fin.addCases <;> simp [sh, Pi.single_apply, Fin.ext_iff]; /-> i✝ : Fin N  ⊢ ↑i✝ = N + ↑j → t ∈ AddSubgroup.zmultiples 1 -/ omega
    simp only [Dv, k, BO_ap, deriv_const_mul_field, norm_mul, mul_pow, Up_sq, ← mul_sum]; /-> ⊢ … = dens k0 X * ∑ i, ∑ i_1, ‖deriv (fun y => Ph (WW E.K k1 E.u fun x => rh x X) (sh Y i i_1 y)) 0‖ ^ 2 -/ ring
  --> i1 : EV k0 (fun X => ii (Pz E.K E.F E.u fun x => rh x X) (Dg E.K ek)) (∫ (x : Fin (N + M) → Tor), ∑ j, ∑ a, ‖Dv (BO E k0 k1) (Fin.natAdd N j) a x‖ ^ 2 ∂TM (N + M))
  refine ⟨_, i1, ⟨by fun_prop, (chi _ _).to ((fib (chi _ _)).uq ((dens_hi k0).cg fun X => ?_)), fun Z s => ?_⟩, (BO_s k0 e).1, fun i j n s Z => ?_, Dv (BO E k0 k1), _, fun i a => (d i a).2,
    ((chi _ _).add (chi _ _)).cg fun Z => (Fin.sum_univ_add _).symm, add_le_add ?_ le_rfl⟩
  --> X : Fin N → Tor  ⊢ dens k0 X = ∫ (Y : Fin M → Tor), ‖BO E k0 k1 (Fin.append X Y)‖ ^ 2 ∂TM M
  · simp [BO_ap, mul_pow, Up_sq, integral_const_mul, (Ph_n e _).e]
  --> Z : Fin (N + M) → Tor;  s : Tor  ⊢ ‖BO E k0 k1 (Z + fun x => s)‖ ^ 2 = ‖BO E k0 k1 Z‖ ^ 2
  · simp only [BO, norm_mul, mul_pow, Up_sq]; /-> ⊢ dens k0 (sp (Z + fun x => s)).1 * ‖Ph (WW E.K k1 E.u fun x => rh x (sp (Z + fun x => s)).1) (sp (Z + fun x => s)).2‖ ^ 2 = dens k0 (sp Z).1 * ‖Ph (WW E.K k1 E.u fun x => rh x (sp Z).1) (sp Z).2‖ ^ 2 -/ exact congrArg₂ _ (dens_add k0 (sp Z).1 s) (Ph_add e (sp Z).1 (sp Z).2 s)
  --> i j : Fin (N + M);  n : i ≠ j;  s : ↑i < N ↔ ↑j < N;  Z : Fin (N + M) → Tor
  --> ⊢ BO E k0 k1 (Z ∘ ⇑(Equiv.swap i j)) = -BO E k0 k1 Z
  · obtain ⟨X, Y, rfl⟩ : ∃ X Y, Fin.append X Y = Z := ⟨_, _, Fin.append_castAdd_natAdd⟩
    --> ⊢ BO E k0 k1 (Fin.append X Y ∘ ⇑(Equiv.swap i j)) = -BO E k0 k1 (Fin.append X Y)
    induction i using Fin.addCases <;> induction j using Fin.addCases <;> simp at s n <;> rename_i i j
    --> i j : Fin N;  s : True;  n : ¬i = j
    --> ⊢ BO E k0 k1 (Fin.append X Y ∘ ⇑(Equiv.swap (Fin.castAdd M i) (Fin.castAdd M j))) = -BO E k0 k1 (Fin.append X Y)
    · rw [show Fin.append X Y ∘ _ = Fin.append (X ∘ Equiv.swap i j) Y from funext fun k => ?_]
      --> ⊢ BO E k0 k1 (Fin.append (X ∘ ⇑(Equiv.swap i j)) Y) = -BO E k0 k1 (Fin.append X Y)
      · simp [BO_ap, rh_perm, Up, PW_perm, n]
      --> k : Fin (N + M)  ⊢ … k = Fin.append (X ∘ ⇑(Equiv.swap i j)) Y k
      induction k using Fin.addCases
      --> ⊢ … (Fin.castAdd M i✝) = Fin.append (X ∘ ⇑(Equiv.swap i j)) Y (Fin.castAdd M i✝)
      · simp [(Fin.castAdd_injective _ _).swap_apply]
      --> i✝ : Fin M  ⊢ … (Fin.natAdd N i✝) = Fin.append (X ∘ ⇑(Equiv.swap i j)) Y (Fin.natAdd N i✝)
      · rw [Function.comp, Equiv.swap_apply_of_ne_of_ne] <;> simp [Fin.ext_iff] <;> omega
    --> i j : Fin M;  s : True;  n : ¬i = j
    --> ⊢ BO E k0 k1 (Fin.append X Y ∘ ⇑(Equiv.swap (Fin.natAdd N i) (Fin.natAdd N j))) = -BO E k0 k1 (Fin.append X Y)
    · rw [show Fin.append X Y ∘ _ = Fin.append X (Y ∘ Equiv.swap i j) from funext fun k => ?_]
      --> ⊢ BO E k0 k1 (Fin.append X (Y ∘ ⇑(Equiv.swap i j))) = -BO E k0 k1 (Fin.append X Y)
      · have k (φ) : (SM φ (Y ∘ Equiv.swap i j)).det = _ := Matrix.det_permute _ (SM φ Y)
        --> k : ∀ (φ : Fin M → Tor → ℂ), Matrix.det (SM φ (Y ∘ ⇑(Equiv.swap i j))) = ↑↑(Equiv.Perm.sign (Equiv.swap i j)) * Matrix.det (SM φ Y)
        simp [BO_ap, Ph, k, n]
      --> k : Fin (N + M)
      --> ⊢ (Fin.append X Y ∘ ⇑(Equiv.swap (Fin.natAdd N i) (Fin.natAdd N j))) k = Fin.append X (Y ∘ ⇑(Equiv.swap i j)) k
      induction k using Fin.addCases
      --> i✝ : Fin N  ⊢ … (Fin.castAdd M i✝) = Fin.append X (Y ∘ ⇑(Equiv.swap i j)) (Fin.castAdd M i✝)
      · rw [Function.comp, Equiv.swap_apply_of_ne_of_ne] <;> simp [Fin.ext_iff] <;> omega
      --> ⊢ … (Fin.natAdd N i✝) = Fin.append X (Y ∘ ⇑(Equiv.swap i j)) (Fin.natAdd N i✝)
      · simp [(Fin.natAdd_injective _ _).swap_apply]
  --> ⊢ ∫ (x : Fin (N + M) → Tor), ∑ i, ∑ a, ‖Dv (BO E k0 k1) (Fin.castAdd M i) a x‖ ^ 2 ∂TM (N + M) ≤ …
  obtain ⟨D, dD, iD⟩ := Up_d k0
  --> D : Fin N → Fin 3 → (Fin N → Tor) → ℂ
  --> dD : ∀ (i : Fin N) (a : Fin 3) (X : Fin N → Tor), HasDerivAt (fun t => Up k0 (sh X i a t)) (D i a X) 0
  --> iD : HI (TM N) (fun X => ∑ i, ∑ a, ‖D i a X‖ ^ 2) (∑ k ∈ sea k0, ek k)
  refine (fib (chi _ _)).le (iD.add ((dens_hi k0).mc _)) fun X => ?_
  --> X : Fin N → Tor
  --> ⊢ ∫ (Y : Fin M → Tor), ∑ i, ∑ a, ‖Dv (BO E k0 k1) (Fin.castAdd M i) a (Fin.append X Y)‖ ^ 2 ∂TM M ≤ ∑ i, ∑ a, ‖D i a X‖ ^ 2 + dens k0 X * (↑N * ∑ a, bok E.K E.F E.u a)
  choose x ix lx using fun i a => WW_d (e ▸ E.sub) sK (e ▸ sF) E.eu X i a (dD i a X)
  --> x : Fin N → Fin 3 → ℝ
  --> ix : ∀ (i : Fin N) (a : Fin 3), HI (TM M) (fun Y => ‖deriv (fun t => Up k0 (sh X i a t) * Ph (WW E.K k1 E.u fun x => rh x (sh X i a t)) Y) 0‖ ^ 2) (x i a)
  --> lx : ∀ (i : Fin N) (a : Fin 3), x i a ≤ ‖D i a X‖ ^ 2 + ‖Up k0 (sh X i a 0)‖ ^ 2 * bok E.K (sea k1) E.u a
  have k (j : Fin N) (a t) (Y : Fin M → Tor) : sh (Fin.append X Y) (j.castAdd M) a t = Fin.append (sh X j a t) Y := by
    funext i; induction i using Fin.addCases <;> simp [sh, Pi.single_apply, Fin.ext_iff]; /-> i✝ : Fin M  ⊢ N + ↑i✝ = ↑j → t ∈ AddSubgroup.zmultiples 1 -/ omega
  simp only [Dv, k, BO_ap, (HI.su fun i => HI.su (ix i)).e]
  --> ⊢ ∑ i, ∑ i_1, x i i_1 ≤ ∑ i, ∑ a, ‖D i a X‖ ^ 2 + dens k0 X * (↑N * ∑ a, bok E.K E.F E.u a)
  refine (sle fun i => sle (lx i)).trans_eq ?_
  --> ⊢ ∑ i, ∑ i_1, (‖D i i_1 X‖ ^ 2 + ‖Up k0 (sh X i i_1 0)‖ ^ 2 * bok E.K (sea k1) E.u i_1) = …
  simp [sum_add_distrib, ← mul_sum, Up_sq, e]; /-> ⊢ ↑N * (dens k0 X * ∑ i, bok E.K E.F E.u i) = dens k0 X * (↑N * ∑ i, bok E.K E.F E.u i) -/ ring
lemma BO_var {c} (tn : ∀ x, TN (zz E.K E.F E.u (ch · x)) c) {q} (n : q ≠ 0) : EU k0 (fun y => ‖dq (Pz E.K E.F E.u (rh · y)) q‖ ^ 2) (N * (c + c) ^ 2) := by
  have cz : Continuous (zz E.K E.F E.u) := continuous_matrix fun a b => continuous_const.mul (continuous_apply _)
  have cg : Continuous fun z : Mat E.K => (1 + zᴴ * z)⁻¹ := by
    simp only [Matrix.inv_def, Ring.inverse_eq_inv']; /-> ⊢ Continuous fun z => (1 + zᴴ * z).det⁻¹ • (1 + zᴴ * z).adjugate -/ exact .fun_smul (.inv₀ (by fun_prop) fun z => (GG_u z).ne_zero) (by fun_prop)
  obtain ⟨G, eG, cG⟩ : ∃ G, (∀ r, dq (Pz E.K E.F E.u r) q = G r) ∧ Continuous G := ⟨_, fun _ => rfl, by
    --> ⊢ Continuous fun x => dq (Pz E.K E.F E.u x) q
    have := cg.comp cz
    --> this : Continuous ((fun z => (1 + zᴴ * z)⁻¹) ∘ zz E.K E.F E.u)
    exact (continuous_const.mul (((continuous_const.sub cz).mul (this.mul continuous_const)).mul (by fun_prop))).matrix_trace⟩
  simp only [eG]
  --> ⊢ EU k0 (fun y => ‖G fun x => rh x y‖ ^ 2) (↑N * (c + c) ^ 2)
  refine ⟨_, chi _ _, poincare k0 (H := fun i y => G fun p => ∑ j ∈ univ.erase i, ch p (y j)) (by fun_prop) (fun i => by fun_prop) (by simp [rh_perm])
    (fun i y x => congrArg G (funext fun p => sum_congr rfl fun j m => by simp [ne_of_mem_erase m])) (fun i y => ?_) ?_⟩
  --> i : Fin N;  y : Fin N → Tor
  --> ⊢ ‖(G fun x => rh x y) - G fun p => ∑ j ∈ univ.erase i, ch p (y j)‖ ≤ c + c
  · simp only [← eG, dq, ← Matrix.trace_sub, ← mul_sub]
    --> ⊢ ‖(Eq' E.K q * ((Pz E.K E.F E.u fun x => rh x y) - Pz E.K E.F E.u …)).trace‖ ≤ c + c
    exact (nil_z ..).tn (nil_z ..) (by convert tn (y i); ext; simp [zz, rh]; ring) _ (Eq_ct q)
  --> ⊢ ∫ (y : Fin N → Tor), (G fun x => rh x y) * ↑(dens k0 y) ∂TM N = 0
  have k (r) : HI (TM M) (fun y => rh q y * (‖Ph (WW E.K k1 E.u r) y‖ ^ 2 : ℝ)) (G r) := (BO_nz e r).elim fun _ h => (h.1.rh h.2 q 0).1.to (eG r)
  have i := chi (TM N) fun y => G (rh · y) * dens k0 y
  --> i : HI (TM N) (fun y => (G fun x => rh x y) * ↑(dens k0 y)) (∫ (x : Fin N → Tor), (G fun x_1 => rh x_1 x) * ↑(dens k0 x) ∂TM N)
  refine ((hconst tm _).uq (((ch_hi q).cm _).cg fun s => (i.mc (ch q s)).uq ((i.mp (measurePreserving_add_right _ fun _ => s)).cg fun X => ?_))).trans (by simp [n])
  --> s : Tor;  X : Fin N → Tor
  --> ⊢ (G fun x => rh x (X + fun x => s)) * ↑(dens k0 (X + fun x => s)) = (G fun x => rh x X) * ↑(dens k0 X) * ch q s
  rw [dens_add, mul_right_comm]; congr 1
  --> ⊢ (G fun x => rh x (X + fun x => s)) = (G fun x => rh x X) * ch q s
  exact ((k _).mp (measurePreserving_add_right _ fun _ => s)).uq (((k _).mc _).cg fun Y => by rw [Ph_add e, rh_add]; /-> Y : Fin M → Tor  ⊢ rh q Y * ↑(‖Ph (WW E.K k1 E.u fun x => rh x X) Y‖ ^ 2) * ch q s = rh q Y * ch q s * ↑(‖Ph (WW E.K k1 E.u fun x => rh x X) Y‖ ^ 2) -/ ring)
end Jel
end

/-! ## Geo -/
noncomputable section
open MeasureTheory Real Finset ComplexConjugate Filter Topology
open scoped RealInnerProductSpace SchwartzMap Matrix
namespace Jel
lemma map_sq : (volume : Measure ℂ).map (‖·‖ ^ 2) = ENNReal.ofReal π • volume.restrict (Set.Ici 0) := by
  have k (a : ℝ) : (ENNReal.ofReal π • volume.restrict (Set.Ici 0)) (Set.Iic a) = (volume : Measure ℂ).map (‖·‖ ^ 2) (Set.Iic a) := by
    rw [Measure.map_apply (by fun_prop) measurableSet_Iic]
    --> ⊢ (ENNReal.ofReal π • volume.restrict (Set.Ici 0)) (Set.Iic a) = volume ((fun x => ‖x‖ ^ 2) ⁻¹' Set.Iic a)
    rcases lt_or_ge a 0 with h | h
    --> h : a < 0
    · rw [show (‖·‖ ^ 2 : ℂ → ℝ) ⁻¹' Set.Iic a = ∅ by ext; simpa using h.trans_le (sq_nonneg _)]; /-> ⊢ (ENNReal.ofReal π • volume.restrict (Set.Ici 0)) (Set.Iic a) = volume ∅ -/ simp [Set.Iic_inter_Ici, h]
    --> h : 0 ≤ a
    · rw [show (‖·‖ ^ 2 : ℂ → ℝ) ⁻¹' Set.Iic a = Metric.closedBall 0 √a by ext; /-> x✝ : ℂ  ⊢ x✝ ∈ (fun x => ‖x‖ ^ 2) ⁻¹' Set.Iic a ↔ x✝ ∈ Metric.closedBall 0 √a -/ simp [le_sqrt, h]]
      --> ⊢ (ENNReal.ofReal π • volume.restrict (Set.Ici 0)) (Set.Iic a) = volume (Metric.closedBall 0 √a)
      simp [Set.Iic_inter_Ici, ← ENNReal.ofReal_pow, h, mul_comm, ← ENNReal.ofReal_coe_nnreal]
  have : IsLocallyFiniteMeasure (ENNReal.ofReal π • volume.restrict (Set.Ici (0 : ℝ))) := isLocallyFiniteMeasureSMulNNReal _ _
  refine Measure.ext_of_Ioc _ _ (fun a b l => ?_) |>.symm
  --> a b : ℝ;  l : a < b
  --> ⊢ (ENNReal.ofReal π • volume.restrict (Set.Ici 0)) (Set.Ioc a b) = (Measure.map (fun x => ‖x‖ ^ 2) volume) (Set.Ioc a b)
  rw [← Set.Iic_sdiff_Iic, measure_diff, measure_diff, k, k] <;> simp [l.le, ← k, Set.Iic_inter_Ici, ENNReal.mul_eq_top]
lemma slice (q : Space) {T : Set (ℝ × ℝ)} (m : MeasurableSet T) : volume {x : Space | (‖x‖ ^ 2, ‖x - q‖ ^ 2) ∈ T} =
    ENNReal.ofReal π * (volume.prod volume) {p : ℝ × ℝ | p.1 ^ 2 ≤ p.2 ∧ (p.2, p.2 - 2 * ‖q‖ * p.1 + ‖q‖ ^ 2) ∈ T} := by
  obtain ⟨e, h⟩ : ∃ e : Space ≃ₗᵢ[ℝ] WithLp 2 (ℝ × ℂ), e q = .toLp 2 (‖q‖, 0) := by
    let e : Space ≃ₗᵢ[ℝ] _ := ((stdOrthonormalBasis ℝ (WithLp 2 (ℝ × ℂ))).reindex (finCongr (by simp [(WithLp.linearEquiv 2 ℝ (ℝ × ℂ)).finrank_eq]))).repr.symm
    exact ⟨e.trans (ℝ ∙ (e q - .toLp 2 (‖q‖, 0)))ᗮ.reflection, Submodule.reflection_sub (v := e q) (w := .toLp 2 (‖q‖, 0)) (by simp)⟩
  have a := ((MeasurePreserving.id volume).prod ⟨by fun_prop, map_sq⟩).comp ((WithLp.volume_preserving_ofLp ℝ ℂ).comp e.measurePreserving)
  --> a : MeasurePreserving ((Prod.map id fun x => ‖x‖ ^ 2) ∘ WithLp.ofLp ∘ ⇑e) volume (volume.prod (ENNReal.ofReal π • volume.restrict (Set.Ici 0)))
  have b := (MeasurePreserving.id volume).skew_product (g := fun x y : ℝ => x ^ 2 + y) (by fun_prop) (.of_forall fun k => (measurePreserving_add_left volume _).map_eq)
  --> b : MeasurePreserving (fun p => (id p.1, p.1 ^ 2 + p.2)) (volume.prod volume) (volume.prod volume)
  have mm : MeasurableSet {p : ℝ × ℝ | (p.1 ^ 2 + p.2, p.1 ^ 2 + p.2 - 2 * ‖q‖ * p.1 + ‖q‖ ^ 2) ∈ T} := m.preimage (by fun_prop)
  refine Eq.trans (congrArg _ ?_) ((a.measure_preimage mm.nullMeasurableSet).trans ?_)
  --> ⊢ {x | (‖x‖ ^ 2, ‖x - q‖ ^ 2) ∈ T} = (Prod.map id fun x => ‖x‖ ^ 2) ∘ WithLp.ofLp ∘ ⇑e ⁻¹' {p | (p.1 ^ 2 + p.2, p.1 ^ 2 + p.2 - 2 * ‖q‖ * p.1 + ‖q‖ ^ 2) ∈ T}
  · ext x; rw [Set.mem_setOf, norm_sub_sq_real, ← e.inner_map_map, h, ← e.norm_map x, WithLp.prod_norm_sq_eq_of_L2]; /-> x : Space  ⊢ (‖(e x).fst‖ ^ 2 + ‖(e x).snd‖ ^ 2, ‖(e x).fst‖ ^ 2 + ‖(e x).snd‖ ^ 2 - 2 * ⟪e x, WithLp.toLp 2 (‖q‖, 0)⟫ + ‖q‖ ^ 2) ∈ T ↔ x ∈ … -/ simp [mul_assoc]
  --> ⊢ (volume.prod (ENNReal.ofReal π • volume.restrict (Set.Ici 0))) {p | (p.1 ^ 2 + p.2, p.1 ^ 2 + p.2 - 2 * ‖q‖ * p.1 + ‖q‖ ^ 2) ∈ T} = …
  rw [← b.measure_preimage, Measure.prod_smul_right]
  --> ⊢ (ENNReal.ofReal π • volume.prod (volume.restrict (Set.Ici 0))) … = ENNReal.ofReal π * (volume.prod volume) ((fun p => (id p.1, p.1 ^ 2 + p.2)) ⁻¹' …)
  · nth_rw 1 [← Measure.restrict_univ (μ := volume)]
    --> ⊢ (ENNReal.ofReal π • (volume.restrict Set.univ).prod (volume.restrict (Set.Ici 0))) … = …
    rw [Measure.prod_restrict, Measure.smul_apply, Measure.restrict_apply mm, smul_eq_mul]; congr 2; ext; /-> x✝ : ℝ × ℝ  ⊢ x✝ ∈ … ∩ Set.univ ×ˢ Set.Ici 0 ↔ x✝ ∈ (fun p => (id p.1, p.1 ^ 2 + p.2)) ⁻¹' … -/ simp [and_comm]
  --> ⊢ NullMeasurableSet {p | p.1 ^ 2 ≤ p.2 ∧ (p.2, p.2 - 2 * ‖q‖ * p.1 + ‖q‖ ^ 2) ∈ T} (volume.prod volume)
  · exact ((measurableSet_le (f := fun p : ℝ × ℝ => p.1 ^ 2) (by fun_prop) measurable_snd).inter (m.preimage (f := fun p : ℝ × ℝ => (p.2, p.2 - 2 * ‖q‖ * p.1 + ‖q‖ ^ 2)) (by fun_prop))).nullMeasurableSet
def lens (p d : ℝ) := (4 * p + d) * max (2 * p - d) 0 ^ 2 / 16
variable {p d a b c R e : ℝ} {S : Finset Z3}
lemma lens_nn (h : 0 ≤ p) (k : 0 ≤ d) : 0 ≤ lens p d := by unfold lens; /-> ⊢ 0 ≤ (4 * p + d) * max (2 * p - d) 0 ^ 2 / 16 -/ positivity
lemma lens0 (h : 0 ≤ p) : lens p 0 = p ^ 3 := by simp [lens, h]; /-> ⊢ 4 * p * (2 * p) ^ 2 / 16 = p ^ 3 -/ ring
lemma lens_anti (h : 0 ≤ p) (k : 0 ≤ a) (l : a ≤ b) : lens p b ≤ lens p a := by
  rcases le_total (2 * p) b with m | m
  --> m : 2 * p ≤ b
  · exact le_trans (by simp [lens, m]) (lens_nn h k)
  --> m : b ≤ 2 * p
  rw [lens, lens, max_eq_left (by linarith), max_eq_left (by linarith)]
  --> ⊢ (4 * p + b) * (2 * p - b) ^ 2 / 16 ≤ (4 * p + a) * (2 * p - a) ^ 2 / 16
  linarith [mul_nonneg (sub_nonneg.2 l) (show 0 ≤ 12 * p ^ 2 - a ^ 2 - a * b - b ^ 2 by nlinarith)]
lemma vol_lens (h : 0 ≤ p) (q : Space) : volume {x : Space | ‖x‖ ≤ p ∧ ‖x - q‖ ≤ p} = .ofReal (4 * π / 3 * lens p ‖q‖) := by
  have := slice q (measurableSet_Iic (a := (p ^ 2, p ^ 2)))
  --> this : volume {x | (‖x‖ ^ 2, ‖x - q‖ ^ 2) ∈ Set.Iic (p ^ 2, p ^ 2)} = ENNReal.ofReal π * (volume.prod volume) {p_1 | p_1.1 ^ 2 ≤ p_1.2 ∧ (p_1.2, p_1.2 - 2 * ‖q‖ * p_1.1 + ‖q‖ ^ 2) ∈ Set.Iic (p ^ 2, p ^ 2)}
  simp only [Set.mem_Iic, Prod.mk_le_mk, sq_le_sq₀ (norm_nonneg _) h] at this
  --> this : volume {x | ‖x‖ ≤ p ∧ ‖x - q‖ ≤ p} = ENNReal.ofReal π * (volume.prod volume) {p_1 | p_1.1 ^ 2 ≤ p_1.2 ∧ p_1.2 ≤ p ^ 2 ∧ p_1.2 - 2 * ‖q‖ * p_1.1 + ‖q‖ ^ 2 ≤ p ^ 2}
  rw [this, Measure.prod_apply (by measurability), show 4 * π / 3 * lens p ‖q‖ = π * (4 / 3 * lens p ‖q‖) by ring, ENNReal.ofReal_mul pi_pos.le]; congr 1
  --> ⊢ ∫⁻ (x : ℝ), volume (Prod.mk x ⁻¹' {p_1 | p_1.1 ^ 2 ≤ p_1.2 ∧ p_1.2 ≤ p ^ 2 ∧ p_1.2 - 2 * ‖q‖ * p_1.1 + ‖q‖ ^ 2 ≤ p ^ 2}) = ENNReal.ofReal (4 / 3 * lens p ‖q‖)
  have d0 := norm_nonneg q; generalize ‖q‖ = d at *
  --> d : ℝ
  --> this : volume {x | ‖x‖ ≤ p ∧ ‖x - q‖ ≤ p} = ENNReal.ofReal π * (volume.prod volume) {p_1 | p_1.1 ^ 2 ≤ p_1.2 ∧ p_1.2 ≤ p ^ 2 ∧ p_1.2 - 2 * d * p_1.1 + d ^ 2 ≤ p ^ 2}
  --> d0 : 0 ≤ d
  --> ⊢ ∫⁻ (x : ℝ), volume (Prod.mk x ⁻¹' {p_1 | p_1.1 ^ 2 ≤ p_1.2 ∧ p_1.2 ≤ p ^ 2 ∧ p_1.2 - 2 * d * p_1.1 + d ^ 2 ≤ p ^ 2}) = ENNReal.ofReal (4 / 3 * lens p d)
  let f (z : ℝ) := min (p ^ 2) (p ^ 2 - d ^ 2 + 2 * d * z) - z ^ 2
  refine (lintegral_congr (g := fun z => .ofReal (f z)) fun z => Eq.trans (congrArg _ (by ext; simp; grind)) volume_Icc).trans ?_
  --> ⊢ ∫⁻ (a : ℝ), ENNReal.ofReal (f a) = ENNReal.ofReal (4 / 3 * lens p d)
  rw [← setLIntegral_eq_of_support_subset (s := Set.Ioc (d - p) p) fun z k => by simp [f] at k; /-> z : ℝ;  k : z ^ 2 < p ^ 2 ∧ z ^ 2 < p ^ 2 - d ^ 2 + 2 * d * z  ⊢ z ∈ Set.Ioc (d - p) p -/ constructor <;> nlinarith]
  --> ⊢ ∫⁻ (x : ℝ) in Set.Ioc (d - p) p, ENNReal.ofReal (f x) = ENNReal.ofReal (4 / 3 * lens p d)
  rcases le_total (2 * p) d with m | m
  --> m : 2 * p ≤ d
  · rw [Set.Ioc_eq_empty (by linarith)]; /-> ⊢ ∫⁻ (x : ℝ) in ∅, ENNReal.ofReal (f x) = ENNReal.ofReal (4 / 3 * lens p d) -/ simp [lens, m]
  --> m : d ≤ 2 * p
  have c : Continuous f := by fun_prop
  rw [← ofReal_integral_eq_lintegral_ofReal c.integrableOn_Ioc (ae_restrict_of_forall_mem measurableSet_Ioc fun z ⟨_, _⟩ => by simp [f]; /-> z : ℝ;  x✝ : z ∈ Set.Ioc (d - p) p;  left✝ : d - p < z;  right✝ : z ≤ p  ⊢ z ^ 2 ≤ p ^ 2 ∧ z ^ 2 ≤ p ^ 2 - d ^ 2 + 2 * d * z -/ constructor <;> nlinarith),
    ← intervalIntegral.integral_of_le (by linarith), ← intervalIntegral.integral_add_adjacent_intervals (b := d / 2) (c.intervalIntegrable ..) (c.intervalIntegrable ..),
    intervalIntegral.integral_congr (g := fun z => p ^ 2 - (z - d) ^ 2), intervalIntegral.integral_congr (f := f) (g := fun z => p ^ 2 - z ^ 2), intervalIntegral.integral_comp_sub_right fun z => p ^ 2 - z ^ 2]
  --> ⊢ ENNReal.ofReal ((∫ (x : ℝ) in d - p - d..d / 2 - d, p ^ 2 - x ^ 2) + ∫ (x : ℝ) in d / 2..p, p ^ 2 - x ^ 2) = ENNReal.ofReal (4 / 3 * lens p d)
  · congr 1; simp [lens, m]; /-> ⊢ (d / 2 - d + p) * p ^ 2 - ((d / 2 - d) ^ 3 - (-p) ^ 3) / (2 + 1) + ((p - d / 2) * p ^ 2 - (p ^ 3 - (d / 2) ^ 3) / (2 + 1)) = 4 / 3 * ((4 * p + d) * (2 * p - d) ^ 2 / 16) -/ ring
  --> ⊢ Set.EqOn f (fun z => p ^ 2 - z ^ 2) (Set.uIcc (d / 2) p)
  all_goals intro z k; rw [Set.uIcc_of_le (by linarith)] at k; simp only [f]
  --> z : ℝ;  k : z ∈ Set.Icc (d / 2) p  ⊢ min (p ^ 2) (p ^ 2 - d ^ 2 + 2 * d * z) - z ^ 2 = p ^ 2 - z ^ 2
  · rw [min_eq_left (by nlinarith [k.1])]
  --> z : ℝ;  k : z ∈ Set.Icc (d - p) (d / 2)
  --> ⊢ min (p ^ 2) (p ^ 2 - d ^ 2 + 2 * d * z) - z ^ 2 = p ^ 2 - (z - d) ^ 2
  · rw [min_eq_right (by nlinarith [k.2])]; /-> ⊢ p ^ 2 - d ^ 2 + 2 * d * z - z ^ 2 = p ^ 2 - (z - d) ^ 2 -/ ring
lemma vol_bi {q : Space} (h : 0 < ‖q‖) (l : c ≤ d) : volume {x : Space | (‖x‖ ^ 2, ‖x - q‖ ^ 2) ∈ Set.Icc (a, c) (b, d)} ≤ .ofReal (π * ((d - c) / (2 * ‖q‖) * (b - a))) := by
  rw [slice q measurableSet_Icc, Measure.prod_apply_symm (by simp only [Set.mem_Icc, Prod.mk_le_mk]; measurability), ENNReal.ofReal_mul pi_pos.le, ENNReal.ofReal_mul (by bound), ← volume_Icc, ← lintegral_indicator_const measurableSet_Icc (.ofReal (_ / _))]
  --> ⊢ ENNReal.ofReal π * ∫⁻ (y : ℝ), volume ((fun x => (x, y)) ⁻¹' {p | p.1 ^ 2 ≤ p.2 ∧ (p.2, p.2 - 2 * ‖q‖ * p.1 + ‖q‖ ^ 2) ∈ Set.Icc (a, c) (b, d)}) ≤ ENNReal.ofReal π * ∫⁻ (a_1 : ℝ), (Set.Icc a b).indicator (fun x => ENNReal.ofReal ((d - c) / (2 * ‖q‖))) a_1
  gcongr with s
  --> s : ℝ  ⊢ volume ((fun x => (x, s)) ⁻¹' …) ≤ (Set.Icc a b).indicator … s
  by_cases m : s ∈ Set.Icc a b
  --> m : s ∈ Set.Icc a b
  · rw [Set.indicator_of_mem m]
    --> ⊢ volume ((fun x => (x, s)) ⁻¹' {p | p.1 ^ 2 ≤ p.2 ∧ (p.2, p.2 - 2 * ‖q‖ * p.1 + ‖q‖ ^ 2) ∈ Set.Icc (a, c) (b, d)}) ≤ ENNReal.ofReal ((d - c) / (2 * ‖q‖))
    refine (measure_mono (t := Set.Icc ((s + ‖q‖ ^ 2 - d) / (2 * ‖q‖)) ((s + ‖q‖ ^ 2 - c) / (2 * ‖q‖))) fun z k => ?_).trans_eq (by rw [volume_Icc]; /-> ⊢ ENNReal.ofReal ((s + ‖q‖ ^ 2 - c) / (2 * ‖q‖) - (s + ‖q‖ ^ 2 - d) / (2 * ‖q‖)) = … -/ ring_nf)
    --> z : ℝ
    --> k : z ∈ (fun x => (x, s)) ⁻¹' {p | p.1 ^ 2 ≤ p.2 ∧ (p.2, p.2 - 2 * ‖q‖ * p.1 + ‖q‖ ^ 2) ∈ Set.Icc (a, c) (b, d)}
    --> ⊢ z ∈ Set.Icc ((s + ‖q‖ ^ 2 - d) / (2 * ‖q‖)) ((s + ‖q‖ ^ 2 - c) / (2 * ‖q‖))
    simp at k; /-> k : z ^ 2 ≤ s ∧ (a ≤ s ∧ c ≤ s - 2 * ‖q‖ * z + ‖q‖ ^ 2) ∧ s ≤ b ∧ s - 2 * ‖q‖ * z + ‖q‖ ^ 2 ≤ d -/ constructor <;> field_simp <;> linarith
  --> m : s ∉ Set.Icc a b
  · exact (measure_mono (t := ∅) fun z k => m ⟨k.2.1.1, k.2.2.1⟩).trans (by simp)
def zx (R : ℝ) (k : Z3) : Space := R⁻¹ • zs k
def nx (R : ℝ) (k : Z3) := ‖zx R k‖
def n0 (R : ℝ) := 4 * π / 3 * R ^ 3
lemma zx_sub (j k) : zx R (j - k) = zx R j - zx R k := by simp [zx, smul_sub]
lemma nx_nn (R k) : 0 ≤ nx R k := norm_nonneg _
lemma nx_neg (k) : nx R (-k) = nx R k := by simp [nx, zx]
lemma nx_0 : nx R 0 = 0 := by simp [nx, zx]
lemma nx_sub (R j k) : nx R (j - k) ≤ nx R j + nx R k ∧ nx R j ≤ nx R k + nx R (j - k) ∧ nx R k ≤ nx R j + nx R (j - k) := by
  simp only [nx, zx_sub]; /-> ⊢ ‖zx R j - zx R k‖ ≤ ‖zx R j‖ + ‖zx R k‖ ∧ ‖zx R j‖ ≤ ‖zx R k‖ + ‖zx R j - zx R k‖ ∧ ‖zx R k‖ ≤ ‖zx R j‖ + ‖zx R j - zx R k‖ -/ exact ⟨norm_sub_le .., norm_le_insert' .., norm_le_insert ..⟩
def Rs (R e : ℝ) := 0 < R ∧ 2 / R ≤ e
lemma Rs.pos (h : Rs R e) : 0 < e := (div_pos two_pos h.1).trans_le h.2
lemma Rs.n (h : Rs R e) : 0 < n0 R := by have := h.1; unfold n0; /-> this : 0 < R  ⊢ 0 < 4 * π / 3 * R ^ 3 -/ positivity
lemma Rs.fl (h : Rs R e) : ∃ f : Space → Z3, (∀ x q, ‖x - q‖ - e ≤ ‖zx R (f x) - q‖ ∧ ‖zx R (f x) - q‖ ≤ ‖x - q‖ + e) ∧ ∀ S : Finset Z3, volume (f ⁻¹' S) = .ofReal (4 * π / 3 * (#S / n0 R)) := by
  have r := h.1
  --> r : 0 < R
  let g (x : Fin 3 → ℝ) : Z3 := fun a => ⌊x a⌋
  have m : Measurable g := by fun_prop
  refine ⟨fun x => g (R • x).ofLp, fun x q => ?_, fun S => ?_⟩
  --> x q : Space
  --> ⊢ ‖x - q‖ - e ≤ ‖zx R ((fun x => g (R • x).ofLp) x) - q‖ ∧ ‖zx R ((fun x => g (R • x).ofLp) x) - q‖ ≤ ‖x - q‖ + e
  · have k (x : Space) : ‖zs (g x) - x‖ ≤ 2 := abs_le_of_sq_le_sq' (by
      --> ⊢ ‖zs (g x.ofLp) - x‖ ^ 2 ≤ 2 ^ 2
      rw [EuclideanSpace.norm_sq_eq]; refine (sle (g := fun _ => 1) fun a => ?_).trans (by norm_num)
      --> a : Fin 3  ⊢ ‖(zs (g x.ofLp) - x).ofLp a‖ ^ 2 ≤ 1
      rw [← norm_neg]; simp [zs, g, Int.abs_fract, (Int.fract_lt_one _).le]) (by simp) |>.2
    have k := mul_le_mul_of_nonneg_left (k (R • x)) (inv_pos.2 r).le
    --> k : R⁻¹ * ‖zs (g (R • x).ofLp) - R • x‖ ≤ R⁻¹ * 2
    rw [← norm_smul_of_nonneg (by positivity), smul_sub, inv_smul_smul₀ r.ne', ← zx, inv_mul_eq_div, ← sub_sub_sub_cancel_right _ _ q] at k
    --> k : ‖zx R (g (R • x).ofLp) - q - (x - q)‖ ≤ 2 / R
    have := abs_le.1 ((abs_norm_sub_norm_le _ _).trans (k.trans h.2)); /-> this : -e ≤ ‖zx R (g (R • x).ofLp) - q‖ - ‖x - q‖ ∧ ‖zx R (g (R • x).ofLp) - q‖ - ‖x - q‖ ≤ e -/ constructor <;> linarith
  --> S : Finset Z3
  --> ⊢ volume ((fun x => g (R • x).ofLp) ⁻¹' ↑S) = ENNReal.ofReal (4 * π / 3 * (↑(#S) / n0 R))
  have k (k) : g ⁻¹' {k} = Set.univ.pi fun a => Set.Ico (k a : ℝ) (k a + 1) := by ext; /-> x✝ : Fin 3 → ℝ  ⊢ x✝ ∈ g ⁻¹' {k} ↔ x✝ ∈ Set.univ.pi fun a => Set.Ico (↑(k a)) (↑(k a) + 1) -/ simp [g, funext_iff, Int.floor_eq_iff]
  refine (Measure.addHaar_preimage_smul volume r.ne' (WithLp.ofLp ⁻¹' (g ⁻¹' S))).trans ?_
  --> ⊢ ENNReal.ofReal |(R ^ Module.finrank ℝ (WithLp 2 (Fin 3 → ℝ)))⁻¹| * volume (WithLp.ofLp ⁻¹' g ⁻¹' ↑S) = …
  rw [(PiLp.volume_preserving_ofLp _).measure_preimage (m S.measurableSet).nullMeasurableSet, ← sum_measure_preimage_singleton _ fun _ _ => m (by simp),
    show 4 * π / 3 * (#S / n0 R) = (R ^ 3)⁻¹ * #S by unfold n0; field_simp, ENNReal.ofReal_mul' (by simp)]
  --> ⊢ … * ∑ b ∈ S, volume (g ⁻¹' {b}) = ENNReal.ofReal (R ^ 3)⁻¹ * ENNReal.ofReal ↑(#S)
  simp [k, volume_pi_Ico, abs_of_pos r]
lemma Rs.up (h : Rs R e) {A : Set Space} (v : volume A ≤ .ofReal (4 * π / 3 * a)) (n : 0 ≤ a) (s : ∀ k ∈ S, ∀ x, (∀ q, ‖x - q‖ - e ≤ ‖zx R k - q‖ ∧ ‖zx R k - q‖ ≤ ‖x - q‖ + e) → x ∈ A) : #S ≤ n0 R * a := by
  obtain ⟨f, l, k⟩ := h.fl
  --> f : Space → Z3;  l : ∀ (x q : Space), ‖x - q‖ - e ≤ ‖zx R (f x) - q‖ ∧ ‖zx R (f x) - q‖ ≤ ‖x - q‖ + e
  --> k : ∀ (S : Finset Z3), volume (f ⁻¹' ↑S) = ENNReal.ofReal (4 * π / 3 * (↑(#S) / n0 R))
  have := (measure_mono (s := f ⁻¹' S) fun x m => s _ m x (l x)).trans v
  --> this : volume (f ⁻¹' ↑S) ≤ ENNReal.ofReal (4 * π / 3 * a)
  rwa [k, ENNReal.ofReal_le_ofReal_iff (by positivity), mul_le_mul_iff_right₀ (by positivity), div_le_iff₀' h.n] at this
lemma Rs.lo (h : Rs R e) {A : Set Space} (v : volume A = .ofReal (4 * π / 3 * a)) (s : ∀ x ∈ A, ∀ k, (∀ q, ‖x - q‖ - e ≤ ‖zx R k - q‖ ∧ ‖zx R k - q‖ ≤ ‖x - q‖ + e) → k ∈ S) : n0 R * a ≤ #S := by
  obtain ⟨f, l, k⟩ := h.fl
  --> f : Space → Z3;  l : ∀ (x q : Space), ‖x - q‖ - e ≤ ‖zx R (f x) - q‖ ∧ ‖zx R (f x) - q‖ ≤ ‖x - q‖ + e
  --> k : ∀ (S : Finset Z3), volume (f ⁻¹' ↑S) = ENNReal.ofReal (4 * π / 3 * (↑(#S) / n0 R))
  have := h.n
  --> this : 0 < n0 R
  have := v.ge.trans (measure_mono (t := f ⁻¹' S) fun x m => s _ m _ (l x))
  --> this : ENNReal.ofReal (4 * π / 3 * a) ≤ volume (f ⁻¹' ↑S)
  rwa [k, ENNReal.ofReal_le_ofReal_iff (by positivity), mul_le_mul_iff_right₀ (by positivity), le_div_iff₀' h.n] at this
lemma vol_sh (h : 0 ≤ a) (k : 0 ≤ b) : volume {x : Space | a ≤ ‖x‖ ∧ ‖x‖ ≤ b} = .ofReal (4 * π / 3 * (b ^ 3 - a ^ 3)) := by
  rcases lt_or_ge b a with l | l
  --> l : b < a
  · rw [ENNReal.ofReal_of_nonpos (by grw [l]; simp)]; /-> ⊢ volume {x | a ≤ ‖x‖ ∧ ‖x‖ ≤ b} = 0 -/ exact measure_mono_null (fun x m => l.not_ge (m.1.trans m.2)) measure_empty
  --> l : a ≤ b
  rw [show {x : Space | a ≤ ‖x‖ ∧ ‖x‖ ≤ b} = Metric.closedBall 0 b \ Metric.ball 0 a by ext; simp [and_comm], measure_diff ((Metric.ball_subset_ball l).trans Metric.ball_subset_closedBall) measurableSet_ball.nullMeasurableSet measure_ball_lt_top.ne]
  --> ⊢ volume (Metric.closedBall 0 b) - volume (Metric.ball 0 a) = ENNReal.ofReal (4 * π / 3 * (b ^ 3 - a ^ 3))
  simp (disch := positivity) only [EuclideanSpace.volume_closedBall_fin_three, EuclideanSpace.volume_ball_fin_three, ← ENNReal.ofReal_pow, ← ENNReal.ofReal_mul, ← ENNReal.ofReal_sub]; /-> ⊢ ENNReal.ofReal (b ^ 3 * (π * 4 / 3) - a ^ 3 * (π * 4 / 3)) = ENNReal.ofReal (4 * π / 3 * (b ^ 3 - a ^ 3)) -/ ring_nf
lemma Rs.shu (h : Rs R e) (a0 : 0 ≤ a) (l : a ≤ b) (s : ∀ k ∈ S, a ≤ nx R k ∧ nx R k ≤ b) : #S ≤ n0 R * ((b + e) ^ 3 - max (a - e) 0 ^ 3) := by
  have := h.pos
  --> this : 0 < e
  refine h.up (vol_sh (by simp) (by linarith)).le (by rw [sub_nonneg]; gcongr; grind) fun k m x l => ?_
  --> k : Z3;  m : k ∈ S;  x : Space
  --> l : ∀ (q : Space), ‖x - q‖ - e ≤ ‖zx R k - q‖ ∧ ‖zx R k - q‖ ≤ ‖x - q‖ + e
  --> ⊢ x ∈ {x | max (a - e) 0 ≤ ‖x‖ ∧ ‖x‖ ≤ b + e}
  have := s k m; have := l 0; have := norm_nonneg x; simp only [sub_zero, nx] at *; /-> s : ∀ k ∈ S, a ≤ ‖zx R k‖ ∧ ‖zx R k‖ ≤ b;  this✝¹ : a ≤ ‖zx R k‖ ∧ ‖zx R k‖ ≤ b;  this✝ : 0 ≤ ‖x‖;  this : ‖x‖ - e ≤ ‖zx R k‖ ∧ ‖zx R k‖ ≤ ‖x‖ + e -/ grind
lemma Rs.shl (h : Rs R e) (a0 : 0 ≤ a) (l : 0 ≤ b) (s : ∀ k, a - e ≤ nx R k → nx R k ≤ b + e → k ∈ S) : n0 R * (b ^ 3 - a ^ 3) ≤ #S :=
  h.lo (vol_sh a0 l) fun x ⟨_, _⟩ k l => by have := l 0; simp only [sub_zero] at this; /-> this : ‖x‖ - e ≤ ‖zx R k‖ ∧ ‖zx R k‖ ≤ ‖x‖ + e  ⊢ k ∈ S -/ apply s <;> unfold nx <;> linarith
lemma Rs.bi (h : Rs R e) (a0 : 0 ≤ a) (l : a ≤ b) (c0 : 0 ≤ c) (m : c ≤ d) {q} (p0 : 0 < p) (pq : p ≤ nx R q) (s : ∀ k ∈ S, (a ≤ nx R k ∧ nx R k ≤ b) ∧ c ≤ nx R (q - k) ∧ nx R (q - k) ≤ d) :
    #S ≤ n0 R * (0.375 * ((b + e) ^ 2 - max (a - e) 0 ^ 2) * ((d + e) ^ 2 - max (c - e) 0 ^ 2) / p) := by
  have := h.pos
  --> this : 0 < e
  have k {a b : ℝ} (a0 : 0 ≤ a) (l : a ≤ b) : max (a - e) 0 ^ 2 ≤ (b + e) ^ 2 := by gcongr; /-> ⊢ max (a - e) 0 ≤ b + e -/ grind
  have := sub_nonneg.2 (k a0 l); have := sub_nonneg.2 (k c0 m)
  --> this✝ : 0 ≤ (b + e) ^ 2 - max (a - e) 0 ^ 2;  this : 0 ≤ (d + e) ^ 2 - max (c - e) 0 ^ 2
  refine h.up ((vol_bi (a := max (a - e) 0 ^ 2) (b := (b + e) ^ 2) (p0.trans_le pq) (k c0 m)).trans (ENNReal.ofReal_le_ofReal (by grw [← nx, ← pq]; apply le_of_eq; ring))) (by positivity) fun k m x l => ?_
  --> k : Z3;  m : k ∈ S;  x : Space
  --> l : ∀ (q : Space), ‖x - q‖ - e ≤ ‖zx R k - q‖ ∧ ‖zx R k - q‖ ≤ ‖x - q‖ + e
  --> ⊢ x ∈ {x | (‖x‖ ^ 2, ‖x - zx R q‖ ^ 2) ∈ Set.Icc (max (a - e) 0 ^ 2, max (c - e) 0 ^ 2) ((b + e) ^ 2, (d + e) ^ 2)}
  have s := s k m; have l0 := l 0; have l := l (zx R q)
  --> s : (a ≤ nx R k ∧ nx R k ≤ b) ∧ c ≤ nx R (q - k) ∧ nx R (q - k) ≤ d
  --> l0 : ‖x - 0‖ - e ≤ ‖zx R k - 0‖ ∧ ‖zx R k - 0‖ ≤ ‖x - 0‖ + e
  --> l : ‖x - zx R q‖ - e ≤ ‖zx R k - zx R q‖ ∧ ‖zx R k - zx R q‖ ≤ ‖x - zx R q‖ + e
  simp only [sub_zero, nx, zx_sub, norm_sub_rev (zx R q)] at s l0
  --> s : (a ≤ ‖zx R k‖ ∧ ‖zx R k‖ ≤ b) ∧ c ≤ ‖zx R k - zx R q‖ ∧ ‖zx R k - zx R q‖ ≤ d
  --> l0 : ‖x‖ - e ≤ ‖zx R k‖ ∧ ‖zx R k‖ ≤ ‖x‖ + e
  refine ⟨⟨?_, ?_⟩, ?_, ?_⟩ <;> dsimp only <;> gcongr <;> first | linarith | exact max_le (by linarith) (norm_nonneg _)
def eta : ℝ := 0.00000000000000000001
def Sea (R p : ℝ) (S : Finset Z3) := (∀ k ∈ S, nx R k ≤ p + eta) ∧ ∀ k, nx R k ≤ p - eta → k ∈ S
def ov (S : Finset Z3) (q : Z3) := ∑ k ∈ S, oc S (k - q)
lemma Sea.ov (s : Sea R p S) (h : Rs R eta) (l : 2 * eta ≤ p) (q) (a0 : 0 ≤ a) (m : a ≤ nx R q ∧ nx R q ≤ b) : n0 R * lens (p - 2 * eta) b ≤ ov S q ∧ ov S q ≤ n0 R * lens (p + 2 * eta) a := by
  have := h.pos; have := h.n
  --> this✝ : 0 < eta;  this : 0 < n0 R
  have p1 := sub_nonneg.2 l; have p2 : 0 ≤ p + 2 * eta := by linarith
  --> p1 : 0 ≤ p - 2 * eta
  grw [lens_anti p1 (nx_nn ..) m.2, ← lens_anti p2 a0 m.1]
  --> ⊢ n0 R * lens (p - 2 * eta) (nx R q) ≤ Jel.ov S q ∧ Jel.ov S q ≤ n0 R * lens (p + 2 * eta) (nx R q)
  simp only [Jel.ov, oc, sum_boole]
  --> ⊢ n0 R * lens (p - 2 * eta) (nx R q) ≤ ↑(#({x ∈ S | x - q ∈ S})) ∧ ↑(#({x ∈ S | x - q ∈ S})) ≤ n0 R * lens (p + 2 * eta) (nx R q)
  refine ⟨h.lo (vol_lens p1 _) fun x ⟨_, _⟩ k l => ?_, h.up (vol_lens p2 _).le (lens_nn p2 (nx_nn ..)) fun k m x l => ?_⟩ <;> have l0 := l 0 <;> have l := l (zx R q) <;> simp only [sub_zero, ← zx_sub, ← nx.eq_1] at l l0
  --> x : Space;  x✝ : x ∈ {x | ‖x‖ ≤ p - 2 * eta ∧ ‖x - zx R q‖ ≤ p - 2 * eta};  k : Z3
  --> l✝ : ∀ (q : Space), ‖x - q‖ - eta ≤ ‖zx R k - q‖ ∧ ‖zx R k - q‖ ≤ ‖x - q‖ + eta
  --> left✝ : ‖x‖ ≤ p - 2 * eta;  right✝ : ‖x - zx R q‖ ≤ p - 2 * eta
  --> l : ‖x - zx R q‖ - eta ≤ nx R (k - q) ∧ nx R (k - q) ≤ ‖x - zx R q‖ + eta
  --> l0 : ‖x‖ - eta ≤ nx R k ∧ nx R k ≤ ‖x‖ + eta  ⊢ k ∈ {x ∈ S | x - q ∈ S}
  · exact mem_filter.2 ⟨s.2 _ (by linarith), s.2 _ (by linarith)⟩
  --> k : Z3;  m : k ∈ {x ∈ S | x - q ∈ S};  x : Space
  --> l✝ : ∀ (q : Space), ‖x - q‖ - eta ≤ ‖zx R k - q‖ ∧ ‖zx R k - q‖ ≤ ‖x - q‖ + eta
  --> l : ‖x - zx R q‖ - eta ≤ nx R (k - q) ∧ nx R (k - q) ≤ ‖x - zx R q‖ + eta
  --> l0 : ‖x‖ - eta ≤ nx R k ∧ nx R k ≤ ‖x‖ + eta
  --> ⊢ x ∈ {x | ‖x‖ ≤ p + 2 * eta ∧ ‖x - zx R q‖ ≤ p + 2 * eta}
  · rw [mem_filter] at m; /-> m : k ∈ S ∧ k - q ∈ S -/ constructor <;> linarith [s.1 _ m.1, s.1 _ m.2]
lemma ov0 (S) : ov S 0 = #S := by simp [ov, oc]
lemma Sea.card (s : Sea R p S) (h : Rs R eta) (l : 2 * eta ≤ p) : n0 R * (p - 2 * eta) ^ 3 ≤ #S ∧ #S ≤ n0 R * (p + 2 * eta) ^ 3 := by
  rw [← ov0, ← lens0 (by linarith), ← lens0 (by linarith [h.pos])]; /-> ⊢ n0 R * lens (p - 2 * eta) 0 ≤ Jel.ov S 0 ∧ Jel.ov S 0 ≤ n0 R * lens (p + 2 * eta) 0 -/ exact s.ov h l 0 le_rfl (by simp [nx_0])
lemma ex_ball (r : 0 < R) (p) : ∃ S : Finset Z3, ∀ k, k ∈ S ↔ nx R k ≤ p := by
  refine ⟨{k ∈ Fintype.piFinset fun _ : Fin 3 => Icc (-⌊R * p⌋) ⌊R * p⌋ | nx R k ≤ p}, fun k => ?_⟩
  --> k : Z3  ⊢ k ∈ {k ∈ Fintype.piFinset fun x => Icc (-⌊R * p⌋) ⌊R * p⌋ | nx R k ≤ p} ↔ nx R k ≤ p
  simp only [mem_filter, and_iff_right_iff_imp, Fintype.mem_piFinset, mem_Icc, ← abs_le]
  --> ⊢ nx R k ≤ p → ∀ (a : Fin 3), |k a| ≤ ⌊R * p⌋
  rw [nx, zx, norm_smul_of_nonneg (by positivity), inv_mul_le_iff₀ r]
  --> ⊢ ‖zs k‖ ≤ R * p → ∀ (a : Fin 3), |k a| ≤ ⌊R * p⌋
  exact fun l a => Int.le_floor.2 (le_trans (by simp [zs]) ((PiLp.norm_apply_le _ a).trans l))
lemma ball_sea (h : ∀ k, k ∈ S ↔ nx R k ≤ p) : Sea R p S := by simp only [Sea, h, eta]; /-> ⊢ (∀ (k : Z3), nx R k ≤ p → nx R k ≤ p + 1e-20) ∧ ∀ (k : Z3), nx R k ≤ p - 1e-20 → nx R k ≤ p -/ constructor <;> intros <;> linarith
lemma zs_sq (k) : ‖zs k‖ ^ 2 = (∑ a, (k a).natAbs ^ 2 : ℕ) := by simp [EuclideanSpace.norm_sq_eq, zs]
lemma ex_sorted (m : ℕ) : ∃ (S : Finset Z3) (t : Z3), #S = m ∧ ‖zs t‖ ≤ 1 ∧ (∀ k ∈ S, t - k ∈ S) ∧ (∀ k, t - k = k → k ∈ S) ∧ ∀ k ∈ S, ∀ j ∉ S, ‖zs (t - k - k)‖ ≤ ‖zs (t - j - j)‖ := by
  induction m using Nat.twoStepInduction with
  --> ⊢ ∃ S t, #S = 0 ∧ …
  | zero => exact ⟨∅, ![1, 0, 0], rfl, by simp [EuclideanSpace.norm_eq, zs, Fin.sum_univ_three], by simp, fun k h => by have : 1 - k 0 = k 0 := congrFun h 0; omega, by simp⟩
  --> ⊢ ∃ S t, #S = 1 ∧ …
  | one => exact ⟨{0}, 0, by simp [neg_eq_self]⟩
  | more m h _ =>
    --> h : ∃ S t, #S = m ∧ ‖zs t‖ ≤ 1 ∧ (∀ k ∈ S, t - k ∈ S) ∧ (∀ (k : Z3), t - k = k → k ∈ S) ∧ ∀ k ∈ S, ∀ j ∉ S, ‖zs (t - k - k)‖ ≤ ‖zs (t - j - j)‖
    --> a✝ : ∃ S t, #S = m + 1 ∧ ‖zs t‖ ≤ 1 ∧ (∀ k ∈ S, t - k ∈ S) ∧ (∀ (k : Z3), t - k = k → k ∈ S) ∧ ∀ k ∈ S, ∀ j ∉ S, ‖zs (t - k - k)‖ ≤ ‖zs (t - j - j)‖
    --> ⊢ ∃ S t, #S = m + 2 ∧ …
    obtain ⟨S, t, rfl, l, s, f, o⟩ := h
    --> S : Finset Z3;  t : Z3
    --> a✝ : ∃ S_1 t, #S_1 = #S + 1 ∧ ‖zs t‖ ≤ 1 ∧ (∀ k ∈ S_1, t - k ∈ S_1) ∧ (∀ (k : Z3), t - k = k → k ∈ S_1) ∧ ∀ k ∈ S_1, ∀ j ∉ S_1, ‖zs (t - k - k)‖ ≤ ‖zs (t - j - j)‖
    --> l : ‖zs t‖ ≤ 1;  s : ∀ k ∈ S, t - k ∈ S;  f : ∀ (k : Z3), t - k = k → k ∈ S
    --> o : ∀ k ∈ S, ∀ j ∉ S, ‖zs (t - k - k)‖ ≤ ‖zs (t - j - j)‖
    --> ⊢ ∃ S_1 t, #S_1 = #S + 2 ∧ ‖zs t‖ ≤ 1 ∧ (∀ k ∈ S_1, t - k ∈ S_1) ∧ (∀ (k : Z3), t - k = k → k ∈ S_1) ∧ ∀ k ∈ S_1, ∀ j ∉ S_1, ‖zs (t - k - k)‖ ≤ ‖zs (t - j - j)‖
    obtain ⟨k, n, m⟩ := (measure fun k : Z3 => ∑ a, ((t - k - k) a).natAbs ^ 2).wf.has_min {k | k ∉ S} S.exists_notMem
    --> k : Z3;  n : k ∈ {k | k ∉ S};  m : ∀ x ∈ {k | k ∉ S}, ¬WellFoundedRelation.rel x k
    have m (j) (h : j ∉ S) : ‖zs (t - k - k)‖ ≤ ‖zs (t - j - j)‖ := le_of_sq_le_sq (by rw [zs_sq, zs_sq, Nat.cast_le]; exact not_lt.1 (m j h)) (norm_nonneg _)
    have e : ‖zs (t - (t - k) - (t - k))‖ = ‖zs (t - k - k)‖ := by rw [← norm_neg, ← map_neg]; /-> ⊢ ‖zs (-(t - (t - k) - (t - k)))‖ = ‖zs (t - k - k)‖ -/ simp
    have := sub_sub_cancel t k
    --> this : t - (t - k) = k
    have n2 : t - k ∉ S := fun h => n (this ▸ s _ h)
    refine ⟨insert (t - k) (insert k S), t, by simp [show k ∉ S from n, n2, mt (f k) n], l, by simp +contextual [s], by simp +contextual [f], fun i a j b => ?_⟩
    --> i : Z3;  a : i ∈ insert (t - k) (insert k S);  j : Z3;  b : j ∉ insert (t - k) (insert k S)
    --> ⊢ ‖zs (t - i - i)‖ ≤ ‖zs (t - j - j)‖
    simp at a b; rcases a with rfl | rfl | a
    --> b : ¬j = t - k ∧ ¬j = k ∧ j ∉ S  ⊢ ‖zs (t - (t - k) - (t - k))‖ ≤ ‖zs (t - j - j)‖
    exacts [e ▸ m _ b.2.2, m _ b.2.2, o _ a _ b.2.2]
lemma big_rs (r : 1e22 ≤ R) (l : 1e-21 ≤ e := by norm_num [eta]) : Rs R e := ⟨by linarith, by grw [← r]; /-> ⊢ 2 / 1e22 ≤ e -/ linarith⟩
lemma nx_t (r : 1e22 ≤ R) {t} (h : ‖zs t‖ ≤ 1) : nx R t ≤ 1e-22 := by grw [nx, zx, norm_smul_of_nonneg (by positivity), h, ← r]; /-> ⊢ 1e22⁻¹ * 1 ≤ 1e-22 -/ norm_num
lemma ex_sea (r : 1e22 ≤ R) (m : ℕ) (h : n0 R - 1 ≤ m ∧ m ≤ n0 R + 1) : ∃ (k0 : Fin m ↪ Z3) (t : Z3), Sea R 1 (sea k0) ∧ nx R t ≤ eta ∧ ∀ k ∈ sea k0, t - k ∈ sea k0 := by
  obtain ⟨S, t, rfl, l, s, -, o⟩ := ex_sorted m
  --> S : Finset Z3;  t : Z3;  h : n0 R - 1 ≤ ↑(#S) ∧ ↑(#S) ≤ n0 R + 1;  l : ‖zs t‖ ≤ 1
  --> s : ∀ k ∈ S, t - k ∈ S;  o : ∀ k ∈ S, ∀ j ∉ S, ‖zs (t - k - k)‖ ≤ ‖zs (t - j - j)‖
  have l := nx_t r l
  --> l : nx R t ≤ 1e-22
  have rs := big_rs r le_rfl
  --> rs : Rs R 1e-21
  have n : 1e66 ≤ n0 R := by grw [n0, ← r, ← two_le_pi]; /-> ⊢ 1e66 ≤ 4 * 2 / 3 * 1e22 ^ 3 -/ norm_num
  have o (k) (a : k ∈ S) (j) (b : j ∉ S) : nx R k ≤ nx R j + nx R t := by
    have : nx R (t - k - k) ≤ nx R (t - j - j) := by simp only [nx, zx, norm_smul]; /-> ⊢ ‖R⁻¹‖ * ‖zs (t - k - k)‖ ≤ ‖R⁻¹‖ * ‖zs (t - j - j)‖ -/ grw [o k a j b]
    have e (k) : nx R (k + k) = 2 * nx R k := by simp [nx, zx, ← two_smul ℝ, norm_smul]; /-> ⊢ |R|⁻¹ * (2 * ‖zs k‖) = 2 * (|R|⁻¹ * ‖zs k‖) -/ ring
    rw [sub_sub, sub_sub] at this; /-> this : nx R (t - (k + k)) ≤ nx R (t - (j + j)) -/ linarith [nx_sub R t (k + k), nx_sub R t (j + j), e k, e j]
  refine ⟨S.equivFin.symm.toEmbedding.trans (.subtype _), t, ?_⟩
  --> ⊢ Sea R 1 (sea (S.equivFin.symm.toEmbedding.trans (Function.Embedding.subtype fun x => x ∈ S))) ∧ nx R t ≤ eta ∧ ∀ k ∈ sea (S.equivFin.symm.toEmbedding.trans (Function.Embedding.subtype fun x => x ∈ S)), t - k ∈ sea (S.equivFin.symm.toEmbedding.trans (Function.Embedding.subtype fun x => x ∈ S))
  rw [sea, ← Finset.map_map, map_univ_equiv, univ_eq_attach, attach_map_val, Sea, eta]
  --> ⊢ ((∀ k ∈ S, nx R k ≤ 1 + 1e-20) ∧ ∀ (k : Z3), nx R k ≤ 1 - 1e-20 → k ∈ S) ∧ nx R t ≤ 1e-20 ∧ ∀ k ∈ S, t - k ∈ S
  refine ⟨⟨fun k a => ?_, fun j b => ?_⟩, by linarith, s⟩ <;> by_contra! c
  --> k : Z3;  a : k ∈ S;  c : 1 + 1e-20 < nx R k  ⊢ False
  · linarith [rs.shl (S := S) (b := 1 + 1e-21) le_rfl (by norm_num) fun j _ _ => by_contra fun b => by linarith [o k a j b]]
  --> j : Z3;  b : nx R j ≤ 1 - 1e-20;  c : j ∉ S  ⊢ False
  · have := rs.shu (S := S) (b := 1 - 2e-21) le_rfl (by norm_num) fun k a => ⟨nx_nn .., by linarith [o k a j c]⟩
    --> this : ↑(#S) ≤ n0 R * ((1 - 2e-21 + 1e-21) ^ 3 - max (0 - 1e-21) 0 ^ 3)
    norm_num at this; linarith
lemma sing (r : 1e22 ≤ R) (a0 : 0 ≤ a) (s : ∀ k ∈ S, nx R k ≤ a) : ∑ k ∈ S, (nx R k ^ 2)⁻¹ ≤ n0 R * (3.1 * a + 1e-9) := by
  have rs : Rs R (2 / R) := ⟨by linarith, le_rfl⟩
  have n := rs.n; have r0 := rs.1
  --> n : 0 < n0 R;  r0 : 0 < R
  obtain ⟨j, l⟩ : ∃ j : ℕ, a < 1.01 ^ j * R⁻¹ := (pow_unbounded_of_one_lt (a * R) (y := 1.01) (by norm_num)).imp fun _ h => (lt_mul_inv_iff₀ r0).2 h
  have e0 := inv_pos.2 r0
  --> e0 : 0 < R⁻¹
  suffices ∑ k ∈ S, (nx R k ^ 2)⁻¹ ≤ n0 R * (3.1 * a + 1e4 * min a (1e6 * R⁻¹)) by grw [this, min_le_right]; gcongr; grw [← r]; /-> this : ∑ k ∈ S, (nx R k ^ 2)⁻¹ ≤ n0 R * (3.1 * a + 1e4 * min a (1e6 * R⁻¹))  ⊢ 1e4 * (1e6 * 1e22⁻¹) ≤ 1e-9 -/ norm_num
  have base {a} {S : Finset Z3} (a0 : 0 ≤ a) (s : ∀ k ∈ S, nx R k ≤ a) (l : a < R⁻¹) : ∑ k ∈ S, (nx R k ^ 2)⁻¹ ≤ n0 R * (3.1 * a + 1e4 * min a (1e6 * R⁻¹)) := by
    refine (sum_eq_zero fun k m => ?_).trans_le (by positivity)
    --> k : Z3;  m : k ∈ S  ⊢ (nx R k ^ 2)⁻¹ = 0
    have := (s k m).trans_lt l
    --> this : nx R k < R⁻¹
    rw [nx, zx, norm_smul_of_nonneg e0.le] at this ⊢
    --> this : R⁻¹ * ‖zs k‖ < R⁻¹  ⊢ ((R⁻¹ * ‖zs k‖) ^ 2)⁻¹ = 0
    rw [mul_lt_iff_lt_one_right e0, ← sq_lt_one_iff₀ (norm_nonneg _), zs_sq, Nat.cast_lt_one] at this
    --> this : ∑ a, (k a).natAbs ^ 2 = 0
    rw [mul_pow, zs_sq, this]; /-> ⊢ (R⁻¹ ^ 2 * ↑0)⁻¹ = 0 -/ simp
  induction j generalizing a S with
  --> l : a < 1.01 ^ 0 * R⁻¹
  | zero => exact base a0 s (by simpa using l)
  | succ j ih =>
    --> ih : ∀ {a : ℝ} {S : Finset Z3}, 0 ≤ a → (∀ k ∈ S, nx R k ≤ a) → a < 1.01 ^ j * R⁻¹ → ∑ k ∈ S, (nx R k ^ 2)⁻¹ ≤ n0 R * (3.1 * a + 1e4 * min a (1e6 * R⁻¹))
    --> l : a < 1.01 ^ (j + 1) * R⁻¹
    rcases lt_or_ge a R⁻¹ with m | m; /-> m : a < R⁻¹ -/ · exact base a0 s m
    --> m : R⁻¹ ≤ a
    obtain ⟨b, rfl⟩ : ∃ b, a = 1.01 * b := ⟨a / 1.01, by ring⟩
    --> ⊢ ∑ k ∈ S, (nx R k ^ 2)⁻¹ ≤ n0 R * (3.1 * (1.01 * b) + 1e4 * min (1.01 * b) (1e6 * R⁻¹))
    have b0 : 0 < b := by linarith
    rw [← sum_filter_add_sum_filter_not S (nx R · ≤ b)]
    --> ⊢ ∑ x ∈ S with nx R x ≤ b, (nx R x ^ 2)⁻¹ + ∑ x ∈ S with ¬nx R x ≤ b, (nx R x ^ 2)⁻¹ ≤ …
    have k : ∀ k ∈ S.filter (¬nx R · ≤ b), b ≤ nx R k ∧ nx R k ≤ 1.01 * b := fun k m => ⟨le_of_not_ge (mem_filter.1 m).2, s _ (mem_filter.1 m).1⟩
    grw [ih b0.le (fun k m => (mem_filter.1 m).2) (by rw [pow_succ] at l; linarith), sum_le_card_nsmul _ _ (b ^ 2)⁻¹ fun i m => by grw [← (k i m).1], nsmul_eq_mul, rs.shu b0.le (by linarith) k, mul_assoc, ← mul_add, div_eq_mul_inv]
    --> ⊢ n0 R * (3.1 * b + 1e4 * min b (1e6 * R⁻¹) + ((1.01 * b + 2 * R⁻¹) ^ 3 - max (b - 2 * R⁻¹) 0 ^ 3) * (b ^ 2)⁻¹) ≤ …
    gcongr _ * ?_
    --> ⊢ 3.1 * b + 1e4 * min b (1e6 * R⁻¹) + … ≤ 3.1 * (1.01 * b) + 1e4 * min (1.01 * b) (1e6 * R⁻¹)
    generalize R⁻¹ = e at e0 m
    --> e : ℝ;  e0 : 0 < e;  m : e ≤ 1.01 * b
    --> ⊢ 3.1 * b + 1e4 * min b (1e6 * e) + ((1.01 * b + 2 * e) ^ 3 - max (b - 2 * e) 0 ^ 3) * (b ^ 2)⁻¹ ≤ 3.1 * (1.01 * b) + 1e4 * min (1.01 * b) (1e6 * e)
    grw [← show (b - 2 * e) ^ 3 ≤ max (b - 2 * e) 0 ^ 3 from (Odd.strictMono_pow (n := 3) (by decide)).monotone (le_max_left (b - 2 * e) 0), ← le_sub_iff_add_le', mul_inv_le_iff₀ (by positivity)]
    --> ⊢ (1.01 * b + 2 * e) ^ 3 - (b - 2 * e) ^ 3 ≤ (… - (3.1 * b + 1e4 * min b (1e6 * e))) * b ^ 2
    have m1 : e * e * b ≤ 1.01 * b * e * b := by gcongr
    have m2 : e * e * e ≤ 1.01 * b * e * e := by gcongr
    have : 0 ≤ e * b ^ 2 := by positivity
    rcases le_total (1.01 * b) (1e6 * e) with c | c
    --> c : 1.01 * b ≤ 1e6 * e
    · rw [min_eq_left c, min_eq_left (by linarith)]; /-> ⊢ (1.01 * b + 2 * e) ^ 3 - (b - 2 * e) ^ 3 ≤ (3.1 * (1.01 * b) + 1e4 * (1.01 * b) - (3.1 * b + 1e4 * b)) * b ^ 2 -/ linarith [mul_le_mul_of_nonneg_left m (sq_nonneg b)]
    --> c : 1e6 * e ≤ 1.01 * b
    · grw [min_eq_right c, min_le_right]; /-> ⊢ … ≤ (3.1 * (1.01 * b) + 1e4 * (1e6 * e) - (3.1 * b + 1e4 * (1e6 * e))) * b ^ 2 -/ linarith [mul_le_mul_of_nonneg_left c (sq_nonneg b)]
end Jel
end

/-! ## Bins -/
noncomputable section
open MeasureTheory Real Finset ComplexConjugate Filter Topology
open scoped RealInnerProductSpace SchwartzMap Matrix
namespace Jel
open NNReal hiding sqrt pi
structure Gr where
  (n : ℕ) (vol : ℕ → ℝ) (W : ℕ → ℕ → ℕ → ℝ) (s l : ℕ → ℝ)
def Gr.cn (g : Gr) (A f : ℕ → ℝ) (i) := ∑ j ∈ range g.n, A j * ∑ l ∈ range g.n, g.W i j l * f l
def Gr.po (g : Gr) (A c f m : ℕ → ℝ) := g.cn (fun j => A j * √(g.cn c (fun l => m l ^ 2) j)) fun l => f l ^ 2 * √(g.s l) / m l
def Gr.QB (g : Gr) (A f c h B m p : ℕ → ℝ) := ∑ i ∈ range g.n, g.vol i * (A i * B i * g.cn c (fun l => f l * h l * g.s l) i ^ 2 +
  (2 * (c i ^ 2 * g.cn A (fun l => f l ^ 2 * g.s l) i * g.cn B (fun l => h l ^ 2 * g.s l) i) + c i * g.po A c f m i * g.po B c h p i))
def Gr.kb (g : Gr) (i j l) := |min (g.s j + g.s l - g.l i) (min (g.s j + g.s i - g.l l) (g.s l + g.s i - g.l j))|
def Gr.mx (g : Gr) (i j l) := |min (g.s j + g.s l - g.l i) (min (g.s j) (g.s l))|
def Gr.tr (g : Gr) (i) (T : ℕ → ℕ → ℝ) := ∑ j ∈ range g.n, ∑ l ∈ range g.n, g.W i j l * T j l
def Gr.ld (g : Gr) (u f p : ℕ → ℝ) := ∑ i ∈ range g.n, g.vol i * g.tr i fun j l => let k := g.kb i j l; u j * u l * (f i * k + p i * g.mx i j l) * k
def Gr.h2 (g : Gr) (u v : ℕ → ℝ) := ∑ i ∈ range g.n, g.vol i * (v i * (2 * (2 * (g.tr i fun j l => (u j * u l * g.kb i j l) ^ 2 * (g.s j * g.s l)) + (g.tr i fun j l => u j * u l * g.kb i j l * (√(√(g.s j)) * √(√(g.s l)))) ^ 2)))
structure Gd (D : Finset Z3) where
  (n : ℕ) (y : ℝ) (b : Z3 → ℕ) (vol s : ℕ → ℝ≥0) (l : ℕ → ℝ) (W : ℕ → ℕ → ℕ → ℝ≥0) (y0 : 0 < y)
  be : ∀ j k, b (j - k) = b (k - j)
  s1 : ∀ S ⊆ D, ∀ f : ℕ → ℝ, (∀ i, 0 ≤ f i) → ∑ k ∈ S, f (b k) ≤ y ^ 4 * ∑ i ∈ range n, vol i * f i
  s2 : ∀ S ⊆ D, ∀ a ∈ D, ∀ T : ℕ → ℕ → ℝ, (∀ j l, 0 ≤ T j l) → ∑ k ∈ S, T (b k) (b (a - k)) ≤ y ^ 4 * ∑ j ∈ range n, ∑ l ∈ range n, W (b a) j l * T j l
namespace Gd
variable {D K G : Finset Z3} (g : Gd D)
def gr : Gr := ⟨g.n, (g.vol ·), (g.W · · ·), (g.s ·), g.l⟩
def Sf (G : Finset Z3) := ∀ q ∈ D, ∀ p ∈ D, g.y ^ 4 * g.l (g.b (q - p)) ≤ sf G (q - p) ∧ sf G (q - p) ≤ g.y ^ 4 * g.s (g.b (q - p))
lemma t4_le {q} {s : ℝ} (h : sf G q ≤ g.y ^ 4 * s) : t4 G q ≤ g.y * √(√s) := by
  grw [t4, h, pow_mul _ 2 2]; /-> ⊢ √√((g.y ^ 2) ^ 2 * s) ≤ g.y * √√s -/ simp [Real.sqrt_mul (sq_nonneg _), g.y0.le]
lemma cn (s : K ⊆ D) {a} (m : a ∈ D) (A f : ℕ → ℝ) (n : ∀ j l, 0 ≤ A j * f l) : ∑ k ∈ K, A (g.b k) * f (g.b (a - k)) ≤ g.y ^ 4 * g.gr.cn A f (g.b a) :=
  (g.s2 K s a m _ n).trans_eq (by simp only [Gr.cn, gr, mul_sum]; /-> ⊢ ∑ x ∈ range g.n, ∑ i ∈ range g.n, g.y ^ 4 * (↑(g.W (g.b a) x i) * (A x * f i)) = ∑ x ∈ range g.n, ∑ i ∈ range g.n, g.y ^ 4 * (A x * (↑(g.W (g.b a) x i) * f i)) -/ sring)
lemma chain (s : K ⊆ D) (c A f B h : ℕ → ℝ) (n : ∀ j l, 0 ≤ c j ∧ 0 ≤ A j * f l ∧ 0 ≤ B j * h l) :
    ∑ a ∈ K, ∑ b ∈ K, ∑ k ∈ K, c (g.b k) * (A (g.b a) * f (g.b (k - a))) * (B (g.b b) * h (g.b (b - k))) ≤ g.y ^ 12 * ∑ i ∈ range g.n, g.vol i * (c i * g.gr.cn A f i * g.gr.cn B h i) := by
  have y0 := g.y0
  --> y0 : 0 < g.y
  have p {A f} (n : ∀ j l, 0 ≤ A j * f l) (i) : 0 ≤ g.gr.cn A f i := sum_nonneg fun j _ => by
    --> n✝ : ∀ (j l : ℕ), 0 ≤ c j ∧ 0 ≤ A✝ j * f✝ l ∧ 0 ≤ B j * h l;  n : ∀ (j l : ℕ), 0 ≤ A j * f l;  i j : ℕ
    --> x✝ : j ∈ range g.gr.n  ⊢ 0 ≤ A j * ∑ l ∈ range g.gr.n, g.gr.W i j l * f l
    rw [mul_sum]; /-> ⊢ 0 ≤ ∑ i_1 ∈ range g.gr.n, A j * (g.gr.W i j i_1 * f i_1) -/ exact sum_nonneg fun l _ => mul_left_comm (A j) _ _ ▸ mul_nonneg (g.W ..).2 (n j l)
  have a (j l) := (n j l).2.1; have b (j l) := (n j l).2.2
  --> a : ∀ (j l : ℕ), 0 ≤ A j * f l;  b : ∀ (j l : ℕ), 0 ≤ B j * h l
  grw [pow_add _ 8 4, mul_assoc, ← g.s1 K s _ fun i => mul_nonneg (mul_nonneg (n i 0).1 (p a i)) (p b i), mul_sum, sum_comm_cycle]
  --> ⊢ ∑ z ∈ K, ∑ x ∈ K, ∑ y ∈ K, c (g.b z) * (A (g.b x) * f (g.b (z - x))) * (B (g.b y) * h (g.b (y - z))) ≤ ∑ i ∈ K, g.y ^ 8 * (c (g.b i) * g.gr.cn A f (g.b i) * g.gr.cn B h (g.b i))
  refine sum_le_sum fun k m => ?_
  --> k : Z3;  m : k ∈ K
  --> ⊢ ∑ x ∈ K, ∑ y ∈ K, c (g.b k) * (A (g.b x) * f (g.b (k - x))) * (B (g.b y) * h (g.b (y - k))) ≤ g.y ^ 8 * (c (g.b k) * g.gr.cn A f (g.b k) * g.gr.cn B h (g.b k))
  have := (n (g.b k) 0).1; have := p a (g.b k); have := p b (g.b k); have := sum_nonneg (s := K) fun j _ => a (g.b j) (g.b (k - j))
  --> this✝² : 0 ≤ c (g.b k);  this✝¹ : 0 ≤ g.gr.cn A f (g.b k);  this✝ : 0 ≤ g.gr.cn B h (g.b k)
  --> this : 0 ≤ ∑ i ∈ K, A (g.b i) * f (g.b (k - i))
  simp only [← mul_sum, ← sum_mul, g.be _ k]
  --> ⊢ (c (g.b k) * ∑ i ∈ K, A (g.b i) * f (g.b (k - i))) * ∑ i ∈ K, B (g.b i) * h (g.b (k - i)) ≤ …
  grw [g.cn s (s m) B h b, g.cn s (s m) A f a]; /-> ⊢ c (g.b k) * (g.y ^ 4 * g.gr.cn A f (g.b k)) * (g.y ^ 4 * g.gr.cn B h (g.b k)) ≤ … -/ linarith
def Mj (K : Finset Z3) (f : Z3 → Z3 → ℝ) (F : ℕ → ℝ) := ∀ a ∈ K, ∀ b ∈ K, f a b ≤ F (g.b (b - a)) / g.y ^ 4
lemma qd (s : K ⊆ D) (hs : g.Sf G) {ω α χ β : Z3 → ℝ} {f h} (nf : NZ f) (nh : NZ h) (A F c H B : ℕ → ℝ≥0) (m p : ℕ → ℝ)
    (hf : g.Mj K f (F ·)) (hh : g.Mj K h (H ·)) (ha : ∀ a ∈ K, ω a * α a ^ 2 ≤ A (g.b a)) (hc : ∀ a ∈ K, χ a ^ 2 ≤ c (g.b a)) (hb : ∀ a ∈ K, β a ^ 2 ≤ B (g.b a)) :
    Qd K G ω α f χ h β ≤ g.y ^ 4 * g.gr.QB (A ·) (F ·) (c ·) (H ·) (B ·) (fun i => exp (m i)) fun i => exp (p i) := by
  have y0 := g.y0
  --> y0 : 0 < g.y
  let M (m : ℕ → ℝ) := g.gr.cn (c ·) fun l => exp (m l) ^ 2
  have c1 := g.s1 K s (fun i => A i * B i * g.gr.cn (c ·) (fun l => F l * H l * g.s l) i ^ 2) fun _ => by positivity
  --> c1 : ∑ k ∈ K, ↑(A (g.b k)) * ↑(B (g.b k)) * g.gr.cn (fun x => ↑(c x)) (fun l => ↑(F l) * ↑(H l) * ↑(g.s l)) (g.b k) ^ 2 ≤ g.y ^ 4 * ∑ i ∈ range g.n, ↑(g.vol i) * (↑(A i) * ↑(B i) * g.gr.cn (fun x => ↑(c x)) (fun l => ↑(F l) * ↑(H l) * ↑(g.s l)) i ^ 2)
  have c2 := g.chain s (c · ^ 2) (A ·) (fun l => F l ^ 2 * g.s l) (B ·) (fun l => H l ^ 2 * g.s l) fun _ _ => by refine ⟨?_, ?_, ?_⟩ <;> positivity
  --> c2 : ∑ a ∈ K, ∑ b ∈ K, ∑ k ∈ K, ↑(c (g.b k)) ^ 2 * (↑(A (g.b a)) * (↑(F (g.b (k - a))) ^ 2 * ↑(g.s (g.b (k - a))))) * (↑(B (g.b b)) * (↑(H (g.b (b - k))) ^ 2 * ↑(g.s (g.b (b - k))))) ≤ g.y ^ 12 * ∑ i ∈ range g.n, ↑(g.vol i) * (↑(c i) ^ 2 * g.gr.cn (fun x => ↑(A x)) (fun l => ↑(F l) ^ 2 * ↑(g.s l)) i * g.gr.cn (fun x => ↑(B x)) (fun l => ↑(H l) ^ 2 * ↑(g.s l)) i)
  have c3 := g.chain s (c ·) (fun j => A j * √(M m j)) (fun l => F l ^ 2 * √(g.s l) / exp (m l)) (fun j => B j * √(M p j)) (fun l => H l ^ 2 * √(g.s l) / exp (p l)) fun _ _ => by refine ⟨?_, ?_, ?_⟩ <;> positivity
  refine le_trans ?_ ((add_le_add c1 (add_le_add (mul_le_mul_of_nonneg_left (a := 2 / g.y ^ 8) c2 (by positivity)) (mul_le_mul_of_nonneg_left (a := 1 / g.y ^ 8) c3 (by positivity)))).trans_eq ?_)
  swap
  · simp only [Gr.QB, Gr.po, M, mul_sum, ← sum_add_distrib]; exact seq fun i => by simp only [gr]; /-> i : ℕ  ⊢ (long) -/ field_simp
  clear c1 c2 c3
  simp only [mul_sum, ← sum_add_distrib]; refine sum_le_sum fun a ma => ?_
  --> a : Z3;  ma : a ∈ K  ⊢ (long)
  have e (x : ℝ) : x = ∑ b ∈ K, dz (b - a) * x := by simp [dz, sub_eq_zero, ma]
  conv_rhs => enter [1]; rw [e (_ * _)]
  rw [← sum_add_distrib]; refine sum_le_sum fun b mb => ?_
  --> b : Z3;  mb : b ∈ K  ⊢ (long)
  have k1 : ∑ k ∈ K, (χ k ^ 2 * f a k * h k b) ^ 2 * (sf G (k - a) * sf G (b - k)) ≤ ∑ k ∈ K, (c (g.b k) * (F (g.b (k - a)) / g.y ^ 4) * (H (g.b (b - k)) / g.y ^ 4)) ^ 2 * (g.y ^ 4 * g.s (g.b (k - a)) * (g.y ^ 4 * g.s (g.b (b - k)))) := sum_le_sum fun k mk => by
    --> k : Z3;  mk : k ∈ K
    --> ⊢ (χ k ^ 2 * f a k * h k b) ^ 2 * (sf G (k - a) * sf G (b - k)) ≤ (↑(c (g.b k)) * (↑(F (g.b (k - a))) / g.y ^ 4) * (↑(H (g.b (b - k))) / g.y ^ 4)) ^ 2 * (g.y ^ 4 * ↑(g.s (g.b (k - a))) * (g.y ^ 4 * ↑(g.s (g.b (b - k)))))
    have := nf.n a k; have := nh.n k b; have := sf_nn G (k - a); have := sf_nn G (b - k)
    --> this✝² : 0 ≤ f a k;  this✝¹ : 0 ≤ h k b;  this✝ : 0 ≤ sf G (k - a);  this : 0 ≤ sf G (b - k)
    gcongr; /-> ⊢ χ k ^ 2 ≤ ↑(c (g.b k)) -/ exacts [hc _ mk, hf _ ma _ mk, hh _ mk _ mb, (hs _ (s mk) _ (s ma)).2, (hs _ (s mb) _ (s mk)).2]
  have k0 {w w' : Z3 → ℝ} (n : ∀ k, 0 ≤ w k) (l : ∀ k ∈ K, w k ≤ w' k) : (∑ k ∈ K, χ k ^ 2 * f a k * h k b * w k) ^ 2 ≤ (∑ k ∈ K, c (g.b k) * (F (g.b (k - a)) / g.y ^ 4) * (H (g.b (b - k)) / g.y ^ 4) * w' k) ^ 2 := by
    refine pow_le_pow_left₀ (sum_nonneg fun k _ => ?_) (sum_le_sum fun k mk => ?_) _ <;> have := nf.n a k <;> have := nh.n k b <;> have := n k
    --> k : Z3;  x✝ : k ∈ K;  this✝¹ : 0 ≤ f a k;  this✝ : 0 ≤ h k b;  this : 0 ≤ w k
    --> ⊢ 0 ≤ χ k ^ 2 * f a k * h k b * w k
    · positivity
    --> k : Z3;  mk : k ∈ K;  this✝¹ : 0 ≤ f a k;  this✝ : 0 ≤ h k b;  this : 0 ≤ w k
    --> ⊢ χ k ^ 2 * f a k * h k b * w k ≤ …
    gcongr; exacts [hc _ mk, hf _ ma _ mk, hh _ mk _ mb, l _ mk]
  have k2 := (k0 (fun k => mul_nonneg (t4_nn G (k - a)) (t4_nn G (b - k))) fun k mk => mul_le_mul (g.t4_le (hs _ (s mk) _ (s ma)).2) (g.t4_le (hs _ (s mb) _ (s mk)).2) (t4_nn ..) (by positivity)).trans
    (sum_sq_le_sum_mul_sum_of_sq_le_mul K (f := fun k => c (g.b k) * exp (m (g.b (k - a))) * exp (p (g.b (b - k))))
      (g := fun k => c (g.b k) * (F (g.b (k - a)) ^ 2 * √(g.s (g.b (k - a))) / exp (m (g.b (k - a)))) * (H (g.b (b - k)) ^ 2 * √(g.s (g.b (b - k))) / exp (p (g.b (b - k)))) / g.y ^ 12)
      (fun _ _ => by positivity) (fun _ _ => by positivity) fun _ _ => by simp only [mul_pow, Real.sq_sqrt (Real.sqrt_nonneg _)]; apply le_of_eq; /-> x✝ : x✝¹ ∈ K  ⊢ (long) -/ field_simp)
  --> k2 : (∑ k ∈ K, χ k ^ 2 * f a k * h k b * (t4 G (k - a) * t4 G (b - k))) ^ 2 ≤ (∑ i ∈ K, ↑(c (g.b i)) * rexp (m (g.b (i - a))) * rexp (p (g.b (b - i)))) * ∑ i ∈ K, ↑(c (g.b i)) * (↑(F (g.b (i - a))) ^ 2 * √↑(g.s (g.b (i - a))) / rexp (m (g.b (i - a)))) * (↑(H (g.b (b - i))) ^ 2 * √↑(g.s (g.b (b - i))) / rexp (p (g.b (b - i)))) / g.y ^ 12
  --> ⊢ (long)
  have k3 : ∑ k ∈ K, c (g.b k) * exp (m (g.b (k - a))) * exp (p (g.b (b - k))) ≤ √(g.y ^ 4 * M m (g.b a)) * √(g.y ^ 4 * M p (g.b b)) := by
    unfold M
    --> ⊢ … ≤ √(g.y ^ 4 * g.gr.cn (fun x => ↑(c x)) (fun l => rexp (m l) ^ 2) (g.b a)) * √(g.y ^ 4 * g.gr.cn (fun x => ↑(c x)) (fun l => rexp (p l) ^ 2) (g.b b))
    grw [← g.cn s (s ma) _ _ fun _ _ => by positivity, ← g.cn s (s mb) _ _ fun _ _ => by positivity, ← Real.sqrt_mul (by positivity)]
    --> ⊢ … ≤ √((∑ k ∈ K, ↑(c (g.b k)) * rexp (m (g.b (a - k))) ^ 2) * ∑ k ∈ K, ↑(c (g.b k)) * rexp (p (g.b (b - k))) ^ 2)
    exact le_sqrt_of_sq_le (sum_sq_le_sum_mul_sum_of_sq_le_mul K (fun _ _ => by positivity) (fun _ _ => by positivity) fun _ _ => by rw [g.be a]; /-> x✝ : x✝¹ ∈ K  ⊢ (↑(c (g.b x✝¹)) * rexp (m (g.b (x✝¹ - a))) * rexp (p (g.b (b - x✝¹)))) ^ 2 ≤ ↑(c (g.b x✝¹)) * rexp (m (g.b (x✝¹ - a))) ^ 2 * (↑(c (g.b x✝¹)) * rexp (p (g.b (b - x✝¹))) ^ 2) -/ linarith)
  grw [k3] at k2; simp only [pow_mul _ 2 2, Real.sqrt_mul (sq_nonneg _), Real.sqrt_sq (sq_nonneg _)] at k2
  --> k2 : … ≤ g.y ^ 2 * √(M m (g.b a)) * (g.y ^ 2 * √(M p (g.b b))) * …  ⊢ (long)
  have k4 : dz (b - a) * (∑ k ∈ K, χ k ^ 2 * f a k * h k b * sf G (k - a)) ^ 2 ≤ dz (b - a) * g.gr.cn (c ·) (fun l => F l * H l * g.s l) (g.b a) ^ 2 := by
    unfold dz; split_ifs with z; swap; /-> z : ¬b - a = 0  ⊢ 0 * (∑ k ∈ K, χ k ^ 2 * f a k * h k b * sf G (k - a)) ^ 2 ≤ 0 * g.gr.cn (fun x => ↑(c x)) (fun l => ↑(F l) * ↑(H l) * ↑(g.s l)) (g.b a) ^ 2 -/ · simp
    --> z : b - a = 0
    --> ⊢ 1 * (∑ k ∈ K, χ k ^ 2 * f a k * h k b * sf G (k - a)) ^ 2 ≤ 1 * g.gr.cn (fun x => ↑(c x)) (fun l => ↑(F l) * ↑(H l) * ↑(g.s l)) (g.b a) ^ 2
    grw [k0 (fun k => sf_nn G (k - a)) fun k mk => (hs _ (s mk) _ (s ma)).2]; gcongr
    --> ⊢ ∑ k ∈ K, ↑(c (g.b k)) * (↑(F (g.b (k - a))) / g.y ^ 4) * (↑(H (g.b (b - k))) / g.y ^ 4) * (g.y ^ 4 * ↑(g.s (g.b (k - a)))) ≤ …
    refine le_of_mul_le_mul_left (le_trans (le_of_eq ?_) (g.cn s (s ma) _ _ fun _ _ => by positivity)) (by positivity)
    --> ⊢ g.y ^ 4 * … = ∑ k ∈ K, ↑(c (g.b k)) * (↑(F (g.b (a - k))) * ↑(H (g.b (a - k))) * ↑(g.s (g.b (a - k))))
    rw [mul_sum]; /-> ⊢ ∑ i ∈ K, g.y ^ 4 * (↑(c (g.b i)) * (↑(F (g.b (i - a))) / g.y ^ 4) * (↑(H (g.b (b - i))) / g.y ^ 4) * (g.y ^ 4 * ↑(g.s (g.b (i - a))))) = … -/ exact seq fun k => by rw [sub_eq_zero.1 z, g.be a]; /-> k : Z3  ⊢ g.y ^ 4 * (↑(c (g.b k)) * (↑(F (g.b (k - a))) / g.y ^ 4) * (↑(H (g.b (k - a))) / g.y ^ 4) * (g.y ^ 4 * ↑(g.s (g.b (k - a))))) = ↑(c (g.b k)) * (↑(F (g.b (k - a))) * ↑(H (g.b (k - a))) * ↑(g.s (g.b (k - a)))) -/ field_simp
  refine (mul_le_mul (mul_le_mul (ha a ma) (hb b mb) (sq_nonneg _) (by positivity)) (add_le_add k4 (add_le_add (mul_le_mul_of_nonneg_left k1 zero_le_two) k2)) (by simp only [dz, t4_4]; positivity) (by positivity)).trans_eq ?_
  rw [mul_add]; congr 1
  --> ⊢ ↑(A (g.b a)) * ↑(B (g.b b)) * (dz (b - a) * g.gr.cn (fun x => ↑(c x)) (fun l => ↑(F l) * ↑(H l) * ↑(g.s l)) (g.b a) ^ 2) = dz (b - a) * (↑(A (g.b a)) * ↑(B (g.b a)) * g.gr.cn (fun x => ↑(c x)) (fun l => ↑(F l) * ↑(H l) * ↑(g.s l)) (g.b a) ^ 2)
  · by_cases z : b = a <;> simp [dz, sub_eq_zero, z]
  · simp only [mul_sum, ← sum_add_distrib]; exact seq fun k => by field_simp
lemma kb_le (hs : g.Sf G) (d : 0 ∈ D) {Q q} (a : Q ∈ D) (b : q ∈ D) : kb G q (Q - q) ≤ g.y ^ 4 * g.gr.kb (g.b Q) (g.b q) (g.b (Q - q)) ∧ mx G q (Q - q) ≤ g.y ^ 4 * g.gr.mx (g.b Q) (g.b q) (g.b (Q - q)) := by
  have c := hs _ a _ b; have a := hs _ a _ d; have b := hs _ b _ d
  --> c : g.y ^ 4 * g.l (g.b (Q - q)) ≤ sf G (Q - q) ∧ sf G (Q - q) ≤ g.y ^ 4 * ↑(g.s (g.b (Q - q)))
  --> a : g.y ^ 4 * g.l (g.b (Q - 0)) ≤ sf G (Q - 0) ∧ sf G (Q - 0) ≤ g.y ^ 4 * ↑(g.s (g.b (Q - 0)))
  --> b : g.y ^ 4 * g.l (g.b (q - 0)) ≤ sf G (q - 0) ∧ sf G (q - 0) ≤ g.y ^ 4 * ↑(g.s (g.b (q - 0)))
  have y0 := (pow_pos g.y0 4).le
  --> y0 : 0 ≤ g.y ^ 4
  grw [Gr.kb, Gr.mx, ← le_abs_self, ← le_abs_self]
  --> ⊢ kb G q (Q - q) ≤ g.y ^ 4 * min (g.gr.s (g.b q) + g.gr.s (g.b (Q - q)) - g.gr.l (g.b Q)) (min (g.gr.s (g.b q) + g.gr.s (g.b Q) - g.gr.l (g.b (Q - q))) (g.gr.s (g.b (Q - q)) + g.gr.s (g.b Q) - g.gr.l (g.b q))) ∧ mx G q (Q - q) ≤ g.y ^ 4 * min (g.gr.s (g.b q) + g.gr.s (g.b (Q - q)) - g.gr.l (g.b Q)) (min (g.gr.s (g.b q)) (g.gr.s (g.b (Q - q))))
  have m := le_refl (mx G q (Q - q)); nth_rw 2 [mx] at m
  --> m : mx G q (Q - q) ≤ min (sf G q + sf G (Q - q) - sf G (Q - q + q)) (min (sf G q) (sf G (Q - q)))
  simp only [mul_min_of_nonneg _ _ y0, le_min_iff, kb, sub_add_cancel, sub_zero, gr] at *
  --> a : g.y ^ 4 * g.l (g.b Q) ≤ sf G Q ∧ sf G Q ≤ g.y ^ 4 * ↑(g.s (g.b Q))
  --> b : g.y ^ 4 * g.l (g.b q) ≤ sf G q ∧ sf G q ≤ g.y ^ 4 * ↑(g.s (g.b q))
  --> m : mx G q (Q - q) ≤ sf G q + sf G (Q - q) - sf G Q ∧ mx G q (Q - q) ≤ sf G q ∧ mx G q (Q - q) ≤ sf G (Q - q)
  --> ⊢ (long)
  and_intros <;> linarith
variable {E : ED} (g : Gd E.D)
lemma kb_nn (F q r) : 0 ≤ kb F q r := (abs_nonneg _).trans (k3_le ..)
lemma ld (hF : g.Sf E.F) (hG : g.Sf G) (u f p : ℕ → ℝ≥0) (hu : ∀ q, E.u q ≤ u (g.b q) / g.y ^ 4) (hf : ∀ q, E.ph q ≤ f (g.b q) / g.y ^ 4) :
    E.ld G (fun q => p (g.b q) / g.y ^ 4) ≤ g.y ^ 4 * g.gr.ld (u ·) (f ·) (p ·) := by
  have y0 := g.y0
  --> y0 : 0 < g.y
  refine le_trans (sum_le_sum fun Q a => ?_) (g.s1 _ Subset.rfl _ fun _ => by simp only [Gr.tr, Gr.kb, Gr.mx, gr]; /-> x✝ : ℕ  ⊢ 0 ≤ ∑ j ∈ range g.n, ∑ l ∈ range g.n, ↑(g.W x✝ j l) * (↑(u j) * ↑(u l) * (↑(f x✝) * |min (↑(g.s j) + ↑(g.s l) - g.l x✝) (min (↑(g.s j) + ↑(g.s x✝) - g.l l) (↑(g.s l) + ↑(g.s x✝) - g.l j))| + ↑(p x✝) * |min (↑(g.s j) + ↑(g.s l) - g.l x✝) (min ↑(g.s j) ↑(g.s l))|) * |min (↑(g.s j) + ↑(g.s l) - g.l x✝) (min (↑(g.s j) + ↑(g.s x✝) - g.l l) (↑(g.s l) + ↑(g.s x✝) - g.l j))|) -/ positivity)
  --> Q : Z3;  a : Q ∈ E.D
  --> ⊢ ∑ q ∈ E.D, E.u q * E.u (Q - q) * (E.ph Q * kb E.F q (Q - q) + (fun q => ↑(p (g.b q)) / g.y ^ 4) Q * mx E.F q (Q - q)) * kb G q (Q - q) ≤ g.gr.tr (g.b Q) fun j l => have k := g.gr.kb (g.b Q) j l; (fun x => ↑(u x)) j * (fun x => ↑(u x)) l * ((fun x => ↑(f x)) (g.b Q) * k + (fun x => ↑(p x)) (g.b Q) * g.gr.mx (g.b Q) j l) * k
  refine le_of_mul_le_mul_left ?_ (pow_pos y0 4)
  --> ⊢ g.y ^ 4 * … ≤ g.y ^ 4 * …
  rw [mul_sum]
  --> ⊢ ∑ i ∈ E.D, g.y ^ 4 * (E.u i * E.u (Q - i) * (E.ph Q * kb E.F i (Q - i) + (fun q => ↑(p (g.b q)) / g.y ^ 4) Q * mx E.F i (Q - i)) * kb G i (Q - i)) ≤ …
  refine le_trans (sum_le_sum fun q b => ?_) (g.s2 _ Subset.rfl Q a _ fun _ _ => by simp only [Gr.kb, Gr.mx]; positivity)
  --> q : Z3;  b : q ∈ E.D
  --> ⊢ g.y ^ 4 * (E.u q * E.u (Q - q) * (E.ph Q * kb E.F q (Q - q) + (fun q => ↑(p (g.b q)) / g.y ^ 4) Q * mx E.F q (Q - q)) * kb G q (Q - q)) ≤ have k := g.gr.kb (g.b Q) (g.b q) (g.b (Q - q)); (fun x => ↑(u x)) (g.b q) * (fun x => ↑(u x)) (g.b (Q - q)) * ((fun x => ↑(f x)) (g.b Q) * k + (fun x => ↑(p x)) (g.b Q) * g.gr.mx (g.b Q) (g.b q) (g.b (Q - q))) * k
  have := E.nu q; have := E.nu (Q - q); have := E.ph_nn Q; have := kb_nn E.F q (Q - q); have := kb_nn G q (Q - q); have := (cpm E.F q (Q - q)).2.2.2.trans (cpm ..).2.1
  --> this✝⁴ : 0 ≤ E.u q;  this✝³ : 0 ≤ E.u (Q - q);  this✝² : 0 ≤ E.ph Q;  this✝¹ : 0 ≤ kb E.F q (Q - q)
  --> this✝ : 0 ≤ kb G q (Q - q);  this : 0 ≤ mx E.F q (Q - q)
  have : 0 ≤ g.gr.kb (g.b Q) (g.b q) (g.b (Q - q)) := abs_nonneg _
  have : 0 ≤ g.gr.mx (g.b Q) (g.b q) (g.b (Q - q)) := abs_nonneg _
  dsimp only
  --> ⊢ g.y ^ 4 * (E.u q * E.u (Q - q) * (E.ph Q * kb E.F q (Q - q) + ↑(p (g.b Q)) / g.y ^ 4 * mx E.F q (Q - q)) * kb G q (Q - q)) ≤ ↑(u (g.b q)) * ↑(u (g.b (Q - q))) * (↑(f (g.b Q)) * … + ↑(p (g.b Q)) * …) * g.gr.kb (g.b Q) (g.b q) (g.b (Q - q))
  grw [(g.kb_le hF E.d0 a b).1, (g.kb_le hG E.d0 a b).1, (g.kb_le hF E.d0 a b).2, hu, hu, hf]; apply le_of_eq; /-> ⊢ g.y ^ 4 * (↑(u (g.b q)) / g.y ^ 4 * (↑(u (g.b (Q - q))) / g.y ^ 4) * (↑(f (g.b Q)) / g.y ^ 4 * (g.y ^ 4 * …) + ↑(p (g.b Q)) / g.y ^ 4 * (g.y ^ 4 * …)) * (g.y ^ 4 * …)) = ↑(u (g.b q)) * ↑(u (g.b (Q - q))) * (↑(f (g.b Q)) * g.gr.kb (g.b Q) (g.b q) (g.b (Q - q)) + ↑(p (g.b Q)) * g.gr.mx (g.b Q) (g.b q) (g.b (Q - q))) * g.gr.kb (g.b Q) (g.b q) (g.b (Q - q)) -/ field_simp
lemma h2 (hF : g.Sf E.F) (hG : g.Sf G) (u f : ℕ → ℝ≥0) (hu : ∀ q, E.u q ≤ u (g.b q) / g.y ^ 4) (hf : ∀ q, E.v1 q ≤ f (g.b q) / g.y ^ 4) :
    ∑ q ∈ E.D, E.v1 q * (2 * E.h2 G q) ≤ g.y ^ 4 * g.gr.h2 (u ·) (f ·) := by
  have y0 := g.y0
  --> y0 : 0 < g.y
  refine le_trans (sum_le_sum fun Q a => ?_) (g.s1 _ Subset.rfl _ fun _ => by simp only [Gr.tr, gr]; /-> x✝ : ℕ  ⊢ (long) -/ positivity)
  --> Q : Z3;  a : Q ∈ E.D
  --> ⊢ E.v1 Q * (2 * E.h2 G Q) ≤ (fun x => ↑(f x)) (g.b Q) * (2 * ((2 * g.gr.tr (g.b Q) fun j l => ((fun x => ↑(u x)) j * (fun x => ↑(u x)) l * g.gr.kb (g.b Q) j l) ^ 2 * (g.gr.s j * g.gr.s l)) + (g.gr.tr (g.b Q) fun j l => (fun x => ↑(u x)) j * (fun x => ↑(u x)) l * g.gr.kb (g.b Q) j l * (√√(g.gr.s j) * √√(g.gr.s l))) ^ 2))
  have n (q) := mul_nonneg (mul_nonneg (E.nu q) (E.nu (Q - q))) (kb_nn E.F q (Q - q))
  --> n : ∀ (q : Z3), 0 ≤ E.u q * E.u (Q - q) * kb E.F q (Q - q)
  have k (q) (b : q ∈ E.D) : E.u q * E.u (Q - q) * kb E.F q (Q - q) ≤ u (g.b q) * u (g.b (Q - q)) * g.gr.kb (g.b Q) (g.b q) (g.b (Q - q)) / g.y ^ 4 := by
    have := E.nu (Q - q); have := kb_nn E.F q (Q - q)
    --> this✝ : 0 ≤ E.u (Q - q);  this : 0 ≤ kb E.F q (Q - q)
    grw [hu, hu, (g.kb_le hF E.d0 a b).1]; apply le_of_eq; /-> ⊢ ↑(u (g.b q)) / g.y ^ 4 * (↑(u (g.b (Q - q))) / g.y ^ 4) * (g.y ^ 4 * …) = ↑(u (g.b q)) * ↑(u (g.b (Q - q))) * g.gr.kb (g.b Q) (g.b q) (g.b (Q - q)) / g.y ^ 4 -/ field_simp
  have s (q) (b : q ∈ E.D) := (hG _ b _ E.d0).2; simp only [sub_zero] at s
  --> s : ∀ q ∈ E.D, sf G q ≤ g.y ^ 4 * ↑(g.s (g.b q))
  have k1 : ∑ q ∈ E.D, (E.u q * E.u (Q - q) * kb E.F q (Q - q)) ^ 2 * (sf G q * sf G (Q - q)) ≤ g.y ^ 4 * g.gr.tr (g.b Q) fun j l => (u j * u l * g.gr.kb (g.b Q) j l) ^ 2 * (g.s j * g.s l) := by
    refine le_trans (sum_le_sum fun q b => ?_) (g.s2 _ Subset.rfl Q a _ fun _ _ => by positivity)
    --> q : Z3;  b : q ∈ E.D
    --> ⊢ … ≤ (↑(u (g.b q)) * ↑(u (g.b (Q - q))) * g.gr.kb (g.b Q) (g.b q) (g.b (Q - q))) ^ 2 * (↑(g.s (g.b q)) * ↑(g.s (g.b (Q - q))))
    exact (mul_le_mul (pow_le_pow_left₀ (n q) (k q b) _) (mul_le_mul (s q b) (hG _ a _ b).2 (sf_nn ..) (by positivity)) (mul_nonneg (sf_nn ..) (sf_nn ..)) (sq_nonneg _)).trans_eq (by field_simp)
  have k2 : ∑ q ∈ E.D, E.u q * E.u (Q - q) * kb E.F q (Q - q) * (t4 G q * t4 G (Q - q)) ≤ (g.y ^ 4 * g.gr.tr (g.b Q) fun j l => u j * u l * g.gr.kb (g.b Q) j l * (√(√(g.s j)) * √(√(g.s l)))) / g.y ^ 2 := by
    rw [le_div_iff₀ (by positivity), sum_mul]
    --> ⊢ ∑ i ∈ E.D, E.u i * E.u (Q - i) * kb E.F i (Q - i) * (t4 G i * t4 G (Q - i)) * g.y ^ 2 ≤ g.y ^ 4 * …
    refine le_trans (sum_le_sum fun q b => ?_) (g.s2 _ Subset.rfl Q a _ fun _ _ => by unfold Gr.kb; /-> x✝¹ x✝ : ℕ  ⊢ 0 ≤ ↑(u x✝¹) * ↑(u x✝) * |min (g.gr.s x✝¹ + g.gr.s x✝ - g.gr.l (g.b Q)) (min (g.gr.s x✝¹ + g.gr.s (g.b Q) - g.gr.l x✝) (g.gr.s x✝ + g.gr.s (g.b Q) - g.gr.l x✝¹))| * (√√↑(g.s x✝¹) * √√↑(g.s x✝)) -/ positivity)
    --> q : Z3;  b : q ∈ E.D
    --> ⊢ E.u q * E.u (Q - q) * kb E.F q (Q - q) * (t4 G q * t4 G (Q - q)) * g.y ^ 2 ≤ ↑(u (g.b q)) * ↑(u (g.b (Q - q))) * g.gr.kb (g.b Q) (g.b q) (g.b (Q - q)) * (√√↑(g.s (g.b q)) * √√↑(g.s (g.b (Q - q))))
    grw [mul_le_mul (k q b) (mul_le_mul (g.t4_le (s q b)) (g.t4_le (hG _ a _ b).2) (t4_nn ..) (by positivity)) (mul_nonneg (t4_nn ..) (t4_nn ..)) ((n q).trans (k q b))]; apply le_of_eq; /-> ⊢ … / g.y ^ 4 * (g.y * √√↑(g.s (g.b q)) * (g.y * √√↑(g.s (g.b (Q - q))))) * g.y ^ 2 = ↑(u (g.b q)) * ↑(u (g.b (Q - q))) * g.gr.kb (g.b Q) (g.b q) (g.b (Q - q)) * … -/ field_simp
  have := sum_nonneg (s := E.D) fun q _ => mul_nonneg (n q) (mul_nonneg (t4_nn G q) (t4_nn G (Q - q)))
  --> this : 0 ≤ ∑ i ∈ E.D, E.u i * E.u (Q - i) * kb E.F i (Q - i) * (t4 G i * t4 G (Q - i))
  have : 0 ≤ E.h2 G Q := by simp only [ED.h2, t4_4]; /-> ⊢ 0 ≤ 2 * ∑ x ∈ E.D, (E.u x * E.u (Q - x) * kb E.F x (Q - x)) ^ 2 * (t4 G x ^ 4 * t4 G (Q - x) ^ 4) + (∑ q ∈ E.D, E.u q * E.u (Q - q) * kb E.F q (Q - q) * (t4 G q * t4 G (Q - q))) ^ 2 -/ positivity
  simp only [show ∀ j, g.gr.s j = g.s j from fun _ => rfl]
  --> ⊢ E.v1 Q * (2 * E.h2 G Q) ≤ ↑(f (g.b Q)) * (2 * ((2 * g.gr.tr (g.b Q) fun j l => (↑(u j) * ↑(u l) * g.gr.kb (g.b Q) j l) ^ 2 * (↑(g.s j) * ↑(g.s l))) + (g.gr.tr (g.b Q) fun j l => ↑(u j) * ↑(u l) * g.gr.kb (g.b Q) j l * (√√↑(g.s j) * √√↑(g.s l))) ^ 2))
  grw [hf, ED.h2, k1, k2]; generalize g.gr.tr _ _ = x; generalize g.gr.tr _ _ = z; apply le_of_eq; /-> x z : ℝ  ⊢ ↑(f (g.b Q)) / g.y ^ 4 * (2 * (2 * (g.y ^ 4 * x) + (g.y ^ 4 * z / g.y ^ 2) ^ 2)) = ↑(f (g.b Q)) * (2 * (2 * x + z ^ 2)) -/ field_simp
end Gd
end Jel
end

/-! ## Grid -/
noncomputable section
open MeasureTheory Real Finset ComplexConjugate Filter Topology
open scoped RealInnerProductSpace SchwartzMap Matrix
namespace Jel
open Numerics
variable {R a b x p : ℝ} {n : ℕ} {r : ℕ → ℝ} {S F : Finset Z3}
def GO (n : ℕ) (r : ℕ → ℝ) := r 0 = 0 ∧ 50 < r n ∧ ∀ i < n, r i + 4 * eta ≤ r (i + 1)
lemma eta_pos : 0 < eta := by norm_num [eta]
lemma GO.mono (h : GO n r) {i j} (l : i ≤ j) (m : j ≤ n) : r i ≤ r j := by
  induction j, l using Nat.le_induction with
  --> m : i ≤ n  ⊢ r i ≤ r i
  | base => rfl
  --> k : j ≤ n → r i ≤ r j;  m : j + 1 ≤ n  ⊢ r i ≤ r (j + 1)
  | succ j _ k => linarith [k (by omega), h.2.2 j m, eta_pos]
lemma GO.nn (h : GO n r) {i} (m : i < n) : 0 ≤ r i ∧ r i ≤ r (i + 1) := ⟨h.1 ▸ h.mono i.zero_le m.le, h.mono (by simp) m⟩
def bin (n : ℕ) (r : ℕ → ℝ) (R : ℝ) (k : Z3) := Nat.findGreatest (r · ≤ nx R k) (n - 1)
lemma bin_e (j k) : bin n r R (j - k) = bin n r R (k - j) := by rw [bin, ← nx_neg, neg_sub, bin]
lemma GO.lt (h : GO n r) (R k) : bin n r R k < n := (Nat.findGreatest_le _).trans_lt (Nat.pred_lt (by rintro rfl; linarith [h.1, h.2.1] : n ≠ 0))
lemma GO.lo (h : GO n r) (R k) : r (bin n r R k) ≤ nx R k := Nat.findGreatest_spec (P := (r · ≤ nx R k)) (Nat.zero_le _) (h.1.trans_le (nx_nn ..))
lemma GO.mem (h : GO n r) {k} (l : nx R k ≤ 50) : r (bin n r R k) ≤ nx R k ∧ nx R k ≤ r (bin n r R k + 1) := by
  refine ⟨h.lo .., ?_⟩
  --> ⊢ nx R k ≤ r (bin n r R k + 1)
  rcases (Nat.add_one_le_iff.2 (h.lt R k)).eq_or_lt with e | e
  --> e : bin n r R k + 1 = n
  · rw [e]; /-> ⊢ nx R k ≤ r n -/ exact l.trans h.2.1.le
  --> e : bin n r R k + 1 < n
  · exact le_of_not_ge (Nat.findGreatest_is_greatest (P := (r · ≤ nx R k)) (n := n - 1) (k := bin n r R k + 1) (Nat.lt_add_one _) (by omega))
lemma GO.cnt (h : GO n r) (rs : Rs R eta) {i} (m : i < n) (s : ∀ k ∈ S, nx R k ≤ 50 ∧ bin n r R k = i) : #S ≤ n0 R * shell (r i) (r (i + 1)) :=
  (rs.shu (h.nn m).1 (h.nn m).2 fun k m => (s k m).2 ▸ h.mem (s k m).1).trans (mul_le_mul_of_nonneg_left (le_abs_self _) rs.n.le)
lemma GO.s1 (h : GO n r) (rs : Rs R eta) (s : ∀ k ∈ S, nx R k ≤ 50) (f : ℕ → ℝ) (p : ∀ i, 0 ≤ f i) : ∑ k ∈ S, f (bin n r R k) ≤ n0 R * ∑ i ∈ range n, shell (r i) (r (i + 1)) * f i := by
  rw [← sum_fiberwise_of_maps_to' (fun k _ => mem_range.2 (h.lt R k)), mul_sum]; refine sum_le_sum fun i m => ?_
  --> i : ℕ;  m : i ∈ range n
  --> ⊢ ∑ i_1 ∈ S with bin n r R i_1 = i, f i ≤ n0 R * (shell (r i) (r (i + 1)) * f i)
  rw [sum_const, nsmul_eq_mul, ← mul_assoc]; /-> ⊢ ↑(#({i_1 ∈ S | bin n r R i_1 = i})) * f i ≤ n0 R * shell (r i) (r (i + 1)) * f i -/ exact mul_le_mul_of_nonneg_right (h.cnt rs (mem_range.1 m) (by simp +contextual [s])) (p i)
lemma GO.s0 (h : GO n r) (rs : Rs R eta) (f : ℕ → ℝ) (p : ∀ i, 0 ≤ f i) (s : ∀ k, nx R k ≤ r (bin n r R k + 1) → f (bin n r R k) ≠ 0 → k ∈ S) : n0 R * ∑ i ∈ range n, core (r i) (r (i + 1)) * f i ≤ ∑ k ∈ S, f (bin n r R k) := by
  rw [← sum_fiberwise_of_maps_to' (fun k _ => mem_range.2 (h.lt R k)), mul_sum]; refine sum_le_sum fun i m => ?_
  --> i : ℕ;  m : i ∈ range n
  --> ⊢ n0 R * (core (r i) (r (i + 1)) * f i) ≤ ∑ i_1 ∈ S with bin n r R i_1 = i, f i
  by_cases z : f i = 0; /-> z : f i = 0 -/ · simp [z]
  --> z : ¬f i = 0
  rw [mem_range] at m; have := h.nn m; have := h.2.2 i m; have := eta_pos
  --> m : i < n;  this✝¹ : 0 ≤ r i ∧ r i ≤ r (i + 1);  this✝ : r i + 4 * eta ≤ r (i + 1);  this : 0 < eta
  rw [sum_const, nsmul_eq_mul, ← mul_assoc]; refine mul_le_mul_of_nonneg_right (rs.shl (a := r i + 2 * eta) (b := r (i + 1) - 2 * eta) (by linarith) (by linarith) fun k a b => ?_) (p i)
  --> k : Z3;  a : r i + 2 * eta - eta ≤ nx R k;  b : nx R k ≤ r (i + 1) - 2 * eta + eta
  --> ⊢ k ∈ {i_1 ∈ S | bin n r R i_1 = i}
  have e : bin n r R k = i := le_antisymm (not_lt.1 fun l => by linarith [h.mono (i := i + 1) l (h.lt R k).le, h.lo R k]) (Nat.le_findGreatest (by omega) (by linarith))
  exact mem_filter.2 ⟨s k (by rw [e]; linarith) (e ▸ z), e⟩
lemma GO.s2 (h : GO nb rb) (rs : Rs R eta) (s : ∀ k ∈ S, nx R k ≤ 24) {a} (l : nx R a ≤ 24) (T : ℕ → ℕ → ℝ) (p : ∀ j l, 0 ≤ T j l) :
    ∑ k ∈ S, T (bin nb rb R k) (bin nb rb R (a - k)) ≤ n0 R * ∑ j ∈ range nb, ∑ l ∈ range nb, tW (bin nb rb R a) j l * T j l := by
  rw [← sum_fiberwise_of_maps_to' (t := range nb ×ˢ range nb) (g := fun k => (bin nb rb R k, bin nb rb R (a - k))) (by simp [h.lt]) fun x => T x.1 x.2, sum_product]
  --> ⊢ ∑ x ∈ range nb, ∑ y ∈ range nb, ∑ i ∈ S with (bin nb rb R i, bin nb rb R (a - i)) = (x, y), T (x, y).1 (x, y).2 ≤ …
  simp only [mul_sum]; refine sum_le_sum fun j mj => sum_le_sum fun i mi => ?_
  --> j : ℕ;  mj : j ∈ range nb;  i : ℕ;  mi : i ∈ range nb
  --> ⊢ ∑ x ∈ S with (bin nb rb R x, bin nb rb R (a - x)) = (j, i), T j i ≤ n0 R * (tW (bin nb rb R a) j i * T j i)
  rw [sum_const, nsmul_eq_mul, ← mul_assoc]; refine mul_le_mul_of_nonneg_right ?_ (p ..)
  --> ⊢ ↑(#({i_1 ∈ S | (bin nb rb R i_1, bin nb rb R (a - i_1)) = (j, i)})) ≤ n0 R * tW (bin nb rb R a) j i
  rw [mem_range] at mi mj
  --> mj : j < nb;  mi : i < nb
  generalize e : {k ∈ S | (bin nb rb R k, bin nb rb R (a - k)) = (j, i)} = U
  --> U : Finset Z3;  e : {k ∈ S | (bin nb rb R k, bin nb rb R (a - k)) = (j, i)} = U
  --> ⊢ ↑(#U) ≤ n0 R * tW (bin nb rb R a) j i
  have u (k) (m : k ∈ U) : (nx R k ≤ 50 ∧ bin nb rb R k = j) ∧ nx R (a - k) ≤ 50 ∧ bin nb rb R (a - k) = i := by
    simp [← e] at m; have := s k m.1; /-> m : k ∈ S ∧ bin nb rb R k = j ∧ bin nb rb R (a - k) = i;  this : nx R k ≤ 24 -/ exact ⟨⟨by linarith, m.2.1⟩, by linarith [nx_sub R a k], m.2.2⟩
  have v (k) (m : k ∈ U) : (rb j ≤ nx R k ∧ nx R k ≤ rb (j + 1)) ∧ rb i ≤ nx R (a - k) ∧ nx R (a - k) ≤ rb (i + 1) := by
    obtain ⟨⟨a, rfl⟩, b, rfl⟩ := u k m; exact ⟨h.mem a, h.mem b⟩
  have n := rs.n.le
  --> n : 0 ≤ n0 R
  have c : #U ≤ n0 R * min (tvol j) (tvol i) := by
    rw [mul_min_of_nonneg _ _ n]; refine le_min (h.cnt rs mj fun k m => (u k m).1) ?_
    --> ⊢ ↑(#U) ≤ n0 R * tvol i
    rw [← card_map (Equiv.subLeft a).toEmbedding]; /-> ⊢ ↑(#(Finset.map (Equiv.subLeft a).toEmbedding U)) ≤ n0 R * tvol i -/ exact h.cnt rs mi (forall_mem_map.2 fun k m => (u k m).2)
  grw [tW, ← le_abs_self]; split_ifs with x y
  --> x : rb (bin nb rb R a) ≤ rb (j + 1) + rb (i + 1) ∧ rb j ≤ rb (bin nb rb R a + 1) + rb (i + 1) ∧ rb i ≤ rb (bin nb rb R a + 1) + rb (j + 1)
  --> y : bin nb rb R a = 0  ⊢ ↑(#U) ≤ n0 R * min (tvol j) (tvol i)
  · exact c
  --> x : rb (bin nb rb R a) ≤ rb (j + 1) + rb (i + 1) ∧ rb j ≤ rb (bin nb rb R a + 1) + rb (i + 1) ∧ rb i ≤ rb (bin nb rb R a + 1) + rb (j + 1)
  --> y : ¬bin nb rb R a = 0
  --> ⊢ ↑(#U) ≤ n0 R * min (min (tvol j) (tvol i)) (0.375 * tring j * tring i / rb (bin nb rb R a))
  · rw [mul_min_of_nonneg _ _ n]
    --> ⊢ ↑(#U) ≤ min (n0 R * min (tvol j) (tvol i)) (n0 R * (0.375 * tring j * tring i / rb (bin nb rb R a)))
    exact le_min c (rs.bi (h.nn mj).1 (h.nn mj).2 (h.nn mi).1 (h.nn mi).2 (by linarith [h.mono (i := 1) (Nat.pos_of_ne_zero y) (h.lt R a).le, h.2.2 0 (by omega), h.1, eta_pos]) (h.lo R a) v)
  --> x : ¬(rb (bin nb rb R a) ≤ rb (j + 1) + rb (i + 1) ∧ rb j ≤ rb (bin nb rb R a + 1) + rb (i + 1) ∧ rb i ≤ rb (bin nb rb R a + 1) + rb (j + 1))
  --> ⊢ ↑(#U) ≤ n0 R * 0
  rw [eq_empty_of_forall_notMem (s := U) fun k m => x (by have := v k m; have := h.mem (l.trans (by norm_num)); have := nx_sub R a k; and_intros <;> linarith)]; /-> ⊢ ↑(#∅) ≤ n0 R * 0 -/ simp
lemma sf_ov (F q) : sf F q = #F - ov F q := by simp [sf, ov]
lemma Sea.sf (s : Sea R 1 F) (h : Rs R eta) {q} (a0 : 0 ≤ a) (m : a ≤ nx R q ∧ nx R q ≤ b) : n0 R * slo a ≤ sf F q ∧ sf F q ≤ n0 R * shi b := by
  have c := s.card h (by norm_num [eta]); have o := s.ov h (by norm_num [eta]) q a0 m
  --> c : n0 R * (1 - 2 * eta) ^ 3 ≤ ↑(#F) ∧ ↑(#F) ≤ n0 R * (1 + 2 * eta) ^ 3
  --> o : n0 R * lens (1 - 2 * eta) b ≤ Jel.ov F q ∧ Jel.ov F q ≤ n0 R * lens (1 + 2 * eta) a
  have n := h.n.le
  --> n : 0 ≤ n0 R
  grw [slo, shi, ← le_abs_self, mul_max_of_nonneg _ _ n, show lns = lens from rfl, show et = eta from rfl, mul_zero]
  --> ⊢ max (n0 R * ((1 - 2 * eta) ^ 3 - lens (1 + 2 * eta) a)) 0 ≤ Jel.sf F q ∧ Jel.sf F q ≤ n0 R * ((1 + 2 * eta) ^ 3 - lens (1 - 2 * eta) b)
  exact ⟨max_le (by linarith [sf_ov F q]) (sum_nonneg fun _ _ => by unfold oc; split_ifs <;> simp), by linarith [sf_ov F q]⟩
lemma Sea.lin (s : Sea R 1 F) (h : Rs R eta) {q} (m : nx R q ≤ b) (l : 1e-7 ≤ b) : Jel.sf F q ≤ n0 R * (0.76 * b) := by
  have n := h.n.le
  --> n : 0 ≤ n0 R
  grw [sf_ov, (s.card h (by norm_num [eta])).2, ← (s.ov h (by norm_num [eta]) q le_rfl ⟨nx_nn .., m⟩).1, ← mul_sub, lens, eta]; gcongr
  --> ⊢ (1 + 2 * 1e-20) ^ 3 - (4 * (1 - 2 * 1e-20) + b) * max (2 * (1 - 2 * 1e-20) - b) 0 ^ 2 / 16 ≤ 0.76 * b
  rw [max_def]; /-> ⊢ (1 + 2 * 1e-20) ^ 3 - (4 * (1 - 2 * 1e-20) + b) * (if 2 * (1 - 2 * 1e-20) - b ≤ 0 then 0 else 2 * (1 - 2 * 1e-20) - b) ^ 2 / 16 ≤ 0.76 * b -/ split_ifs <;> linarith [show 0 ≤ b ^ 3 by positivity]
lemma cvh_pos : 0 < cvh := by norm_num [cvh, khi]
lemma cvl_pos : 0 < cvl := by norm_num [cvl, klo]
structure Vv (R : ℝ) (v : Z3 → ℝ) : Prop where
  (e : ∀ q, v (-q) = v q) (n : ∀ q, 0 ≤ v q) (z : v 0 ≤ 1e-9)
  pd : ∀ (K : Finset Z3) (x : K × K → ℂ), 0 ≤ ∑ a, ∑ b, v (b.1 - a.1) * ⟪x a, x b⟫
  up : ∀ q ≠ 0, v q ≤ cvh / n0 R * (nx R q ^ 2)⁻¹
  lo : ∀ q y, nx R q ≤ y → 1e-7 ≤ y → cvl / y ^ 2 / n0 R ≤ v q
variable {v : Z3 → ℝ}
lemma Vv.sing (h : Vv R v) (r : 1e22 ≤ R) (a0 : 0 ≤ a) (s : ∀ k ∈ S, k ≠ 0 ∧ nx R k ≤ a) : ∑ k ∈ S, v k ≤ cvh * (3.1 * a + 1e-9) := by
  have := (big_rs r le_rfl).n; have := cvh_pos
  --> this✝ : 0 < n0 R;  this : 0 < cvh
  grw [sum_le_sum fun k m => h.up k (s k m).1, ← mul_sum, Jel.sing r a0 fun k m => (s k m).2, ← mul_assoc, div_mul_cancel₀]; /-> ⊢ n0 R ≠ 0 -/ positivity
lemma Vv.bath (h : Vv R v) (r : 1e22 ≤ R) (S : Finset Z3) (a) : ∑ k ∈ S, v (k - a) ≤ cvh * (2.11 + #S / n0 R) := by
  rw [← card_map (Equiv.subRight a).toEmbedding]; refine (sum_map S (Equiv.subRight a).toEmbedding v).ge.trans ?_
  --> ⊢ ∑ x ∈ Finset.map (Equiv.subRight a).toEmbedding S, v x ≤ cvh * (2.11 + ↑(#(Finset.map (Equiv.subRight a).toEmbedding S)) / n0 R)
  generalize S.map _ = S
  --> ⊢ ∑ x ∈ S, v x ≤ cvh * (2.11 + ↑(#S) / n0 R)
  have rs : Rs R eta := big_rs r
  have n := rs.n; have := cvh_pos
  --> n : 0 < n0 R;  this : 0 < cvh
  obtain ⟨B, m⟩ := ex_ball rs.1 1
  --> B : Finset Z3;  m : ∀ (k : Z3), k ∈ B ↔ nx R k ≤ 1
  have c := ((ball_sea m).card rs (by norm_num [eta])).1
  --> c : n0 R * (1 - 2 * eta) ^ 3 ≤ ↑(#B)
  have k : ∑ k ∈ S, (v k - cvh / n0 R) ≤ ∑ k ∈ B, (cvh / n0 R * ((nx R k ^ 2)⁻¹ - 1) + if k = 0 then 1e-9 + cvh / n0 R else 0) := by
    rw [← sum_inter_add_sum_sdiff S B]
    --> ⊢ ∑ x ∈ S ∩ B, (v x - cvh / n0 R) + ∑ x ∈ S \ B, (v x - cvh / n0 R) ≤ …
    refine add_le_of_le_of_nonpos ((sum_le_sum fun k _ => ?_).trans (sum_le_sum_of_subset_of_nonneg inter_subset_right fun k i _ => ?_)) (sum_nonpos fun k i => ?_)
    --> k : Z3;  x✝ : k ∈ S ∩ B
    --> ⊢ v k - cvh / n0 R ≤ cvh / n0 R * ((nx R k ^ 2)⁻¹ - 1) + if k = 0 then 1e-9 + cvh / n0 R else 0
    · split_ifs with z
      --> z : k = 0  ⊢ v k - cvh / n0 R ≤ cvh / n0 R * ((nx R k ^ 2)⁻¹ - 1) + (1e-9 + cvh / n0 R)
      exacts [by simp [z, nx_0]; linarith [h.z, div_pos this n], by linarith [h.up k z]]
    --> k : Z3;  i : k ∈ B;  x✝ : k ∉ S ∩ B
    --> ⊢ 0 ≤ cvh / n0 R * ((nx R k ^ 2)⁻¹ - 1) + if k = 0 then 1e-9 + cvh / n0 R else 0
    · split_ifs with z; /-> z : k = 0  ⊢ 0 ≤ cvh / n0 R * ((nx R k ^ 2)⁻¹ - 1) + (1e-9 + cvh / n0 R) -/ · norm_num [z, nx_0]
      --> z : ¬k = 0  ⊢ 0 ≤ cvh / n0 R * ((nx R k ^ 2)⁻¹ - 1) + 0
      have : 0 < nx R k := norm_pos_iff.2 (smul_ne_zero (inv_ne_zero rs.1.ne') fun e => z (funext fun a => by simpa [zs] using congrArg (· a) e))
      grw [(m k).1 i]; /-> ⊢ 0 ≤ cvh / n0 R * ((1 ^ 2)⁻¹ - 1) + 0 -/ simp
    --> k : Z3;  i : k ∈ S \ B  ⊢ v k - cvh / n0 R ≤ 0
    · simp [m] at i; grw [h.up k (by rintro rfl; norm_num [nx_0] at i), ← i.2]; /-> i : k ∈ S ∧ 1 < nx R k  ⊢ cvh / n0 R * (1 ^ 2)⁻¹ - cvh / n0 R ≤ 0 -/ simp
  grw [sum_add_distrib, sum_ite_eq', if_pos (by simp [m, nx_0]), ← mul_sum, sum_sub_distrib, sum_sub_distrib, Jel.sing r zero_le_one fun k => (m k).1] at k
  --> k : ∑ x ∈ S, v x - ∑ x ∈ S, cvh / n0 R ≤ cvh / n0 R * (n0 R * (3.1 * 1 + 1e-9) - ∑ x ∈ B, 1) + (1e-9 + cvh / n0 R)
  simp only [sum_const, nsmul_eq_mul, mul_one] at k
  --> k : ∑ x ∈ S, v x - ↑(#S) * (cvh / n0 R) ≤ cvh / n0 R * (n0 R * (3.1 + 1e-9) - ↑(#B)) + (1e-9 + cvh / n0 R)
  have l : cvh / n0 R ≤ 1e-9 := by grw [n0, ← r, ← two_le_pi]; /-> ⊢ cvh / (4 * 2 / 3 * 1e22 ^ 3) ≤ 1e-9 -/ norm_num [cvh, khi]
  grw [← c, ← mul_sub, ← mul_assoc, div_mul_cancel₀ _ n.ne'] at k
  --> k : ∑ x ∈ S, v x - ↑(#S) * (cvh / n0 R) ≤ cvh * (3.1 + 1e-9 - (1 - 2 * eta) ^ 3) + (1e-9 + cvh / n0 R)
  unfold cvh khi eta at *; /-> rs : Rs R 1e-20;  this : 0 < 4 / 3 * 7636051e-8;  c : n0 R * (1 - 2 * 1e-20) ^ 3 ≤ ↑(#B);  k : ∑ x ∈ S, v x - ↑(#S) * (4 / 3 * 7636051e-8 / n0 R) ≤ 4 / 3 * 7636051e-8 * (3.1 + 1e-9 - (1 - 2 * 1e-20) ^ 3) + (1e-9 + 4 / 3 * 7636051e-8 / n0 R);  l : 4 / 3 * 7636051e-8 / n0 R ≤ 1e-9  ⊢ ∑ x ∈ S, v x ≤ 4 / 3 * 7636051e-8 * (2.11 + ↑(#S) / n0 R) -/ linear_combination k + l
lemma vt_ok {κ : ℝ} (l : klo ≤ κ) (u : κ ≤ khi) : ∀ᶠ B in atTop, ∀ᶠ L in atTop, Vv (κ * L) (vt B L) := by
  have k0 : 0 < κ := lt_of_lt_of_le (by norm_num [klo]) l
  filter_upwards [eventually_gt_atTop 0, (tendsto_exp_neg_atTop_nhds_zero.comp ((tendsto_id.const_mul_atTop pi_pos).atTop_mul_const (r := (κ * 1e-7) ^ 2) (by positivity))).eventually_le_const (u := 1e-7) (by norm_num)] with B B0 lB
  --> B : ℝ;  B0 : 0 < B;  lB : ((fun x => rexp (-x)) ∘ fun x => π * id x * (κ * 1e-7) ^ 2) B ≤ 1e-7
  --> ⊢ ∀ᶠ (L : ℝ) in atTop, Vv (κ * L) (vt B L)
  filter_upwards [eventually_gt_atTop 0, ((tendsto_inv_atTop_zero.pow 3).const_mul B).eventually_le_const (u := 1e-9) (by norm_num)] with L L0 lL
  --> L : ℝ;  L0 : 0 < L;  lL : B * L⁻¹ ^ 3 ≤ 1e-9
  have e (q) : ‖L⁻¹ • zs q‖ = κ * nx (κ * L) q := by simp [nx, zx, norm_smul, abs_of_pos k0]; /-> ⊢ |L|⁻¹ * ‖zs q‖ = κ * (|L|⁻¹ * κ⁻¹ * ‖zs q‖) -/ field_simp
  refine ⟨by simp [vt, mh, ga], fun q => mul_nonneg (mh_nn ..) (by positivity), by simpa [vt, mh0 B0.le] using lL, fun K x => ?_, fun q z => ?_, fun q y a b => ?_⟩
  --> K : Finset Z3;  x : ↥K × ↥K → ℂ  ⊢ 0 ≤ ∑ a, ∑ b, vt B L (↑b.1 - ↑a.1) * ⟪x a, x b⟫
  · simp only [vt, mul_right_comm _ (L⁻¹ ^ 3), ← sum_mul]; refine mul_nonneg ?_ (by positivity)
    --> ⊢ 0 ≤ ∑ i, ∑ i_1, mh 0 B (L⁻¹ • zs (↑i_1.1 - ↑i.1)) * ⟪x i, x i_1⟫
    refine ((HI.su fun a : K × K => HI.su fun b : K × K => (@mr_fp B (L⁻¹ • zs (b.1 - a.1))).mc (x b * conj (x a))).re.to (by simp only [Complex.re_sum, Complex.re_ofReal_mul]; rfl)).nn fun r => ?_
    --> r : Space
    --> ⊢ 0 ≤ (∑ i, ∑ i_1, ↑(mr 0 B r) * ex ⟪r, L⁻¹ • zs (↑i_1.1 - ↑i.1)⟫ * (x i_1 * (starRingEnd ℂ) (x i))).re
    refine (mul_nonneg (mr_nn 0 B r) (Complex.normSq_nonneg (∑ a, ex ⟪r, L⁻¹ • zs a.1⟫ * x a))).trans_eq ((Complex.ofReal_re _).symm.trans (congrArg _ ?_))
    --> ⊢ ↑(mr 0 B r * Complex.normSq (∑ a, ex ⟪r, L⁻¹ • zs ↑a.1⟫ * x a)) = ∑ i, …
    rw [Complex.ofReal_mul, Complex.normSq_eq_conj_mul_self, map_sum, sum_mul_sum]
    --> ⊢ ↑(mr 0 B r) * ∑ i, ∑ j, (starRingEnd ℂ) (ex ⟪r, L⁻¹ • zs ↑i.1⟫ * x i) * (ex ⟪r, L⁻¹ • zs ↑j.1⟫ * x j) = …
    simp only [mul_sum, map_sub, smul_sub, inner_sub_right, ex_sub, map_mul]; /-> ⊢ ∑ x_1, ∑ i, ↑(mr 0 B r) * ((starRingEnd ℂ) (ex ⟪r, L⁻¹ • zs ↑x_1.1⟫) * (starRingEnd ℂ) (x x_1) * (ex ⟪r, L⁻¹ • zs ↑i.1⟫ * x i)) = ∑ x_1, ∑ x_2, ↑(mr 0 B r) * (ex ⟪r, L⁻¹ • zs ↑x_2.1⟫ * (starRingEnd ℂ) (ex ⟪r, L⁻¹ • zs ↑x_1.1⟫)) * (x x_2 * (starRingEnd ℂ) (x x_1)) -/ sring
  --> q : Z3;  z : q ≠ 0  ⊢ vt B L q ≤ cvh / n0 (κ * L) * (nx (κ * L) q ^ 2)⁻¹
  · grw [vt, mh_eq B0.le (smul_ne_zero (by positivity) fun e => z (funext fun a => by simpa [zs] using congrArg (· a) e)), ga_le le_rfl, ← ga_pos, e, cvh, n0, ← u, sub_zero]
    --> ⊢ 1 / (π * (κ * nx (κ * L) q) ^ 2) * L⁻¹ ^ 3 ≤ 4 / 3 * κ / (4 * π / 3 * (κ * L) ^ 3) * (nx (κ * L) q ^ 2)⁻¹
    apply le_of_eq; /-> ⊢ 1 / (π * (κ * nx (κ * L) q) ^ 2) * L⁻¹ ^ 3 = 4 / 3 * κ / (4 * π / 3 * (κ * L) ^ 3) * (nx (κ * L) q ^ 2)⁻¹ -/ field_simp
  --> q : Z3;  y : ℝ;  a : nx (κ * L) q ≤ y;  b : 1e-7 ≤ y  ⊢ cvl / y ^ 2 / n0 (κ * L) ≤ vt B L q
  · have y0 : 0 < y := by linarith
    obtain ⟨p, ep⟩ := exists_norm_eq Space (mul_pos k0 y0).le
    --> p : Space;  ep : ‖p‖ = κ * y
    have : ga B p ≤ 1e-7 := le_trans (by grw [ga, ep, ← b]; rfl) lB
    grw [vt, ← mh_anti le_rfl (q := p) (by grw [e, ep, a]), mh_eq B0.le (norm_pos_iff.1 (ep ▸ mul_pos k0 y0)), this, ep, cvl, n0, l]
    --> ⊢ 4 / 3 * κ * 0.9999999 / y ^ 2 / (4 * π / 3 * (κ * L) ^ 3) ≤ (ga 0 p - 1e-7) / (π * (κ * y) ^ 2) * L⁻¹ ^ 3
    apply le_of_eq; simp [ga]; field_simp; /-> ⊢ 0.9999999 = 1 - 1e-7 -/ norm_num
end Jel
end

/-! ## Up -/
noncomputable section
open MeasureTheory Real Finset ComplexConjugate Filter Topology
open scoped RealInnerProductSpace SchwartzMap Matrix
namespace Jel
open Numerics
structure UF : Prop where
  a : 0.0000001 < qcut ∧ qcut < 1 ∧ 0.000000000001 < dlt ∧ 0 < tht ∧ tht < 2
  u : ∀ j < nj, 0.001 < ur j ∧ ur j < 2.6
  g : GO nb rb
  f : GO nfine rf
  l : ∀ i < nb, 2 * tU i * tS i ≤ 1
structure Cx where
  (H : UF) (R tt ef : ℝ) (v : Z3 → ℝ) (F : Finset Z3) (t : Z3) (B : ℝ → Finset Z3)
  (r : 1e22 ≤ R) (hv : Vv R v) (sF : Sea R 1 F) (lt : nx R t ≤ eta) (sy : ∀ k ∈ F, t - k ∈ F) (m : ∀ p k, k ∈ B p ↔ nx R k ≤ p)
  (e0 : 0 ≤ ef) (e1 : ef ≤ EF) (ee : ∀ k, tt * ek k = ef * nx R k ^ 2)
lemma slo_nn (a) : 0 ≤ slo a := le_max_right ..
lemma ulo_nn (a) : 0 ≤ ulo a := le_max_right ..
lemma shi_nn (a) : 0 ≤ shi a := abs_nonneg _
lemma uhi_nn (a) : 0 ≤ uhi a := abs_nonneg _
namespace Cx
variable (C : Cx) {a b : ℝ} {q k : Z3} {G : Finset Z3}
lemma rs : Rs C.R eta := big_rs C.r
def u (q : Z3) := if q = 0 then 0 else (∑ j ∈ range nj, |uc j| * (ov (C.B (ur j)) q / n0 C.R)) / n0 C.R
lemma u_nn (q) : 0 ≤ C.u q := by have := C.rs.n; unfold u ov oc; /-> this : 0 < n0 C.R  ⊢ 0 ≤ if q = 0 then 0 else (∑ j ∈ range nj, |uc j| * ((∑ k ∈ C.B (ur j), if k - q ∈ C.B (ur j) then 1 else 0) / n0 C.R)) / n0 C.R -/ positivity
include C in
lemma ur2 {j} (m : j ∈ range nj) : 2 * eta ≤ ur j := le_trans (by norm_num [eta]) (C.H.u j (mem_range.1 m)).1.le
lemma u_hi (a0 : 0 ≤ a) (l : a ≤ nx C.R q) : C.u q ≤ uhi a / n0 C.R := by
  have n := C.rs.n
  --> n : 0 < n0 C.R
  unfold u uhi; split_ifs; /-> h✝ : q = 0  ⊢ 0 ≤ |∑ j ∈ range nj, |uc j| * lns (ur j + 2 * et) a| / n0 C.R -/ · positivity
  --> h✝ : ¬q = 0
  --> ⊢ (∑ j ∈ range nj, |uc j| * (ov (C.B (ur j)) q / n0 C.R)) / n0 C.R ≤ |∑ j ∈ range nj, |uc j| * lns (ur j + 2 * et) a| / n0 C.R
  gcongr; refine le_trans ?_ (le_abs_self _); gcongr with j m
  --> j : ℕ;  m : j ∈ range nj  ⊢ ov (C.B (ur j)) q / n0 C.R ≤ lns (ur j + 2 * et) a
  exact (div_le_iff₀' n).2 ((ball_sea (C.m _)).ov C.rs (C.ur2 m) q a0 ⟨l, le_rfl⟩).2
lemma u_lo (z : q ≠ 0) (l : nx C.R q ≤ b) : ulo b / n0 C.R ≤ C.u q := by
  have n := C.rs.n
  --> n : 0 < n0 C.R
  rw [ulo, ← max_div_div_right n.le, zero_div]; refine max_le ?_ (C.u_nn q)
  --> ⊢ (∑ j ∈ range nj, |uc j| * lns (ur j - 2 * et) b) / n0 C.R ≤ C.u q
  rw [u, if_neg z]; gcongr with j m
  --> j : ℕ;  m : j ∈ range nj  ⊢ lns (ur j - 2 * et) b ≤ ov (C.B (ur j)) q / n0 C.R
  exact (le_div_iff₀' n).2 ((ball_sea (C.m _)).ov C.rs (C.ur2 m) q le_rfl ⟨nx_nn .., l⟩).1
lemma u_sup (h : C.u q ≠ 0) : nx C.R q ≤ 5.3 := by
  by_contra! l
  --> l : 5.3 < nx C.R q  ⊢ False
  refine h (le_antisymm ((C.u_hi (by norm_num) l.le).trans ?_) (C.u_nn q))
  --> ⊢ uhi 5.3 / n0 C.R ≤ 0
  rw [uhi, sum_eq_zero fun j m => by rw [lns, max_eq_right (by unfold et; linarith [C.H.u j (mem_range.1 m)])]; simp]; /-> ⊢ |0| / n0 C.R ≤ 0 -/ simp
def bi := bin nb rb C.R
lemma bi0 (q) : 0 ≤ rb (C.bi q) := (C.H.g.nn (C.H.g.lt ..)).1
lemma u_t (q) : C.u q ≤ tU (C.bi q) / n0 C.R := C.u_hi (C.bi0 q) (C.H.g.lo ..)
lemma s_t (s : Sea C.R 1 G) (l : nx C.R q ≤ 50) : n0 C.R * tL (C.bi q) ≤ sf G q ∧ sf G q ≤ n0 C.R * tS (C.bi q) := s.sf C.rs (C.bi0 q) (C.H.g.mem l)
def K := {k ∈ C.B 12 | nx C.R (C.t - k) ≤ 12}
lemma inK (l : nx C.R k ≤ 11.9) : k ∈ C.K := by
  have := C.lt; simp [K, C.m, eta] at *; /-> this : nx C.R C.t ≤ 1e-20  ⊢ nx C.R k ≤ 12 ∧ nx C.R (C.t - k) ≤ 12 -/ constructor <;> linarith [nx_sub C.R C.t k]
lemma ofK (m : k ∈ C.K) : nx C.R k ≤ 12 := (C.m ..).1 (mem_filter.1 m).1
lemma ofS (s : Sea C.R 1 G) (m : k ∈ G) : nx C.R k ≤ 1.0001 := (s.1 k m).trans (by norm_num [eta])
def v1 (q) := if qcut ≤ nx C.R q ∧ nx C.R q ≤ 50 then C.v q else 0
@[reducible] def E : ED where
  K := C.K
  F := C.F
  D := C.B 24
  u := C.u
  v := C.v
  v1 := C.v1
  sub k m := C.inK (by linarith [C.ofS C.sF m])
  dd a m b n := (C.m ..).2 (by linarith [C.ofK m, C.ofK n, nx_sub C.R b a])
  d0 := by simp [C.m, nx_0]
  dn := by simp [C.m, nx_neg]
  eu q := by
    --> ⊢ C.u (-q) = C.u q
    have k (S) : ov S (-q) = ov S q := by simpa [sf_ov] using sf_neg S q
    simp [u, k]
  ev := C.hv.e
  ev1 := by simp [v1, nx_neg, C.hv.e]
  nu := C.u_nn
  nv1 q := ite_nonneg (C.hv.n q) le_rfl
  lv q := by unfold v1; /-> ⊢ (if qcut ≤ nx C.R q ∧ nx C.R q ≤ 50 then C.v q else 0) ≤ C.v q -/ split_ifs <;> simp [C.hv.n]
  u0 := if_pos rfl
  v10 := if_neg fun h => by linarith [C.H.a.1, @nx_0 C.R]
  lam q := by
    --> ⊢ 2 * C.u q * sf C.F q ≤ 1
    by_cases z : C.u q = 0; /-> z : C.u q = 0 -/ · simp [z]
    --> z : ¬C.u q = 0
    have := C.rs.n; have := C.u_nn q; have : 0 ≤ tS (C.bi q) := abs_nonneg _
    grw [(C.s_t C.sF (by linarith [C.u_sup z])).2, C.u_t]
    --> ⊢ 2 * (tU (C.bi q) / n0 C.R) * (n0 C.R * tS (C.bi q)) ≤ 1
    exact le_trans (le_of_eq (by field_simp)) (C.H.l (C.bi q) (C.H.g.lt ..))
  c1 h m p n := by
    --> ⊢ p ∈ C.K ∧ ∀ (k : Z3), C.u (k - p) ≠ 0 → k ∈ C.K
    have := C.ofS C.sF m; have := C.u_sup n; have := nx_sub C.R h p
    --> this✝¹ : nx C.R h ≤ 1.0001;  this✝ : nx C.R (h - p) ≤ 5.3
    --> this : nx C.R (h - p) ≤ nx C.R h + nx C.R p ∧ nx C.R h ≤ nx C.R p + nx C.R (h - p) ∧ nx C.R p ≤ nx C.R h + nx C.R (h - p)
    exact ⟨C.inK (by linarith), fun k n => C.inK (by linarith [C.u_sup n, nx_sub C.R k p])⟩
  pd := C.hv.pd _
lemma tn (x) : TN (zz C.K C.F C.u (ch · x)) tnorm := by
  have n := C.rs.n; have := eta_pos
  --> n : 0 < n0 C.R;  this : 0 < eta
  have t := TN.sum (range nj) fun j _ => (TN.sum (C.B (ur j + 1.001)) fun m _ => tn1 (fun a : C.K => (un C.F a * oc (C.B (ur j)) (m - a) : ℝ) * conj (ch a x))
    fun b => (oc C.F b * oc (C.B (ur j)) (m - b) : ℝ) * conj (ch b x)).smul (d := |uc j| / n0 C.R ^ 2) (by positivity)
  convert t.le (d := tnorm) (sum_le_sum fun j m => ?_)
  --> ⊢ … = ∑ i ∈ range nj, (|uc i| / n0 C.R ^ 2) • ∑ i_1 ∈ C.B (ur i + 1.001), Matrix.of fun a b => ↑(un C.F ↑a * oc (C.B (ur i)) (i_1 - ↑a)) * (starRingEnd ℂ) (ch (↑a) x) * (starRingEnd ℂ) (↑(oc C.F ↑b * oc (C.B (ur i)) (i_1 - ↑b)) * (starRingEnd ℂ) (ch (↑b) x))
  · ext a b; simp only [zz, Matrix.of_apply, Matrix.sum_apply, Matrix.smul_apply]
    --> a b : ↥C.K
    --> ⊢ ↑((1 - oc C.F ↑a) * oc C.F ↑b * C.u (↑b - ↑a)) * ch (↑b - ↑a) x = ∑ x_1 ∈ range nj, (|uc x_1| / n0 C.R ^ 2) • ∑ c ∈ C.B (ur x_1 + 1.001), ↑(un C.F ↑a * oc (C.B (ur x_1)) (c - ↑a)) * (starRingEnd ℂ) (ch (↑a) x) * (starRingEnd ℂ) (↑(oc C.F ↑b * oc (C.B (ur x_1)) (c - ↑b)) * (starRingEnd ℂ) (ch (↑b) x))
    by_cases m : b.1 ∈ C.F; swap; /-> m : ↑b ∉ C.F -/ · simp [oc_out m]
    --> m : ↑b ∈ C.F
    by_cases e : a.1 = b; /-> e : ↑a = ↑b -/ · simp [e, un, oc_in m]
    --> e : ¬↑a = ↑b
    have k (p) : ov (C.B p) (b - a) = ∑ m ∈ C.B (p + 1.001), oc (C.B p) (m - a) * oc (C.B p) (m - b) := by
      rw [ov, ← oc_sum, resum (F := C.B (p + 1.001)) (.subRight a.1) _ fun k h => ?_]; /-> ⊢ ∑ q ∈ C.B (p + 1.001), oc (C.B p) ((Equiv.subRight ↑a) q) * oc (C.B p) ((Equiv.subRight ↑a) q - (↑b - ↑a)) = … -/ · simp
      --> k : Z3;  h : oc (C.B p) ((Equiv.subRight ↑a) k) * oc (C.B p) ((Equiv.subRight ↑a) k - (↑b - ↑a)) ≠ 0
      --> ⊢ (Equiv.subRight ↑a) k ∈ C.B p ∧ k ∈ C.B (p + 1.001)
      simp at h; /-> h : ¬oc (C.B p) (k - ↑a) = 0 ∧ ¬oc (C.B p) (k - ↑b) = 0 -/ exact ⟨oc_ne h.1, (C.m ..).2 (by linarith [(C.m ..).1 (oc_ne h.2), nx_sub C.R k b, C.ofS C.sF m])⟩
    rw [u, if_neg (sub_ne_zero.2 (Ne.symm e))]
    --> ⊢ ↑((1 - oc C.F ↑a) * oc C.F ↑b * ((∑ j ∈ range nj, |uc j| * (ov (C.B (ur j)) (↑b - ↑a) / n0 C.R)) / n0 C.R)) * ch (↑b - ↑a) x = …
    simp only [k, Complex.real_smul, map_mul, Complex.conj_ofReal, Complex.conj_conj, un, ch_sub]; push_cast
    simp only [sum_div, mul_sum, sum_mul]; sring
  --> j : ℕ;  m : j ∈ range nj
  --> ⊢ |uc j| / n0 C.R ^ 2 * ∑ i ∈ C.B (ur j + 1.001), √(∑ a, ‖↑(oc C.F ↑a * oc (C.B (ur j)) (i - ↑a)) * (starRingEnd ℂ) (ch (↑a) x)‖ ^ 2) * √(∑ a, ‖↑(un C.F ↑a * oc (C.B (ur j)) (i - ↑a)) * (starRingEnd ℂ) (ch (↑a) x)‖ ^ 2) ≤ |uc j| * ((ur j + 2 * et) ^ 3 * √((ur j + 1.001 + 2 * et) ^ 3 * (1 + 2 * et) ^ 3))
  have u2 := C.ur2 m; have : 0 < ur j := by linarith
  --> u2 : 2 * eta ≤ ur j
  have c := ((ball_sea (C.m _)).card C.rs u2).2
  --> c : ↑(#(C.B (ur j))) ≤ n0 C.R * (ur j + 2 * eta) ^ 3
  generalize C.B (ur j) = S at c
  --> S : Finset Z3;  c : ↑(#S) ≤ n0 C.R * (ur j + 2 * eta) ^ 3
  --> ⊢ |uc j| / n0 C.R ^ 2 * ∑ i ∈ C.B (ur j + 1.001), √(∑ a, ‖↑(oc C.F ↑a * oc S (i - ↑a)) * (starRingEnd ℂ) (ch (↑a) x)‖ ^ 2) * √(∑ a, ‖↑(un C.F ↑a * oc S (i - ↑a)) * (starRingEnd ℂ) (ch (↑a) x)‖ ^ 2) ≤ …
  have k (U : Finset Z3) (e : Z3 ≃ Z3) : ∑ a ∈ U, oc S (e a) ≤ #S := (sum_map U e.toEmbedding _).ge.trans (by simp only [oc, sum_boole, Nat.cast_le]; /-> U : Finset Z3;  e : Z3 ≃ Z3  ⊢ #({x ∈ Finset.map e.toEmbedding U | x ∈ S}) ≤ #S -/ exact card_le_card fun _ m => (mem_filter.1 m).2)
  have k1 (m) : ∑ a : C.K, ‖(un C.F a * oc S (m - a) : ℝ) * conj (ch a x)‖ ^ 2 ≤ #S := by
    grw [← k C.K (.subLeft m), ← sum_coe_sort C.K]; /-> ⊢ ∑ a, ‖↑(un C.F ↑a * oc S (m - ↑a)) * (starRingEnd ℂ) (ch (↑a) x)‖ ^ 2 ≤ ∑ i, oc S ((Equiv.subLeft m) ↑i) -/ exact sle fun a => by simp only [un, oc, Equiv.subLeft_apply]; /-> a : ↥C.K  ⊢ ‖↑((1 - if ↑a ∈ C.F then 1 else 0) * if m - ↑a ∈ S then 1 else 0) * (starRingEnd ℂ) (ch (↑a) x)‖ ^ 2 ≤ if m - ↑a ∈ S then 1 else 0 -/ split_ifs <;> simp
  have k2 (U : Finset Z3) : ∑ m ∈ U, √(∑ a : C.K, ‖(oc C.F a * oc S (m - a) : ℝ) * conj (ch a x)‖ ^ 2) ≤ √(#U * #C.F) * √(#S) := by
    rw [← sqrt_mul (by positivity), mul_assoc]; refine le_sqrt_of_sq_le (sq_sum_le_card_mul_sum_sq.trans ?_)
    --> ⊢ ↑(#U) * ∑ i ∈ U, √(∑ a, ‖↑(oc C.F ↑a * oc S (i - ↑a)) * (starRingEnd ℂ) (ch (↑a) x)‖ ^ 2) ^ 2 ≤ ↑(#U) * (↑(#C.F) * ↑(#S))
    gcongr; rw [seq fun _ => sq_sqrt (by positivity), sum_comm, ← nsmul_eq_mul, ← sum_const, ← C.E.sumF]
    --> ⊢ ∑ y, ∑ x_1 ∈ U, ‖↑(oc C.F ↑y * oc S (x_1 - ↑y)) * (starRingEnd ℂ) (ch (↑y) x)‖ ^ 2 ≤ ∑ k, oc C.E.F ↑k • ↑(#S)
    refine sle fun a => ?_
    --> a : ↥C.K
    --> ⊢ ∑ x_1 ∈ U, ‖↑(oc C.F ↑a * oc S (x_1 - ↑a)) * (starRingEnd ℂ) (ch (↑a) x)‖ ^ 2 ≤ oc C.E.F ↑a • ↑(#S)
    have := oc_nn C.F a
    --> this : 0 ≤ oc C.F ↑a
    grw [smul_eq_mul, ← k U (.subRight a.1), mul_sum]; /-> ⊢ … ≤ ∑ i ∈ U, oc C.E.F ↑a * oc S ((Equiv.subRight ↑a) i) -/ exact sle fun a => by simp only [oc, Equiv.subRight_apply]; /-> this : 0 ≤ oc C.F ↑a✝;  a : Z3  ⊢ ‖↑((if ↑a✝ ∈ C.F then 1 else 0) * if a - ↑a✝ ∈ S then 1 else 0) * (starRingEnd ℂ) (ch (↑a✝) x)‖ ^ 2 ≤ (if ↑a✝ ∈ C.F then 1 else 0) * if a - ↑a✝ ∈ S then 1 else 0 -/ split_ifs <;> simp
  grw [k1, ← sum_mul, k2, mul_assoc, mul_self_sqrt (by simp), c, ((ball_sea (C.m _)).card C.rs (by linarith)).2, (C.sF.card C.rs (by norm_num [eta])).2, show et = eta from rfl]
  --> ⊢ |uc j| / n0 C.R ^ 2 * (√(n0 C.R * (ur j + 1.001 + 2 * eta) ^ 3 * (n0 C.R * (1 + 2 * eta) ^ 3)) * (n0 C.R * (ur j + 2 * eta) ^ 3)) ≤ |uc j| * ((ur j + 2 * eta) ^ 3 * √((ur j + 1.001 + 2 * eta) ^ 3 * (1 + 2 * eta) ^ 3))
  rw [mul_mul_mul_comm (n0 _), sqrt_mul (by positivity), sqrt_mul_self n.le]; apply le_of_eq; /-> ⊢ |uc j| / n0 C.R ^ 2 * (n0 C.R * … * (n0 C.R * (ur j + 2 * eta) ^ 3)) = |uc j| * ((ur j + 2 * eta) ^ 3 * √((ur j + 1.001 + 2 * eta) ^ 3 * (1 + 2 * eta) ^ 3)) -/ field_simp
lemma fsum (q) : ∑ b ∈ C.F, un C.F (b - q) * (nx C.R (b - q) ^ 2 - nx C.R b ^ 2) ≤ #C.F * (nx C.R q ^ 2 + eta * nx C.R q) := by
  let d (b) := nx C.R q ^ 2 - 2 * ⟪zx C.R b, zx C.R q⟫ + ⟪zx C.R C.t, zx C.R q⟫
  have o (k) : C.t - k ∈ C.F ↔ k ∈ C.F := ⟨by simpa using C.sy (C.t - k), C.sy k⟩
  have s (f : Z3 → ℝ) : ∑ b ∈ C.F, f (C.t - b) = ∑ b ∈ C.F, f b := sum_equiv (.subLeft C.t) (by simp [o]) (by simp)
  have a : ∑ b ∈ C.F, (2 * nx C.R q ^ 2 - d b) = ∑ b ∈ C.F, d b := Eq.trans (seq fun b => by simp only [d, zx_sub, inner_sub_left]; ring) (s d)
  have b : ∑ b ∈ C.F, oc C.F (b - q) * d b = 0 := by
    rw [← self_eq_neg, ← sum_neg_distrib, shiftF, ← s]; /-> ⊢ ∑ b ∈ C.F, oc C.F (C.t - b + q) * d (C.t - b + q) = ∑ x ∈ C.F, -(oc C.F (x - q) * d x) -/ exact seq fun b => by simp only [sub_add C.t, oc, o, d, zx_sub, inner_sub_left, real_inner_self_eq_norm_sq, nx]; /-> b : Z3  ⊢ (if b - q ∈ C.F then 1 else 0) * (‖zx C.R q‖ ^ 2 - 2 * (⟪zx C.R C.t, zx C.R q⟫ - (⟪zx C.R b, zx C.R q⟫ - ‖zx C.R q‖ ^ 2)) + ⟪zx C.R C.t, zx C.R q⟫) = -((if b - q ∈ C.F then 1 else 0) * (‖zx C.R q‖ ^ 2 - 2 * ⟪zx C.R b, zx C.R q⟫ + ⟪zx C.R C.t, zx C.R q⟫)) -/ ring
  refine (sle (g := fun b => d b - oc C.F (b - q) * d b + eta * nx C.R q) fun b => ?_).trans (by simp [sum_add_distrib] at a ⊢; /-> a : ↑(#C.F) * (2 * nx C.R q ^ 2) - ∑ x ∈ C.F, d x = ∑ x ∈ C.F, d x  ⊢ ∑ x ∈ C.F, d x - ∑ x ∈ C.F, oc C.F (x - q) * d x + ↑(#C.F) * (eta * nx C.R q) ≤ … -/ linarith)
  --> b : Z3
  --> ⊢ un C.F (b - q) * (nx C.R (b - q) ^ 2 - nx C.R b ^ 2) ≤ d b - oc C.F (b - q) * d b + eta * nx C.R q
  have := abs_le.1 ((abs_real_inner_le_norm (zx C.R C.t) (zx C.R q)).trans (mul_le_mul_of_nonneg_right C.lt (norm_nonneg _)))
  --> this : -(eta * ‖zx C.R q‖) ≤ ⟪zx C.R C.t, zx C.R q⟫ ∧ ⟪zx C.R C.t, zx C.R q⟫ ≤ eta * ‖zx C.R q‖
  rcases oc01 C.F (b - q) with h | h <;> simp only [un, h, d, nx, zx_sub, norm_sub_sq_real] <;> linarith
lemma ps_le (a b) : C.E.ps a b ≤ tPs (C.bi (b - a)) / n0 C.R := by
  have n := C.rs.n; have := cvh_pos; have := C.u_nn (b - a); have : 0 ≤ tS (C.bi (b - a)) := abs_nonneg _
  --> n : 0 < n0 C.R
  unfold ED.ps tPs
  --> ⊢ C.E.u (b - a) * (C.E.vv a b + C.E.vv b a) ≤ |tU (C.bi (b - a)) * (cvh * (2.11 + 2 * tS (C.bi (b - a))))| / n0 C.R
  by_cases z : C.u (b - a) = 0; /-> z : C.u (b - a) = 0 -/ · simp [z]; /-> ⊢ 0 ≤ |tU (C.bi (b - a))| * (|cvh| * |2.11 + 2 * tS (C.bi (b - a))|) / n0 C.R -/ positivity
  --> z : ¬C.u (b - a) = 0
  have k : C.E.vv a b + C.E.vv b a ≤ cvh * (2.11 + (sf C.F (-(b - a)) + sf C.F (b - a)) / n0 C.R) := by
    rw [ED.vv, ED.vv, C.E.xk_sum z, C.E.xk_sum (by rwa [← C.E.eu, neg_sub])]
    --> ⊢ ∑ c ∈ C.E.F, C.E.v (c - a) * un C.E.F (b - a + c) + ∑ c ∈ C.E.F, C.E.v (c - b) * un C.E.F (a - b + c) ≤ …
    have := C.hv.bath C.r (disjUnion {c ∈ C.F | c - -(b - a) ∉ C.F} ({c ∈ C.F | c - (b - a) ∉ C.F}.map (Equiv.subRight (b - a)).toEmbedding) (by simp +contextual [Finset.disjoint_left])) a
    --> this : ∑ k ∈ {c ∈ C.F | c - -(b - a) ∉ C.F}.disjUnion (Finset.map (Equiv.subRight (b - a)).toEmbedding ({c ∈ C.F | c - (b - a) ∉ C.F})) ⋯, C.v (k - a) ≤ cvh * (2.11 + ↑(#({c ∈ C.F | c - -(b - a) ∉ C.F}.disjUnion (Finset.map (Equiv.subRight (b - a)).toEmbedding ({c ∈ C.F | c - (b - a) ∉ C.F})) ⋯)) / n0 C.R)
    simp only [cast_card, sum_disjUnion, sum_map, sum_filter] at this
    --> this : ((∑ a_1 ∈ C.F, if a_1 - -(b - a) ∉ C.F then C.v (a_1 - a) else 0) + ∑ a_1 ∈ C.F, if a_1 - (b - a) ∉ C.F then C.v (… a_1 - a) else 0) ≤ cvh * (2.11 + ((∑ a_1 ∈ C.F, if a_1 - -(b - a) ∉ C.F then 1 else 0) + ∑ a_1 ∈ C.F, if a_1 - (b - a) ∉ C.F then 1 else 0) / n0 C.R)
    refine le_trans (add_le_add ?_ ?_) (this.trans ?_)
    --> ⊢ … ≤ ∑ a_1 ∈ C.F, if a_1 - -(b - a) ∉ C.F then C.v (a_1 - a) else 0
    · exact sle fun c => by rw [sub_neg_eq_add, add_comm c, un, oc]; /-> c : Z3  ⊢ C.E.v (c - a) * (1 - if b - a + c ∈ C.E.F then 1 else 0) ≤ if b - a + c ∉ C.F then C.v (c - a) else 0 -/ split_ifs <;> simp
    --> ⊢ … ≤ ∑ a_1 ∈ C.F, if a_1 - (b - a) ∉ C.F then C.v ((Equiv.subRight (b - a)).toEmbedding a_1 - a) else 0
    · exact sle fun c => by rw [show a - b + c = c - (b - a) by abel, un, oc]; /-> c : Z3  ⊢ C.E.v (c - b) * (1 - if c - (b - a) ∈ C.E.F then 1 else 0) ≤ if c - (b - a) ∉ C.F then C.v (… c - a) else 0 -/ split_ifs <;> simp [sub_sub]
    --> ⊢ cvh * (2.11 + ((∑ a_1 ∈ C.F, if a_1 - -(b - a) ∉ C.F then 1 else 0) + ∑ a_1 ∈ C.F, if a_1 - (b - a) ∉ C.F then 1 else 0) / n0 C.R) ≤ …
    · gcongr _ * (_ + (?_ + ?_) / _) <;> exact sle fun c => by rw [oc]; split_ifs <;> simp
  grw [k, sf_neg, (C.s_t C.sF (by linarith [C.u_sup z])).2, show C.E.u _ ≤ _ from C.u_t _, ← le_abs_self]; apply le_of_eq; field_simp; /-> ⊢ tU (C.bi (b - a)) * (2.11 + tS (C.bi (b - a)) * (1 + 1)) = tU (C.bi (b - a)) * (2.11 + tS (C.bi (b - a)) * 2) -/ ring
def ω (m : ℕ) (k : Z3) := if m = 5 then gam / (|nx C.R k ^ 2 - 1| + dlt) else eo m (C.bi k)
include C in
lemma poss : 0 < qcut ∧ 0 < dlt ∧ 0 < 2 - tht ∧ 0 < gam := by
  have := C.H.a; have := cvh_pos
  --> this✝ : 1e-7 < qcut ∧ qcut < 1 ∧ 1e-12 < dlt ∧ 0 < tht ∧ tht < 2;  this : 0 < cvh
  obtain ⟨a, b, c⟩ : 0 < qcut ∧ 0 < dlt ∧ 0 < 2 - tht := by and_intros <;> linarith
  exact ⟨a, b, c, by unfold gam; /-> ⊢ 0 < cvh * (1.0001 + 1.53 * (dlt / qcut)) / (2 - tht) -/ positivity⟩
lemma sqF (m : k ∈ C.F) : nx C.R k ^ 2 ≤ 1 + 1e-19 := by have := nx_nn C.R k; grw [C.sF.1 k m]; /-> this : 0 ≤ nx C.R k  ⊢ (1 + eta) ^ 2 ≤ 1 + 1e-19 -/ norm_num [eta]
lemma sqQ (m : k ∉ C.F) : 1 - 1e-19 ≤ nx C.R k ^ 2 := by have := le_of_not_ge (mt (C.sF.2 k) m); unfold eta at this; /-> this : 1 - 1e-20 ≤ nx C.R k -/ nlinarith
lemma cS (s : Sea C.R 1 G) : #G ≤ n0 C.R * 1.0000001 := (s.card C.rs (by norm_num [eta])).2.trans (mul_le_mul_of_nonneg_left (by norm_num [eta]) C.rs.n.le)
lemma ef1 : C.ef ≤ 1 := by grw [C.e1, EF, pi_le_four]; /-> ⊢ 1.0000001 * 2 * 4 ^ 2 * khi ^ 2 ≤ 1 -/ norm_num [khi]
def par : C.E.Par where
  t := C.tt
  μ := C.ef + 1e-19
  c := 3.12 * cvh
  θ := tht
  ω := C.ω
  pb q := tPs (C.bi q) / n0 C.R
  c0 := by linarith [cvh_pos]
  h1 k m := by
    --> ⊢ C.tt * ek k - C.E.s0 k ≤ C.ef + 1e-19
    have := C.e0; have : 0 ≤ C.E.s0 k := sum_nonneg fun _ _ => C.hv.n _
    grw [C.ee, C.sqF m]; /-> ⊢ C.ef * (1 + 1e-19) - C.E.s0 k ≤ C.ef + 1e-19 -/ linarith [C.ef1]
  h2 k m := by
    --> ⊢ C.ef + 1e-19 - 3.12 * cvh ≤ C.tt * ek k - C.E.s0 k
    have := C.e0; have := cvh_pos; have n := C.rs.n
    --> this✝ : 0 ≤ C.ef;  this : 0 < cvh;  n : 0 < n0 C.R
    grw [C.ee, ← C.sqQ m, show C.E.s0 k ≤ _ from C.hv.bath C.r C.F k, C.cS C.sF, mul_div_cancel_left₀ _ n.ne', cvh, khi]; /-> ⊢ C.ef + 1e-19 - 3.12 * (4 / 3 * 7636051e-8) ≤ C.ef * (1 - 1e-19) - 4 / 3 * 7636051e-8 * (2.11 + 1.0000001) -/ linarith [C.ef1]
  t0 := C.H.a.2.2.2.1
  p i a := by obtain ⟨_, _, _, _⟩ := C.poss; unfold ω eo; /-> left✝² : 0 < qcut;  left✝¹ : 0 < dlt;  left✝ : 0 < 2 - tht;  right✝ : 0 < gam  ⊢ 0 < if i = 5 then gam / (|nx C.R a ^ 2 - 1| + dlt) else rexp (om i (C.bi a)) -/ positivity
  hp := C.ps_le
  l q := by
    --> ⊢ C.E.v1 q * ∑ b ∈ C.E.F, un C.E.F (b - q) * ((C.ω 5 (b - q))⁻¹ + (C.ω 5 b)⁻¹) ≤ 2 - tht
    obtain ⟨q0, d0, t0, g0⟩ := C.poss
    --> q0 : 0 < qcut;  d0 : 0 < dlt;  t0 : 0 < 2 - tht;  g0 : 0 < gam
    have := cvh_pos; have n := C.rs.n; have := C.hv.n q; have := eta_pos
    --> this✝¹ : 0 < cvh;  n : 0 < n0 C.R;  this✝ : 0 ≤ C.v q;  this : 0 < eta
    simp only [v1]; split_ifs with l; swap; /-> l : ¬(qcut ≤ nx C.R q ∧ nx C.R q ≤ 50)  ⊢ 0 * ∑ x ∈ C.F, un C.F (x - q) * ((C.ω 5 (x - q))⁻¹ + (C.ω 5 x)⁻¹) ≤ 2 - tht -/ · linarith
    --> l : qcut ≤ nx C.R q ∧ nx C.R q ≤ 50
    --> ⊢ C.v q * ∑ x ∈ C.F, un C.F (x - q) * ((C.ω 5 (x - q))⁻¹ + (C.ω 5 x)⁻¹) ≤ 2 - tht
    have x0 := q0.trans_le l.1
    --> x0 : 0 < nx C.R q
    have k : ∑ b ∈ C.F, un C.F (b - q) * ((C.ω 5 (b - q))⁻¹ + (C.ω 5 b)⁻¹) ≤ (∑ b ∈ C.F, un C.F (b - q) * (nx C.R (b - q) ^ 2 - nx C.R b ^ 2) + 2.01 * dlt * sf C.F q) / gam := by
      rw [sf, mul_sum, ← sum_add_distrib, sum_div]; refine sum_le_sum fun b m => ?_
      --> b : Z3;  m : b ∈ C.F  ⊢ … ≤ (… + 2.01 * dlt * (1 - oc C.F (b - q))) / gam
      by_cases k : b - q ∈ C.F <;> simp [un, oc, k, ω, ← add_div]
      --> k : b - q ∉ C.F
      --> ⊢ (|nx C.R (b - q) ^ 2 - 1| + dlt + (|nx C.R b ^ 2 - 1| + dlt)) / gam ≤ (nx C.R (b - q) ^ 2 - nx C.R b ^ 2 + 2.01 * dlt) / gam
      gcongr ?_ / _; have := C.sqF m; have := C.sqQ k
      --> this✝ : nx C.R b ^ 2 ≤ 1 + 1e-19;  this : 1 - 1e-19 ≤ nx C.R (b - q) ^ 2
      --> ⊢ |nx C.R (b - q) ^ 2 - 1| + dlt + (|nx C.R b ^ 2 - 1| + dlt) ≤ nx C.R (b - q) ^ 2 - nx C.R b ^ 2 + 2.01 * dlt
      rcases abs_choice (nx C.R b ^ 2 - 1) with h | h <;> rcases abs_choice (nx C.R (b - q) ^ 2 - 1) with k | k <;> linarith [C.H.a]
    have e : eta ≤ 1e-9 * nx C.R q := by unfold eta; /-> ⊢ 1e-20 ≤ 1e-9 * nx C.R q -/ linarith [C.H.a]
    have d : dlt ≤ dlt / qcut * nx C.R q := by grw [← l.1, div_mul_cancel₀ _ q0.ne']
    grw [k, C.fsum, C.cS C.sF, C.sF.lin C.rs le_rfl (by linarith [C.H.a]), e, d, C.hv.up q (by rintro rfl; simp [nx_0] at x0), gam]
    --> ⊢ cvh / n0 C.R * (nx C.R q ^ 2)⁻¹ * ((n0 C.R * 1.0000001 * (nx C.R q ^ 2 + 1e-9 * nx C.R q * nx C.R q) + 2.01 * (dlt / qcut * nx C.R q) * (n0 C.R * (0.76 * nx C.R q))) / (cvh * (1.0001 + 1.53 * (dlt / qcut)) / (2 - tht))) ≤ 2 - tht
    have := div_pos d0 q0; generalize dlt / qcut = s at this; generalize 2 - tht = w at t0
    --> s : ℝ;  this : 0 < s;  w : ℝ;  t0 : 0 < w
    --> ⊢ cvh / n0 C.R * (nx C.R q ^ 2)⁻¹ * ((… + 2.01 * (s * nx C.R q) * (n0 C.R * (0.76 * nx C.R q))) / (cvh * (1.0001 + 1.53 * s) / w)) ≤ w
    field_simp; /-> ⊢ 1.0000001 * (1 + 1e-9) + 2.01 * s * 0.76 ≤ 1.0001 + s * 1.53 -/ linarith
def y := √(√(n0 C.R))
lemma y4 : C.y ^ 4 = n0 C.R := by rw [y, pow_mul _ 2 2, sq_sqrt (sqrt_nonneg _), sq_sqrt C.rs.n.le]
def nn (f : ℕ → ℝ) (h : ∀ i, 0 ≤ f i := by exact fun _ => abs_nonneg _) (i : ℕ) : NNReal := ⟨f i, h i⟩
def gd : Gd C.E.D where
  n := nb
  y := C.y
  b := C.bi
  vol := nn tvol
  s := nn tS
  l := tL
  W i j := nn (tW i j)
  y0 := sqrt_pos.2 (sqrt_pos.2 C.rs.n)
  be := bin_e
  s1 S s := C.y4 ▸ C.H.g.s1 C.rs fun k m => by linarith [(C.m ..).1 (s m)]
  s2 S s a m := C.y4 ▸ C.H.g.s2 C.rs (fun k m => (C.m ..).1 (s m)) ((C.m ..).1 m)
lemma gsf (s : Sea C.R 1 G) : C.gd.Sf G := fun q a p b => by
  --> ⊢ C.gd.y ^ 4 * C.gd.l (C.gd.b (q - p)) ≤ sf G (q - p) ∧ sf G (q - p) ≤ C.gd.y ^ 4 * ↑(C.gd.s (C.gd.b (q - p)))
  rw [show C.gd.y ^ 4 = _ from C.y4]; /-> ⊢ n0 C.R * C.gd.l (C.gd.b (q - p)) ≤ sf G (q - p) ∧ sf G (q - p) ≤ n0 C.R * ↑(C.gd.s (C.gd.b (q - p))) -/ exact C.s_t s (by linarith [(C.m ..).1 a, (C.m ..).1 b, nx_sub C.R q p])
lemma v1_le (q) : C.v1 q ≤ tV (C.bi q) / n0 C.R ∧ C.E.ph q ≤ tPh (C.bi q) / n0 C.R := by
  have n := C.rs.n; have := cvh_pos; have := C.poss.1; have := C.hv.n q
  --> n : 0 < n0 C.R;  this✝¹ : 0 < cvh;  this✝ : 0 < qcut;  this : 0 ≤ C.v q
  simp only [ED.ph, v1]; split_ifs with l; swap; /-> l : ¬(qcut ≤ nx C.R q ∧ nx C.R q ≤ 50)  ⊢ 0 ≤ tV (C.bi q) / n0 C.R ∧ 0 * C.E.la q ≤ tPh (C.bi q) / n0 C.R -/ · unfold tPh tV; rw [zero_mul]; /-> ⊢ 0 ≤ |cvh / max (rb (C.bi q)) qcut ^ 2| / n0 C.R ∧ 0 ≤ ||cvh / max (rb (C.bi q)) qcut ^ 2| * (1 - 2 * ulo (rb (C.bi q + 1)) * tL (C.bi q))| / n0 C.R -/ constructor <;> positivity
  --> l : qcut ≤ nx C.R q ∧ nx C.R q ≤ 50
  --> ⊢ C.v q ≤ tV (C.bi q) / n0 C.R ∧ C.v q * C.E.la q ≤ tPh (C.bi q) / n0 C.R
  have z : q ≠ 0 := by rintro rfl; /-> this : 0 ≤ C.v 0;  l : qcut ≤ nx C.R 0 ∧ nx C.R 0 ≤ 50  ⊢ False -/ linarith [@nx_0 C.R]
  have k : C.v q ≤ tV (C.bi q) / n0 C.R := by
    grw [C.hv.up q z, tV, ← le_abs_self, ← max_le (C.H.g.lo C.R q) l.1, bi]; apply le_of_eq; /-> ⊢ cvh / n0 C.R * (max (rb (bin nb rb C.R q)) qcut ^ 2)⁻¹ = cvh / max (rb (bin nb rb C.R q)) qcut ^ 2 / n0 C.R -/ ring
  refine ⟨k, ?_⟩
  --> ⊢ C.v q * C.E.la q ≤ tPh (C.bi q) / n0 C.R
  have := sub_nonneg.2 (C.E.lam q); have : 0 ≤ tV (C.bi q) := abs_nonneg _; have : 0 ≤ tL (C.bi q) := slo_nn _; have := C.u_nn q
  --> this : 0 ≤ C.u q
  simp only [ED.la] at *
  --> this✝² : 0 ≤ 1 - 2 * C.u q * sf C.F q  ⊢ C.v q * (1 - 2 * C.u q * sf C.F q) ≤ tPh (C.bi q) / n0 C.R
  grw [k, tPh, ← le_abs_self, ← (C.s_t C.sF l.2).1, ← C.u_lo z (C.H.g.mem l.2).2, bi]; apply le_of_eq; /-> ⊢ tV (bin nb rb C.R q) / n0 C.R * (1 - 2 * (ulo (rb (bin nb rb C.R q + 1)) / n0 C.R) * (n0 C.R * tL (bin nb rb C.R q))) = tV (bin nb rb C.R q) * (1 - 2 * ulo (rb (bin nb rb C.R q + 1)) * tL (bin nb rb C.R q)) / n0 C.R -/ field_simp
lemma fq (m : k ∈ C.K) : oc C.F k ^ 2 ≤ tF (C.bi k) ∧ un C.F k ^ 2 ≤ tQ (C.bi k) ∧ C.ω 5 k ≤ tE (C.bi k) := by
  obtain ⟨a, b⟩ := C.H.g.mem ((C.ofK m).trans (by norm_num))
  --> a : rb (bin nb rb C.R k) ≤ nx C.R k;  b : nx C.R k ≤ rb (bin nb rb C.R k + 1)
  refine ⟨?_, ?_, ?_⟩
  --> ⊢ oc C.F k ^ 2 ≤ tF (C.bi k)
  · by_cases m : k ∈ C.F
    --> m : k ∈ C.F
    · rw [tF, if_pos (by exact a.trans (C.sF.1 k m)), oc_in m, one_pow]
    --> m : k ∉ C.F
    · simp [oc_out m, tF]; /-> ⊢ 0 ≤ if rb (C.bi k) ≤ 1 + et then 1 else 0 -/ positivity
  --> ⊢ un C.F k ^ 2 ≤ tQ (C.bi k)
  · by_cases m : k ∈ C.F
    --> m : k ∈ C.F
    · simp [un, oc_in m, tQ]; /-> ⊢ 0 ≤ if 1 ≤ rb (C.bi k + 1) + et then 1 else 0 -/ positivity
    --> m : k ∉ C.F
    · rw [tQ, if_pos (by exact (le_of_not_ge (mt (C.sF.2 k) m)).trans b)]; /-> ⊢ un C.F k ^ 2 ≤ 1 -/ simp [un, oc_out m]
  --> ⊢ C.ω 5 k ≤ tE (C.bi k)
  obtain ⟨_, _, _, _⟩ := C.poss; have := C.bi0 k; have := nx_nn C.R k
  --> left✝² : 0 < qcut;  left✝¹ : 0 < dlt;  left✝ : 0 < 2 - tht;  right✝ : 0 < gam
  --> this✝ : 0 ≤ rb (C.bi k);  this : 0 ≤ nx C.R k
  rw [ω, if_pos rfl, tE]; gcongr
  --> ⊢ max (max (rb (C.bi k) ^ 2 - 1) (1 - rb (C.bi k + 1) ^ 2)) 0 ≤ |nx C.R k ^ 2 - 1|
  exact max_le (max_le (le_trans (by gcongr; exact a) (le_abs_self _)) (le_trans (by rw [neg_sub]; gcongr; exact b) (neg_le_abs _))) (abs_nonneg _)
lemma corr_le (s : Sea C.R 1 G) : C.E.Cr C.par G ≤ n0 C.R * corr := by
  have y : C.gd.y ^ 4 = _ := C.y4
  --> y : C.gd.y ^ 4 = n0 C.R
  have n := C.rs.n
  --> n : 0 < n0 C.R
  have a := C.gd.ld (C.gsf C.sF) (C.gsf s) (nn tU) (nn tPh) (nn tPs)
  --> a : (∀ (q : Z3), C.E.u q ≤ ↑(nn tU ⋯ (C.gd.b q)) / C.gd.y ^ 4) → (∀ (q : Z3), C.E.ph q ≤ ↑(nn tPh ⋯ (C.gd.b q)) / C.gd.y ^ 4) → (C.E.ld G fun q => ↑(nn tPs ⋯ (C.gd.b q)) / C.gd.y ^ 4) ≤ C.gd.y ^ 4 * C.gd.gr.ld (fun x => ↑(nn tU ⋯ x)) (fun x => ↑(nn tPh ⋯ x)) fun x => ↑(nn tPs ⋯ x)
  have b := C.gd.h2 (C.gsf C.sF) (C.gsf s) (nn tU) (nn tV)
  --> b : (∀ (q : Z3), C.E.u q ≤ ↑(nn tU ⋯ (C.gd.b q)) / C.gd.y ^ 4) → (∀ (q : Z3), C.E.v1 q ≤ ↑(nn tV ⋯ (C.gd.b q)) / C.gd.y ^ 4) → ∑ q ∈ C.E.D, C.E.v1 q * (2 * C.E.h2 G q) ≤ C.gd.y ^ 4 * C.gd.gr.h2 (fun x => ↑(nn tU ⋯ x)) fun x => ↑(nn tV ⋯ x)
  rw [y] at a b
  --> a : (∀ (q : Z3), C.E.u q ≤ ↑(nn tU ⋯ (C.gd.b q)) / n0 C.R) → (∀ (q : Z3), C.E.ph q ≤ ↑(nn tPh ⋯ (C.gd.b q)) / n0 C.R) → (C.E.ld G fun q => ↑(nn tPs ⋯ (C.gd.b q)) / n0 C.R) ≤ n0 C.R * …
  --> b : (∀ (q : Z3), C.E.u q ≤ ↑(nn tU ⋯ (C.gd.b q)) / n0 C.R) → (∀ (q : Z3), C.E.v1 q ≤ ↑(nn tV ⋯ (C.gd.b q)) / n0 C.R) → … ≤ n0 C.R * …
  have a : C.E.ld G C.par.pb ≤ n0 C.R * ladder := a C.u_t fun q => (C.v1_le q).2
  have b : _ ≤ n0 C.R * hartree := b C.u_t fun q => (C.v1_le q).1
  --> b : ∑ q ∈ C.E.D, C.E.v1 q * (2 * C.E.h2 G q) ≤ n0 C.R * hartree
  let f (m : ℕ) := if m = 0 then C.E.fs else if m = 2 then C.E.ps else if m = 3 then tp C.E.ph else tp C.E.u
  let w (m : ℕ) (k) := if m < 7 then qw m (C.bi k) else C.ω 5 k
  let p (c : Prop) [Decidable c] := if c then oc C.F else un C.F
  have nf (m) : NZ (f m) := by unfold f; split_ifs; /-> h✝ : m = 0  ⊢ NZ C.E.fs -/ exacts [C.E.fs_nz, C.E.ps_nz, C.E.ph_nz, C.E.u_nz]
  have mf (m) : C.gd.Mj C.K (f m) (qf m) := fun a _ b _ => by
    --> m : ℕ;  a : Z3;  x✝¹ : a ∈ C.K;  b : Z3;  x✝ : b ∈ C.K
    --> ⊢ f m a b ≤ qf m (C.gd.b (b - a)) / C.gd.y ^ 4
    grw [y, qf, ← le_abs_self]; unfold f; split_ifs
    --> h✝ : m = 0  ⊢ C.E.fs a b ≤ (tPh (C.gd.b (b - a)) + tPs (C.gd.b (b - a))) / n0 C.R
    exacts [(add_le_add (C.v1_le _).2 (C.ps_le a b)).trans (add_div ..).ge, C.ps_le a b, (C.v1_le _).2, C.u_t _]
  have mp (c : Prop) [Decidable c] (k) (m : k ∈ C.K) : p c k ^ 2 ≤ if c then tF (C.bi k) else tQ (C.bi k) := by unfold p; split_ifs; /-> h✝ : c  ⊢ oc C.F k ^ 2 ≤ tF (C.bi k) -/ exacts [(C.fq m).1, (C.fq m).2.1]
  have k (m : ℕ) : Qd C.K G (w m) (p (m = 0 ∨ m = 5 ∨ m ≥ 9)) (f m) (p (m = 1 ∨ m = 3 ∨ m = 6 ∨ m = 8 ∨ m = 9)) (f (if m = 1 then 2 else if m = 4 then 3 else 1)) (p (m < 6 ∨ m = 7 ∨ m = 10)) ≤ n0 C.R * fourth m := by
    rw [← y]
    --> ⊢ … ≤ C.gd.y ^ 4 * fourth m
    refine C.gd.qd (fun k m => (C.m ..).2 (by linarith [C.ofK m])) (C.gsf s) (nf _) (nf _) (nn (qA m)) (nn (qf m)) (nn (qc m)) (nn (qh m)) (nn (qB m)) (mua m) (mub m) (mf _) (mf _) (fun k i => ?_)
      (fun k i => (mp _ k i).trans (le_abs_self _)) fun k i => (mp _ k i).trans (le_abs_self _)
    --> k : Z3;  i : k ∈ C.K  ⊢ w m k * p (m = 0 ∨ m = 5 ∨ m ≥ 9) k ^ 2 ≤ ↑(nn (qA m) ⋯ (C.gd.b k))
    refine (mul_le_mul (le_trans ?_ (le_abs_self (qw m (C.bi k)))) ((mp _ k i).trans (le_abs_self _)) (sq_nonneg _) (abs_nonneg _)).trans (abs_mul ..).ge
    --> ⊢ w m k ≤ qw m (C.bi k)
    unfold w; split_ifs; /-> h✝ : m < 7  ⊢ qw m (C.bi k) ≤ qw m (C.bi k) -/ · rfl
    --> h✝ : ¬m < 7  ⊢ C.ω 5 k ≤ qw m (C.bi k)
    rw [qw]; /-> ⊢ C.ω 5 k ≤ if m < 5 then 1 / eo m (C.bi k) else if m = 5 then eo 0 (C.bi k) + 3.12 * cvh else if m = 6 then eo 1 (C.bi k) + eo 2 (C.bi k) + eo 3 (C.bi k) + eo 4 (C.bi k) else tE (C.bi k) -/ split_ifs <;> first | omega | exact (C.fq i).2.2
  have t := (inv_pos.2 C.H.a.2.2.2.1).le
  --> t : 0 ≤ tht⁻¹
  have k := add_le_add (add_le_add (k 0) (k 5)) (mul_le_mul_of_nonneg_left (a := 4⁻¹) (sle (s := {1, 2, 3, 4, 6, 7, 8, 9, 10}) k) (by simp))
  simp [w, p, f, qw] at k
  grw [ED.Cr, a]; simp only [ED.Rs, ED.Ys, par, corr]
  unfold ω at k ⊢; simp at b k ⊢
  --> b : ∑ x ∈ C.B 24, C.v1 x * (2 * C.E.h2 G x) ≤ n0 C.R * hartree  ⊢ (long)
  linear_combination k + tht⁻¹ / 4 * b
lemma ix_lo (l : nx C.R q ≤ b) : sf C.F q ^ 2 * (cvl / (b + 2.001) ^ 2 / n0 C.R) ≤ C.E.ix q := by
  rw [sq, mul_assoc]; nth_rw 2 [← sf_neg]
  --> ⊢ sf C.F q * (sf C.F (-q) * (cvl / (b + 2.001) ^ 2 / n0 C.R)) ≤ C.E.ix q
  rw [sf, sum_mul]; refine sum_le_sum fun k m => mul_le_mul_of_nonneg_left ?_ (un_nn ..)
  --> k : Z3;  m : k ∈ C.F
  --> ⊢ sf C.F (-q) * (cvl / (b + 2.001) ^ 2 / n0 C.R) ≤ ∑ c ∈ C.E.F, C.E.v (c - (k - q)) * un C.E.F (q + c)
  rw [sf, sum_mul]; refine sum_le_sum fun c n => ?_
  --> c : Z3;  n : c ∈ C.F
  --> ⊢ (1 - oc C.F (c - -q)) * (cvl / (b + 2.001) ^ 2 / n0 C.R) ≤ C.E.v (c - (k - q)) * un C.E.F (q + c)
  rw [mul_comm, sub_neg_eq_add, add_comm c]
  --> ⊢ cvl / (b + 2.001) ^ 2 / n0 C.R * (1 - oc C.F (q + c)) ≤ C.E.v (c - (k - q)) * un C.E.F (q + c)
  exact mul_le_mul_of_nonneg_right (C.hv.lo _ _ (by linarith [C.ofS C.sF m, C.ofS C.sF n, nx_sub C.R k q, nx_sub C.R c (k - q)]) (by linarith [nx_nn C.R q])) (un_nn ..)
lemma cost_le (s : Sea C.R 1 G) (a0 : 0 ≤ a) (m : a ≤ nx C.R q ∧ nx C.R q ≤ b) (l : nx C.R q ≤ 24) :
    C.tt * ek q * (oc G q + oc C.F q + #G * (C.u q ^ 2 * sf C.F q)) + C.u q ^ 2 * sf G q * (C.tt * C.E.kq q) ≤ cost a b := by
  have k : C.tt * C.E.kq q = C.ef * ∑ b ∈ C.F, un C.F (b - q) * (nx C.R (b - q) ^ 2 - nx C.R b ^ 2) := by
    simp only [ED.kq, mul_sum, mul_left_comm _ (un _ _), mul_sub, C.ee]
  have := C.e0; have := C.e0.trans C.e1; have x := nx_nn C.R q; have := C.rs.n; have := eta_pos; have := sf_nn G q; have := sf_nn C.F q; have := C.u_nn q; have := shi_nn b
  --> this✝⁶ : 0 ≤ C.ef;  this✝⁵ : 0 ≤ EF;  x : 0 ≤ nx C.R q;  this✝⁴ : 0 < n0 C.R;  this✝³ : 0 < eta
  --> this✝² : 0 ≤ sf G q;  this✝¹ : 0 ≤ sf C.F q;  this✝ : 0 ≤ C.u q;  this : 0 ≤ shi b
  have k : C.tt * C.E.kq q ≤ n0 C.R * (1.0000001 * C.ef * nx C.R q ^ 2 + 1e-14) := by
    grw [k, C.fsum, C.cS C.sF, eta]; /-> ⊢ C.ef * (n0 C.R * 1.0000001 * (nx C.R q ^ 2 + 1e-20 * nx C.R q)) ≤ … -/ linear_combination 1.0000001e-20 * n0 C.R * mul_le_mul C.ef1 l x zero_le_one + (1e-14 - 24 * 1.0000001e-20) * C.rs.n.le
  have o {G} (s : Sea C.R 1 G) : oc G q ≤ if a ≤ 1 + et then 1 else 0 := by
    split_ifs with h; /-> h : a ≤ 1 + et  ⊢ oc G q ≤ 1 -/ exacts [oc_le .., (oc_out fun k => h (m.1.trans (s.1 _ k))).le]
  grw [k, C.ee, o s, o C.sF, C.cS s, (s.sf C.rs a0 m).2, (C.sF.sf C.rs a0 m).2, C.u_hi a0 m.1, m.2, C.e1, cost, ← le_abs_self]
  --> ⊢ EF * b ^ 2 * (((if a ≤ 1 + et then 1 else 0) + if a ≤ 1 + et then 1 else 0) + n0 C.R * 1.0000001 * ((uhi a / n0 C.R) ^ 2 * (n0 C.R * shi b))) + (uhi a / n0 C.R) ^ 2 * (n0 C.R * shi b) * (n0 C.R * (1.0000001 * EF * b ^ 2 + 1e-14)) ≤ 2 * EF * b ^ 2 * ((if a ≤ 1 + et then 1 else 0) + 1.0000001 * uhi a ^ 2 * shi b) + 1e-14 * uhi a ^ 2 * shi b
  apply le_of_eq; field_simp; /-> ⊢ EF * b ^ 2 * ((if a ≤ 1 + et then 1 else 0) * (1 + 1) + 1.0000001 * uhi a ^ 2 * shi b) + uhi a ^ 2 * shi b * (EF * b ^ 2 * 1.0000001 + 1e-14) = EF * b ^ 2 * 2 * … + uhi a ^ 2 * shi b * 1e-14 -/ ring
lemma gain_le (s : Sea C.R 1 G) (z : q ≠ 0) (a0 : 0 ≤ a) (m : a ≤ nx C.R q ∧ nx C.R q ≤ b) :
    gain a b ≤ C.v q * (ov C.F q + ov G q) / 2 + 2 * C.v1 q * (1 - C.u q * sf C.F q) * (C.u q * sf C.F q * sf G q) + 2 * C.u q ^ 2 * sf G q * C.E.ix q := by
  have n := C.rs.n; have := sf_nn G q; have := sf_nn C.F q; have := C.u_nn q; have := C.hv.n q; have : 0 ≤ C.v1 q := C.E.nv1 q; have := cvl_pos
  --> n : 0 < n0 C.R;  this : 0 < cvl
  have := slo_nn a; have := ulo_nn b; have := shi_nn b; have := uhi_nn a
  --> this✝² : 0 ≤ slo a;  this✝¹ : 0 ≤ ulo b;  this✝ : 0 ≤ shi b;  this : 0 ≤ uhi a
  have o {G} (s : Sea C.R 1 G) : n0 C.R * max (lns (1 - 2 * et) b) 0 ≤ ov G q := by
    rw [mul_max_of_nonneg _ _ n.le, mul_zero]; /-> ⊢ max (n0 C.R * lns (1 - 2 * et) b) 0 ≤ ov G q -/ exact max_le (s.ov C.rs (by norm_num [eta]) q a0 m).1 (sum_nonneg fun _ _ => oc_nn ..)
  have k : max (1 - uhi a * shi b) 0 ≤ 1 - C.u q * sf C.F q := max_le (by grw [C.u_hi a0 m.1, (C.sF.sf C.rs a0 m).2]; apply le_of_eq; field_simp) (by linarith [show 2 * C.u q * sf C.F q ≤ 1 from C.E.lam q])
  grw [← k, ← o s, ← o C.sF, ← C.ix_lo m.2, gain]; split_ifs with l; swap; /-> l : ¬(qcut ≤ a ∧ b ≤ 20)  ⊢ 0 ≤ C.v q * (n0 C.R * max (lns (1 - 2 * et) b) 0 + n0 C.R * max (lns (1 - 2 * et) b) 0) / 2 + 2 * C.v1 q * max (1 - uhi a * shi b) 0 * (C.u q * sf C.F q * sf G q) + 2 * C.u q ^ 2 * sf G q * (sf C.F q ^ 2 * (cvl / (b + 2.001) ^ 2 / n0 C.R)) -/ · positivity
  --> l : qcut ≤ a ∧ b ≤ 20
  --> ⊢ cvl / b ^ 2 * (max (lns (1 - 2 * et) b) 0 + 2 * ulo b * slo a ^ 2 * max (1 - uhi a * shi b) 0) + 2 * ulo b ^ 2 * slo a ^ 3 * (cvl / (b + 2.001) ^ 2) ≤ C.v q * (n0 C.R * max (lns (1 - 2 * et) b) 0 + n0 C.R * max (lns (1 - 2 * et) b) 0) / 2 + 2 * C.v1 q * max (1 - uhi a * shi b) 0 * (C.u q * sf C.F q * sf G q) + 2 * C.u q ^ 2 * sf G q * (sf C.F q ^ 2 * (cvl / (b + 2.001) ^ 2 / n0 C.R))
  grw [v1, if_pos ⟨by linarith, by linarith⟩, ← C.hv.lo q b m.2 (by linarith [C.H.a]), ← (s.sf C.rs a0 m).1, ← (C.sF.sf C.rs a0 m).1, ← C.u_lo z m.2]
  --> ⊢ … ≤ cvl / b ^ 2 / n0 C.R * … / 2 + 2 * (cvl / b ^ 2 / n0 C.R) * max (1 - uhi a * shi b) 0 * (ulo b / n0 C.R * (n0 C.R * slo a) * (n0 C.R * slo a)) + 2 * (ulo b / n0 C.R) ^ 2 * (n0 C.R * slo a) * ((n0 C.R * slo a) ^ 2 * (cvl / (b + 2.001) ^ 2 / n0 C.R))
  generalize cvl / b ^ 2 = x; generalize cvl / _ = y; apply le_of_eq; field_simp; /-> x y : ℝ  ⊢ 2 * (x * … + 2 * ulo b ^ 2 * slo a ^ 3 * y) = x * (max (lns (1 - 2 * et) b) 0 * (1 + 1) + 2 ^ 2 * ulo b * slo a ^ 2 * max (1 - uhi a * shi b) 0) + 2 ^ 2 * ulo b ^ 2 * slo a ^ 3 * y -/ ring
lemma main_le (s : Sea C.R 1 G) : C.tt * (∑ k ∈ G, ek k + ∑ k ∈ C.F, ek k + #G * ∑ a, bok C.K C.F C.u a) +
    ∑ q ∈ (C.B 24).erase 0, (C.E.mq C.tt q * sf G q + 0.505 * (C.v q - C.v1 q) * (#G * (tnorm + tnorm) ^ 2) + C.v q * (sf C.F q - #C.F - #G) / 2) ≤ n0 C.R * (lead + infra) := by
  have e0 : ek 0 = 0 := by simp [ek, ik]
  have e1 {G} (s : Sea C.R 1 G) : ∑ k ∈ G, ek k = ∑ q ∈ (C.B 24).erase 0, oc G q * ek q := by
    rw [sum_erase _ (by simp [e0])]; /-> ⊢ ∑ k ∈ G, ek k = ∑ x ∈ C.B 24, oc G x * ek x -/ simp [oc, inter_eq_right.2 fun k m => (C.m 24 k).2 (by linarith [C.ofS s m])]
  have e2 : ∑ a, bok C.K C.F C.u a = ∑ q ∈ (C.B 24).erase 0, C.u q ^ 2 * sf C.F q * ek q := by
    rw [sum_erase _ (by simp [e0])]; simp only [ek, mul_sum]; rw [sum_comm]; refine seq fun i => ?_
    --> i : Fin 3  ⊢ bok C.K C.F C.u i = ∑ x ∈ C.B 24, C.u x ^ 2 * sf C.F x * ‖ik i x‖ ^ 2
    refine Eq.trans (seq fun a => seq fun b => ?_) ((C.E.cnt fun a b => C.u (b - a) * ‖ik i (b - a)‖ ^ 2 * (1 - oc C.F a)).trans (seq fun q => ?_))
    --> a b : ↥C.K
    --> ⊢ ((1 - oc C.F ↑a) * oc C.F ↑b * C.u (↑b - ↑a)) ^ 2 * ‖ik i (↑b - ↑a)‖ ^ 2 = oc C.E.F ↑b • C.E.u (↑b - ↑a) • (C.u (↑b - ↑a) * ‖ik i (↑b - ↑a)‖ ^ 2 * (1 - oc C.F ↑a))
    · rcases oc01 C.F a with h | h <;> rcases oc01 C.F b with k | k <;> simp [h, k]; /-> h : oc C.F ↑a = 0;  k : oc C.F ↑b = 1  ⊢ C.u (↑b - ↑a) ^ 2 * ‖ik i (↑b - ↑a)‖ ^ 2 = C.u (↑b - ↑a) * (C.u (↑b - ↑a) * ‖ik i (↑b - ↑a)‖ ^ 2) -/ ring
    --> q : Z3
    --> ⊢ C.E.u q • ∑ b ∈ C.E.F, C.u (b - (b - q)) * ‖ik i (b - (b - q))‖ ^ 2 * (1 - oc C.F (b - q)) = C.u q ^ 2 * sf C.F q * ‖ik i q‖ ^ 2
    · simp only [sub_sub_cancel, ← mul_sum, sf, smul_eq_mul]; /-> ⊢ C.u q * (C.u q * ‖ik i q‖ ^ 2 * ∑ i ∈ C.F, (1 - oc C.F (i - q))) = (C.u q ^ 2 * ∑ i ∈ C.F, (1 - oc C.F (i - q))) * ‖ik i q‖ ^ 2 -/ ring
  have n := C.rs.n; have q0 := C.poss.1; have f := C.H.f
  --> n : 0 < n0 C.R;  q0 : 0 < qcut;  f : GO nfine rf
  have a := f.s1 (S := (C.B 24).erase 0) C.rs (fun k m => by linarith [(C.m ..).1 (mem_of_mem_erase m)]) (fun i => cost (rf i) (rf (i + 1))) fun _ => abs_nonneg _
  --> a : ∑ k ∈ (C.B 24).erase 0, cost (rf (bin nfine rf C.R k)) (rf (bin nfine rf C.R k + 1)) ≤ n0 C.R * ∑ i ∈ range nfine, shell (rf i) (rf (i + 1)) * cost (rf i) (rf (i + 1))
  have b := f.s0 (S := (C.B 24).erase 0) C.rs (fun i => gain (rf i) (rf (i + 1))) (fun _ => by have := cvl_pos; unfold gain ulo slo; positivity) fun k l z => by
    --> k : Z3;  l : nx C.R k ≤ rf (bin nfine rf C.R k + 1)
    --> z : gain (rf (bin nfine rf C.R k)) (rf (bin nfine rf C.R k + 1)) ≠ 0  ⊢ k ∈ (C.B 24).erase 0
    have := (ite_ne_right_iff.1 z).1
    --> this : qcut ≤ rf (bin nfine rf C.R k) ∧ rf (bin nfine rf C.R k + 1) ≤ 20
    exact mem_erase.2 ⟨by rintro rfl; linarith [f.lo C.R 0, @nx_0 C.R], (C.m ..).2 (by linarith)⟩
  --> b : n0 C.R * ∑ i ∈ range nfine, core (rf i) (rf (i + 1)) * gain (rf i) (rf (i + 1)) ≤ ∑ k ∈ (C.B 24).erase 0, gain (rf (bin nfine rf C.R k)) (rf (bin nfine rf C.R k + 1))
  have c := mul_le_mul_of_nonneg_left (a := n0 C.R * (40 * qcut + 2.03 * tnorm ^ 2)) (C.hv.sing (S := {k ∈ (C.B 24).erase 0 | nx C.R k ≤ qcut}) C.r q0.le (by simp +contextual)) (by positivity)
  --> c : n0 C.R * (40 * qcut + 2.03 * tnorm ^ 2) * ∑ k ∈ (C.B 24).erase 0 with nx C.R k ≤ qcut, C.v k ≤ n0 C.R * (40 * qcut + 2.03 * tnorm ^ 2) * (cvh * (3.1 * qcut + 1e-9))
  refine le_trans ?_ ((add_le_add (sub_le_sub a b) c).trans_eq (by rw [lead, infra]; ring))
  --> ⊢ … ≤ ∑ k ∈ (C.B 24).erase 0, cost (rf (bin nfine rf C.R k)) (rf (bin nfine rf C.R k + 1)) - ∑ k ∈ (C.B 24).erase 0, gain (rf (bin nfine rf C.R k)) (rf (bin nfine rf C.R k + 1)) + n0 C.R * (40 * qcut + 2.03 * tnorm ^ 2) * ∑ k ∈ (C.B 24).erase 0 with nx C.R k ≤ qcut, C.v k
  rw [e1 s, e1 C.sF, e2, sum_filter]; simp only [mul_sum, ← sum_add_distrib, ← sum_sub_distrib]; refine sum_le_sum fun q m => ?_
  --> q : Z3;  m : q ∈ (C.B 24).erase 0
  --> ⊢ C.tt * (oc G q * ek q + oc C.F q * ek q + ↑(#G) * (C.u q ^ 2 * sf C.F q * ek q)) + … ≤ cost (rf (bin nfine rf C.R q)) (rf (bin nfine rf C.R q + 1)) - gain (rf (bin nfine rf C.R q)) (rf (bin nfine rf C.R q + 1)) + … * if nx C.R q ≤ qcut then C.v q else 0
  rw [mem_erase, C.m] at m
  --> m : q ≠ 0 ∧ nx C.R q ≤ 24
  have a0 := (f.nn (f.lt C.R q)).1; have l := f.mem (m.2.trans (by norm_num))
  --> a0 : 0 ≤ rf (bin nfine rf C.R q)
  --> l : rf (bin nfine rf C.R q) ≤ nx C.R q ∧ nx C.R q ≤ rf (bin nfine rf C.R q + 1)
  have k : (C.v q - C.v1 q) * (50 * sf G q + 2.02 * #G * tnorm ^ 2) ≤ n0 C.R * (40 * qcut + 2.03 * tnorm ^ 2) * if nx C.R q ≤ qcut then C.v q else 0 := by
    have := C.hv.n q; have := sf_nn G q
    --> this✝ : 0 ≤ C.v q;  this : 0 ≤ sf G q
    split_ifs with l
    --> l : nx C.R q ≤ qcut
    --> ⊢ (C.v q - C.v1 q) * (50 * sf G q + 2.02 * ↑(#G) * tnorm ^ 2) ≤ n0 C.R * (40 * qcut + 2.03 * tnorm ^ 2) * C.v q
    · grw [← show 0 ≤ C.v1 q from C.E.nv1 q, sub_zero, s.lin C.rs l (by linarith [C.H.a]), C.cS s, ← sub_nonneg]; ring_nf; /-> ⊢ 0 ≤ n0 C.R * qcut * C.v q * 2 + n0 C.R * tnorm ^ 2 * C.v q * (4999899 / 500000000) -/ positivity
    --> l : ¬nx C.R q ≤ qcut
    --> ⊢ (C.v q - C.v1 q) * (50 * sf G q + 2.02 * ↑(#G) * tnorm ^ 2) ≤ n0 C.R * (40 * qcut + 2.03 * tnorm ^ 2) * 0
    · rw [v1, if_pos ⟨by linarith, by linarith⟩]; /-> ⊢ (C.v q - C.v q) * (50 * sf G q + 2.02 * ↑(#G) * tnorm ^ 2) ≤ n0 C.R * (40 * qcut + 2.03 * tnorm ^ 2) * 0 -/ simp
  simp only [ED.mq, ED.la]
  --> ⊢ … + ((C.u q ^ 2 * (C.tt * C.E.kq q - 2 * C.E.ix q) + C.v1 q * (1 - 2 * C.u q * sf C.F q) ^ 2 / 2 + 50.5 * (C.v q - C.v1 q)) * sf G q + … + …) ≤ …
  linear_combination C.v q / 2 * (sf_ov G q + sf_ov C.F q) + C.cost_le s a0 l m.2 + C.gain_le s m.1 a0 l + k
lemma sq_ok {N M} (k0 : Fin N ↪ Z3) {k1 : Fin M ↪ Z3} (e : sea k1 = C.E.F) (s : Sea C.R 1 (sea k0)) (z : q ≠ 0) : (q ∉ C.B 24 → Sq (‖BO C.E k0 k1 ·‖ ^ 2) q = N + M) ∧
    |Sq (‖BO C.E k0 k1 ·‖ ^ 2) q - (N + M)| ≤ (1e4 + 8 * tnorm ^ 2) * (N + M) := by
  have h := BO_sq k0 e q
  --> h : EV k0 (fun X => ‖rh q X + dq (Pz C.E.K C.E.F C.E.u fun x => rh x X) q‖ ^ 2 + ↑M - rt (((Eq' C.E.K q)ᴴ * Pz C.E.K C.E.F C.E.u fun x => rh x X) * Eq' C.E.K q * Pz C.E.K C.E.F C.E.u fun x => rh x X)) (Sq (fun x => ‖BO C.E k0 k1 x‖ ^ 2) q)
  refine ⟨fun m => ?_, ?_⟩
  --> m : q ∉ C.B 24  ⊢ Sq (fun x => ‖BO C.E k0 k1 x‖ ^ 2) q = ↑N + ↑M
  · have a : Eq' C.K q = 0 := by ext a b; /-> a b : ↥C.K  ⊢ Eq' C.K q a b = 0 a b -/ exact if_neg fun h => m (by simpa [h] using C.E.dd b b.2 a a.2)
    have b : ov (sea k0) q = 0 := sum_eq_zero fun k i => oc_out fun j => m ((C.m ..).2 (by linarith [C.ofS s i, C.ofS s j, nx_sub C.R k q]))
    refine (HI.uq h ((HI.add (ev2 k0 z) ((dens_hi k0).cm (M : ℝ))).cg fun X => by simp [dq, a, rt, add_mul])).trans ?_
    --> ⊢ sf (sea k0) q + ↑M * 1 = ↑N + ↑M
    rw [sf_ov, b]; /-> ⊢ ↑(#(sea k0)) - 0 + ↑M * 1 = ↑N + ↑M -/ simp [sea]
  --> ⊢ |Sq (fun x => ‖BO C.E k0 k1 x‖ ^ 2) q - (↑N + ↑M)| ≤ (1e4 + 8 * tnorm ^ 2) * (↑N + ↑M)
  obtain ⟨x, i, l⟩ := BO_var k0 e C.tn z
  --> x : ℝ;  i : EV k0 (fun y => ‖dq (Pz C.E.K C.E.F C.E.u fun x => rh x y) q‖ ^ 2) x
  --> l : x ≤ ↑N * (tnorm + tnorm) ^ 2
  have a := HI.le h (((HI.add (ev2 k0 z) i).cm 2).add ((dens_hi k0).cm (M : ℝ))) fun X => by
    --> X : Fin N → Tor
    --> ⊢ (fun X => ‖rh q X + dq (Pz C.E.K C.E.F C.E.u fun x => rh x X) q‖ ^ 2 + ↑M - rt (((Eq' C.E.K q)ᴴ * Pz C.E.K C.E.F C.E.u fun x => rh x X) * Eq' C.E.K q * Pz C.E.K C.E.F C.E.u fun x => rh x X)) X * dens k0 X ≤ 2 * ((fun x => ‖rh q x‖ ^ 2) X * dens k0 X + (fun y => ‖dq (Pz C.E.K C.E.F C.E.u fun x => rh x y) q‖ ^ 2) X * dens k0 X) + ↑M * dens k0 X
    have : 0 ≤ dens k0 X := by unfold dens; /-> ⊢ 0 ≤ ‖PW (⇑k0) X‖ ^ 2 / ↑N.factorial -/ positivity
    have k (P A : Mat C.K) (h : Pᴴ = P) (p : P * P = P) : 0 ≤ rt (Aᴴ * P * A * P) := (rt_nn (P * Aᴴ * P)).trans_eq (by
      --> P A : Mat ↥C.K;  h : Pᴴ = P;  p : P * P = P  ⊢ rt (P * Aᴴ * P * (P * Aᴴ * P)ᴴ) = rt (Aᴴ * P * A * P)
      simp only [Matrix.conjTranspose_mul, h, mul_assoc, ← mul_assoc P P, p, rt]; rw [Matrix.trace_mul_comm]; /-> ⊢ (Aᴴ * (P * (Aᴴᴴ * P)) * P).trace.re = (Aᴴ * (P * (A * P))).trace.re -/ simp [mul_assoc, p])
    linear_combination dens k0 X * (k (Pz C.K C.F C.u (rh · X)) (Eq' _ q) (C.E.nl _).h (C.E.nl _).p + nsq_le one_pos (rh q X) (dq (Pz C.K C.F C.u (rh · X)) q))
  --> a : Sq (fun x => ‖BO C.E k0 k1 x‖ ^ 2) q ≤ 2 * (sf (sea k0) q + x) + ↑M * 1
  have b : 0 ≤ Sq (‖BO C.E k0 k1 ·‖ ^ 2) q := by unfold Sq; /-> ⊢ 0 ≤ ∫ (X : Fin (N + M) → Tor), ‖rh q X‖ ^ 2 * (fun x => ‖BO C.E k0 k1 x‖ ^ 2) X ∂TM (N + M) -/ positivity
  have c : sf (sea k0) q ≤ N := (sf_le ..).trans (by simp [sea])
  have n := N.cast_nonneg (α := ℝ); have m := M.cast_nonneg (α := ℝ)
  --> n : 0 ≤ ↑N;  m : 0 ≤ ↑M
  rw [abs_le]; /-> ⊢ -((1e4 + 8 * tnorm ^ 2) * (↑N + ↑M)) ≤ … ∧ Sq (fun x => ‖BO C.E k0 k1 x‖ ^ 2) q - (↑N + ↑M) ≤ (1e4 + 8 * tnorm ^ 2) * (↑N + ↑M) -/ constructor <;> linarith [mul_nonneg n (sq_nonneg tnorm), mul_nonneg m (sq_nonneg tnorm)]
end Cx
lemma UF.upper (H : UF) {b} (l : eup < b) : ¬Claim b := by
  obtain ⟨κ, ⟨k1, k2⟩, e⟩ := intermediate_value_Icc (a := klo) (b := khi) (by norm_num [klo, khi]) (f := n0) (by unfold n0; fun_prop) (show rho / 2 ∈ _ from
    ⟨by unfold n0 klo rho; linarith [pi_lt_d20], by unfold n0 khi rho; /-> ⊢ 1 / 6.448 ^ 3 / 2 ≤ 4 * π / 3 * 7636051e-8 ^ 3 -/ linarith [pi_gt_d20]⟩)
  --> κ : ℝ;  e : n0 κ = rho / 2;  k1 : klo ≤ κ;  k2 : κ ≤ khi
  have p : 0 < κ := lt_of_lt_of_le (by norm_num [klo]) k1
  refine Jel.upper (C := 1e4 + 8 * tnorm ^ 2) ((vt_ok k1 k2).mono fun B h => ?_) l
  --> B : ℝ;  h : ∀ᶠ (L : ℝ) in atTop, Vv (κ * L) (vt B L)
  --> ⊢ ∀ᶠ (n : ℕ) in atTop, Good n B (1e4 + 8 * tnorm ^ 2) eup
  filter_upwards [len_top.eventually h, (len_top.const_mul_atTop p).eventually_ge_atTop 1e22, len_top.eventually_gt_atTop 0] with n hv r L0
  --> n : ℕ;  hv : Vv (κ * len n) (vt B (len n));  r : 1e22 ≤ κ * len n;  L0 : 0 < len n
  have en : (n ^ 3 : ℕ) = 2 * n0 (κ * len n) := by push_cast; rw [len3]; unfold n0 at *; /-> e : 4 * π / 3 * κ ^ 3 = rho / 2  ⊢ rho * len n ^ 3 = 2 * (4 * π / 3 * (κ * len n) ^ 3) -/ linear_combination -2 * len n ^ 3 * e
  unfold Good; rw [← Nat.cast_pow]
  --> ⊢ ∃ Ψ T Q, TS (n ^ 3 / 2) Ψ T ∧ 0 ∉ Q ∧ (∀ q ∉ insert 0 Q, Sq (fun x => ‖Ψ x‖ ^ 2) q = ↑(n ^ 3)) ∧ ↑(#Q) ≤ (1e4 + 8 * tnorm ^ 2) * ↑(n ^ 3) ∧ (∀ q ∈ Q, |Sq (fun x => ‖Ψ x‖ ^ 2) q - ↑(n ^ 3)| ≤ (1e4 + 8 * tnorm ^ 2) * ↑(n ^ 3)) ∧ 1.0000001 / 2 * (len n)⁻¹ ^ 2 * T + (∑ q ∈ Q, (Sq (fun x => ‖Ψ x‖ ^ 2) q - ↑(n ^ 3)) * vt B (len n) q) / 2 ≤ ↑(n ^ 3) * eup
  generalize len n = L at *; generalize n ^ 3 = T at *
  --> L : ℝ;  hv : Vv (κ * L) (vt B L);  r : 1e22 ≤ κ * L;  L0 : 0 < L;  T : ℕ;  en : ↑T = 2 * n0 (κ * L)
  --> ⊢ ∃ Ψ T_1 Q, TS (T / 2) Ψ T_1 ∧ 0 ∉ Q ∧ (∀ q ∉ insert 0 Q, Sq (fun x => ‖Ψ x‖ ^ 2) q = ↑T) ∧ ↑(#Q) ≤ (1e4 + 8 * tnorm ^ 2) * ↑T ∧ (∀ q ∈ Q, |Sq (fun x => ‖Ψ x‖ ^ 2) q - ↑T| ≤ (1e4 + 8 * tnorm ^ 2) * ↑T) ∧ 1.0000001 / 2 * L⁻¹ ^ 2 * T_1 + (∑ q ∈ Q, (Sq (fun x => ‖Ψ x‖ ^ 2) q - ↑T) * vt B L q) / 2 ≤ ↑T * eup
  obtain ⟨N, M, rfl, a, b⟩ : ∃ N M, T = N + M ∧ N ≤ M ∧ M ≤ N + 1 := ⟨T / 2, T - T / 2, by omega⟩
  --> ⊢ ∃ Ψ T Q, TS ((N + M) / 2) Ψ T ∧ 0 ∉ Q ∧ (∀ q ∉ insert 0 Q, Sq (fun x => ‖Ψ x‖ ^ 2) q = ↑(N + M)) ∧ ↑(#Q) ≤ (1e4 + 8 * tnorm ^ 2) * ↑(N + M) ∧ (∀ q ∈ Q, |Sq (fun x => ‖Ψ x‖ ^ 2) q - ↑(N + M)| ≤ (1e4 + 8 * tnorm ^ 2) * ↑(N + M)) ∧ 1.0000001 / 2 * L⁻¹ ^ 2 * T + (∑ q ∈ Q, (Sq (fun x => ‖Ψ x‖ ^ 2) q - ↑(N + M)) * vt B L q) / 2 ≤ ↑(N + M) * eup
  rw [show (N + M) / 2 = N by omega]; rify at a b; push_cast at en ⊢
  --> a : ↑N ≤ ↑M;  b : ↑M ≤ ↑N + 1;  en : ↑N + ↑M = 2 * n0 (κ * L)
  --> ⊢ ∃ Ψ T Q, TS N Ψ T ∧ 0 ∉ Q ∧ (∀ q ∉ insert 0 Q, Sq (fun x => ‖Ψ x‖ ^ 2) q = ↑N + ↑M) ∧ ↑(#Q) ≤ (1e4 + 8 * tnorm ^ 2) * (↑N + ↑M) ∧ (∀ q ∈ Q, |Sq (fun x => ‖Ψ x‖ ^ 2) q - (↑N + ↑M)| ≤ (1e4 + 8 * tnorm ^ 2) * (↑N + ↑M)) ∧ 1.0000001 / 2 * L⁻¹ ^ 2 * T + (∑ x ∈ Q, (Sq (fun x => ‖Ψ x‖ ^ 2) x - (↑N + ↑M)) * vt B L x) / 2 ≤ (↑N + ↑M) * eup
  obtain ⟨g, -, s, -⟩ := ex_sea r N ⟨by linarith, by linarith⟩
  --> g : Fin N ↪ Z3;  s : Sea (κ * L) 1 (sea g)
  obtain ⟨f, t, sF, lt, sy⟩ := ex_sea r M ⟨by linarith, by linarith⟩
  --> f : Fin M ↪ Z3;  t : Z3;  sF : Sea (κ * L) 1 (sea f);  lt : nx (κ * L) t ≤ eta
  --> sy : ∀ k ∈ sea f, t - k ∈ sea f
  choose S m using ex_ball (mul_pos p L0)
  --> S : ℝ → Finset Z3;  m : ∀ (p : ℝ) (k : Z3), k ∈ S p ↔ nx (κ * L) k ≤ p
  obtain ⟨C, eR, et, ev, eF⟩ : ∃ C : Cx, κ * L = C.R ∧ 1.0000001 / 2 * L⁻¹ ^ 2 = C.tt ∧ vt B L = C.v ∧ sea f = C.E.F := by
    refine ⟨⟨H, _, _, 1.0000001 * 2 * π ^ 2 * κ ^ 2, _, _, t, S, r, hv, sF, lt, sy, m, by positivity, by grw [k2]; rfl, fun k => ?_⟩, rfl, rfl, rfl, rfl⟩
    --> k : Z3  ⊢ 1.0000001 / 2 * L⁻¹ ^ 2 * ek k = 1.0000001 * 2 * π ^ 2 * κ ^ 2 * nx (κ * L) k ^ 2
    rw [nx, EuclideanSpace.norm_sq_eq, ek, mul_sum, mul_sum]; /-> ⊢ ∑ i, 1.0000001 / 2 * L⁻¹ ^ 2 * ‖ik i k‖ ^ 2 = ∑ i, 1.0000001 * 2 * π ^ 2 * κ ^ 2 * ‖(zx (κ * L) k).ofLp i‖ ^ 2 -/ exact seq fun a => by simp [ik, zx, zs, mul_pow]; /-> a : Fin 3  ⊢ 1.0000001 / 2 * (L ^ 2)⁻¹ * (2 ^ 2 * π ^ 2 * ↑(k a) ^ 2) = 1.0000001 * 2 * π ^ 2 * κ ^ 2 * ((L ^ 2)⁻¹ * (κ ^ 2)⁻¹ * ↑(k a) ^ 2) -/ field_simp
  rw [eR] at s en; rw [et, ev]
  --> en : ↑N + ↑M = 2 * n0 C.R;  s : Sea C.R 1 (sea g)
  --> ⊢ ∃ Ψ T Q, TS N Ψ T ∧ 0 ∉ Q ∧ … ∧ … ∧ … ∧ C.tt * T + (∑ x ∈ Q, … * C.v x) / 2 ≤ (↑N + ↑M) * eup
  obtain ⟨T, i, ts⟩ := BO_kin g eF (t := C.t) (by simp +contextual [Cx.K, C.m]) C.sy
  --> T : ℝ;  i : EV g (fun X => ii (Pz C.E.K C.E.F C.E.u fun x => rh x X) (Dg C.E.K ek)) T
  --> ts : TS N (BO C.E g f) (∑ k ∈ sea g, ek k + 1 * (↑N * ∑ a, bok C.E.K C.E.F C.E.u a) + T)
  refine ⟨_, _, (C.B 24).erase 0, ts, by simp, fun q m => (C.sq_ok g eF s (by grind)).1 (by grind), ?_, fun q m => (C.sq_ok g eF s (ne_of_mem_erase m)).2, ?_⟩
  --> ⊢ ↑(#((C.B 24).erase 0)) ≤ (1e4 + 8 * tnorm ^ 2) * (↑N + ↑M)
  · grw [card_erase_le, ((ball_sea (C.m _)).card C.rs (by norm_num [eta])).2, en, eta]; /-> ⊢ n0 C.R * (24 + 2 * 1e-20) ^ 3 ≤ (1e4 + 8 * tnorm ^ 2) * (2 * n0 C.R) -/ linarith [C.rs.n, mul_nonneg C.rs.n.le (sq_nonneg tnorm)]
  --> ⊢ C.tt * (∑ k ∈ sea g, ek k + 1 * (↑N * ∑ a, bok C.E.K C.E.F C.E.u a) + T) + (∑ x ∈ (C.B 24).erase 0, (Sq (fun x => ‖BO C.E g f x‖ ^ 2) x - (↑N + ↑M)) * C.v x) / 2 ≤ (↑N + ↑M) * eup
  have k : EV g (fun y => C.E.En N C.tt (rh · y)) _ := (((HI.cm i C.tt).add ((HI.sum ((C.B 24).erase 0) fun q _ => (HI.sub (BO_sq g eF q) (((dens_hi g).cm (N + M : ℝ)).to (mul_one _))).mc (C.v q)).mc 2⁻¹)).cg fun X => by
    --> X : Fin N → Tor
    --> ⊢ C.tt * ((fun X => ii (Pz C.E.K C.E.F C.E.u fun x => rh x X) (Dg C.E.K ek)) X * dens g X) + (∑ i ∈ (C.B 24).erase 0, ((fun X => ‖rh i X + dq (Pz C.E.K C.E.F C.E.u fun x => rh x X) i‖ ^ 2 + ↑M - rt (((Eq' C.E.K i)ᴴ * Pz C.E.K C.E.F C.E.u fun x => rh x X) * Eq' C.E.K i * Pz C.E.K C.E.F C.E.u fun x => rh x X)) X * dens g X - (↑N + ↑M) * dens g X) * C.v i) * 2⁻¹ = (fun y => C.E.En N C.tt fun x => rh x y) X * dens g X
    dsimp only; rw [ED.En, add_mul (_ * _), mul_assoc, sum_div, sum_mul, sum_mul]; exact congrArg _ (seq fun q => by simp only [ED.xq]; /-> q : Z3  ⊢ ((‖rh q X + dq (Pz C.K C.F C.u fun x => rh x X) q‖ ^ 2 + ↑M - rt (((Eq' C.K q)ᴴ * Pz C.K C.F C.u fun x => rh x X) * Eq' C.K q * Pz C.K C.F C.u fun x => rh x X)) * dens g X - (↑N + ↑M) * dens g X) * C.v q * 2⁻¹ = C.v q * (‖rh q X + dq (Pz C.K C.F C.u fun x => rh x X) q‖ ^ 2 - ↑N - rt (((Eq' C.K q)ᴴ * Pz C.K C.F C.u fun x => rh x X) * Eq' C.K q * Pz C.K C.F C.u fun x => rh x X)) / 2 * dens g X -/ ring))
  --> k : EV g (fun y => C.E.En N C.tt fun x => rh x y) (C.tt * T + (∑ i ∈ (C.B 24).erase 0, (Sq (fun x => ‖BO C.E g f x‖ ^ 2) i - (↑N + ↑M)) * C.v i) * 2⁻¹)
  have k := C.E.master C.par g (fun q => BO_var g eF C.tn) k
  --> k : C.tt * T + … ≤ C.par.t * ∑ k ∈ C.E.F, ek k + ∑ q ∈ C.E.D.erase 0, (C.E.mq C.par.t q * sf (sea g) q + 0.505 * (C.E.v q - C.E.v1 q) * (↑N * (tnorm + tnorm) ^ 2) + C.E.v q * (sf C.E.F q - ↑(#C.E.F) - ↑N) / 2) + C.E.Cr C.par (sea g)
  have l := C.main_le s
  --> l : C.tt * (∑ k ∈ sea g, ek k + ∑ k ∈ C.F, ek k + ↑(#(sea g)) * ∑ a, bok C.K C.F C.u a) + ∑ q ∈ (C.B 24).erase 0, (C.E.mq C.tt q * sf (sea g) q + 0.505 * (C.v q - C.v1 q) * (↑(#(sea g)) * (tnorm + tnorm) ^ 2) + C.v q * (sf C.F q - ↑(#C.F) - ↑(#(sea g))) / 2) ≤ n0 C.R * (lead + infra)
  rw [show #(sea g) = N by simp [sea]] at l
  --> l : C.tt * (∑ k ∈ sea g, ek k + ∑ k ∈ C.F, ek k + ↑N * ∑ a, bok C.K C.F C.u a) + ∑ q ∈ (C.B 24).erase 0, (C.E.mq C.tt q * sf (sea g) q + 0.505 * (C.v q - C.v1 q) * (↑N * (tnorm + tnorm) ^ 2) + C.v q * (sf C.F q - ↑(#C.F) - ↑N) / 2) ≤ n0 C.R * (lead + infra)
  rw [en, eup, show C.par.t = C.tt from rfl] at *
  --> l✝ : (lead + infra + corr) / 2 < b✝;  en : 2 * n0 C.R = 2 * n0 C.R
  --> k✝ : EV g (fun y => C.E.En N C.tt fun x => rh x y) (C.tt * T + (∑ i ∈ (C.B 24).erase 0, (Sq (fun x => ‖BO C.E g f x‖ ^ 2) i - 2 * n0 C.R) * C.v i) * 2⁻¹)
  --> k : C.tt * T + (∑ i ∈ (C.B 24).erase 0, (Sq (fun x => ‖BO C.E g f x‖ ^ 2) i - 2 * n0 C.R) * C.v i) * 2⁻¹ ≤ C.tt * ∑ k ∈ C.E.F, ek k + ∑ q ∈ C.E.D.erase 0, (C.E.mq C.tt q * sf (sea g) q + … + …) + C.E.Cr C.par (sea g)
  --> ⊢ … + (∑ x ∈ (C.B 24).erase 0, (Sq (fun x => ‖BO C.E g f x‖ ^ 2) x - 2 * n0 C.R) * C.v x) / 2 ≤ 2 * n0 C.R * ((lead + infra + corr) / 2)
  linear_combination k + l + C.corr_le s
end Jel
end

/-! ## Tay -/
noncomputable section
open MeasureTheory Real Finset ComplexConjugate Filter Topology
open scoped RealInnerProductSpace SchwartzMap Matrix
namespace Jel
open Numerics
variable {ι : Type*} {s h t x : ℝ}
lemma exp_tay (n : ℕ) (p : 0 ≤ x) : |exp (-x) - ∑ i ∈ range n, (-x) ^ i / i.factorial| ≤ x ^ n / n.factorial := …  -- left out, as it's proved elsewhere
def pol (m : ℕ) (c : ℕ → ℝ) (t : ℝ) := ∑ i ∈ range m, c i * t ^ i
lemma tmodel (S : Finset ι) (c : ι → ℝ) {a : ι → ℝ} (p : ∀ j ∈ S, 0 ≤ a j) (s) (h0 : 0 ≤ h) (t0 : 0 ≤ t) (t1 : t ≤ 1) (m n : ℕ) :
    |∑ j ∈ S, c j * exp (-(a j * (s + h * t))) - pol m (fun i => ∑ j ∈ S, c j * tay (a j) s h i) t| ≤ ∑ k ∈ range n, |∑ j ∈ S, c j * tay (a j) s h (m + k)| + ∑ j ∈ S, |c j * tay (a j) s h (m + n)| := by
  refine (abs_sub_le _ (pol (m + n) (fun i => ∑ j ∈ S, c j * tay (a j) s h i) t) _).trans ((add_le_add ?_ ?_).trans (add_comm ..).le)
  --> ⊢ |… - pol (m + n) … t| ≤ …
  · simp only [pol, sum_mul]; rw [sum_comm, ← sum_sub_distrib]; refine (abs_sum_le_sum_abs _ _).trans (sum_le_sum fun j k => ?_)
    --> j : ι;  k : j ∈ S
    --> ⊢ |c j * rexp (-(a j * (s + h * t))) - ∑ x ∈ range (m + n), c j * tay (a j) s h x * t ^ x| ≤ |c j * tay (a j) s h (m + n)|
    have a0 := p j k
    --> a0 : 0 ≤ a j
    refine le_trans (le_of_eq ?_) ((mul_le_mul_of_nonneg_left (exp_tay (m + n) (x := a j * h * t) (by positivity)) (abs_nonneg (c j * exp (-(a j * s))))).trans ?_)
    --> ⊢ … = |c j * rexp (-(a j * s))| * |rexp (-(a j * h * t)) - ∑ i ∈ range (m + n), (-(a j * h * t)) ^ i / ↑i.factorial|
    · rw [← abs_mul, mul_sub, mul_sum, mul_assoc (c j) (exp _), ← exp_add]; congr 2
      --> ⊢ c j * rexp (-(a j * (s + h * t))) = c j * rexp (-(a j * s) + -(a j * h * t))
      exacts [by ring_nf, seq fun i => by unfold tay; /-> i : ℕ  ⊢ c j * (rexp (-(a j * s)) * ((-(a j * h)) ^ i / ↑i.factorial)) * t ^ i = c j * rexp (-(a j * s)) * ((-(a j * h * t)) ^ i / ↑i.factorial) -/ ring]
    --> ⊢ |c j * rexp (-(a j * s))| * ((a j * h * t) ^ (m + n) / ↑(m + n).factorial) ≤ |c j * tay (a j) s h (m + n)|
    · grw [t1]; /-> ⊢ |c j * rexp (-(a j * s))| * ((a j * h * 1) ^ (m + n) / ↑(m + n).factorial) ≤ |c j * tay (a j) s h (m + n)| -/ simp [tay, abs_div, abs_of_nonneg a0, abs_of_nonneg h0, mul_assoc]
  --> ⊢ |pol (m + n) … t - pol m (fun i => ∑ j ∈ S, c j * tay (a j) s h i) t| ≤ …
  · rw [pol, pol, sum_range_add, add_sub_cancel_left]; refine (abs_sum_le_sum_abs _ _).trans (sle fun k => ?_)
    --> k : ℕ
    --> ⊢ |(∑ j ∈ S, c j * tay (a j) s h (m + k)) * t ^ (m + k)| ≤ |∑ j ∈ S, c j * tay (a j) s h (m + k)|
    grw [abs_mul, abs_pow, abs_of_nonneg t0, t1]; /-> ⊢ |∑ j ∈ S, c j * tay (a j) s h (m + k)| * 1 ^ (m + k) ≤ |∑ j ∈ S, c j * tay (a j) s h (m + k)| -/ simp
lemma cover {r : ℕ → ℝ} (n) (z : r 0 = 0) (p : 0 ≤ x) (l : x < r n) : ∃ i < n, ∃ t, 0 < r (i + 1) - r i ∧ 0 ≤ t ∧ t < 1 ∧ x = r i + (r (i + 1) - r i) * t := by
  induction n with
  --> l : x < r 0  ⊢ ∃ i < 0, ∃ t, 0 < r (i + 1) - r i ∧ 0 ≤ t ∧ t < 1 ∧ x = r i + (r (i + 1) - r i) * t
  | zero => linarith
  | succ n ih =>
    --> ih : x < r n → ∃ i < n, ∃ t, 0 < r (i + 1) - r i ∧ 0 ≤ t ∧ t < 1 ∧ x = r i + (r (i + 1) - r i) * t
    --> l : x < r (n + 1)
    --> ⊢ ∃ i < n + 1, ∃ t, 0 < r (i + 1) - r i ∧ 0 ≤ t ∧ t < 1 ∧ x = r i + (r (i + 1) - r i) * t
    rcases lt_or_ge x (r n) with k | k; /-> k : x < r n -/ · exact (ih k).imp fun _ h => ⟨by omega, h.2⟩
    --> k : r n ≤ x
    have : 0 < r (n + 1) - r n := by linarith
    exact ⟨n, by simp, (x - r n) / (r (n + 1) - r n), this, by bound, by field_simp; linarith, by field_simp; /-> ⊢ x = r n + (x - r n) -/ ring⟩
lemma abel_nn {c e : ℕ → ℝ} (n) (p : ∀ m < n + 1, 0 ≤ ∑ j ∈ range (m + 1), c j) (l : ∀ j < n, e (j + 1) ≤ e j) : (∑ j ∈ range (n + 1), c j) * e n ≤ ∑ j ∈ range (n + 1), c j * e j := by
  induction n with
  --> p : ∀ m < 0 + 1, 0 ≤ ∑ j ∈ range (m + 1), c j;  l : ∀ j < 0, e (j + 1) ≤ e j
  --> ⊢ (∑ j ∈ range (0 + 1), c j) * e 0 ≤ ∑ j ∈ range (0 + 1), c j * e j
  | zero => simp
  | succ n ih =>
    --> ih : (∀ m < n + 1, 0 ≤ ∑ j ∈ range (m + 1), c j) → (∀ j < n, e (j + 1) ≤ e j) → (∑ j ∈ range (n + 1), c j) * e n ≤ ∑ j ∈ range (n + 1), c j * e j
    --> p : ∀ m < n + 1 + 1, 0 ≤ ∑ j ∈ range (m + 1), c j;  l : ∀ j < n + 1, e (j + 1) ≤ e j
    --> ⊢ (∑ j ∈ range (n + 1 + 1), c j) * e (n + 1) ≤ ∑ j ∈ range (n + 1 + 1), c j * e j
    rw [sum_range_succ, sum_range_succ _ (n + 1)]
    --> ⊢ (∑ x ∈ range (n + 1), c x + c (n + 1)) * e (n + 1) ≤ ∑ x ∈ range (n + 1), c x * e x + c (n + 1) * e (n + 1)
    linarith [ih (fun _ _ => p _ (by omega)) fun _ _ => l _ (by omega), mul_le_mul_of_nonneg_left (l n (by simp)) (p n (by omega))]
def qr (x : ℕ → ℝ) (M : ℕ → ℕ → ℝ) := ∑ u ∈ range dim, ∑ v ∈ range dim, x u * M u v * x v
lemma qr_sum (x) (S : Finset ℕ) (M : ℕ → ℕ → ℕ → ℝ) (c : ℕ → ℝ) : qr x (fun u v => ∑ j ∈ S, M u v j * c j) = ∑ j ∈ S, qr x (M · · j) * c j := by
  simp only [qr, mul_sum, sum_mul]; rw [sum_comm_cycle]; /-> ⊢ ∑ z ∈ S, ∑ x_1 ∈ range dim, ∑ y ∈ range dim, x x_1 * (M x_1 y z * c z) * x y = ∑ x_1 ∈ S, ∑ x_2 ∈ range dim, ∑ i ∈ range dim, x x_2 * M x_2 i x_1 * x i * c x_1 -/ sring
lemma qr_dom (x) {M E : ℕ → ℕ → ℝ} {w : ℕ → ℝ} (p : ∀ u, 0 < w u) (l : ∀ u v, |M u v + M v u| ≤ E u v) : 0 ≤ qr x M + qr x fun u v => if u = v then ∑ v ∈ range dim, E u v * (w u / w v) / 2 else 0 := by
  let f (u v) := x u * M u v * x v + x u * (E u v * (w u / w v) / 2) * x u
  have : 0 ≤ ∑ u ∈ range dim, ∑ v ∈ range dim, (f u v + f v u) := sum_nonneg fun u _ => sum_nonneg fun v _ => by
    --> u : ℕ;  x✝¹ : u ∈ range dim;  v : ℕ;  x✝ : v ∈ range dim  ⊢ 0 ≤ f u v + f v u
    have := p u; have := p v
    --> this✝ : 0 < w u;  this : 0 < w v
    have a := mul_le_mul_of_nonneg_left (a := x u ^ 2 * (w u / w v)) (l u v) (by positivity)
    --> a : x u ^ 2 * (w u / w v) * |M u v + M v u| ≤ x u ^ 2 * (w u / w v) * E u v
    have b := mul_le_mul_of_nonneg_left (a := x v ^ 2 * (w v / w u)) (l v u) (by positivity)
    --> b : x v ^ 2 * (w v / w u) * |M v u + M u v| ≤ x v ^ 2 * (w v / w u) * E v u
    rw [add_comm] at b
    --> b : x v ^ 2 * (w v / w u) * |M u v + M v u| ≤ x v ^ 2 * (w v / w u) * E v u
    have c (m : ℝ) : 0 ≤ 2 * x u * x v * m + (x u ^ 2 * (w u / w v) + x v ^ 2 * (w v / w u)) * |m| := by
      field_simp; rcases abs_cases m with ⟨e, k⟩ | ⟨e, k⟩ <;> rw [e]
      --> e : |m| = m;  k : 0 ≤ m
      --> ⊢ 0 * w u * w v ≤ 2 * x u * x v * m * w u * w v + (x u ^ 2 * w u ^ 2 + x v ^ 2 * w v ^ 2) * m
      exacts [by linear_combination (x u * w u + x v * w v) ^ 2 * k, by linear_combination (x u * w u - x v * w v) ^ 2 * k.le]
    unfold f; /-> ⊢ 0 ≤ x u * M u v * x v + x u * (E u v * (w u / w v) / 2) * x u + (x v * M v u * x u + x v * (E v u * (w v / w u) / 2) * x v) -/ linarith [c (M u v + M v u)]
  simp only [sum_add_distrib] at this; rw [sum_comm (f := fun u v => f v u), nonneg_add_self_iff] at this
  --> this : 0 ≤ ∑ x ∈ range dim, ∑ x_1 ∈ range dim, f x x_1
  rw [qr, qr, ← sum_add_distrib]; refine this.trans_eq (sum_congr rfl fun u m => ?_)
  --> u : ℕ;  m : u ∈ range dim
  --> ⊢ ∑ x ∈ range dim, f u x = ∑ v ∈ range dim, x u * M u v * x v + ∑ v ∈ range dim, (x u * …) * x v
  simp only [f, sum_add_distrib, mul_ite, ite_mul, mul_zero, zero_mul, sum_ite_eq, if_pos m, mul_sum, sum_mul]
lemma fam_psd {f} (z : sI f 0 = 0) (r : ∀ j < nG, rate f j < rate f (j + 1) ∧ 0 ≤ rate f j) (r0 : 0 ≤ rate f nG)
    (tl : ∀ m < nG + 1, psd dim fun u v => ∑ j ∈ range (m + 1), Mt f u v j * exp (-(rate f j * sI f (nI f))))
    (b : ∀ i < nI f, ∀ k < 3, psd dim (bern f i k)) {w} (s0 : 0 ≤ s) (w0 : 0 ≤ w) (lw : ∀ t > s, scal f t ≤ w) :
    psd dim fun u v => ∑ j ∈ range (nG + 1), Mt f u v j * exp (-(rate f j * s)) + w * Et u v := fun x => by
  change 0 ≤ qr x _
  --> ⊢ 0 ≤ qr x fun u v => ∑ j ∈ range (nG + 1), Mt f u v j * rexp (-(rate f j * s)) + w * Et u v
  have ad (A B : ℕ → ℕ → ℝ) (w) : qr x (fun u v => A u v + w * B u v) = qr x A + w * qr x B := by simp only [qr, mul_sum, ← sum_add_distrib]; /-> ⊢ ∑ x_1 ∈ range dim, ∑ x_2 ∈ range dim, x x_1 * (A x_1 x_2 + w * B x_1 x_2) * x x_2 = ∑ x_1 ∈ range dim, ∑ x_2 ∈ range dim, (x x_1 * A x_1 x_2 * x x_2 + w * (x x_1 * B x_1 x_2 * x x_2)) -/ sring
  have sb (A B : ℕ → ℕ → ℝ) : qr x (fun u v => A u v - B u v) = qr x A - qr x B := by simp only [qr, ← sum_sub_distrib]; /-> ⊢ ∑ x_1 ∈ range dim, ∑ x_2 ∈ range dim, x x_1 * (A x_1 x_2 - B x_1 x_2) * x x_2 = ∑ x_1 ∈ range dim, ∑ x_2 ∈ range dim, (x x_1 * A x_1 x_2 * x x_2 - x x_1 * B x_1 x_2 * x x_2) -/ sring
  have e0 : 0 ≤ qr x Et := (mul_self_nonneg (∑ u ∈ range dim, x u * idv (u / (nR + 1)) * idv (u % (nR + 1)))).trans_eq (by simp only [sum_mul_sum, qr, Et, e4]; /-> ⊢ ∑ i ∈ range dim, ∑ j ∈ range dim, x i * idv (i / (nR + 1)) * idv (i % (nR + 1)) * (x j * idv (j / (nR + 1)) * idv (j % (nR + 1))) = ∑ u ∈ range dim, ∑ v ∈ range dim, x u * (idv (u / (nR + 1)) * idv (u % (nR + 1)) * (idv (v / (nR + 1)) * idv (v % (nR + 1)))) * x v -/ sring)
  rw [ad, qr_sum]
  --> ⊢ 0 ≤ ∑ j ∈ range (nG + 1), (qr x fun x1 x2 => Mt f x1 x2 j) * rexp (-(rate f j * s)) + w * qr x Et
  rcases le_or_gt (sI f (nI f)) s with l | l
  --> l : sI f (nI f) ≤ s
  · have k (m) (l : m < nG + 1) := (tl m l x).trans_eq (qr_sum x _ _ _)
    --> k : ∀ m < nG + 1, 0 ≤ ∑ j ∈ range (m + 1), (qr x fun x1 x2 => Mt f x1 x2 j) * rexp (-(rate f j * sI f (nI f)))
    have := abel_nn (e := fun j => exp (-(rate f j * (s - sI f (nI f))))) nG k fun j m => by have := sub_nonneg.2 l; /-> j : ℕ;  m : j < nG;  this : 0 ≤ s - sI f (nI f)  ⊢ rexp (-(rate f (j + 1) * (s - sI f (nI f)))) ≤ rexp (-(rate f j * (s - sI f (nI f)))) -/ grw [← (r j m).1]
    --> this : (∑ j ∈ range (nG + 1), (qr x fun x1 x2 => Mt f x1 x2 j) * rexp (-(rate f j * sI f (nI f)))) * rexp (-(rate f nG * (s - sI f (nI f)))) ≤ ∑ j ∈ range (nG + 1), (qr x fun x1 x2 => Mt f x1 x2 j) * rexp (-(rate f j * sI f (nI f))) * rexp (-(rate f j * (s - sI f (nI f))))
    exact add_nonneg ((mul_nonneg (k nG (by simp)) (exp_pos _).le).trans (this.trans_eq (seq fun j => by rw [mul_assoc, ← exp_add]; ring_nf))) (by positivity)
  --> l : s < sI f (nI f)
  obtain ⟨i, m, t, h0, t0, t1, e⟩ := cover _ z s0 l
  --> i : ℕ;  m : i < nI f;  t : ℝ;  h0 : 0 < sI f (i + 1) - sI f i;  t0 : 0 ≤ t;  t1 : t < 1
  --> e : s = sI f i + (sI f (i + 1) - sI f i) * t
  grw [← lw (sI f (i + 1)) (by nlinarith), ← St]
  --> ⊢ 0 ≤ ∑ j ∈ range (nG + 1), (qr x fun x1 x2 => Mt f x1 x2 j) * rexp (-(rate f j * s)) + St f i * qr x Et
  have k : 0 ≤ qr x (fun u v => ∑ j ∈ range (nG + 1), Mt f u v j * exp (-(rate f j * s)) - ∑ k ∈ range 3, Co f i k u v * t ^ k) + qr x fun u v => if u = v then slack f i u else 0 := by
    refine qr_dom x (w := wt f i) (fun _ => by unfold wt; positivity) fun u v => le_trans (le_of_eq (congrArg _ ?_)) (tmodel (range (nG + 1)) (Ms f u v) (a := rate f) (by grind) (sI f i) h0.le t0 t1.le 3 1)
    --> u v : ℕ
    --> ⊢ … + (∑ j ∈ range (nG + 1), Mt f v u j * rexp (-(rate f j * s)) - ∑ k ∈ range 3, Co f i k v u * t ^ k) = ∑ j ∈ range (nG + 1), Ms f u v j * rexp (-(rate f j * (sI f i + (sI f (i + 1) - sI f i) * t))) - pol 3 (fun i_1 => ∑ j ∈ range (nG + 1), Ms f u v j * tay (rate f j) (sI f i) (sI f (i + 1) - sI f i) i_1) t
    simp only [← e, pol, Ms, add_mul, sum_add_distrib, Co, Tt]; ring
  have b (k) (l : k < 3) : 0 ≤ qr x (bern f i k) := b i m k l x
  unfold bern at b
  --> b : ∀ k < 3, 0 ≤ qr x fun u v => ∑ j ∈ range (nG + 1), Mt f u v j * Bt f i k j + St f i * Et u v - if u = v then slack f i u else 0
  simp only [sb, ad, Co, qr_sum] at b k
  --> b : ∀ k < 3, 0 ≤ ∑ j ∈ range (nG + 1), (qr x fun x1 x2 => Mt f x1 x2 j) * Bt f i k j + St f i * qr x Et - qr x fun u v => if u = v then slack f i u else 0
  --> k : 0 ≤ ∑ j ∈ range (nG + 1), (qr x fun x1 x2 => Mt f x1 x2 j) * rexp (-(rate f j * s)) - ∑ x_1 ∈ range 3, (∑ j ∈ range (nG + 1), (qr x fun x1 x2 => Mt f x1 x2 j) * Tt f i x_1 j) * t ^ x_1 + …
  simp only [Bt, mul_add, sum_add_distrib, mul_left_comm (qr _ _), ← mul_sum] at b
  --> b : ∀ k < 3, 0 ≤ ∑ x_1 ∈ range (nG + 1), (qr x fun x1 x2 => Mt f x1 x2 x_1) * Tt f i 0 x_1 + ↑k / 2 * ∑ i_1 ∈ range (nG + 1), (qr x fun x1 x2 => Mt f x1 x2 i_1) * Tt f i 1 i_1 + ↑(k / 2) * ∑ i_1 ∈ range (nG + 1), (qr x fun x1 x2 => Mt f x1 x2 i_1) * Tt f i 2 i_1 + St f i * qr x Et - …
  simp only [sum_range_succ _ 2, sum_range_succ _ 1, sum_range_one] at k
  --> k : 0 ≤ … - ((∑ j ∈ range (nG + 1), (qr x fun x1 x2 => Mt f x1 x2 j) * Tt f i 0 j) * t ^ 0 + (∑ j ∈ range (nG + 1), (qr x fun x1 x2 => Mt f x1 x2 j) * Tt f i 1 j) * t ^ 1 + (∑ j ∈ range (nG + 1), (qr x fun x1 x2 => Mt f x1 x2 j) * Tt f i 2 j) * t ^ 2) + …
  have b0 := b 0 (by simp); have b1 := b 1 (by simp); have b2 := b 2 (by simp)
  --> b0 : 0 ≤ ∑ x_1 ∈ range (nG + 1), (qr x fun x1 x2 => Mt f x1 x2 x_1) * Tt f i 0 x_1 + ↑0 / 2 * ∑ i_1 ∈ range (nG + 1), (qr x fun x1 x2 => Mt f x1 x2 i_1) * Tt f i 1 i_1 + ↑(0 / 2) * ∑ i_1 ∈ range (nG + 1), (qr x fun x1 x2 => Mt f x1 x2 i_1) * Tt f i 2 i_1 + St f i * qr x Et - qr x fun u v => if u = v then slack f i u else 0
  --> b1 : 0 ≤ ∑ x_1 ∈ range (nG + 1), (qr x fun x1 x2 => Mt f x1 x2 x_1) * Tt f i 0 x_1 + ↑1 / 2 * ∑ i_1 ∈ range (nG + 1), (qr x fun x1 x2 => Mt f x1 x2 i_1) * Tt f i 1 i_1 + ↑(1 / 2) * ∑ i_1 ∈ range (nG + 1), (qr x fun x1 x2 => Mt f x1 x2 i_1) * Tt f i 2 i_1 + St f i * qr x Et - qr x fun u v => if u = v then slack f i u else 0
  --> b2 : 0 ≤ ∑ x_1 ∈ range (nG + 1), (qr x fun x1 x2 => Mt f x1 x2 x_1) * Tt f i 0 x_1 + ↑2 / 2 * ∑ i_1 ∈ range (nG + 1), (qr x fun x1 x2 => Mt f x1 x2 i_1) * Tt f i 1 i_1 + ↑(2 / 2) * ∑ i_1 ∈ range (nG + 1), (qr x fun x1 x2 => Mt f x1 x2 i_1) * Tt f i 2 i_1 + St f i * qr x Et - qr x fun u v => if u = v then slack f i u else 0
  norm_num1 at b0 b1 b2
  --> b0 : 0 ≤ … + 0 * … + 0 * … + St f i * qr x Et - …
  --> b1 : 0 ≤ … + 1 / 2 * … + 0 * … + St f i * qr x Et - …
  --> b2 : 0 ≤ … + 1 * … + 1 * … + St f i * qr x Et - …
  linear_combination k + (1 - t) ^ 2 * b0 + 2 * t * mul_nonneg (sub_nonneg.2 t1.le) b1 + t ^ 2 * b2
abbrev Ix := Fin (nR + 1)
lemma psd_ix {M : ℕ → ℕ → ℕ → ℕ → ℝ} (h : psd dim fun u v => M (u / (nR + 1)) (u % (nR + 1)) (v / (nR + 1)) (v % (nR + 1))) {N : Ix × Ix → Ix × Ix → ℝ} (e : ∀ a b, N a b = M a.1 a.2 b.1 b.2) : PSD N := fun x => by
  --> ⊢ 0 ≤ QF N x
  refine (h fun u => if l : u < (nR + 1) * (nR + 1) then x (finProdFinEquiv.symm ⟨u, l⟩) else 0).trans_eq ?_
  --> ⊢ (∑ i ∈ range dim, ∑ j ∈ range dim, (if l : i < (nR + 1) * (nR + 1) then x (finProdFinEquiv.symm ⟨i, l⟩) else 0) * (fun u v => M (u / (nR + 1)) (u % (nR + 1)) (v / (nR + 1)) (v % (nR + 1))) i j * if l : j < (nR + 1) * (nR + 1) then x (finProdFinEquiv.symm ⟨j, l⟩) else 0) = QF N x
  simp only [QF, ← finProdFinEquiv.symm.sum_comp, dim, Finset.sum_range]
  --> ⊢ (∑ i, ∑ i_1, (if l : ↑i < (nR + 1) * (nR + 1) then x (finProdFinEquiv.symm ⟨↑i, l⟩) else 0) * M (↑i / (nR + 1)) (↑i % (nR + 1)) (↑i_1 / (nR + 1)) (↑i_1 % (nR + 1)) * if l : ↑i_1 < (nR + 1) * (nR + 1) then x (finProdFinEquiv.symm ⟨↑i_1, l⟩) else 0) = ∑ i, ∑ i_1, x (finProdFinEquiv.symm i) * N (finProdFinEquiv.symm i) (finProdFinEquiv.symm i_1) * x (finProdFinEquiv.symm i_1)
  exact seq fun u => seq fun v => by simp [e]
lemma pol_mul (m a b t) : pol m a t * pol m b t = pol (2 * m) (fun n => ∑ i ∈ range m, ∑ j ∈ range m, if i + j = n then a i * b j else 0) t := by
  simp only [pol, sum_mul]; rw [sum_comm]; refine sum_congr rfl fun i k => ?_
  --> i : ℕ;  k : i ∈ range m
  --> ⊢ a i * t ^ i * ∑ i ∈ range m, b i * t ^ i = ∑ x ∈ range (2 * m), ∑ i_1 ∈ range m, (if i + i_1 = x then a i * b i_1 else 0) * t ^ x
  rw [sum_comm, mul_sum]; refine sum_congr rfl fun j l => ?_
  --> j : ℕ;  l : j ∈ range m
  --> ⊢ a i * t ^ i * (b j * t ^ j) = ∑ x ∈ range (2 * m), (if i + j = x then a i * b j else 0) * t ^ x
  simp [show i + j < 2 * m by grind]; /-> ⊢ a i * t ^ i * (b j * t ^ j) = a i * b j * t ^ (i + j) -/ ring
lemma pol_abs (m a) (t0 : 0 ≤ t) (t1 : t ≤ 1) : |pol m a t| ≤ ∑ k ∈ range m, |a k| :=
  (abs_sum_le_sum_abs _ _).trans (sle fun k => by grw [abs_mul, abs_pow, abs_of_nonneg t0, t1]; /-> ⊢ |a k| * 1 ^ k ≤ |a k| -/ simp)
lemma tm_mul {m a b} {y e f : ℝ} (t0 : 0 ≤ t) (t1 : t ≤ 1) (h : |x - pol m a t| ≤ e) (k : |y - pol m b t| ≤ f) :
    x * y ≤ pol m a t * pol m b t + (e * (∑ k ∈ range m, |b k| + f) + (∑ k ∈ range m, |a k|) * f) := by
  linarith [le_of_abs_le (norm_mul_le_of_le (α := ℝ) h (norm_add_le_of_le (E := ℝ) (pol_abs m b t0 t1) k)), le_of_abs_le (norm_mul_le_of_le (α := ℝ) (pol_abs m a t0 t1) k)]
lemma pol_lip (m a) (s0 : 0 ≤ s) (l : s ≤ t) (t1 : t ≤ 1) (d : t - s ≤ h⁻¹) : pol m a t ≤ ∑ n ∈ range m, |a n| * (n / h) + pol m a s := by
  rw [pol, pol, ← sum_add_distrib]; refine sle fun n => ?_
  --> n : ℕ  ⊢ a n * t ^ n ≤ |a n| * (↑n / h) + a n * s ^ n
  have := (sub_nonneg.2 l).trans d
  --> this : 0 ≤ h⁻¹
  have k := abs_pow_sub_pow_le t s n
  --> k : |t ^ n - s ^ n| ≤ |t - s| * ↑n * max |t| |s| ^ (n - 1)
  grw [abs_of_nonneg (sub_nonneg.2 l), d, show max |t| |s| ≤ 1 by grind, one_pow] at k
  --> k : |t ^ n - s ^ n| ≤ h⁻¹ * ↑n * 1
  linear_combination le_of_abs_le (norm_mul_le_of_le (α := ℝ) (le_refl |a n|) k)
lemma ga_conv {a b} (h : 0 < b + a) (p) : HI volume (fun q => ga b q * ga a (p - q)) (ga (b * a / (b + a)) p / √(b + a) ^ 3) := by
  refine ((((ga_fp h).hi.subr ((a / (b + a)) • p)).cm (ga (b * a / (b + a)) p)).cg fun q => ?_).to (by simp [gi, ga, div_eq_mul_inv])
  --> q : Space  ⊢ ga (b * a / (b + a)) p * ga (b + a) (q - (a / (b + a)) • p) = ga b q * ga a (p - q)
  simp only [ga, ← exp_add, norm_sub_sq_real, norm_smul, mul_pow, Real.norm_eq_abs, sq_abs, real_inner_smul_right, real_inner_comm p]; congr 1; field_simp; /-> ⊢ -(b * a * ‖p‖ ^ 2) + -((b + a) * ((b + a) * ‖q‖ ^ 2 - a * 2 * ⟪p, q⟫) + a ^ 2 * ‖p‖ ^ 2) = (b + a) * (-(b * ‖q‖ ^ 2) + -(a * (‖p‖ ^ 2 - 2 * ⟪p, q⟫ + ‖q‖ ^ 2))) -/ ring
lemma ga_tg {b} (h : 0 ≤ b) : (ga b).HasTemperateGrowth := by
  refine .comp' (g := exp) (f := fun q : Space => -(π * b * ‖q‖ ^ 2)) (t := Set.Iic 0) (Set.range_subset_iff.2 fun _ => by simp; positivity) (uniqueDiffOn_Iic 0) (by fun_prop) (fun _ => ⟨0, 1, by simp, fun n _ x m => ?_⟩) (by fun_prop)
  --> x✝¹ n : ℕ;  x✝ : n ≤ x✝¹;  x : ℝ;  m : x ∈ Set.Iic 0
  --> ⊢ ‖iteratedFDerivWithin ℝ n rexp (Set.Iic 0) x‖ ≤ 1 * (1 + ‖x‖) ^ 0
  rw [iteratedFDerivWithin_eq_iteratedFDeriv (uniqueDiffOn_Iic 0) (by fun_prop) m, norm_iteratedFDeriv_eq_norm_iteratedDeriv, iteratedDeriv_eq_iterate]; /-> ⊢ ‖deriv^[n] rexp x‖ ≤ 1 * (1 + ‖x‖) ^ 0 -/ simpa using m
lemma ga_lim {b} (h : 0 < b) : Tendsto (ga b) (cocompact _) (𝓝 0) :=
  tendsto_exp_neg_atTop_nhds_zero.comp (((tendsto_pow_atTop two_ne_zero).comp tendsto_norm_cocompact_atTop).const_mul_atTop (by positivity))
lemma ga_pow (b q) (n : ℕ) : ga b q ^ n = ga (n * b) q := by rw [ga, ga, ← exp_nat_mul]; /-> ⊢ rexp (↑n * -(π * b * ‖q‖ ^ 2)) = rexp (-(π * (↑n * b) * ‖q‖ ^ 2)) -/ ring_nf
lemma lr_boys {A} (h : 0 < A) (r) : lr A r = 2 / √A * boys 0 (π * ‖r‖ ^ 2 / A) := by
  have e : Set.Ioi A = (A / · ^ 2) '' Set.Ioo 0 1 := by
    ext b; refine ⟨fun l => ?_, ?_⟩
    --> b : ℝ;  l : b ∈ Set.Ioi A  ⊢ b ∈ (fun x => A / x ^ 2) '' Set.Ioo 0 1
    · have := h.trans l
      --> this : 0 < b
      exact ⟨√(A / b), ⟨by positivity, (sqrt_lt' one_pos).2 (by field_simp; exact l)⟩, by dsimp only; rw [sq_sqrt (by positivity)]; /-> ⊢ A / (A / b) = b -/ field_simp⟩
    --> b : ℝ  ⊢ b ∈ (fun x => A / x ^ 2) '' Set.Ioo 0 1 → b ∈ Set.Ioi A
    · rintro ⟨t, ⟨a, b⟩, rfl⟩; simp only [Set.mem_Ioi]; field_simp; /-> t : ℝ;  a : 0 < t;  b : t < 1  ⊢ t ^ 2 < 1 -/ nlinarith
  rw [lr, e, integral_image_eq_integral_abs_deriv_smul measurableSet_Ioo (fun t m => ((hasDerivAt_const t A).fun_div (hasDerivAt_pow 2 t) (pow_pos m.1 2).ne').hasDerivWithinAt)
    (StrictAntiOn.injOn fun a ⟨_, _⟩ b _ l => by gcongr), boys, intervalIntegral.integral_of_le zero_le_one, integral_Ioc_eq_integral_Ioo, ← integral_const_mul]
  --> ⊢ ∫ (x : ℝ) in Set.Ioo 0 1, |(0 * x ^ 2 - A * (↑2 * x ^ (2 - 1))) / (x ^ 2) ^ 2| • gi (A / x ^ 2) r = ∫ (a : ℝ) in Set.Ioo 0 1, 2 / √A * (a ^ (2 * 0) * rexp (-(π * ‖r‖ ^ 2 / A) * a ^ 2)) ∂volume
  refine setIntegral_congr_fun measurableSet_Ioo fun t ⟨a, _⟩ => ?_
  --> t : ℝ;  x✝ : t ∈ Set.Ioo 0 1;  a : 0 < t;  right✝ : t < 1
  --> ⊢ |(0 * t ^ 2 - A * (↑2 * t ^ (2 - 1))) / (t ^ 2) ^ 2| • gi (A / t ^ 2) r = 2 / √A * (t ^ (2 * 0) * rexp (-(π * ‖r‖ ^ 2 / A) * t ^ 2))
  simp [gi, ga, abs_div, abs_of_pos h, abs_of_pos a, h.le, a.le]; field_simp; /-> ⊢ A = √A ^ 2 -/ simp [h.le]
lemma mr_anti {A} {r q : Space} (z : r ≠ 0) (y : q ≠ 0) (l : ‖r‖ ≤ ‖q‖) : mr 0 A q ≤ mr 0 A r :=
  setIntegral_mono_on ((gi_int0 y).mono_set fun _ k => k.1) ((gi_int0 z).mono_set fun _ k => k.1) measurableSet_Ioc fun b k => by have := k.1; unfold gi ga; /-> this : 0 < b  ⊢ (√b ^ 3)⁻¹ * rexp (-(π * b⁻¹ * ‖q‖ ^ 2)) ≤ (√b ^ 3)⁻¹ * rexp (-(π * b⁻¹ * ‖r‖ ^ 2)) -/ gcongr
end Jel
end

/-! ## Low -/
noncomputable section
open MeasureTheory Real Finset ComplexConjugate Filter Topology
open scoped RealInnerProductSpace SchwartzMap Matrix
namespace Jel
open Numerics
structure LF : Prop where
  a : 0 < ya ∧ 0 < bA ∧ bA < bB ∧ idv nR ≠ 0 ∧ gw 0 = 0 ∧ 0 < nS ∧ 0 < nM ∧ ∀ j < nG, 0 < gw (j + 1)
  z : ∀ f < 5, sI f 0 = 0
  r : (∀ f < 4, ∀ j < nG, rate f j < rate f (j + 1) ∧ 0 ≤ rate f j) ∧ ∀ f < 4, 0 ≤ rate f nG
  c : ∀ f < 2, psd dim fun u v => contPad (f + 2) (u / (nR + 1)) (u % (nR + 1)) (v / (nR + 1)) (v % (nR + 1))
  t : ∀ f < 4, ∀ m < nG + 1, psd dim fun u v => ∑ j ∈ range (m + 1), Mt f u v j * exp (-(rate f j * sI f (nI f))) + if f < 2 ∧ m = 0 ∧ nR ≤ u / (nR + 1) ∧ u = v then 1 else 0
  b : ∀ f < 4, ∀ i < nI f, ∀ k < 3, psd dim (bern f i k)
  e : chem + ∑ b ∈ range (nR + 1), ∑ y ∈ range (nR + 1), (∑ n ∈ range n2, |FF b y n| * exp (-(fr n * sEnd))) *
    (|∑ n ∈ range n2, HH b y 0 n| + ∑ j ∈ range nG, ∑ n ∈ range n2, |HH b y (j + 1) n| * exp (-(hr (j + 1) n * sEnd))) < 2 * π ^ 2 * sEnd
def Fs (b y s) := ∑ n ∈ range n2, FF b y n * exp (-(fr n * s))
def Hs (b y s) := ∑ j ∈ range (nG + 1), ∑ n ∈ range n2, HH b y j n * exp (-(hr j n * s))
def gg (s) := chem + ∑ b ∈ range (nR + 1), ∑ y ∈ range (nR + 1), Fs b y s * Hs b y s - 2 * π ^ 2 * s
def fil (a : Ix) (k) := pol (nD + 1) (Fc a) (ga ya k)
def Gm (g : ℝ → Space → ℝ) (w : Space → ℝ) (c : ℕ) (q) (a b : Ix × Ix) := ∑ j ∈ range nG, Gs c (j + 1) a.1 a.2 b.1 b.2 * g (gw (j + 1)) q + (if c = 0 then 0.5 else 0) * e4 a.1 a.2 b.1 b.2 * w q
@[reducible] def cert : CD Ix where
  f := fil
  e a := idv a
  G0 c a b := Gs c 0 a.1 a.2 b.1 b.2
  Gf := Gm ga (mh bA bB)
  Gr := Gm gi (mr bA bB)
  V r := 2⁻¹ * mr 0 bB r
  η p := max (gg (‖p‖ ^ 2)) 0
  c a := mean a.1 a.2
  μ := chem - 0.5 * mr bA bB 0
  I := ∫ p : Space, max (gg (‖p‖ ^ 2)) 0
  κ := kap
namespace LF
variable (H : LF) {s h : ℝ}
include H
lemma gw0 {j} (m : j < nG + 1) : 0 ≤ gw j := by obtain ⟨-, -, -, -, a, -, -, b⟩ := H.a; cases j; /-> a : gw 0 = 0;  b : ∀ j < nG, 0 < gw (j + 1);  m : 0 < nG + 1  ⊢ 0 ≤ gw 0 -/ exacts [a.ge, (b _ (by omega)).le]
lemma fr0 (n) : 0 ≤ fr n := by have := H.a.1; unfold fr; /-> this : 0 < ya  ⊢ 0 ≤ π * (↑n * ya) -/ positivity
lemma hr0 {j} (m : j < nG + 1) (n) : 0 ≤ hr j n := by have := H.a.1; have := H.gw0 m; unfold hr; /-> this✝ : 0 < ya;  this : 0 ≤ gw j  ⊢ 0 ≤ if j = 0 then 0 else π * (gw j * (↑n * ya) / (gw j + ↑n * ya)) -/ positivity
lemma tail (l : sEnd ≤ s) : gg s ≤ 0 := by
  have k (c : ℝ) {a} (p : 0 ≤ a) : ‖c * exp (-(a * s))‖ ≤ |c| * exp (-(a * sEnd)) := by simp only [Real.norm_eq_abs, abs_mul, abs_exp]; /-> ⊢ |c| * rexp (-(a * s)) ≤ |c| * rexp (-(a * sEnd)) -/ gcongr
  refine sub_nonpos.2 (le_trans (add_le_add le_rfl (sle fun b => sle fun y => le_of_abs_le (norm_mul_le_of_le (norm_sum_le_of_le _ fun n _ => k _ (H.fr0 n)) ?_))) (H.e.le.trans (by gcongr)))
  --> b y : ℕ
  --> ⊢ ‖Hs b y s‖ ≤ |∑ n ∈ range n2, HH b y 0 n| + ∑ j ∈ range nG, ∑ n ∈ range n2, |HH b y (j + 1) n| * rexp (-(hr (j + 1) n * sEnd))
  rw [Hs, sum_range_succ', add_comm]
  --> ⊢ ‖∑ n ∈ range n2, HH b y 0 n * rexp (-(hr 0 n * s)) + ∑ k ∈ range nG, ∑ n ∈ range n2, HH b y (k + 1) n * rexp (-(hr (k + 1) n * s))‖ ≤ …
  exact norm_add_le_of_le (by simp [hr]) (norm_sum_le_of_le _ fun j m => norm_sum_le_of_le _ fun n _ => k _ (H.hr0 (by grind) n))
lemma cell (s h) : ∃ f : Space → ℝ, HI volume f (pauliCell s h) ∧ (∀ p, 0 ≤ f p) ∧ ∀ p t, 0 ≤ h → 0 ≤ t → t < 1 → ‖p‖ ^ 2 = s + h * t → gg (‖p‖ ^ 2) ≤ f p := by
  unfold pauliCell; extract_lets T A B eA eB err P base
  --> T A B : ℕ → ℕ → ℕ → ℝ;  eA eB : ℕ → ℕ → ℝ;  err : ℝ;  P : ℕ → ℝ;  base : ℝ
  --> ⊢ ∃ f, HI volume f (∑ l ∈ range nS, max (4 * π / 3 * (√(s + h * ((↑l + 1) / ↑nS)) ^ 3 - √(s + h * (↑l / ↑nS)) ^ 3)) 0 * max (base + ∑ n ∈ range (2 * nM), P n * (↑l / ↑nS) ^ n) 0) ∧ …
  have m (a b) : MeasurableSet {x : Space | √a ≤ ‖x‖ ∧ ‖x‖ ≤ √b} := measurable_norm measurableSet_Icc
  have v (a b) := vol_sh (sqrt_nonneg a) (sqrt_nonneg b)
  --> v : ∀ (a b : ℝ), volume {x | √a ≤ ‖x‖ ∧ ‖x‖ ≤ √b} = ENNReal.ofReal (4 * π / 3 * (√b ^ 3 - √a ^ 3))
  have i (a b) : HI volume ({x : Space | √a ≤ ‖x‖ ∧ ‖x‖ ≤ √b}.indicator 1) (max (4 * π / 3 * (√b ^ 3 - √a ^ 3)) 0) :=
    ⟨(integrableOn_const (C := 1) (by simp [v])).integrable_indicator (m a b), by rw [integral_indicator_one (m a b), Measure.real, v]; /-> a b : ℝ  ⊢ (ENNReal.ofReal (4 * π / 3 * (√b ^ 3 - √a ^ 3))).toReal = max (4 * π / 3 * (√b ^ 3 - √a ^ 3)) 0 -/ rfl⟩
  have n (S : Set Space) (p) (x : ℝ) : 0 ≤ S.indicator 1 p * max x 0 := mul_nonneg (Set.indicator_nonneg (by simp) _) (by simp)
  refine ⟨_, .sum _ fun l _ => (i _ _).mc _, fun p => sum_nonneg fun _ _ => n .., fun p t h0 t0 t1 e => ?_⟩
  --> p : Space;  t : ℝ;  h0 : 0 ≤ h;  t0 : 0 ≤ t;  t1 : t < 1;  e : ‖p‖ ^ 2 = s + h * t
  --> ⊢ gg (‖p‖ ^ 2) ≤ ∑ i ∈ range nS, {x | √(s + h * (↑i / ↑nS)) ≤ ‖x‖ ∧ ‖x‖ ≤ √(s + h * ((↑i + 1) / ↑nS))}.indicator 1 p * max (base + ∑ n ∈ range (2 * nM), P n * (↑i / ↑nS) ^ n) 0
  obtain ⟨-, -, -, -, -, S0, M0, -⟩ := H.a
  --> S0 : 0 < nS;  M0 : 0 < nM
  obtain ⟨l, m, a, b⟩ : ∃ l ∈ range nS, l / nS ≤ t ∧ t ≤ (l + 1) / nS := ⟨⌊t * nS⌋₊, by simpa [Nat.floor_lt' S0.ne', S0], (div_le_iff₀ (by positivity)).2 (Nat.floor_le (by positivity)), (le_div_iff₀ (by positivity)).2 (Nat.lt_floor_add_one _).le⟩
  refine le_trans ?_ (single_le_sum (fun _ _ => n ..) m)
  --> ⊢ gg (‖p‖ ^ 2) ≤ {x | √(s + h * (↑l / ↑nS)) ≤ ‖x‖ ∧ ‖x‖ ≤ √(s + h * ((↑l + 1) / ↑nS))}.indicator 1 p * max (base + ∑ n ∈ range (2 * nM), P n * (↑l / ↑nS) ^ n) 0
  rw [Set.indicator_of_mem (by constructor <;> rw [← sqrt_sq (norm_nonneg p), e] <;> gcongr), Pi.one_apply, one_mul]
  --> ⊢ gg (‖p‖ ^ 2) ≤ max (base + ∑ n ∈ range (2 * nM), P n * (↑l / ↑nS) ^ n) 0
  refine le_max_of_le_left ?_
  --> ⊢ gg (‖p‖ ^ 2) ≤ base + ∑ n ∈ range (2 * nM), P n * (↑l / ↑nS) ^ n
  have k := sle (s := range (nR + 1)) fun b => sle (s := range (nR + 1)) fun y => tm_mul (x := Fs b y (s + h * t)) (y := Hs b y (s + h * t)) (a := A b y) (b := B b y) (e := eA b y) (f := eB b y) t0 t1.le
    (tmodel _ _ (fun n _ => H.fr0 n) s h0 t0 t1.le nM nT) (by
      --> b y : ℕ  ⊢ |Hs b y (s + h * t) - pol nM (B b y) t| ≤ eB b y
      have := tmodel (range (nG + 1) ×ˢ range n2) (fun x => HH b y x.1 x.2) (fun x m => H.hr0 (j := x.1) (by grind) x.2) s h0 t0 t1.le nM nT
      --> this : |∑ j ∈ range (nG + 1) ×ˢ range n2, HH b y j.1 j.2 * rexp (-(hr j.1 j.2 * (s + h * t))) - pol nM (fun i => ∑ j ∈ range (nG + 1) ×ˢ range n2, HH b y j.1 j.2 * tay (hr j.1 j.2) s h i) t| ≤ ∑ k ∈ range nT, |∑ j ∈ range (nG + 1) ×ˢ range n2, HH b y j.1 j.2 * tay (hr j.1 j.2) s h (nM + k)| + ∑ j ∈ range (nG + 1) ×ˢ range n2, |HH b y j.1 j.2 * tay (hr j.1 j.2) s h (nM + nT)|
      simp only [sum_product] at this; /-> this : |∑ x ∈ range (nG + 1), ∑ x_1 ∈ range n2, HH b y x x_1 * rexp (-(hr x x_1 * (s + h * t))) - pol nM (fun i => ∑ x ∈ range (nG + 1), ∑ x_1 ∈ range n2, HH b y x x_1 * tay (hr x x_1) s h i) t| ≤ ∑ x ∈ range nT, |∑ x_1 ∈ range (nG + 1), ∑ x_2 ∈ range n2, HH b y x_1 x_2 * tay (hr x_1 x_2) s h (nM + x)| + ∑ x ∈ range (nG + 1), ∑ x_1 ∈ range n2, |HH b y x x_1 * tay (hr x x_1) s h (nM + nT)| -/ exact this)
  --> k : ∑ i ∈ range (nR + 1), ∑ i_1 ∈ range (nR + 1), Fs i i_1 (s + h * t) * Hs i i_1 (s + h * t) ≤ ∑ i ∈ range (nR + 1), ∑ i_1 ∈ range (nR + 1), (pol nM (A i i_1) t * pol nM (B i i_1) t + (eA i i_1 * (∑ k ∈ range nM, |B i i_1 k| + eB i i_1) + (∑ k ∈ range nM, |A i i_1 k|) * eB i i_1))
  simp only [sum_add_distrib (f := fun _ => pol _ _ _ * _)] at k; rw [sum_add_distrib] at k
  --> k : … ≤ ∑ x ∈ range (nR + 1), ∑ x_1 ∈ range (nR + 1), pol nM (A x x_1) t * pol nM (B x x_1) t + ∑ x ∈ range (nR + 1), ∑ x_1 ∈ range (nR + 1), (eA x x_1 * (∑ k ∈ range nM, |B x x_1 k| + eB x x_1) + (∑ k ∈ range nM, |A x x_1 k|) * eB x x_1)
  change _ ≤ _ + err at k
  --> k : ∑ i ∈ range (nR + 1), ∑ i_1 ∈ range (nR + 1), Fs i i_1 (s + h * t) * Hs i i_1 (s + h * t) ≤ ∑ x ∈ range (nR + 1), ∑ x_1 ∈ range (nR + 1), pol nM (A x x_1) t * pol nM (B x x_1) t + err
  have p : pol (2 * nM) P t = ∑ b ∈ range (nR + 1), ∑ y ∈ range (nR + 1), pol nM (A b y) t * pol nM (B b y) t - 2 * π ^ 2 * h * t := by
    simp only [pol_mul]; simp only [pol, P, sub_mul, sum_sub_distrib]; congr 1
    --> ⊢ ∑ x ∈ range (2 * nM), (∑ b ∈ range (nR + 1), ∑ y ∈ range (nR + 1), ∑ i ∈ range nM, ∑ j ∈ range nM, if i + j = x then A b y i * B b y j else 0) * t ^ x = ∑ x ∈ range (nR + 1), ∑ x_1 ∈ range (nR + 1), ∑ x_2 ∈ range (2 * nM), (∑ i ∈ range nM, ∑ j ∈ range nM, if i + j = x_2 then A x x_1 i * B x x_1 j else 0) * t ^ x_2
    · symm; rw [sum_comm_cycle]; /-> ⊢ ∑ z ∈ range (2 * nM), ∑ x ∈ range (nR + 1), ∑ y ∈ range (nR + 1), (∑ i ∈ range nM, ∑ j ∈ range nM, if i + j = z then A x y i * B x y j else 0) * t ^ z = … -/ simp only [← sum_mul]
    --> ⊢ ∑ x ∈ range (2 * nM), (if x = 1 then 2 * π ^ 2 * h else 0) * t ^ x = 2 * π ^ 2 * h * t
    · simp [show 1 < 2 * nM by omega]
  --> ⊢ gg (‖p✝‖ ^ 2) ≤ base + ∑ n ∈ range (2 * nM), P n * (↑l / ↑nS) ^ n
  have := pol_lip (h := nS) (2 * nM) P (by positivity) a t1.le (by linear_combination b)
  --> this : pol (2 * nM) P t ≤ ∑ n ∈ range (2 * nM), |P n| * (↑n / ↑nS) + pol (2 * nM) P (↑l / ↑nS)
  rw [e, gg, ← pol]; unfold base; /-> ⊢ chem + ∑ b ∈ range (nR + 1), ∑ y ∈ range (nR + 1), Fs b y (s + h * t) * Hs b y (s + h * t) - 2 * π ^ 2 * (s + h * t) ≤ chem + err - 2 * π ^ 2 * s + ∑ n ∈ range (2 * nM), |P n| * (↑n / ↑nS) + pol (2 * nM) P (↑l / ↑nS) -/ linarith
lemma eta : HI volume cert.η cert.I ∧ Bd cert.η ∧ cert.I ≤ pauliSum := by
  have c : Continuous cert.η := by simp only [gg, Fs, Hs]; /-> ⊢ Continuous fun p => max (chem + ∑ b ∈ range (nR + 1), ∑ y ∈ range (nR + 1), (∑ n ∈ range n2, FF b y n * rexp (-(fr n * ‖p‖ ^ 2))) * ∑ j ∈ range (nG + 1), ∑ n ∈ range n2, HH b y j n * rexp (-(hr j n * ‖p‖ ^ 2)) - 2 * π ^ 2 * ‖p‖ ^ 2) 0 -/ fun_prop
  have s : HasCompactSupport cert.η := .intro (isCompact_closedBall 0 √sEnd) fun p m => max_eq_right (H.tail (lt_sq_of_sqrt_lt (by simpa using m)).le)
  have i := hi (μ := volume) (c.integrable_of_hasCompactSupport s)
  --> i : HI volume cert.η (∫ (x : Space), cert.η x)
  choose f a n l using H.cell
  --> f : ℝ → ℝ → Space → ℝ;  a : ∀ (s h : ℝ), HI volume (f s h) (pauliCell s h)
  --> n : ∀ (s h : ℝ) (p : Space), 0 ≤ f s h p
  --> l : ∀ (s h : ℝ) (p : Space) (t : ℝ), 0 ≤ h → 0 ≤ t → t < 1 → ‖p‖ ^ 2 = s + h * t → gg (‖p‖ ^ 2) ≤ f s h p
  refine ⟨i, ⟨c.stronglyMeasurable, s.exists_bound_of_continuous c⟩, i.le (.sum _ fun _ _ => a ..) fun p => max_le ?_ (sum_nonneg fun _ _ => n ..)⟩
  --> p : Space  ⊢ gg (‖p‖ ^ 2) ≤ ∑ i ∈ range (nI 4), f (sI 4 i) (sI 4 (i + 1) - sI 4 i) p
  rcases le_or_gt sEnd (‖p‖ ^ 2) with k | k; /-> k : sEnd ≤ ‖p‖ ^ 2 -/ · exact (H.tail k).trans (sum_nonneg fun _ _ => n ..)
  --> k : ‖p‖ ^ 2 < sEnd
  obtain ⟨i, m, t, h0, t0, t1, e⟩ := cover _ (H.z 4 (by simp)) (sq_nonneg _) k
  --> i : ℕ;  m : i < nI 4;  t : ℝ;  h0 : 0 < sI 4 (i + 1) - sI 4 i;  t0 : 0 ≤ t;  t1 : t < 1
  --> e : ‖p‖ ^ 2 = sI 4 i + (sI 4 (i + 1) - sI 4 i) * t
  exact (l _ _ p t h0.le t0 t1 e).trans (single_le_sum (f := fun i => f (sI 4 i) (sI 4 (i + 1) - sI 4 i) p) (fun _ _ => n ..) (mem_range.2 m))
lemma one (k) : ∑ a : Ix, idv a * fil a k = 1 := by
  simp only [fil, pol, mul_sum, ← mul_assoc]; rw [sum_comm]; simp only [← sum_mul]
  --> ⊢ ∑ x ∈ range (nD + 1), (∑ i, idv ↑i * Fc (↑i) x) * ga ya k ^ x = 1
  simp [Fin.sum_univ_castSucc, Fc, Finset.sum_range (n := nR), mul_div_cancel₀ _ H.a.2.2.2.1]
lemma G_eq (c q a b) : cert.G c q a b = ∑ j ∈ range (nG + 1), Gs c j a.1 a.2 b.1 b.2 * ga (gw j) q + (if c = 0 then 0.5 else 0) * e4 a.1 a.2 b.1 b.2 * mh bA bB q := by
  simp only [CD.G, Gm, sum_range_succ', H.a.2.2.2.2.1, show ga 0 q = 1 by simp [ga]]; /-> ⊢ Gs c 0 ↑a.1 ↑a.2 ↑b.1 ↑b.2 + (∑ j ∈ range nG, Gs c (j + 1) ↑a.1 ↑a.2 ↑b.1 ↑b.2 * ga (gw (j + 1)) q + …) = ∑ j ∈ range nG, Gs c (j + 1) ↑a.1 ↑a.2 ↑b.1 ↑b.2 * ga (gw (j + 1)) q + Gs c 0 ↑a.1 ↑a.2 ↑b.1 ↑b.2 * 1 + (if c = 0 then 0.5 else 0) * e4 ↑a.1 ↑a.2 ↑b.1 ↑b.2 * mh bA bB q -/ ring
lemma lv_eq (b : Ix × Ix) : ∑ a : Ix × Ix, mean a.1 a.2 * cert.G 0 0 a b = lv b.1 b.2 := by
  simp [H.G_eq, lv, Finset.sum_range (n := nR + 1), Fintype.sum_prod_type, ga, mh0 H.a.2.2.1.le]
lemma conv (c a b x y n : ℕ) {j} (m : j ∈ range (nG + 1)) (p) : HI volume (fun q => Gs c j a b x y * FF a x n * (ga (gw j) q * ga (n * ya) (p - q))) (Gs c j a b x y * FF a x n / √(gw j + n * ya) ^ 3 * exp (-(hr j n * ‖p‖ ^ 2))) := by
  obtain ⟨y0, -, -, -, z, -, -, g0⟩ := H.a
  --> y0 : 0 < ya;  z : gw 0 = 0;  g0 : ∀ j < nG, 0 < gw (j + 1)
  by_cases e : j = 0 ∧ n = 0
  --> e : j = 0 ∧ n = 0
  · rw [show Gs c j a b x y * FF a x n = 0 by simp +contextual [e, Gs, FF, Fc, Fn]]; /-> ⊢ HI volume (fun q => 0 * …) (0 / √(gw j + ↑n * ya) ^ 3 * rexp (-(hr j n * ‖p‖ ^ 2))) -/ constructor <;> simp
  --> e : ¬(j = 0 ∧ n = 0)
  refine ((ga_conv ?_ p).cm _).to ?_
  --> ⊢ 0 < gw j + ↑n * ya
  · cases j with
    --> m : 0 ∈ range (nG + 1);  e : ¬(0 = 0 ∧ n = 0)  ⊢ 0 < gw 0 + ↑n * ya
    | zero => rw [z]; have : n ≠ 0 := by omega
              --> ⊢ 0 < 0 + ↑n * ya
              positivity
    --> m : j + 1 ∈ range (nG + 1);  e : ¬(j + 1 = 0 ∧ n = 0)  ⊢ 0 < gw (j + 1) + ↑n * ya
    | succ j => have := g0 j (by grind); /-> this : 0 < gw (j + 1) -/ positivity
  --> ⊢ Gs c j a b x y * FF a x n * (ga (gw j * (↑n * ya) / (gw j + ↑n * ya)) p / √(gw j + ↑n * ya) ^ 3) = … * rexp (-(hr j n * ‖p‖ ^ 2))
  · rw [ga, hr]; split_ifs with k
    --> k : j = 0
    --> ⊢ Gs c j a b x y * FF a x n * (rexp (-(π * … * ‖p‖ ^ 2)) / √(gw j + ↑n * ya) ^ 3) = … * rexp (-(0 * ‖p‖ ^ 2))
    exacts [by simp [k, z, div_eq_mul_inv], by ring]
lemma ob (p) : cert.μ + (∑ c ∈ range 2, ∫ q, cert.D c p q) - 2 * cert.l 0 p - 2 * π ^ 2 * ‖p‖ ^ 2 = gg (‖p‖ ^ 2) := by
  have f (a b : Ix) (k) : fil a k * fil b k = ∑ n ∈ range n2, FF a b n * ga (n * ya) k := (pol_mul ..).trans (by simp only [← ga_pow]; /-> a b : Ix;  k : Space  ⊢ pol (2 * (nD + 1)) (fun n => ∑ i ∈ range (nD + 1), ∑ j ∈ range (nD + 1), if i + j = n then Fc (↑a) i * Fc (↑b) j else 0) (ga ya k) = ∑ x ∈ range n2, FF (↑a) (↑b) x * ga ya k ^ x -/ rfl)
  have k (c) : HI volume (cert.D c p) _ := ((HI.su fun a : Ix × Ix => HI.su fun b : Ix × Ix => (HI.sum _ fun j m => HI.sum (range n2) fun n _ => H.conv c a.1 a.2 b.1 b.2 n m p).mc (fil a.2 p * fil b.2 p)).add
      ((mh_fp (B := bB) H.a.2.1).hi.cm (if c = 0 then 0.5 else 0))).cg fun q => by
    --> c : ℕ;  q : Space
    --> ⊢ ∑ i, ∑ i_1, (∑ i_2 ∈ range (nG + 1), ∑ i_3 ∈ range n2, Gs c i_2 ↑i.1 ↑i.2 ↑i_1.1 ↑i_1.2 * FF (↑i.1) (↑i_1.1) i_3 * (ga (gw i_2) q * ga (↑i_3 * ya) (p - q))) * (fil i.2 p * fil i_1.2 p) + (if c = 0 then 0.5 else 0) * mh bA bB q = cert.D c p q
    simp only [CD.D, H.G_eq, add_mul, sum_add_distrib]; congr 1
    --> ⊢ … = ∑ x, ∑ x_1, (∑ j ∈ range (nG + 1), Gs c j ↑x.1 ↑x.2 ↑x_1.1 ↑x_1.2 * ga (gw j) q) * (fil x.1 (p - q) * fil x_1.1 (p - q)) * (fil x.2 p * fil x_1.2 p)
    · refine seq fun a => seq fun b => congrArg (· * _) ?_
      --> a b : Ix × Ix
      --> ⊢ ∑ i ∈ range (nG + 1), ∑ i_1 ∈ range n2, Gs c i ↑a.1 ↑a.2 ↑b.1 ↑b.2 * FF (↑a.1) (↑b.1) i_1 * (ga (gw i) q * ga (↑i_1 * ya) (p - q)) = (∑ j ∈ range (nG + 1), Gs c j ↑a.1 ↑a.2 ↑b.1 ↑b.2 * ga (gw j) q) * (fil a.1 (p - q) * fil b.1 (p - q))
      rw [f, sum_mul_sum]; /-> ⊢ … = ∑ i ∈ range (nG + 1), ∑ j ∈ range n2, Gs c i ↑a.1 ↑a.2 ↑b.1 ↑b.2 * ga (gw i) q * (FF (↑a.1) (↑b.1) j * ga (↑j * ya) (p - q)) -/ sring
    --> ⊢ … = ∑ x, ∑ x_1, (if c = 0 then 0.5 else 0) * e4 ↑x.1 ↑x.2 ↑x_1.1 ↑x_1.2 * mh bA bB q * (fil x.1 (p - q) * fil x_1.1 (p - q)) * (fil x.2 p * fil x_1.2 p)
    · have : ∑ a : Ix × Ix, idv a.1 * fil a.1 (p - q) * (idv a.2 * fil a.2 p) = 1 := by simp only [Fintype.sum_prod_type, ← mul_sum, H.one, mul_one]
      rw [← mul_one (_ * _), ← mul_one 1, ← this, sum_mul_sum]; simp only [mul_sum, e4]; /-> ⊢ ∑ x, ∑ i, … * (idv ↑x.1 * fil x.1 (p - q) * (idv ↑x.2 * fil x.2 p) * (idv ↑i.1 * fil i.1 (p - q) * (idv ↑i.2 * fil i.2 p))) = ∑ x, ∑ x_1, (if c = 0 then 0.5 else 0) * (idv ↑x.1 * idv ↑x.2 * (idv ↑x_1.1 * idv ↑x_1.2)) * mh bA bB q * … * (fil x.2 p * fil x_1.2 p) -/ sring
  --> k : ∀ (c : ℕ), HI volume (cert.D c p) (∑ i, ∑ i_1, (∑ i_2 ∈ range (nG + 1), ∑ i_3 ∈ range n2, Gs c i_2 ↑i.1 ↑i.2 ↑i_1.1 ↑i_1.2 * FF (↑i.1) (↑i_1.1) i_3 / √(gw i_2 + ↑i_3 * ya) ^ 3 * rexp (-(hr i_2 i_3 * ‖p‖ ^ 2))) * (fil i.2 p * fil i_1.2 p) + (if c = 0 then 0.5 else 0) * mr bA bB 0)
  have h (b y) : Hs b y (‖p‖ ^ 2) = ∑ c ∈ range 2, ∑ a : Ix, ∑ x : Ix, ∑ j ∈ range (nG + 1), ∑ n ∈ range n2, Gs c j a b x y * FF a x n / √(gw j + n * ya) ^ 3 * exp (-(hr j n * ‖p‖ ^ 2)) - 2 * lv b y := by
    simp only [Hs, ← sum_product' (range (nG + 1)), sum_comm (t := _ ×ˢ _)]
    --> ⊢ ∑ x ∈ range (nG + 1) ×ˢ range n2, HH b y x.1 x.2 * rexp (-(hr x.1 x.2 * ‖p‖ ^ 2)) = ∑ y_1 ∈ range (nG + 1) ×ˢ range n2, ∑ x ∈ range 2, ∑ x_1, ∑ x_2, Gs x y_1.1 (↑x_1) b (↑x_2) y * FF (↑x_1) (↑x_2) y_1.2 / √(gw y_1.1 + ↑y_1.2 * ya) ^ 3 * rexp (-(hr y_1.1 y_1.2 * ‖p‖ ^ 2)) - 2 * lv b y
    rw [eq_sub_iff_add_eq, ← eq_sub_iff_add_eq', ← sum_sub_distrib, sum_eq_single (0, 0) (fun x _ n => ?_) (by simp [n2])]
    --> ⊢ 2 * lv b y = ∑ x ∈ range 2, ∑ x_1, ∑ x_2, Gs x (0, 0).1 (↑x_1) b (↑x_2) y * FF ↑x_1 ↑x_2 (0, 0).2 / √(gw (0, 0).1 + ↑(0, 0).2 * ya) ^ 3 * rexp (-(hr (0, 0).1 (0, 0).2 * ‖p‖ ^ 2)) - HH b y (0, 0).1 (0, 0).2 * rexp (-(hr (0, 0).1 (0, 0).2 * ‖p‖ ^ 2))
    · simp [HH, hr, H.a.2.2.2.2.1]
    --> x : ℕ × ℕ;  x✝ : x ∈ range (nG + 1) ×ˢ range n2;  n : x ≠ (0, 0)
    --> ⊢ ∑ x_1 ∈ range 2, ∑ x_2, ∑ x_3, Gs x_1 x.1 (↑x_2) b (↑x_3) y * FF (↑x_2) (↑x_3) x.2 / √(gw x.1 + ↑x.2 * ya) ^ 3 * rexp (-(hr x.1 x.2 * ‖p‖ ^ 2)) - … = 0
    rw [HH, if_neg (by grind)]; /-> ⊢ … - (∑ c ∈ range 2, ∑ a ∈ range (nR + 1), ∑ x_1 ∈ range (nR + 1), Gs c x.1 a b x_1 y * FF a x_1 x.2) / √(gw x.1 + ↑x.2 * ya) ^ 3 * rexp (-(hr x.1 x.2 * ‖p‖ ^ 2)) = 0 -/ simp only [sum_div, sum_mul, Finset.sum_range, sub_self]
  simp only [(k _).e, sum_add_distrib, gg, h, Finset.sum_range (n := nR + 1), CD.l, add_zero]
  rw [sum_comm (s := univ)]
  simp only [← sum_mul univ, H.lv_eq, show ∀ a b : Ix, Fs a b (‖p‖ ^ 2) = fil a p * fil b p from fun a b => (f a b p).symm]
  have s (F : Ix × Ix → Ix × Ix → ℝ) : ∑ a, ∑ b, F a b * (fil a.2 p * fil b.2 p) = ∑ b, ∑ y, fil b p * fil y p * ∑ a, ∑ x, F (a, b) (x, y) := by
    simp only [Fintype.sum_prod_type_right, mul_sum]; /-> ⊢ ∑ x, ∑ x_1, ∑ x_2, ∑ x_3, F (x_1, x) (x_3, x_2) * (fil x p * fil x_2 p) = ∑ x, ∑ x_1, ∑ x_2, ∑ i, fil x p * fil x_1 p * F (x_2, x) (i, x_1) -/ exact seq fun _ => by rw [sum_comm]; /-> x✝ : Ix  ⊢ ∑ y, ∑ x, ∑ x_1, F (x, x✝) (x_1, y) * (fil x✝ p * fil y p) = ∑ x, ∑ x_1, ∑ i, fil x✝ p * fil x p * F (x_1, x✝) (i, x) -/ sring
  simp only [s, sum_range_succ _ 1, sum_range_one]
  simp only [mul_sub, mul_add, sum_sub_distrib, sum_add_distrib, Fintype.sum_prod_type, mul_left_comm _ (2 : ℝ), ← mul_sum _ _ (2 : ℝ), mul_comm (lv _ _), if_true, one_ne_zero, if_false]; ring
lemma tl (f) (l : f < 4) (m) (k : m < nG + 1) : psd dim fun u v => ∑ j ∈ range (m + 1), Mt f u v j * exp (-(rate f j * sI f (nI f))) := by
  have t := H.t f l m k
  --> t : psd dim fun u v => ∑ j ∈ range (m + 1), Mt f u v j * rexp (-(rate f j * sI f (nI f))) + if f < 2 ∧ m = 0 ∧ nR ≤ u / (nR + 1) ∧ u = v then 1 else 0
  by_cases h : f < 2 ∧ m = 0; swap; /-> h : ¬(f < 2 ∧ m = 0) -/ · simpa only [← and_assoc, h, false_and, if_false, add_zero] using t
  --> h : f < 2 ∧ m = 0
  refine fun x => (t fun u => if nR ≤ u / (nR + 1) then 0 else x u).trans_eq (seq fun u => seq fun v => ?_)
  --> x : ℕ → ℝ;  u v : ℕ
  --> ⊢ ((if nR ≤ u / (nR + 1) then 0 else x u) * (fun u v => … + if f < 2 ∧ m = 0 ∧ nR ≤ u / (nR + 1) ∧ u = v then 1 else 0) u v * if nR ≤ v / (nR + 1) then 0 else x v) = x u * (fun u v => ∑ j ∈ range (m + 1), Mt f u v j * rexp (-(rate f j * sI f (nI f)))) u v * x v
  by_cases a : nR ≤ u / (nR + 1) <;> by_cases b : nR ≤ v / (nR + 1) <;> simp [h, a, b, Mt, Mf, Gs]
lemma fam (f) (l : f < 4) (s w) (s0 : 0 ≤ s) (w0 : 0 ≤ w) (lw : ∀ t > s, scal f t ≤ w) :
    psd dim fun u v => ∑ j ∈ range (nG + 1), Mf f j (u / (nR + 1)) (u % (nR + 1)) (v / (nR + 1)) (v % (nR + 1)) * exp (-(rate f j * s)) + w * e4 (u / (nR + 1)) (u % (nR + 1)) (v / (nR + 1)) (v % (nR + 1)) :=
  fam_psd (H.z f (by omega)) (H.r.1 f l) (H.r.2 f l) (H.tl f l) (H.b f l) s0 w0 lw
lemma ok : cert.OK := by
  obtain ⟨y0, A0, AB, -, z, -, -, g0⟩ := H.a
  --> y0 : 0 < ya;  A0 : 0 < bA;  AB : bA < bB;  z : gw 0 = 0;  g0 : ∀ j < nG, 0 < gw (j + 1)
  have gb := ga_bd y0.le
  --> gb : Bd (ga ya)
  refine ⟨fun a => ?_, fun a => .sum (range (nD + 1)) fun n => .mul (.const (Fc a n)) (gb.pow n), fun a => ?_, H.one, fun c a b => (FP.sum _ fun j m => (ga_fp (g0 j (mem_range.1 m))).cm _).add ((mh_fp A0).cm _), fun c a b => ?_, fun c a b => ?_, fun c a b => ?_, fun c q a b => ?_,
    fun c l q => ?_, fun s e r n => ?_, fun s e => ?_, H.eta.2.1, fun _ => le_max_right .., H.eta.1, fun p => le_max_of_le_left (H.ob p).le⟩
  --> a : Ix  ⊢ Function.HasTemperateGrowth (cert.f a)
  · exact .sum (s := range (nD + 1)) fun n _ => .mul (.const (Fc a n)) ((ga_tg y0.le).pow n)
  --> a : Ix  ⊢ UniformContinuous (cert.f a)
  · have c : Continuous (pol (nD + 1) (Fc a)) := by unfold pol; /-> ⊢ Continuous fun t => ∑ i ∈ range (nD + 1), Fc (↑a) i * t ^ i -/ fun_prop
    exact (c.comp (ga_cont _)).uniformContinuous_of_tendsto_cocompact ((c.tendsto _).comp (ga_lim y0))
  --> c : ℕ;  a b : Ix × Ix  ⊢ Bd fun x => cert.Gf c x a b
  · simp only [Gm, Finset.sum_range]; /-> ⊢ Bd fun x => ∑ i, Gs c (↑i + 1) ↑a.1 ↑a.2 ↑b.1 ↑b.2 * ga (gw (↑i + 1)) x + (if c = 0 then 0.5 else 0) * e4 ↑a.1 ↑a.2 ↑b.1 ↑b.2 * mh bA bB x -/ exact .add (.sum _ fun j => .mul (.const _) (ga_bd (g0 j j.2).le)) (.mul (.const _) (mh_bd A0.le))
  --> c : ℕ;  a b : Ix × Ix  ⊢ Continuous fun x => cert.Gf c x a b
  · have := @mh_cont bA bB; simp only [Gm]; /-> this : Continuous (mh bA bB)  ⊢ Continuous fun x => ∑ j ∈ range nG, Gs c (j + 1) ↑a.1 ↑a.2 ↑b.1 ↑b.2 * ga (gw (j + 1)) x + (if c = 0 then 0.5 else 0) * e4 ↑a.1 ↑a.2 ↑b.1 ↑b.2 * mh bA bB x -/ fun_prop
  --> c : ℕ;  a b : Ix × Ix  ⊢ Integrable (fun q => cert.G0 c a b * cert.f a.1 q) volume
  · rcases le_or_gt nR a.1 with l | l; /-> l : nR ≤ ↑a.1 -/ · simp [Gs, l]
    --> l : ↑a.1 < nR
    simp only [fil, pol]; refine .const_mul (integrable_finsetSum _ fun n _ => ?_) _
    --> n : ℕ;  x✝ : n ∈ range (nD + 1)  ⊢ Integrable (fun a_1 => Fc (↑a.1) n * ga ya a_1 ^ n) volume
    cases n; /-> x✝ : 0 ∈ range (nD + 1)  ⊢ Integrable (fun a_1 => Fc (↑a.1) 0 * ga ya a_1 ^ 0) volume -/ exacts [by simp [Fc, l, Fn], (muli (ga_fp y0).hi.i (gb.pow _)).const_mul _]
  --> c : ℕ;  q : Space;  a b : Ix × Ix  ⊢ cert.G c q a b = cert.G c q b a
  · simp only [H.G_eq, Gs, max_comm a.1.1, max_comm a.2.1, add_comm (Graw _ _ a.1 _ _ _), e4]; ring
  --> c : ℕ;  l : c < 2;  q : Space  ⊢ PSD (cert.G c q)
  · refine psd_ix (M := fun a b x y => ∑ j ∈ range (nG + 1), Mf c j a b x y * exp (-(rate c j * ‖q‖ ^ 2)) + (if c = 0 then 0.5 else 0) * mh bA bB q * e4 a b x y)
      (H.fam c (by omega) (‖q‖ ^ 2) ((if c = 0 then 0.5 else 0) * mh bA bB q) (sq_nonneg _) (mul_nonneg (by positivity) (mh_nn ..)) fun t k => ?_) fun a b => by simp only [H.G_eq, Mf, rate, if_pos l, ga]; /-> a b : Ix × Ix  ⊢ ∑ j ∈ range (nG + 1), Gs c j ↑a.1 ↑a.2 ↑b.1 ↑b.2 * rexp (-(π * gw j * ‖q‖ ^ 2)) + (if c = 0 then 0.5 else 0) * e4 ↑a.1 ↑a.2 ↑b.1 ↑b.2 * mh bA bB q = ∑ x ∈ range (nG + 1), Gs c x ↑a.1 ↑a.2 ↑b.1 ↑b.2 * rexp (-(π * gw x * ‖q‖ ^ 2)) + (if c = 0 then 0.5 else 0) * mh bA bB q * e4 ↑a.1 ↑a.2 ↑b.1 ↑b.2 -/ ring
    --> t : ℝ;  k : t > ‖q‖ ^ 2  ⊢ scal c t ≤ (if c = 0 then 0.5 else 0) * mh bA bB q
    interval_cases c; swap; /-> l : 1 < 2  ⊢ scal 1 t ≤ (if 1 = 0 then 0.5 else 0) * mh bA bB q -/ · simp [scal]
    --> l : 0 < 2  ⊢ scal 0 t ≤ (if 0 = 0 then 0.5 else 0) * mh bA bB q
    have t0 := (sq_nonneg _).trans_lt k
    --> t0 : 0 < t
    obtain ⟨p, e⟩ := exists_norm_eq Space (sqrt_nonneg t)
    --> p : Space;  e : ‖p‖ = √t
    grw [scal, if_pos rfl, if_pos rfl, ← mh_anti A0.le (q := p) (e ▸ le_sqrt_of_sq_le k.le), mh_eq AB.le (norm_pos_iff.1 (e ▸ sqrt_pos.2 t0)), ga, ga, e, sq_sqrt t0.le]
  --> s : ℝ;  e : s = 1 ∨ s = -1;  r : Space;  n : r ≠ 0
  --> ⊢ PSD (rs fun a b => cert.V r * (cert.e a.1 * cert.e a.2 * (cert.e b.1 * cert.e b.2)) - (cert.Gr 0 r a b + s * cert.Gr 1 r a b))
  all_goals obtain ⟨c, l, rfl⟩ : ∃ c < 2, s = 5 - 2 * (c + 2 : ℕ) := by rcases e with rfl | rfl; exacts [⟨0, by norm_num⟩, ⟨1, by norm_num⟩]
  --> c : ℕ;  l : c < 2;  e : 5 - 2 * ↑(c + 2) = 1 ∨ 5 - 2 * ↑(c + 2) = -1
  --> ⊢ PSD (rs fun a b => … - (cert.Gr 0 r a b + (5 - 2 * ↑(c + 2)) * cert.Gr 1 r a b))
  · refine psd_ix (M := fun a b x y => ∑ j ∈ range (nG + 1), Mf (c + 2) j a b x y * exp (-(rate (c + 2) j * ‖r‖ ^ 2)) + 0.5 * mr 0 bA r * e4 a b x y)
      (H.fam (c + 2) (by omega) (‖r‖ ^ 2) (0.5 * mr 0 bA r) (sq_nonneg _) (mul_nonneg (by positivity) (mr_nn ..)) fun t k => ?_) fun a b => ?_
    --> t : ℝ;  k : t > ‖r‖ ^ 2  ⊢ scal (c + 2) t ≤ 0.5 * mr 0 bA r
    · obtain ⟨p, e⟩ := exists_norm_eq Space (sqrt_nonneg t)
      --> p : Space;  e : ‖p‖ = √t
      have t0 := (sq_nonneg _).trans_lt k
      --> t0 : 0 < t
      have p0 := norm_pos_iff.1 (e ▸ sqrt_pos.2 t0)
      --> p0 : p ≠ 0
      grw [scal, if_neg (by omega), if_neg (by omega), ← mr_anti n p0 (e ▸ le_sqrt_of_sq_le k.le), ← e, coul_split A0.le p0, lr_boys A0, e, sq_sqrt t0.le, add_sub_cancel_right]
    --> a b : Ix × Ix
    --> ⊢ rs (fun a b => …) a b = ∑ j ∈ range (nG + 1), Mf (c + 2) j ↑a.1 ↑a.2 ↑b.1 ↑b.2 * rexp (-(rate (c + 2) j * ‖r‖ ^ 2)) + 0.5 * mr 0 bA r * e4 ↑a.1 ↑a.2 ↑b.1 ↑b.2
    have : ∑ j ∈ range (nG + 1), Mf (c + 2) j a.1 a.2 b.1 b.2 * exp (-(rate (c + 2) j * ‖r‖ ^ 2)) = -∑ j ∈ range nG, Gp (c + 2) (j + 1) a.1 a.2 b.1 b.2 * gi (gw (j + 1)) r := by
      rw [sum_range_succ, ← sum_range_reflect, Mf, if_neg (by omega), if_neg (by omega), zero_mul, add_zero, ← sum_neg_distrib]; refine sum_congr rfl fun j m => ?_
      --> j : ℕ;  m : j ∈ range nG
      --> ⊢ Mf (c + 2) (nG - 1 - j) ↑a.1 ↑a.2 ↑b.1 ↑b.2 * rexp (-(rate (c + 2) (nG - 1 - j) * ‖r‖ ^ 2)) = -(… * gi (gw (j + 1)) r)
      rw [mem_range] at m
      --> m : j < nG
      rw [Mf, rate, if_neg (by omega), if_pos (by omega), if_neg (by omega), if_pos (by omega), show nG - (nG - 1 - j) = j + 1 by omega, gi, ga]; /-> ⊢ -… / √(gw (j + 1)) ^ 3 * rexp (-(π / gw (j + 1) * ‖r‖ ^ 2)) = -(Gp (c + 2) (j + 1) ↑a.1 ↑a.2 ↑b.1 ↑b.2 * ((√(gw (j + 1)) ^ 3)⁻¹ * rexp (-(π * (gw (j + 1))⁻¹ * ‖r‖ ^ 2)))) -/ ring_nf
    rw [this]; simp only [rs, Gm, Gp, add_mul, sum_add_distrib, mul_assoc, ← mul_sum, e4, if_true, one_ne_zero, if_false]
    linear_combination idv a.1 * idv a.2 * idv b.1 * idv b.2 / 2 * (coul_split A0.le n - coul_split (A0.trans AB).le n + lr_split A0 AB.le r)
  --> c : ℕ;  l : c < 2;  e : 5 - 2 * ↑(c + 2) = 1 ∨ 5 - 2 * ↑(c + 2) = -1
  --> ⊢ PSD fun u v => (1 + (5 - 2 * ↑(c + 2))) * cert.κ * ((if u = v then 1 else 0) + if u.swap = v then 1 else 0) - rs (fun a b => cert.G0 0 a b + (5 - 2 * ↑(c + 2)) * cert.G0 1 a b) u v
  · suffices PSD fun a b : Ix × Ix => cont (c + 2) a.1 a.2 b.1 b.2 by simpa only [cont, Gp, rs, Prod.ext_iff, Fin.ext_iff, Prod.fst_swap, Prod.snd_swap]
    refine fun x => (psd_ix (H.c c l) (fun _ _ => rfl) fun a => if c + 2 = 3 ∧ nR ≤ max a.1.1 a.2 then 0 else x a).trans_eq (seq fun a => seq fun b => ?_)
    --> x : Ix × Ix → ℝ;  a b : Ix × Ix
    --> ⊢ (fun a => if c + 2 = 3 ∧ nR ≤ max ↑a.1 ↑a.2 then 0 else x a) a * (fun x x_1 => contPad (c + 2) ↑x.1 ↑x.2 ↑x_1.1 ↑x_1.2) a b * (fun a => if c + 2 = 3 ∧ nR ≤ max ↑a.1 ↑a.2 then 0 else x a) b = x a * (fun a b => cont (c + 2) ↑a.1 ↑a.2 ↑b.1 ↑b.2) a b * x b
    have k {a b x y} (h : nR ≤ max a b ∨ nR ≤ max x y) : cont 3 a b x y = 0 := by
      simp only [cont, Gp, Gs, true_and]; /-> ⊢ (1 + (5 - 2 * ↑3)) * kap * ((if a = x ∧ b = y then 1 else 0) + if b = x ∧ a = y then 1 else 0) - ((if nR ≤ max x b then 0 else if nR ≤ max a y then Graw 0 0 x a b y + Graw 0 0 b y x a else Graw 0 0 x a b y + Graw 0 0 b y x a) + (5 - 2 * ↑3) * if nR ≤ max x b then 0 else if nR ≤ max a y then Graw 0 0 x a b y + Graw 0 0 b y x a else Graw 1 0 x a b y + Graw 1 0 b y x a) = 0 -/ split_ifs <;> first | omega | (push_cast; ring)
    dsimp only; split_ifs with p q q
    --> p : c + 2 = 3 ∧ nR ≤ max ↑a.1 ↑a.2;  q : c + 2 = 3 ∧ nR ≤ max ↑b.1 ↑b.2
    --> ⊢ 0 * contPad (c + 2) ↑a.1 ↑a.2 ↑b.1 ↑b.2 * 0 = x a * cont (c + 2) ↑a.1 ↑a.2 ↑b.1 ↑b.2 * x b
    · rw [p.1, k (.inl p.2)]; /-> ⊢ 0 * contPad 3 ↑a.1 ↑a.2 ↑b.1 ↑b.2 * 0 = x a * 0 * x b -/ simp
    --> p : c + 2 = 3 ∧ nR ≤ max ↑a.1 ↑a.2;  q : ¬(c + 2 = 3 ∧ nR ≤ max ↑b.1 ↑b.2)
    --> ⊢ 0 * contPad (c + 2) ↑a.1 ↑a.2 ↑b.1 ↑b.2 * x b = x a * cont (c + 2) ↑a.1 ↑a.2 ↑b.1 ↑b.2 * x b
    · rw [p.1, k (.inl p.2)]; /-> ⊢ 0 * contPad 3 ↑a.1 ↑a.2 ↑b.1 ↑b.2 * x b = x a * 0 * x b -/ simp
    --> p : ¬(c + 2 = 3 ∧ nR ≤ max ↑a.1 ↑a.2);  q : c + 2 = 3 ∧ nR ≤ max ↑b.1 ↑b.2
    --> ⊢ x a * contPad (c + 2) ↑a.1 ↑a.2 ↑b.1 ↑b.2 * 0 = x a * cont (c + 2) ↑a.1 ↑a.2 ↑b.1 ↑b.2 * x b
    · rw [q.1, k (.inr q.2)]; /-> ⊢ x a * contPad 3 ↑a.1 ↑a.2 ↑b.1 ↑b.2 * 0 = x a * 0 * x b -/ simp
    --> p : ¬(c + 2 = 3 ∧ nR ≤ max ↑a.1 ↑a.2);  q : ¬(c + 2 = 3 ∧ nR ≤ max ↑b.1 ↑b.2)
    --> ⊢ x a * contPad (c + 2) ↑a.1 ↑a.2 ↑b.1 ↑b.2 * x b = x a * cont (c + 2) ↑a.1 ↑a.2 ↑b.1 ↑b.2 * x b
    · rw [contPad, if_neg (by tauto), add_zero]
lemma lower {b} (l : b < elo) : Claim b := by
  obtain ⟨-, A0, AB, -⟩ := H.a
  --> A0 : 0 < bA;  AB : bA < bB
  refine H.ok.lower (A0.trans AB) (fun _ => rfl) (l.trans_le ?_)
  --> ⊢ elo ≤ cert.μ - (2 * cert.I + cert.z 0) / rho - rho * bB / 2 - 1 / √bB
  have := lr_split A0 AB.le 0
  --> this : lr bA 0 = mr bA bB 0 + lr bB 0
  rw [lr, lr, (gi0 A0).e, (gi0 (A0.trans AB)).e] at this
  --> this : 2 / √bA = mr bA bB 0 + 2 / √bB
  have _ := rho_pos
  --> x✝ : 0 < rho
  grw [H.eta.2.2, CD.z, QF, sum_comm]; simp only [← sum_mul, H.lv_eq]
  --> ⊢ elo ≤ chem - 0.5 * mr bA bB 0 - (2 * pauliSum + ∑ x, lv ↑x.1 ↑x.2 * mean ↑x.1 ↑x.2) / rho - rho * bB / 2 - 1 / √bB
  simp only [elo, Finset.sum_range, Fintype.sum_prod_type, rho]; /-> ⊢ chem - (2 * pauliSum + ∑ i, ∑ i_1, lv ↑i ↑i_1 * mean ↑i ↑i_1) / (1 / 6.448 ^ 3) - 1 / 6.448 ^ 3 * bB / 2 - 1 / √bA ≤ chem - 0.5 * mr bA bB 0 - (2 * pauliSum + ∑ x, ∑ x_1, lv ↑x ↑x_1 * mean ↑x ↑x_1) / (1 / 6.448 ^ 3) - 1 / 6.448 ^ 3 * bB / 2 - 1 / √bB -/ linear_combination -this / 2
end LF
end Jel
end

theorem main : Facts → Claim (-0.09582208) ∧ ¬Claim (-0.057936) :=
  fun ⟨a, z, r, c, t, b, e, u1, u2, u3, u4, u5, h, _⟩ => ⟨Jel.LF.lower ⟨a, z, r, c, t, b, e⟩ h.1, Jel.UF.upper ⟨u1, u2, u3, u4, u5⟩ h.2⟩
```
